# Confined C₃H₄O₃: bounds proved in Lean

## Problem

I want rigorous lower and upper bounds on the ground-state energy of pyruvic acid (C₃H₄O₃) under confinement, in hartree. A hard wall, on which the wave function vanishes, keeps the electrons between the planes x = ±3 bohr. Otherwise the Hamiltonian is the nonrelativistic Coulomb one, with fixed point nuclei, and the energy includes their repulsion. The Lean file below gives their positions in bohr.

## Result

The exact value is between -355.95 and -340.645971. The bounds differ by 4.3% of the size of the lower one.

## The claim in Lean 4

```lean
import Mathlib

open MeasureTheory

abbrev Space := EuclideanSpace ℝ (Fin 3)

/-- `N` quantum particles: their masses, their potential energy, and a condition on their wave function. -/
structure Particles (N : ℕ) where
  mass : Fin N → ℝ
  potential : (Fin N → Space) → ℝ
  Allowed : ((Fin N → Space) → ℝ) → Prop

def Particles.IsState {N : ℕ} (S : Particles N) (ψ : (Fin N → Space) → ℝ) : Prop :=
  ContDiff ℝ (⊤ : ℕ∞) ψ ∧ HasCompactSupport ψ ∧ S.Allowed ψ ∧ ∫ x, ψ x ^ 2 = 1

noncomputable def kinetic {N : ℕ} (mass : Fin N → ℝ) (ψ : (Fin N → Space) → ℝ)
    (x : Fin N → Space) : ℝ :=
  ∑ i, ∑ k, fderiv ℝ ψ x (Pi.single i (EuclideanSpace.single k 1)) ^ 2 / (2 * mass i)

noncomputable def Particles.energy {N : ℕ} (S : Particles N) (ψ : (Fin N → Space) → ℝ) : ℝ :=
  ∫ x, (kinetic S.mass ψ x + S.potential x * ψ x ^ 2)

noncomputable def Particles.groundEnergy {N : ℕ} (S : Particles N) : ℝ :=
  sInf (S.energy '' {ψ | S.IsState ψ})

/-- The Pauli principle for electrons, of which the first `up` have spin up and the rest spin down. -/
def Pauli {N : ℕ} (up : ℕ) (ψ : (Fin N → Space) → ℝ) : Prop :=
  ∀ i j : Fin N, i ≠ j → (i.val < up ↔ j.val < up) → ∀ x, ψ (x ∘ Equiv.swap i j) = -ψ x

/-- The Coulomb energy of electrons at `x`, among nuclei given as (charge, position). -/
noncomputable def coulomb {N : ℕ} (nuclei : List (ℝ × Space)) (x : Fin N → Space) : ℝ :=
  ∑ i, ((∑ j ∈ Finset.Iio i, 1 / ‖x i - x j‖) - (nuclei.map fun n => n.1 / ‖x i - n.2‖).sum)

/-- The Coulomb repulsion of the nuclei, with each pair counted once. -/
noncomputable def nuclearRepulsion : List (ℝ × Space) → ℝ
  | [] => 0
  | n :: rest => (rest.map fun m => n.1 * m.1 / ‖n.2 - m.2‖).sum + nuclearRepulsion rest

/-- `N` electrons, `up` of them with spin up, among fixed nuclei. -/
noncomputable def molecule (N up : ℕ) (nuclei : List (ℝ × Space)) : Particles N where
  mass _ := 1
  potential x := coulomb nuclei x + nuclearRepulsion nuclei
  Allowed := Pauli up

/-- The same particles, with a further condition on their wave function. -/
def Particles.restrict {N : ℕ} (S : Particles N) (P : ((Fin N → Space) → ℝ) → Prop) : Particles N :=
  { S with Allowed := fun ψ => S.Allowed ψ ∧ P ψ }

/-- The same particles, with `V` added to their potential energy. -/
def Particles.perturb {N : ℕ} (S : Particles N) (V : (Fin N → Space) → ℝ) : Particles N :=
  { S with potential := fun x => S.potential x + V x }

/-- The energy levels, by the min-max principle. They are counted from 0, with multiplicity. -/
noncomputable def Particles.level {N : ℕ} (S : Particles N) (k : ℕ) : ℝ :=
  sInf {E | ∃ ψ : Fin (k + 1) → (Fin N → Space) → ℝ, ∀ c : Fin (k + 1) → ℝ, ∑ a, c a ^ 2 = 1 →
    S.IsState (∑ a, c a • ψ a) ∧ S.energy (∑ a, c a • ψ a) ≤ E}

noncomputable def mean {N : ℕ} (f ψ : (Fin N → Space) → ℝ) : ℝ :=
  ∫ x, f x * ψ x ^ 2

/-- The value of `A` in the ground state, or its least value if there are several: the lower limit of
`A ψ` as the energy of `ψ` tends to the lowest. -/
noncomputable def Particles.groundValue {N : ℕ} (S : Particles N) (A : ((Fin N → Space) → ℝ) → ℝ) : ℝ :=
  sSup {a | ∃ ε > 0, ∀ ψ, S.IsState ψ → S.energy ψ ≤ S.groundEnergy + ε → a ≤ A ψ}

/-- The same particles, kept inside `region` by a hard wall. -/
def Particles.confine {N : ℕ} (S : Particles N) (region : Set Space) : Particles N :=
  S.restrict fun ψ => ∀ x, ψ x ≠ 0 → ∀ i, x i ∈ region

noncomputable def nuclei : List (ℝ × Space) :=
  [(6, !₂[0.006, -1.511, 3.256]), (6, !₂[-0.001, 0.576, 1.353]), (8, !₂[-0.008, 2.796, 1.817]),
   (6, !₂[0, -0.399, -1.398]), (8, !₂[-0.009, -2.604, -1.953]), (8, !₂[0.009, 1.471, -3.059]),
   (1, !₂[-1.621, -2.727, 2.934]), (1, !₂[-0.033, -0.749, 5.161]), (1, !₂[1.685, -2.668, 2.983]),
   (1, !₂[0.004, 0.84, -4.784])]

def region : Set Space :=
  {r | |r 0| < 3}

noncomputable def quantity : ℝ :=
  ((molecule 46 23 nuclei).confine region).groundEnergy

def Claim (bound : ℝ) : Prop :=
  bound ≤ quantity
```

## Numerical facts

These assertions were checked in ball arithmetic. The proof assumes them, as the proposition `Facts` about exact real numbers, with their definitions in the namespace `Numerics`. A body of `...` stands for an array in the certificate.

```python
# Left out here: 53 repetitive lines, which define qm_gauss_derivative, qm_gauss_coefficient, qm_boys_down, qm_hermite_coulomb, qm_cell, qm_below_gaussian, qm_below_shell, qm_below_soft, qm_below_power, qm_below_poles.

def he(n: Nat, u: Real, p: Real) -> Real:
    return 1 if n == 0 else u if n == 1 else u * u + p if n == 2 else u * he(n - 1, u, p) + (n - 1) * p * he(n - 2, u, p)

def hh(i: Nat, j: Nat, u: Real, v: Real, p: Real, r: Real) -> Real:
    return he(j, v, r) if i == 0 else he(i, u, p) if j == 0 else he(i, u, p) * he(j, v, r)

def mk(i: Nat, j: Nat, k: Nat, u: Real, v: Real, p: Real, q: Real, r: Real) -> Real:
    return hh(i, j, u, v, p, r) if i == 0 or j == 0 else (
        hh(i, j, u, v, p, r) + (i * j) / k * q * mk(i - 1, j - 1, k + 1, u, v, p, q, r))

# The integral of two Cartesian Gaussians on a line, times exp(-(c x^2 - 2 d x + e)).
cpi = pi
def tri(a: Real, A: Real, i: Nat, b: Real, B: Real, j: Nat, c: Real, d: Real, e: Real) -> Real:
    h = 1 / (a + b + c)
    x = a * A
    y = b * B
    s = x + y + d
    m = s * h
    g = h * 0.5
    return exp(s * m - x * A - y * B - e) * sqrt(cpi * h) * mk(i, j, 1, m - A, m - B, g, g, g)

# Their double integral against exp(-t (x - y)^2).
def two(a: Real, A: Real, i: Nat, b: Real, B: Real, j: Nat, t: Real) -> Real:
    h = 1 / (a * b + (a + b) * t)
    s = t * (B - A) * h
    g = h * 0.5
    return exp(-(a * b * s * (B - A))) * cpi * sqrt(h) * mk(i, j, 1, b * s, -(a * s), (b + t) * g, t * g, (a + t) * g)

# Central moments of two variables.
def mz(i: Nat, j: Nat, p: Real, q: Real, r: Real) -> Real:
    return 0 if (i + j) % 2 == 1 else (1 if j == 0 else (j - 1) * r * mz(i, j - 2, p, q, r)) if i == 0 else (
        (0 if i == 1 else (i - 1) * p * mz(i - 2, j, p, q, r)) + (0 if j == 0 else j * q * mz(i - 1, j - 1, p, q, r)))

# An antiderivative of x^n exp(-a x^2).
def anti(n: Nat, a: Real, x: Real) -> Real:
    return sqrt(cpi) / (2 * sqrt(a)) * erf(sqrt(a) * x) if n == 0 else (
        (0 if n == 1 else (n - 1) * anti(n - 2, a, x)) - x ** (n - 1) * exp(-a * x ** 2)) / (2 * a)

def anti2(a: Real, x: Real) -> Real:
    return x * anti(0, a, x) - anti(1, a, x)

def NZ(a: Nat) -> Real:
    return real(6) if a == 0 else real(6) if a == 1 else real(8) if a == 2 else real(6) if a == 3 else real(8) if a == 4 else real(8) if a == 5 else real(1) if a == 6 else real(1) if a == 7 else real(1) if a == 8 else real(1) if a == 9 else real(0)

def NXi(a: Nat, k: Nat) -> Real:
    return (
        (real(6) if k == 0 else -real(1511) if k == 1 else real(3256)) if a == 0 else
        (-real(1) if k == 0 else real(576) if k == 1 else real(1353)) if a == 1 else
        (-real(8) if k == 0 else real(2796) if k == 1 else real(1817)) if a == 2 else
        (real(0) if k == 0 else -real(399) if k == 1 else -real(1398)) if a == 3 else
        (-real(9) if k == 0 else -real(2604) if k == 1 else -real(1953)) if a == 4 else
        (real(9) if k == 0 else real(1471) if k == 1 else -real(3059)) if a == 5 else
        (-real(1621) if k == 0 else -real(2727) if k == 1 else real(2934)) if a == 6 else
        (-real(33) if k == 0 else -real(749) if k == 1 else real(5161)) if a == 7 else
        (real(1685) if k == 0 else -real(2668) if k == 1 else real(2983)) if a == 8 else
        (real(4) if k == 0 else real(840) if k == 1 else -real(4784)) if a == 9 else
        real(0))

def NX(a: Nat, k: Nat) -> Real:
    return NXi(a, k) / 1000

Enuc = sum(sum(NZ(a) * NZ(b) / sqrt(sum((NX(a, k) - NX(b, k)) ** 2 for k in range(3))) for b in range(a)) for a in range(10))

# A mesh of the half-line.
def nMsh0() -> Nat: ...
def msh(i: Nat) -> Real: ...
nMsh = nMsh0() + 1
assert msh(0) == 0 and msh(nMsh) == 0

def usz(i: Nat) -> Nat: ...
def upar(i: Nat) -> Real: ...
uN = usz(0)
uPr = usz(1)
uPx = usz(2)
uPP = usz(3)
uA = usz(4)
uAb = usz(5)
uAc = usz(6)
uAd = usz(7)
uT = usz(8)
uTn = usz(9)

# Primitives on a line. Along x, two more are subtracted to make them vanish at the walls.
def upa0(k: Nat, i: Nat) -> Real: ...
def upA(k: Nat, i: Nat) -> Real: ...
def upl(k: Nat, i: Nat) -> Nat: ...
def uix(k: Nat, m: Nat) -> Nat: ...
def upid(i: Nat, j: Nat) -> Nat: ...
def up1(p: Nat) -> Nat: ...
def up2(p: Nat) -> Nat: ...
def upn(k: Nat) -> Nat: ...
@table(3, uPr)
def upa(k: Nat, i: Nat) -> Real:
    return 0.01 + abs(upa0(k, i))
def uval(i: Nat, x: Real) -> Real:
    return (x - upA(0, i)) ** upl(0, i) * exp(-upa(0, i) * (x - upA(0, i)) ** 2)
udet = uval(0, -3) * uval(1, 3) - uval(0, 3) * uval(1, -3)
@table(uPx, 3)
def uxc(a: Nat, t: Nat) -> Real:
    return 1 if t == 2 else ((uval(a, 3) * uval(1, -3) - uval(a, -3) * uval(1, 3)) if t == 0
        else (uval(a, -3) * uval(0, 3) - uval(a, 3) * uval(0, -3))) / udet
def upi(a: Nat, t: Nat) -> Nat:
    return a if t == 2 else t
def ucn(k: Nat) -> Nat:
    return uPx if k == 0 else uPr
assert 0 < udet and 1 < uPx and all(uix(k, m) < ucn(k) for k in range(3) for m in range(uN)) and all(upid(i, j) < upn(k)
    and (up1(upid(i, j)) == i and up2(upid(i, j)) == j or up1(upid(i, j)) == j and up2(upid(i, j)) == i)
    for k in range(3) for i in range(ucn(k)) for j in range(ucn(k)))

def pco1(j: Nat, n: Nat, B: Real) -> Real:
    return (1 if n == 0 else 0) if j == 0 else (0 if n == 0 else pco1(j - 1, n - 1, B)) - B * pco1(j - 1, n, B)
def pco2(i: Nat, j: Nat, n: Nat, A: Real, B: Real) -> Real:
    return pco1(j, n, B) if i == 0 else (0 if n == 0 else pco2(i - 1, j, n - 1, A, B)) - A * pco2(i - 1, j, n, A, B)
def ubd(n: Nat, m: Real, g: Real, u: Real, v: Real) -> Real:
    return 0 if n == 0 else m * ubd(n - 1, m, g, u, v) + g * ((n - 1) * ubd(n - 2, m, g, u, v) - (real(3) ** (n - 1) * u - (-3) ** (n - 1) * v))
def um0(k: Nat, p: Real, m: Real) -> Real:
    return anti(0, p, 3 - m) - anti(0, p, -3 - m) if k == 0 else sqrt(cpi / p)
def ued(k: Nat, p: Real, x: Real) -> Real:
    return exp(-p * x ** 2) if k == 0 else 0
def umo(k: Nat, n: Nat, m: Real, g: Real, z: Real, u: Real, v: Real) -> Real:
    return z * he(n, m, g) + ubd(n, m, g, u, v) if k == 0 else z * he(n, m, g)
@table(3, uPP)
def uqp(k: Nat, p: Nat) -> Real:
    return upa(k, up1(p)) + upa(k, up2(p))
@table(3, uPP)
def uqs(k: Nat, p: Nat) -> Real:
    return upa(k, up1(p)) * upA(k, up1(p)) + upa(k, up2(p)) * upA(k, up2(p))
@table(3, uPP)
def uqt(k: Nat, p: Nat) -> Real:
    return upa(k, up1(p)) * upA(k, up1(p)) ** 2 + upa(k, up2(p)) * upA(k, up2(p)) ** 2
def udg(k: Nat, p: Nat) -> Nat:
    return upl(k, up1(p)) + upl(k, up2(p)) + 1
@table(3, uPP, 7)
def uco(k: Nat, p: Nat, n: Nat) -> Real:
    return pco2(upl(k, up1(p)), upl(k, up2(p)), n, upA(k, up1(p)), upA(k, up2(p)))
# A pair of primitives, times x^j exp(-(c x^2 - 2 d x + e)).
def uint(k: Nat, p: Nat, j: Nat, c: Real, d: Real, e: Real) -> Real:
    a = uqp(k, p) + c
    s = uqs(k, p) + d
    m = s / a
    g = 0.5 / a
    z = um0(k, a, m)
    u = ued(k, a, 3 - m)
    v = ued(k, a, -3 - m)
    return exp(s * m - (uqt(k, p) + e)) * sum(uco(k, p, n) * umo(k, n + j, m, g, z, u, v) for n in range(udg(k, p)))
def ufour(k: Nat, p: Nat, q: Nat) -> Real:
    a = uqp(k, p) + uqp(k, q)
    s = uqs(k, p) + uqs(k, q)
    m = s / a
    g = 0.5 / a
    z = um0(k, a, m)
    u = ued(k, a, 3 - m)
    v = ued(k, a, -3 - m)
    return exp(s * m - (uqt(k, p) + uqt(k, q))) * sum(uco(k, q, j) * sum(uco(k, p, n) * umo(k, n + j, m, g, z, u, v)
        for n in range(udg(k, p))) for j in range(udg(k, q)))
def uraw(k: Nat, i: Nat, j: Nat, l: Nat, n: Nat) -> Real:
    a = upa(k, i) + upa(k, j) + 0
    s = upa(k, i) * upA(k, i) + upa(k, j) * upA(k, j) + 0
    m = s / a
    return exp(s * m - (upa(k, i) * upA(k, i) ** 2 + upa(k, j) * upA(k, j) ** 2 + 0)) * sum(
        pco2(l, n, t, upA(k, i), upA(k, j)) * umo(k, t + 0, m, 0.5 / a, um0(k, a, m), ued(k, a, 3 - m), ued(k, a, -3 - m)) for t in range(l + n + 1))
@table(3, uPr, uPr)
def usl(k: Nat, i: Nat, j: Nat) -> Real:
    l = upl(k, i)
    n = upl(k, j)
    return (real(l) * n * uraw(k, i, j, l - 1, n - 1) + -(2 * upa(k, j) * l) * uraw(k, i, j, l - 1, n + 1)
        + -(2 * upa(k, i) * n) * uraw(k, i, j, l + 1, n - 1) + 4 * upa(k, i) * upa(k, j) * uraw(k, i, j, l + 1, n + 1))
@table(3, uPr, uPr)
def uK1(k: Nat, a: Nat, b: Nat) -> Real:
    return (sum(uxc(a, s) * sum(uxc(b, t) * usl(k, upi(a, s), upi(b, t)) for t in range(3)) for s in range(3)) if k == 0
        else usl(k, a, b)) if a < ucn(k) and b < ucn(k) else 0
@table(3, uPr, uPr, 3)
def uM1(k: Nat, a: Nat, b: Nat, j: Nat) -> Real:
    return (sum(uxc(a, s) * sum(uxc(b, t) * uint(k, upid(upi(a, s), upi(b, t)), j, 0, 0, 0) for t in range(3)) for s in range(3)) if k == 0
        else uint(k, upid(a, b), j, 0, 0, 0)) if a < ucn(k) and b < ucn(k) else 0
def uM3(m: Nat, n: Nat, a: Nat, b: Nat, c: Nat) -> Real:
    return uM1(0, uix(0, m), uix(0, n), a) * uM1(1, uix(1, m), uix(1, n), b) * uM1(2, uix(2, m), uix(2, n), c)
# The matrices of 1, x, y, z and r^2.
@table(5, uN, uN)
def uMom(r: Nat, m: Nat, n: Nat) -> Real:
    return uM3(m, n, 2, 0, 0) + uM3(m, n, 0, 2, 0) + uM3(m, n, 0, 0, 2) if r == 4 else uM3(m, n, 1 if r == 1 else 0, 1 if r == 2 else 0, 1 if r == 3 else 0)
@table(uN, uN)
def uKin(m: Nat, n: Nat) -> Real:
    def f(j: Nat, k: Nat) -> Real:
        return uK1(k, uix(k, m), uix(k, n)) if k == j else uM1(k, uix(k, m), uix(k, n), 0)
    return sum(f(j, 0) * f(j, 1) * f(j, 2) / 2 for j in range(3))

# Gaussians below the nuclear attraction.
def unc(t: Nat) -> Real: ...
def una(t: Nat) -> Real: ...
def unP(r: Real, R: Real, k: Nat) -> Real:
    return qm_below_poles(0, 1, 6, r, R, k) + sum(qm_below_gaussian(-unc(t), una(t), 6, r, R, k) for t in range(uTn))
assert all(0 < una(t) for t in range(uTn)) and all(
    -upar(0) <= unP(msh(i), msh(i + 1), 0) + sum(min(0, unP(msh(i), msh(i + 1), k + 1)) for k in range(6)) for i in range(nMsh))
@table(3, uPP, 10, uTn)
def uV0(k: Nat, p: Nat, A: Nat, t: Nat) -> Real:
    return uint(k, p, 0, una(t), una(t) * NX(A, k), una(t) * NX(A, k) ** 2) if p < upn(k) else 0
@table(uPx, uPx, 10, uTn)
def uVx(a: Nat, b: Nat, A: Nat, u: Nat) -> Real:
    return sum(uxc(a, s) * sum(uxc(b, t) * uV0(0, upid(upi(a, s), upi(b, t)), A, u) for t in range(3)) for s in range(3))
@table(3, uN, uN)
def upq(k: Nat, m: Nat, n: Nat) -> Nat:
    return upid(uix(k, m), uix(k, n))
@table(uN, uN)
def uNuc(m: Nat, n: Nat) -> Real:
    return sum(NZ(A) * sum(unc(t) * (uVx(uix(0, m), uix(0, n), A, t) * uV0(1, upq(1, m, n), A, t) * uV0(2, upq(2, m, n), A, t))
        for t in range(uTn)) for A in range(10))

# Auxiliary functions are products of sums of Gaussians on each line. The kernel is a sum of heat kernels.
def uaa0(k: Nat, c: Nat) -> Real: ...
def uan(k: Nat, c: Nat) -> Nat: ...
def uaA(k: Nat, c: Nat, l: Nat) -> Real: ...
def uac(k: Nat, c: Nat, l: Nat) -> Real: ...
def uai(k: Nat, A: Nat) -> Nat: ...
def ukc0(t: Nat) -> Real: ...
def uka0(t: Nat) -> Real: ...
@table(3, uAd)
def uaa(k: Nat, c: Nat) -> Real:
    return 0.01 + abs(uaa0(k, c))
@table(uT)
def uka(t: Nat) -> Real:
    return 0.001 + abs(uka0(t))
@table(uT)
def ukc(t: Nat) -> Real:
    return abs(ukc0(t))
def uax(k: Nat, p: Nat, c: Nat, a: Real) -> Real:
    return sum(uac(k, c, l) * uint(k, p, 0, a, a * uaA(k, c, l), a * uaA(k, c, l) ** 2) for l in range(uan(k, c)))
def uay(k: Nat, b: Nat, c: Nat, a: Real) -> Real:
    return sum(uac(k, b, j) * sum(uac(k, c, l) * tri(uaa(k, b), uaA(k, b, j), 0, a, uaA(k, c, l), 0, 0, 0, 0) for l in range(uan(k, c))) for j in range(uan(k, b)))
@table(3, uAd, uT)
def usa(k: Nat, c: Nat, t: Nat) -> Real:
    return uaa(k, c) * uka(t) / (uaa(k, c) + uka(t))
@table(3, uAd, uT)
def usf(k: Nat, c: Nat, t: Nat) -> Real:
    return sqrt(uka(t) / pi) * sqrt(pi / (uaa(k, c) + uka(t)))
def uB0(k: Nat, p: Nat, c: Nat, t: Nat) -> Real:
    return usf(k, c, t) * uax(k, p, c, usa(k, c, t)) if p < upn(k) else 0
@table(upn(0), uAc, uT)
def uBw(p: Nat, c: Nat, t: Nat) -> Real:
    return uB0(0, p, c, t)
@table(upn(1), uAc, uT)
def uBy(p: Nat, c: Nat, t: Nat) -> Real:
    return uB0(1, p, c, t)
@table(upn(2), uAc, uT)
def uBz(p: Nat, c: Nat, t: Nat) -> Real:
    return uB0(2, p, c, t)
@table(uPx, uPx, uAc, uT)
def uBx(a: Nat, b: Nat, c: Nat, u: Nat) -> Real:
    return ukc(u) * sum(uxc(a, s) * sum(uxc(b, t) * uBw(upid(upi(a, s), upi(b, t)), c, u) for t in range(3)) for s in range(3))
def uB3(m: Nat, n: Nat, A: Nat) -> Real:
    a = uix(0, m)
    b = uix(0, n)
    p = upq(1, m, n)
    q = upq(2, m, n)
    c = uai(0, A)
    d = uai(1, A)
    e = uai(2, A)
    return sum(uBx(a, b, c, t) * uBy(p, d, t) * uBz(q, e, t) for t in range(uT))
@table(uN, uN, uA)
def uBh(m: Nat, n: Nat, A: Nat) -> Real:
    return uB3(m, n, A) if n <= m else 0
@table(3, uPP, uAd)
def uO0(k: Nat, p: Nat, c: Nat) -> Real:
    return uax(k, p, c, uaa(k, c)) if p < upn(k) else 0
@table(uPx, uPx, uAd)
def uOx(a: Nat, b: Nat, c: Nat) -> Real:
    return sum(uxc(a, s) * sum(uxc(b, t) * uO0(0, upid(upi(a, s), upi(b, t)), c) for t in range(3)) for s in range(3))
@table(3, uAd, uAd)
def uS1(k: Nat, b: Nat, c: Nat) -> Real:
    return uay(k, b, c, uaa(k, c))
@table(3, uAd, uAd, uT)
def uG1(k: Nat, b: Nat, c: Nat, t: Nat) -> Real:
    return usf(k, c, t) * uay(k, b, c, usa(k, c, t))
def uS2(A: Nat, B: Nat) -> Real:
    return uS1(0, uai(0, A), uai(0, B)) * uS1(1, uai(1, A), uai(1, B)) * uS1(2, uai(2, A), uai(2, B))
def uG2(A: Nat, B: Nat) -> Real:
    return sum(ukc(t) * (uG1(0, uai(0, A), uai(0, B), t) * uG1(1, uai(1, A), uai(1, B), t) * uG1(2, uai(2, A), uai(2, B), t)) for t in range(uT))

# Overlaps of four basis functions.
@table(uPP * (uPP + 1) // 2)
def utr(r: Nat) -> Nat:
    def f(l: Nat, b: Nat) -> Nat:
        return l + b if (l + b) * (l + b + 1) // 2 <= r else l
    return f(f(f(f(f(f(f(f(f(f(f(f(f(f(0, 8192), 4096), 2048), 1024), 512), 256), 128), 64), 32), 16), 8), 4), 2), 1)
def utc(r: Nat) -> Nat:
    return r - utr(r) * (utr(r) + 1) // 2
def uti(p: Nat, q: Nat) -> Nat:
    return max(p, q) * (max(p, q) + 1) // 2 + min(p, q)
assert all(upn(k) <= uPP for k in range(3)) and all(utr(uti(p, q)) == max(p, q) for p in range(uPP) for q in range(uPP))
@table(uti(upn(0), 0))
def uF0(r: Nat) -> Real:
    return ufour(0, utr(r), utc(r))
@table(2, uti(uPP, 0))
def uF1(k: Nat, r: Nat) -> Real:
    return ufour(k + 1, utr(r), utc(r))
@table(upn(0), upn(0))
def uFx(p: Nat, q: Nat) -> Real:
    return sum(uxc(up1(p), s) * sum(uxc(up2(p), t) * uF0(uti(upid(upi(up1(p), s), upi(up2(p), t)), q)) for t in range(3)) for s in range(3))
@table(upn(0), upn(0))
def uFy(p: Nat, q: Nat) -> Real:
    return sum(uxc(up1(q), s) * sum(uxc(up2(q), t) * uFx(p, upid(upi(up1(q), s), upi(up2(q), t))) for t in range(3)) for s in range(3))
def uF4(a: Nat, b: Nat, c: Nat, m: Nat, n: Nat) -> Real:
    return uFy(a, upq(0, m, n)) * uF1(0, uti(b, upq(1, m, n))) * uF1(1, uti(c, upq(2, m, n)))

ueps = upar(1)
ulam = 1 + 360 * ueps
@table(uT)
def ukw(t: Nat) -> Real:
    return ukc(t) * sqrt(uka(t) / pi) ** 3
def ukP(r: Real, R: Real, k: Nat) -> Real:
    return qm_below_poles(ueps, -1, 6, r, R, k) + sum(qm_below_gaussian(ulam * ukw(t), uka(t), 6, r, R, k) for t in range(uT))
def ukQ(r: Real, R: Real, k: Nat) -> Real:
    return qm_below_poles(upar(3), 1, 6, r, R, k) + sum(qm_below_gaussian(-ukw(t), uka(t), 6, r, R, k) for t in range(uT))
assert 0 < ueps and all(-upar(2) <= ukP(msh(i), msh(i + 1), 0) + sum(min(0, ukP(msh(i), msh(i + 1), k + 1)) for k in range(6)) for i in range(nMsh))
assert 0 < upar(3) and all(-0.001 <= ukQ(msh(i), msh(i + 1), 0) + sum(min(0, ukQ(msh(i), msh(i + 1), k + 1)) for k in range(6)) for i in range(nMsh))
uphA = sum(ukw(t) * exp(-uka(t) * upar(4)) * (1 + uka(t) * upar(4)) for t in range(uT))
uphB = sum(ukw(t) * exp(-uka(t) * upar(4)) * uka(t) for t in range(uT))
def ucf(r: Nat) -> Real:
    return -uphB if r == 0 or r == 4 else 2 * uphB if r < 4 else uphA
def ur1(r: Nat) -> Nat:
    return r % 5
def ur2(r: Nat) -> Nat:
    return 4 if r == 0 else r if r < 4 else 0
ucon = (Enuc + 46 * (upar(0) * sum(NZ(a) for a in range(10))) + 1035 * upar(2)) / ulam

uD = usz(10)
def uC(i: Nat, m: Nat) -> Real: ...
def uV(i: Nat, a: Nat, m: Nat) -> Real: ...
def ut0(i: Nat, a: Nat, j: Nat, b: Nat) -> Real: ...
def uZ(i: Nat) -> Real: ...
@table(23, uN)
def uCS(i: Nat, m: Nat) -> Real:
    return sum(uMom(0, m, n) * uC(i, n) for n in range(uN))
@table(23, 23)
def uW(i: Nat, j: Nat) -> Real:
    return sum(uC(j, m) * uCS(i, m) for m in range(uN)) - sum(uW(k, j) * uW(k, i) / uW(k, k) for k in range(i))
@table(23, uN)
def uU(i: Nat, m: Nat) -> Real:
    return (uC(i, m) - sum(uW(k, i) / sqrt(uW(k, k)) * uU(k, m) for k in range(i))) / sqrt(uW(i, i))
assert all(0 < uW(i, i) and 0 < uZ(i) for i in range(23))
@table(5, 23, uN)
def uUM(r: Nat, i: Nat, m: Nat) -> Real:
    return sum(uU(i, n) * uMom(r, m, n) for n in range(uN))
@table(23, uD, 23)
def uVo(i: Nat, a: Nat, j: Nat) -> Real:
    return sum(uV(i, a, m) * uUM(0, j, m) for m in range(uN))
@table(23, uD, uN)
def uX(i: Nat, a: Nat, m: Nat) -> Real:
    return uV(i, a, m) - sum(uVo(i, a, j) * uU(j, m) for j in range(23))
@table(5, 23, uD, uN)
def uXM(r: Nat, i: Nat, a: Nat, m: Nat) -> Real:
    return sum(uX(i, a, n) * uMom(r, m, n) for n in range(uN))
@table(5, 23, uD, 23, uD)
def uMa(r: Nat, i: Nat, a: Nat, k: Nat, c: Nat) -> Real:
    return sum(uX(i, a, m) * uXM(r, k, c, m) for m in range(uN))
@table(6, 23, 23)
def uNu(r: Nat, i: Nat, k: Nat) -> Real:
    return ucf(r) * sum(uU(i, m) * uUM(ur2(r), k, m) for m in range(uN))
@table(23, uD, uN)
def uXK(i: Nat, a: Nat, m: Nat) -> Real:
    return sum(uX(i, a, n) * uKin(m, n) for n in range(uN))

# The amplitudes, and their contractions.
@table(23, uD, 23, uD)
def uam(i: Nat, a: Nat, j: Nat, b: Nat) -> Real:
    return (ut0(i, a, j, b) + ut0(j, b, i, a)) / 1024
@table(23, uD, 23, 23, uD)
def uTS(i: Nat, a: Nat, j: Nat, l: Nat, d: Nat) -> Real:
    return sum(uam(i, a, j, b) * uMa(0, j, b, l, d) for b in range(uD))
@table(23, uD, 23, uD)
def uP(i: Nat, a: Nat, k: Nat, c: Nat) -> Real:
    return sum(uTS(i, a, l, l, d) * uam(k, c, l, d) for l in range(23) for d in range(uD))
@table(23, 23)
def uH(i: Nat, k: Nat) -> Real:
    return sum(uP(i, a, k, c) * uMa(0, i, a, k, c) for a in range(uD) for c in range(uD))
uNrm = show(1 + sum(uH(i, i) for i in range(23)))
@table(23, uD, 23, uD, 6)
def uTM(i: Nat, a: Nat, l: Nat, d: Nat, r: Nat) -> Real:
    return sum(uam(i, c, l, d) * uMa(ur1(r), i, a, i, c) for c in range(uD))
uph1 = sum(uP(i, a, k, c) * sum(uMa(ur1(r), i, a, k, c) * uNu(r, i, k) for r in range(6))
    for i in range(23) for a in range(uD) for k in range(23) for c in range(uD))
uph2 = sum(uTS(i, a, j, l, d) * sum(uTM(i, a, l, d, r) * uNu(r, j, l) for r in range(6))
    for i in range(23) for a in range(uD) for l in range(23) for d in range(uD) for j in range(23))
upp = sum(uP(i, a, i, c) * ((1 / uZ(i) + 8 * upar(3)) * sum(uX(i, a, m) * uXK(i, c, m) for m in range(uN)) + (uZ(i) / 2 + 0.001) * uMa(0, i, a, i, c))
    for i in range(23) for a in range(uD) for c in range(uD))
@table(23, 23, 23, 23)
def uCo(i: Nat, k: Nat, j: Nat, l: Nat) -> Real:
    return ((((uNrm if i == j else 0) - 2 * uH(i, j)) if k == l else 0)
        - sum(uTS(i, a, j, l, d) * uTS(l, d, k, i, a) for a in range(uD) for d in range(uD)))
def uCv(i: Nat, a: Nat, k: Nat, c: Nat) -> Real:
    return -(uam(i, a, k, c) + uP(i, a, k, c))

# Terms of exchange type are bounded by projecting on the auxiliary functions.
def uL(j: Nat, A: Nat) -> Real: ...
@table(uA, uA)
def uGs(A: Nat, B: Nat) -> Real:
    return uG2(A, B)
@table(uA, uA)
def uLG(j: Nat, A: Nat) -> Real:
    return sum(uL(j, B) * uGs(A, B) for B in range(j + 1))
assert psd(uA, lambda i, j: (real(1) if i == j else 0) - sum(uL(i, A) * uLG(j, A) for A in range(i + 1)))
assert psd(23 * 23, lambda p, q: uCo(p // 23, p % 23, q // 23, q % 23)) and psd(23 * uD, lambda p, q: uCv(p // uD, p % uD, q // uD, q % uD))
def uBs(m: Nat, n: Nat, A: Nat) -> Real:
    return uBh(max(m, n), min(m, n), A)
@table(uA, uN, 23)
def uBU(A: Nat, m: Nat, i: Nat) -> Real:
    return sum(uU(i, n) * uBh(max(m, n), min(m, n), A) for n in range(uN))
@table(23, 23, uA)
def uBo(i: Nat, k: Nat, A: Nat) -> Real:
    return sum(uU(i, m) * uBU(A, m, k) for m in range(uN))
@table(23, uD, uA)
def uBv(i: Nat, a: Nat, A: Nat) -> Real:
    return sum(uX(i, a, m) * uBU(A, m, i) for m in range(uN))
@table(23, 23, uA)
def uYo(i: Nat, k: Nat, j: Nat) -> Real:
    return sum(uL(j, A) * uBo(i, k, A) for A in range(j + 1))
@table(23, uD, uA)
def uYv(i: Nat, a: Nat, j: Nat) -> Real:
    return sum(uL(j, A) * uBv(i, a, A) for A in range(j + 1))
uEo = show(sum(uCo(i, a, k, c) * sum(uYo(i, a, j) * uYo(k, c, j) for j in range(uA)) for i in range(23) for a in range(23) for k in range(23) for c in range(23)))
uEv = show(sum(uCv(i, a, k, c) * sum(uYv(i, a, j) * uYv(k, c, j) for j in range(uA)) for i in range(23) for a in range(uD) for k in range(23) for c in range(uD)))

# The density, and its Coulomb energy.
@table(uN, 23, uD)
def uPX(n: Nat, i: Nat, a: Nat) -> Real:
    return sum(uP(i, a, i, c) * uX(i, c, n) for c in range(uD))
@table(uN, uN)
def uDm(m: Nat, n: Nat) -> Real:
    return (uNrm * sum(uU(i, m) * uU(i, n) for i in range(23)) + sum(uX(i, a, m) * uPX(n, i, a) for i in range(23) for a in range(uD))
        - sum(uU(i, m) * sum(uH(i, k) * uU(k, n) for k in range(23)) for i in range(23)))
@table(uN, uN)
def uDl(m: Nat, n: Nat) -> Real:
    return uDm(m, n) if m == n else uDm(m, n) + uDm(n, m)
def ufs(A: Nat) -> Real: ...
def ufb(A: Nat) -> Real: ...
@table(uAb)
def ufx(A: Nat) -> Real:
    return ufb(A) - (ufs(A) if A < uA else 0)
def urow(m: Nat, l: Nat) -> Real:
    def f(a: Nat, b: Nat, c: Nat) -> Real:
        return sum(uDl(l, s) * uF4(a, b, c, l, s) for s in range(l + 1))
    return sum(uDl(m, n) * f(upq(0, m, n), upq(1, m, n), upq(2, m, n)) for n in range(m + 1))
ures = show(sum(urow(m, m) + 2 * sum(urow(m, l) for l in range(m)) for m in range(uN))
    - 2 * sum(uDl(m, n) * sum(ufb(A) * (uOx(uix(0, m), uix(0, n), uai(0, A)) * uO0(1, upq(1, m, n), uai(1, A)) * uO0(2, upq(2, m, n), uai(2, A)))
        for A in range(uAb)) for m in range(uN) for n in range(m + 1))
    + sum(ufb(A) * sum(ufb(B) * uS2(A, B) for B in range(uAb)) for A in range(uAb)))
uEj = show(2 * sum(uDl(m, n) * sum(ufs(A) * uBs(m, n, A) for A in range(uA)) for m in range(uN) for n in range(m + 1))
    - sum(ufs(A) * sum(ufs(B) * uGs(A, B) for B in range(uA)) for A in range(uA))
    + 2 * show(sum(ufx(A) * sum(ufx(B) * uG2(A, B) for B in range(uAb)) for A in range(uAb))) + 2 * (sum(ukc(t) for t in range(uT)) * ures))
uE1 = sum(uDm(m, n) * (uKin(m, n) - 1 / ulam * uNuc(m, n)) for m in range(uN) for n in range(uN))
assert uA <= uAb and 0 < uNrm
Eup = show(ulam * (uNrm * ucon + 2 * uE1 + 2 * uEj / uNrm - uEo - 2 * uEv - 2 * uph1 - 2 * uph2 + upp) / uNrm)

def isz(i: Nat) -> Nat: ...
def rpar(i: Nat) -> Real: ...
nS = isz(0)
nF = nS + isz(1)
nSh = isz(2)
nSS = isz(3)
nFS = isz(4)
nFF = isz(5)
nBS = isz(6)
nBF = isz(7)
def sha0(s: Nat) -> Real: ...
def shA0(s: Nat) -> Real: ...
def csh(i: Nat) -> Nat: ...
def cl0(i: Nat) -> Nat: ...
def cnr(i: Nat) -> Real: ...
def aix(k: Nat, m: Nat) -> Nat: ...
def pid(i: Nat, j: Nat) -> Nat: ...
def pid0(i: Nat, j: Nat) -> Nat: ...
def cis(i: Nat) -> Nat: ...
def pax(p: Nat) -> Nat: ...
def pc1(p: Nat) -> Nat: ...
def pc2(p: Nat) -> Nat: ...
def pbs(p: Nat) -> Nat: ...
def brep(b: Nat) -> Nat: ...

@table(nSh)
def sha(s: Nat) -> Real:
    return 0.1 + abs(sha0(s))
@table(nSh)
def shA(s: Nat) -> Real:
    return shA0(s) / 1000
def cll(i: Nat) -> Nat:
    return min(cl0(i), 4)
@table(3)
def wgt(k: Nat) -> Real:
    return 0.001 + min(abs(rpar(k)), 0.19)
@table(3, nF, nF)
def pq(k: Nat, m: Nat, n: Nat) -> Nat:
    i = max(aix(k, m), aix(k, n))
    j = min(aix(k, m), aix(k, n))
    return pid(i, cis(j)) + pid0(j, 0)
assert all(pax(pq(k, m, n)) == k and (pc1(pq(k, m, n)) == aix(k, m) and pc2(pq(k, m, n)) == aix(k, n)
    or pc1(pq(k, m, n)) == aix(k, n) and pc2(pq(k, m, n)) == aix(k, m)) for m in range(nF) for n in range(nF) for k in range(3))
assert all(pax(brep(pbs(pq(k, m, n)))) == k and csh(pc1(brep(pbs(pq(k, m, n))))) == csh(pc1(pq(k, m, n)))
    and csh(pc2(brep(pbs(pq(k, m, n))))) == csh(pc2(pq(k, m, n))) for m in range(nF) for n in range(nS) for k in range(3))

@table(nFF)
def pnn(p: Nat) -> Real:
    return cnr(pc1(p)) * cnr(pc2(p))
@table(nFF)
def psa(p: Nat) -> Real:
    return sha(csh(pc1(p))) + sha(csh(pc2(p)))
@table(nFF)
def psx(p: Nat) -> Real:
    return sha(csh(pc1(p))) * shA(csh(pc1(p))) + sha(csh(pc2(p))) * shA(csh(pc2(p)))
@table(nFF)
def pse(p: Nat) -> Real:
    return sha(csh(pc1(p))) * shA(csh(pc1(p))) * shA(csh(pc1(p))) + sha(csh(pc2(p))) * shA(csh(pc2(p))) * shA(csh(pc2(p)))
def tpre(p: Nat, c: Real, d: Real, e: Real) -> Real:
    h = 1 / (psa(p) + c)
    s = psx(p) + d
    return exp(s * (s * h) - pse(p) - e) * sqrt(cpi * h)
def tpoly(p: Nat, c: Real, d: Real) -> Real:
    h = 1 / (psa(p) + c)
    m = (psx(p) + d) * h
    g = h * 0.5
    return mk(cll(pc1(p)), cll(pc2(p)), 1, m - shA(csh(pc1(p))), m - shA(csh(pc2(p))), g, g, g)
def tpost(p: Nat, c: Real, d: Real) -> Real:
    return pnn(p) if cll(pc1(p)) == 0 and cll(pc2(p)) == 0 else pnn(p) * tpoly(p, c, d)
def tone(p: Nat, c: Real, d: Real, e: Real) -> Real:
    return tpre(p, c, d, e) * tpost(p, c, d)

@table(nFF)
def ov1(p: Nat) -> Real:
    return tone(p, 0, 0, 0)
def slope1(a: Real, A: Real, i: Nat, b: Real, B: Real, j: Nat) -> Real:
    return (real(i) * j * tri(a, A, i - 1, b, B, j - 1, 0, 0, 0) - 2 * b * i * tri(a, A, i - 1, b, B, j + 1, 0, 0, 0)
        - 2 * a * j * tri(a, A, i + 1, b, B, j - 1, 0, 0, 0) + 4 * a * b * tri(a, A, i + 1, b, B, j + 1, 0, 0, 0))
@table(nFF)
def kn1(p: Nat) -> Real:
    return pnn(p) * slope1(sha(csh(pc1(p))), shA(csh(pc1(p))), cll(pc1(p)), sha(csh(pc2(p))), shA(csh(pc2(p))), cll(pc2(p)))
@table(nFF)
def ow1(p: Nat) -> Real:
    return tone(p, -wgt(pax(p)), 0, 0)
@table(nF, nF)
def matS(m: Nat, n: Nat) -> Real:
    return ov1(pq(0, m, n)) * ov1(pq(1, m, n)) * ov1(pq(2, m, n))
@table(nF, nF)
def matW(m: Nat, n: Nat) -> Real:
    return ow1(pq(0, m, n)) * ow1(pq(1, m, n)) * ow1(pq(2, m, n))
@table(nS, nS)
def matK(m: Nat, n: Nat) -> Real:
    return (kn1(pq(0, m, n)) * ov1(pq(1, m, n)) * ov1(pq(2, m, n)) + ov1(pq(0, m, n)) * kn1(pq(1, m, n)) * ov1(pq(2, m, n))
        + ov1(pq(0, m, n)) * ov1(pq(1, m, n)) * kn1(pq(2, m, n))) / 2
kap = 0.001 + abs(rpar(3))
@table(nS, nS)
def matT(m: Nat, n: Nat) -> Real:
    return matK(m, n) + kap * matS(m, n)

# Two sums of heat kernels that lie above the resolvent.
def hkn(e: Nat) -> Nat: ...
def hkc(e: Nat, j: Nat) -> Real: ...
def hkt(e: Nat, j: Nat) -> Real: ...
def hk0(e: Nat) -> Real: ...
def hkg(e: Nat, i: Nat) -> Real: ...
def hkP(e: Nat, r: Real, R: Real, k: Nat) -> Real:
    return sum(qm_below_gaussian(kap * hkc(e, j), 1 / (4 * hkt(e, j)), 8, r, R, k)
        + qm_below_shell(hkc(e, j) / 2, 1 / (4 * hkt(e, j)), 8, r, R, k) for j in range(hkn(e)))
assert all(all(0 <= hkc(e, j) and 0 < hkt(e, j) for j in range(hkn(e))) and 0 <= hk0(e) and hkg(e, 0) == 0 and 0 <= hkg(e, 800)
    and 2 <= hk0(e) * hkg(e, 800) ** 2
    and all(1 <= hkP(e, hkg(e, i), hkg(e, i + 1), 0) + sum(min(0, hkP(e, hkg(e, i), hkg(e, i + 1), k + 1)) for k in range(8))
        for i in range(800)) for e in range(2))

kdl = rpar(4)
def hone(e: Nat, p: Nat, j: Nat) -> Real:
    return pnn(p) * sqrt(hkt(e, j) / cpi) * two(sha(csh(pc1(p))), shA(csh(pc1(p))), cll(pc1(p)), sha(csh(pc2(p))), shA(csh(pc2(p))), cll(pc2(p)), hkt(e, j))
@table(nFF, hkn(0))
def ht0(p: Nat, j: Nat) -> Real:
    return hone(0, p, j)
@table(nSS, hkn(1))
def ht1(p: Nat, j: Nat) -> Real:
    return hone(1, p, j)
@table(nF, nF)
def matG0(m: Nat, n: Nat) -> Real:
    return hk0(0) * matS(m, n) + sum(hkc(0, j) * (ht0(pq(0, m, n), j) * ht0(pq(1, m, n), j) * ht0(pq(2, m, n), j)) for j in range(hkn(0)))
def matG1(m: Nat, n: Nat) -> Real:
    return hk0(1) * matS(m, n) + sum(hkc(1, j) * (ht1(pq(0, m, n), j) * ht1(pq(1, m, n), j) * ht1(pq(2, m, n), j)) for j in range(hkn(1)))
@table(nS, nS)
def matT0(m: Nat, n: Nat) -> Real:
    return matT(m, n) + 2 * kdl * matS(m, n) + kdl ** 2 * matG0(m, n)
@table(nS, nS)
def matT1(m: Nat, n: Nat) -> Real:
    return matT(m, n) + 2 * kdl * matS(m, n) + kdl ** 2 * matG1(m, n)

# An antiderivative of a Cartesian Gaussian, smoothed by a heat kernel.
def santi(l: Nat, a: Real, t: Real, x: Real) -> Real:
    s = t / (a + t)
    g = 1 / (a + t) * 0.5
    return sqrt(t / cpi) * sqrt(cpi * (1 / (a + t))) * (s ** l * anti(l, a * s, x)
        + (0 if l < 2 else (l * (l - 1) // 2) * g * s ** (l - 2) * anti(l - 2, a * s, x)) + (0 if l < 4 else 3 * g ** 2 * anti(0, a * s, x)))

def g3(a: Real, b: Real, c: Real, x: Real, y: Real, z: Real) -> Real:
    return sqrt(pi / (a + b + c)) ** 3 * exp(-(a * b * x + a * c * y + b * c * z) / (a + b + c))
def kd1(w: Real, d: Real) -> Real:
    return -(1 / sqrt(pi) * (exp(-d / w) / sqrt(w) ** 3))
def kd2(w: Real, d: Real) -> Real:
    return kd1(w, d) * (d / w ** 2 - 3 / (2 * w))

def ksz(i: Nat) -> Nat: ...
def kpar(i: Nat) -> Real: ...
nP = ksz(0)
nQ = ksz(1)
kw0 = 0.01 + abs(kpar(0))
kwr = 0.01 + abs(kpar(1))
kba = 0.01 + abs(kpar(2))
kbs = 0.01 + abs(kpar(3))
kdel = kpar(4)
kbc = kbs * kbs * sqrt(pi / (kba + kba)) ** 3
kmu = 1 / sqrt(kw0 + kw0)
def pa0(k: Nat) -> Real: ...
def pcn(k: Nat) -> Nat: ...
def cen0(c: Nat, k: Nat) -> Real: ...
@table(ksz(2), 3)
def cen(c: Nat, k: Nat) -> Real:
    return NX(c, k) if c < 10 else cen0(c, k)
@table(nP)
def pa(k: Nat) -> Real:
    return 0.01 + abs(pa0(k))
def cd2(a: Nat, b: Nat) -> Real:
    return (cen(a, 0) - cen(b, 0)) ** 2 + (cen(a, 1) - cen(b, 1)) ** 2 + (cen(a, 2) - cen(b, 2)) ** 2

# The nuclear attraction.
def ncn(a: Nat) -> Nat: ...
def nci(a: Nat, j: Nat) -> Nat: ...
def ncc(a: Nat, j: Nat) -> Real: ...
def nce(a: Nat) -> Real: ...
def ncP(a: Nat, r: Real, R: Real, k: Nat) -> Real:
    return (qm_below_poles(nce(a), -1, 6, r, R, k) + qm_below_soft(1, 1 / sqrt(kw0 + kwr), 6, r, R, k)
        + sum(qm_below_gaussian(ncc(a, j), pa(nci(a, j)), 6, r, R, k) for j in range(ncn(a))))
assert all(0 < nce(a) and all(nci(a, j) < nP and pcn(nci(a, j)) == a for j in range(ncn(a)))
    and all(-kdel <= ncP(a, msh(i), msh(i + 1), 0) + sum(min(0, ncP(a, msh(i), msh(i + 1), k + 1)) for k in range(6))
        for i in range(nMsh)) for a in range(10))

# The envelopes, and upper bounds on their inverses.
def bcn(q: Nat) -> Nat: ...
def thn(q: Nat) -> Nat: ...
def thi(q: Nat, j: Nat) -> Nat: ...
def thc(q: Nat, j: Nat) -> Real: ...
def ivs(q: Nat) -> Real: ...
def ive(q: Nat, j: Nat) -> Real: ...
def ivc(q: Nat, j: Nat) -> Real: ...
def thb(q: Nat, j: Nat) -> Real:
    return pa(thi(q, j)) * (kba + kba) / (kba + kba - pa(thi(q, j)))
def ivf(q: Nat, j: Nat) -> Real:
    return abs(ive(q, j)) - thb(q, 0)
def thd(q: Nat, j: Nat) -> Real:
    return 0 if j == 0 else thb(q, j) - thb(q, 0)
def gbel(c: Real, a: Real, r: Real, R: Real, k: Nat) -> Real:
    return (c if k == 0 else 0) if a == 0 else qm_below_gaussian(c, a, 6, r, R, k)
def ivP(q: Nat, r: Real, R: Real, k: Nat) -> Real:
    return sum(gbel(ivc(q, j), abs(ive(q, j)), r, R, k) for j in range(7))
def ivQ(q: Nat, r: Real, R: Real, k: Nat) -> Real:
    return sum(gbel(thc(q, i) * ivc(q, j), thd(q, i) + abs(ive(q, j)), r, R, k) for i in range(thn(q)) for j in range(7))
assert all(thb(q, 0) < 2 * kba and all(thi(q, j) < nP and pcn(thi(q, j)) == bcn(q) and pa(thi(q, j)) < kba + kba and 0 <= thd(q, j) for j in range(thn(q)))
    and all(0 <= ivP(q, msh(i), msh(i + 1), 0) + sum(min(0, ivP(q, msh(i), msh(i + 1), k + 1)) for k in range(6)) for i in range(nMsh))
    and all(1 <= ivQ(q, msh(i), msh(i + 1), 0) + sum(min(0, ivQ(q, msh(i), msh(i + 1), k + 1)) for k in range(6)) for i in range(nMsh))
    for q in range(nQ))

# The envelopes add up to at most 1. thU(q, i) bounds envelope q beyond the radius i / 200.
def thU(q: Nat, i: Nat) -> Real: ...
def thD(q: Nat, p: Nat) -> Nat: ...
def thG(a: Nat, c: Nat) -> Nat:
    return (5 * a - (c + 1)) + (c - (5 * a + 5))
def thI(n: Nat) -> Nat:
    def f(l: Nat, b: Nat) -> Nat:
        return l + b if 25 * (l + b) * (l + b) <= n else l
    return min(1000, f(f(f(f(f(f(f(f(f(f(0, 512), 256), 128), 64), 32), 16), 8), 4), 2), 1))
def thJ(n: Nat) -> Nat:
    j = thI(n)
    return j if j <= 1000 and 25 * j * j <= n else 0
def thR(i: Nat) -> Real:
    return 0 if i == 1000 else (real(i) + 1) / 200
def thP(q: Nat, r: Real, R: Real, k: Nat) -> Real:
    return sum(qm_below_gaussian(-thc(q, j), thb(q, j), 3, r, R, k) for j in range(thn(q)))
assert all(all(-thU(q, i) <= thP(q, i / 200, thR(i), 0) + sum(min(0, thP(q, i / 200, thR(i), k + 1)) for k in range(3))
    and all(thU(q, i) <= thU(q, j) for j in range(i + 1)) for i in range(1001))
    and all(thD(q, k) <= 1000 * cen(bcn(q), k) + 7500.5 and 1000 * cen(bcn(q), k) + 7499.5 <= thD(q, k) and thD(q, k) < 15000 for k in range(3))
    for q in range(nQ)) and all(sum(thU(p, thJ(thG(a, thD(p, 1)) ** 2 + thG(b, thD(p, 2)) ** 2)) for p in range(nQ)) <= 1 for a in range(3001) for b in range(3001))

# Inner products of Gaussians, in the space of kernel n.
def kb0(a: Real) -> Real:
    return -(sqrt(pi) * sqrt(1 / a) ** 3)
def kbv(a: Real) -> Real:
    return a * kba / (kba - a)
def kb1(a: Real) -> Real:
    return 1 / (kbs * sqrt(pi / (kba + kbv(a))) ** 3)
def kok(n: Nat, a: Real) -> Nat:
    return 1 if 0 < a and n < nQ + 1 and (kw0 < 1 / a if n == 0 else a < kba and thb(n - 1, 0) < 2 * kbv(a)) else 0
def rk(n: Nat, a: Real, b: Real, x: Real, y: Real, z: Real) -> Real:
    return kb0(a) * kb0(b) * kd2(1 / a - kw0 + (1 / b - kw0), x) if n == 0 else (
        kb1(a) * kb1(b) * sum(ivc(n - 1, j) * g3(kbv(a), kbv(b), ivf(n - 1, j), x, y, z) for j in range(7)))

# The reference charge.
def hfn(n: Nat) -> Nat: ...
def hfi(n: Nat, j: Nat) -> Nat: ...
def hfc(n: Nat, j: Nat) -> Real: ...
assert all(hfi(n, j) < nP and kok(n, pa(hfi(n, j))) == 1 for n in range(nQ + 1) for j in range(hfn(n)))
kmr = 1 / sqrt(kwr + kwr)
Eref = (sum(NZ(a) * sum(NZ(b) * (2 * kmr / sqrt(pi) * boys(0, kmr ** 2 * cd2(a, b))) for b in range(10)) for a in range(10))
    + 2 * sum(NZ(a) * sum(hfc(0, j) * (kb0(pa(hfi(0, j))) * kd1(kwr + (1 / pa(hfi(0, j)) - kw0), cd2(a, pcn(hfi(0, j)))))
        for j in range(hfn(0))) for a in range(10))
    + sum(hfc(n, i) * sum(hfc(n, j) * rk(n, pa(hfi(n, i)), pa(hfi(n, j)), cd2(pcn(hfi(n, i)), pcn(hfi(n, j))),
        cd2(pcn(hfi(n, i)), bcn(n - 1)), cd2(pcn(hfi(n, j)), bcn(n - 1))) for j in range(hfn(n))) for n in range(nQ + 1) for i in range(hfn(n))))
def thse(q: Nat, j: Nat) -> Real:
    return kbs * kbs * thc(q, j) * sqrt(pi / (kba + kba + thb(q, j))) ** 3
@table(nP)
def pcf(k: Nat) -> Real:
    return (sum(hfc(n, j) if hfi(n, j) == k else 0 for n in range(nQ + 1) for j in range(hfn(n)))
        - sum(thse(q, j) if thi(q, j) == k else 0 for q in range(nQ) for j in range(thn(q))) / 2
        - sum(NZ(a) * sum(ncc(a, j) if nci(a, j) == k else 0 for j in range(ncn(a))) for a in range(10)))
kmax = 2 * kmu / sqrt(pi) + kbc
keta = 1 - 8 * sum(NZ(a) * nce(a) for a in range(10))
kcon = kmu / sqrt(pi) + kdel * sum(NZ(a) for a in range(10))

def csz(i: Nat) -> Nat: ...
def cpar(i: Nat) -> Real: ...
nA = csz(0)
nLf = nA + csz(1)
nIn = csz(2)
nIv = csz(3)
nNd = csz(4)
nRk = csz(5)
cmu = cpar(0)
com = abs(cpar(1))
ceps = 0.001 + abs(cpar(2))
cbet = 0.001 + abs(cpar(3))
cdel = cpar(4)
cthe = keta - ceps - cbet
def ndx(k: Nat, j: Nat) -> Real: ...
def ivl(k: Nat, v: Nat) -> Nat: ...
def ivh(k: Nat, v: Nat) -> Nat: ...
def cbx(n: Nat, k: Nat) -> Nat: ...
def cch(i: Nat) -> Nat: ...
def cpo(n: Nat) -> Nat: ...
def csp(j: Nat) -> Nat: ...
def cW(n: Nat) -> Real: ...
def nsc(a: Nat, j: Nat) -> Real: ...
def vlo(k: Nat, v: Nat) -> Real:
    return ndx(k, ivl(k, v))
def vhi(k: Nat, v: Nat) -> Real:
    return ndx(k, ivh(k, v))
def clo(n: Nat, k: Nat) -> Real:
    return vlo(k, cbx(n, k))
def chi(n: Nat, k: Nat) -> Real:
    return vhi(k, cbx(n, k))

# A tree of boxes, whose root is 2 nIn.
assert nLf == nIn + 1 and all(cch(i) < 2 * nIn and cpo(i) < 2 * nIn and cpo(cch(i)) == i and cch(cpo(i)) == i for i in range(2 * nIn))
assert all(clo(n, k) < chi(n, k) for n in range(nLf + nIn) for k in range(3))
assert all(csp(j) < 3 and all(clo(cch(2 * j), k) == clo(nLf + j, k) and chi(cch(2 * j + 1), k) == chi(nLf + j, k)
    and (chi(cch(2 * j), k) == clo(cch(2 * j + 1), k) if k == csp(j) else
        chi(cch(2 * j), k) == chi(nLf + j, k) and clo(cch(2 * j + 1), k) == clo(nLf + j, k)) for k in range(3)) for j in range(nIn))

# An upper bound on the attraction.
def nsP(a: Nat, r: Real, R: Real, k: Nat) -> Real:
    return sum(qm_below_gaussian(nsc(a, j), pa(nci(a, j)), 6, r, R, k) for j in range(ncn(a)))
assert all(-cdel <= nsP(a, msh(i), msh(i + 1), 0) + sum(min(0, nsP(a, msh(i), msh(i + 1), k + 1)) for k in range(6))
    for a in range(10) for i in range(nMsh))
@table(nP)
def wcf(k: Nat) -> Real:
    return sum(nsc(a, j) if nci(a, j) == k else 0 for a in range(10) for j in range(ncn(a))) - pcf(k)
wcon = cmu + keta * kap + 10 * cdel
def dnear(l: Real, h: Real, c: Real) -> Real:
    return max(0, max(l - c, c - h)) ** 2
def dfar(l: Real, h: Real, c: Real) -> Real:
    return max(c - l, h - c) ** 2
def vsub(k: Nat, v: Nat, s: Nat) -> Real:
    return vlo(k, v) + (vhi(k, v) - vlo(k, v)) * s / 4
@table(3, nIv, 4, nP)
def wtab(k: Nat, v: Nat, s: Nat, j: Nat) -> Real:
    return exp(-pa(j) * (dnear(vsub(k, v, s), vsub(k, v, s + 1), cen(pcn(j), k)) if 0 <= wcf(j)
        else dfar(vsub(k, v, s), vsub(k, v, s + 1), cen(pcn(j), k))))
@table(3, nIv, 4)
def otab(k: Nat, v: Nat, s: Nat) -> Real:
    return exp(-wgt(k) * dnear(vsub(k, v, s), vsub(k, v, s + 1), 0))
assert all(wcon + com * (otab(0, cbx(n, 0), x) * otab(1, cbx(n, 1), y) * otab(2, cbx(n, 2), z))
    + sum(wcf(j) * (wtab(0, cbx(n, 0), x, j) * wtab(1, cbx(n, 1), y, j) * wtab(2, cbx(n, 2), z, j)) for j in range(nP))
    <= (cW(n) if n < nA else 0) for n in range(nLf) for x in range(4) for y in range(4) for z in range(4))
assert all(clo(2 * nIn, k) <= -24 and 24 <= chi(2 * nIn, k) and 0.03 <= wgt(k) and all(abs(cen(pcn(j), k)) <= 6 for j in range(nP)) for k in range(3))
assert wcon + com * exp(-17) + sum(abs(wcf(j)) * exp(-pa(j) * 324) for j in range(nP)) <= 0
assert all(0 < cW(n) and all(2 * cW(n) / ceps <= (pi / (chi(n, k) - clo(n, k))) ** 2 for k in range(3)) for n in range(nA))

# The means over the cells are small for functions that are orthogonal to the basis.
def credo(j: Nat, p: Nat) -> Real: ...
@table(nRk, nS)
def creT(j: Nat, p: Nat) -> Real:
    return sum(credo(j, q) * matT1(p, q) for q in range(nS))
assert psd(nRk, lambda i, j: (real(1) if i == j else 0) - sum(credo(i, p) * creT(j, p) for p in range(nS)))
@table(3, nNd, nS)
def aant(k: Nat, j: Nat, p: Nat) -> Real:
    return cnr(aix(k, p)) * anti(cll(aix(k, p)), sha(csh(aix(k, p))), ndx(k, j) - shA(csh(aix(k, p))))
def aiv(k: Nat, v: Nat, p: Nat) -> Real:
    return aant(k, ivh(k, v), p) - aant(k, ivl(k, v), p)
def cax(i: Nat) -> Nat: ...
assert 0 <= kdl and all(cax(aix(k, p)) == k for k in range(3) for p in range(nS))
@table(csz(7), nNd, hkn(1))
def sant(i: Nat, v: Nat, j: Nat) -> Real:
    return cnr(i) * santi(cll(i), sha(csh(i)), hkt(1, j), ndx(cax(i), v) - shA(csh(i)))
@table(nA, nS)
def acell(n: Nat, p: Nat) -> Real:
    def f(k: Nat, j: Nat) -> Real:
        return sant(aix(k, p), ivh(k, cbx(n, k)), j) - sant(aix(k, p), ivl(k, cbx(n, k)), j)
    a = aiv(0, cbx(n, 0), p) * aiv(1, cbx(n, 1), p) * aiv(2, cbx(n, 2), p)
    return a + kdl * (hk0(1) * a + sum(hkc(1, j) * (f(0, j) * f(1, j) * f(2, j)) for j in range(hkn(1))))
@table(nA, nRk)
def bcell(n: Nat, j: Nat) -> Real:
    return sum(credo(j, p) * acell(n, p) for p in range(nS))
@table(3, nNd, nNd, hkn(1))
def hnod(k: Nat, a: Nat, b: Nat, j: Nat) -> Real:
    return sqrt(hkt(1, j) / pi) * anti2(hkt(1, j), ndx(k, b) - ndx(k, a))
def hiv(k: Nat, u: Nat, v: Nat, j: Nat) -> Real:
    return hnod(k, ivh(k, u), ivl(k, v), j) - hnod(k, ivh(k, u), ivh(k, v), j) - hnod(k, ivl(k, u), ivl(k, v), j) + hnod(k, ivl(k, u), ivh(k, v), j)
def oiv(m: Nat, n: Nat, k: Nat) -> Real:
    return max(min(chi(m, k), chi(n, k)) - max(clo(m, k), clo(n, k)), 0)
def cvol(n: Nat) -> Real:
    return (chi(n, 0) - clo(n, 0)) * (chi(n, 1) - clo(n, 1)) * (chi(n, 2) - clo(n, 2))
def cgram(m: Nat, n: Nat) -> Real:
    return hk0(1) * (oiv(m, n, 0) * oiv(m, n, 1) * oiv(m, n, 2)) + sum(
        hkc(1, j) * (hiv(0, cbx(m, 0), cbx(n, 0), j) * hiv(1, cbx(m, 1), cbx(n, 1), j) * hiv(2, cbx(m, 2), cbx(n, 2), j)) for j in range(hkn(1)))

# The products of the rows of bcell are taken in whole numbers.
def bsc(n: Nat) -> Real: ...
def qsearch(x: Real, l: Nat, b: Nat) -> Nat:
    return l if b == 0 else qsearch(x, l if x < l + 2 ** (b - 1) else l + 2 ** (b - 1), b - 1)
@table(nA, nRk)
def bqn(n: Nat, j: Nat) -> Nat:
    return qsearch(bcell(n, j) / bsc(n) + 33554432.4999, 0, 26)
@table(nA)
def bqs(n: Nat) -> Real:
    return sum(33554432 * (real(bqn(n, j)) - 16777216) for j in range(nRk))
def bqv(n: Nat, j: Nat) -> Real:
    return bsc(n) * (real(bqn(n, j)) - 33554432)
def bprod(m: Nat, n: Nat) -> Real:
    return bsc(m) * bsc(n) * (real(sum(bqn(m, j) * bqn(n, j) for j in range(nRk))) - bqs(m) - bqs(n))
@table(nA)
def cdiag(n: Nat) -> Real:
    return cbet * cvol(n) / cW(n) - 9999 * (nA * sum((bcell(n, j) - bqv(n, j)) ** 2 for j in range(nRk)))
def cmat(m: Nat, n: Nat) -> Real:
    return (cdiag(m) if m == n else 0) - cgram(m, n) + 0.9999 * bprod(m, n)
assert psd(nA, lambda i, j: 0 if i < j else cmat(i, j) if i == j else 2 * cmat(i, j))

def osz(i: Nat) -> Nat: ...
def opar(i: Nat) -> Real: ...
nT = osz(0)
def sh1(g: Nat) -> Real:
    return 0.0001 + abs(opar(g))

# The squares of the two parts of the potential.
def pgr(k: Nat) -> Nat: ...
def tk1(t: Nat) -> Nat: ...
def tk2(t: Nat) -> Nat: ...
def pcg(g: Nat, k: Nat) -> Real:
    return pcf(k) if pgr(k) % 2 == g else 0
def vcc(k: Nat, l: Nat) -> Real:
    return sum(pcg(g, k) * pcg(g, l) / sh1(g) for g in range(2))
@table(nT)
def twt(t: Nat) -> Real:
    return (1 if tk1(t) == tk2(t) else 2) * vcc(tk1(t), tk2(t))
@table(nP, nP)
def tcn(k: Nat, l: Nat) -> Real:
    return sum((twt(t) if tk1(t) == k else 0) if tk2(t) == l else 0 for t in range(nT))
veps = show(sum(abs(vcc(k, l) - (tcn(k, l) + tcn(l, k)) / 2) * exp(-(pa(k) * pa(l) / (pa(k) + pa(l))) * cd2(pcn(k), pcn(l)))
    for k in range(nP) for l in range(nP)))
@table(nT, 3)
def tqc(t: Nat, k: Nat) -> Real:
    return pa(tk1(t)) + pa(tk2(t)) - wgt(k)
@table(nT, 3)
def tqd(t: Nat, k: Nat) -> Real:
    return pa(tk1(t)) * cen(pcn(tk1(t)), k) + pa(tk2(t)) * cen(pcn(tk2(t)), k)
@table(nT, 3)
def tqe(t: Nat, k: Nat) -> Real:
    return pa(tk1(t)) * cen(pcn(tk1(t)), k) ** 2 + pa(tk2(t)) * cen(pcn(tk2(t)), k) ** 2
@table(nP, 3)
def uqc(t: Nat, k: Nat) -> Real:
    return pa(t) - wgt(k)
@table(nP, 3)
def uqd(t: Nat, k: Nat) -> Real:
    return pa(t) * cen(pcn(t), k)
@table(nP, 3)
def uqe(t: Nat, k: Nat) -> Real:
    return pa(t) * cen(pcn(t), k) ** 2
@table(nBS, nT)
def tb0(b: Nat, t: Nat) -> Real:
    return tpre(brep(b), tqc(t, pax(brep(b))), tqd(t, pax(brep(b))), tqe(t, pax(brep(b))))
def tb1(p: Nat, t: Nat) -> Real:
    return tb0(pbs(p), t) * tpost(p, tqc(t, pax(p)), tqd(t, pax(p)))
nTb = isz(8)
@table(nTb, nT)
def tb2(p: Nat, t: Nat) -> Real:
    return tb1(p, t)
@table(nSS)
def tbz(p: Nat) -> Nat:
    return 1 if cll(pc1(p)) == 0 and cll(pc2(p)) == 0 else 0
def tb3(z: Nat, p: Nat, b: Nat, t: Nat) -> Real:
    return tb0(b, t) if z == 1 else tb2(p, t)
def tbn(p: Nat) -> Real:
    return pnn(p) if tbz(p) == 1 else 1
def sqW(a: Nat, b: Nat, c: Nat, x: Nat, y: Nat, z: Nat, u: Nat, v: Nat, w: Nat) -> Real:
    return tbn(a) * tbn(b) * tbn(c) * sum(twt(t) * (tb3(x, a, u, t) * tb3(y, b, v, t) * tb3(z, c, w, t)) for t in range(nT))
@table(nBF, nP)
def ub0(b: Nat, t: Nat) -> Real:
    return tpre(brep(b), uqc(t, pax(brep(b))), uqd(t, pax(brep(b))), uqe(t, pax(brep(b))))
def ub1(p: Nat, t: Nat) -> Real:
    return ub0(pbs(p), t) * tpost(p, uqc(t, pax(p)), uqd(t, pax(p)))
@table(nSS, nP)
def vb1(p: Nat, t: Nat) -> Real:
    return tone(p, pa(t), uqd(t, pax(p)), uqe(t, pax(p)))
def sqV(m: Nat, n: Nat) -> Real:
    a = pq(0, m, n)
    b = pq(1, m, n)
    c = pq(2, m, n)
    return sqW(a, b, c, tbz(a), tbz(b), tbz(c), pbs(a), pbs(b), pbs(c))
def matV(m: Nat, n: Nat) -> Real:
    a = pq(0, m, n)
    b = pq(1, m, n)
    c = pq(2, m, n)
    return sum(pcf(t) * (vb1(a, t) * vb1(b, t) * vb1(c, t)) for t in range(nP))
def wtV(g: Nat, m: Nat, n: Nat) -> Real:
    a = pq(0, m, n)
    b = pq(1, m, n)
    c = pq(2, m, n)
    return sum(pcf(t) * (ub1(a, t) * ub1(b, t) * ub1(c, t)) if pgr(t) % 2 == g else 0 for t in range(nP))

# Each part of the potential, times a basis function, is close to a combination of the Gaussians.
def rfn(g: Nat) -> Nat: ...
def rfi(g: Nat, j: Nat) -> Nat: ...
def rfc(g: Nat, p: Nat, j: Nat) -> Real: ...
assert all(tk1(t) < nP and tk2(t) < nP for t in range(nT)) and all(rfi(g, j) < nF for g in range(2) for j in range(rfn(g)))
@table(2, nS, nF)
def rfW(g: Nat, q: Nat, j: Nat) -> Real:
    m = rfi(g, j)
    return sum(rfc(g, q, l) * matW(m, rfi(g, l)) for l in range(rfn(g))) - 2 * wtV(g, m, q) if j < rfn(g) else 0
def symH(p: Nat, q: Nat) -> Real:
    return keta * matK(p, q) + matV(p, q) - cmu * matS(p, q) - (sqV(p, q) + veps * matW(p, q))
@table(nS, nS)
def matH(p: Nat, q: Nat) -> Real:
    return (0 if p < q else symH(p, q) if p == q else 2 * symH(p, q)) - sum(
        sum(rfc(g, p, j) * rfW(g, q, j) for j in range(rfn(g))) / sh1(g) for g in range(2))
@table(2, nF)
def rfp(g: Nat, m: Nat) -> Nat:
    return sum(j if rfi(g, j) == m else 0 for j in range(rfn(g)))
@table(nS, nF)
def matR(p: Nat, m: Nat) -> Real:
    return 2 * (sum(rfc(g, p, rfp(g, m)) if rfp(g, m) < rfn(g) and rfi(g, rfp(g, m)) == m else 0 for g in range(2)) - (cmu + keta * (kap + kdl) if p == m else 0))

# The kinetic energy outside the basis, in terms of overlaps with the Gaussians.
def rtz(m: Nat, p: Nat) -> Real: ...
def lch(j: Nat, m: Nat) -> Real: ...
@table(nF, nS)
def rtT(m: Nat, p: Nat) -> Real:
    return sum(rtz(m, q) * matT0(p, q) for q in range(nS)) - 2 * (matS(m, p) + kdl * matG0(m, p))
@table(nF, nF)
def green0(m: Nat, n: Nat) -> Real:
    return (matG0(m, n)
        + sum(rtz(m, p) * rtT(n, p) for p in range(nS)))
@table(nF, nF)
def green1(m: Nat, n: Nat) -> Real:
    return (green0(m, n) + green0(n, m)) / 2
@table(nF, nF)
def green2(j: Nat, m: Nat) -> Real:
    return sum(lch(j, n) * green1(m, n) for n in range(j + 1))
def green3(i: Nat, j: Nat) -> Real:
    return sum(lch(j, m) * green2(i, m) for m in range(j + 1))
assert psd(nF, lambda i, j: (real(1) if i == j else 0) - (0 if i < j else green3(i, j) if i == j else 2 * green3(i, j)))
assert 0 <= cthe
@table(nF, nF)
def lcz(m: Nat, j: Nat) -> Real:
    return lch(j, m) if m <= j else 0
def matY(m: Nat, n: Nat) -> Real:
    return sum(lcz(m, j) * lcz(n, j) if m <= j else 0 for j in range(nF))

# Gaussians outside the walls.
def wpen(m: Nat) -> Real: ...
def wdir(m: Nat) -> Real: ...
wleak = show(sum(abs(wpen(m)) * (tone(pq(0, m, m), 0, wdir(m), -(6 * abs(wdir(m)))) * tone(pq(1, m, m), 0, 0, 0) * tone(pq(2, m, m), 0, 0, 0))
    for m in range(nF)))

assert all(rfp(g, rfi(g, j)) == j for g in range(2) for j in range(rfn(g)))

# The filled levels.
nO = osz(1)
def fill(k: Nat, m: Nat) -> Real: ...
Efill = 2 * sum(fill(k, m) * sum(fill(k, n) * matS(m, n) for n in range(nF)) for k in range(nO) for m in range(nF))

def gsz(i: Nat) -> Nat: ...
def gpar(i: Nat) -> Real: ...
nB = gsz(0)
nG = gsz(1)
nLoc = gsz(2)
nPt = gsz(3)
nBox = gsz(4)
sh3 = 0.0001 + abs(gpar(0))
sh4 = 0.0001 + abs(gpar(1))
lmax = gpar(2)
def gblk(g: Nat) -> Nat: ...
def boff(i: Nat) -> Nat: ...
def bdim(i: Nat) -> Nat: ...
def bloc(i: Nat) -> Nat: ...
def bnl(i: Nat) -> Nat: ...
def bnr(i: Nat) -> Nat: ...
def bidx(i: Nat, v: Nat) -> Nat: ...
def bpos(i: Nat, m: Nat) -> Nat: ...
def mco(g: Nat, v: Nat) -> Real: ...
def lco(i: Nat, v: Nat) -> Real: ...
def pkn(i: Nat, s: Nat) -> Nat: ...
def por(i: Nat, s: Nat, k: Nat) -> Nat: ...
def pdm(i: Nat, s: Nat, k: Nat) -> Nat: ...
def pwt0(i: Nat, s: Nat) -> Real: ...
def fco(g: Nat, s: Nat, x: Nat, y: Nat, z: Nat) -> Real: ...
def rco(i: Nat, s: Nat, v: Nat) -> Real: ...
def kdm(n: Nat, k: Nat) -> Nat: ...
def lva(n: Nat) -> Real: ...
def lvh(n: Nat) -> Real: ...
def lv0(n: Nat, k: Nat) -> Real: ...
assert all(gblk(g) < nB and all((boff(i) <= g and g < boff(i) + bdim(i)) if gblk(g) == i else (g < boff(i) or boff(i) + bdim(i) <= g)
    for i in range(nB)) for g in range(nG))
assert all(boff(i) + bdim(i) <= nG and bnl(i) <= bnr(i) and bloc(i) <= bnr(i) and all(bidx(i, v) < nF for v in range(bnr(i)))
    and all(bpos(i, bidx(i, v)) == v for v in range(bloc(i)))
    and all(bloc(i) <= bpos(i, m) or bidx(i, bpos(i, m)) == m for m in range(nF)) for i in range(nB))
assert all(kok(pkn(i, s), lva(pkn(i, s))) == 1 and all(por(i, s, k) + pdm(i, s, k) <= kdm(pkn(i, s), k) for k in range(3))
    for i in range(nB) for s in range(nPt))

def lpos(n: Nat, k: Nat, i: Nat) -> Real:
    return lv0(n, k) + lvh(n) * i
def ldis(n: Nat, x: Nat, y: Nat, z: Nat) -> Real:
    return (lpos(n, 0, x) - cen(bcn(n - 1), 0)) ** 2 + (lpos(n, 1, y) - cen(bcn(n - 1), 1)) ** 2 + (lpos(n, 2, z) - cen(bcn(n - 1), 2)) ** 2
@table(nQ + 1, gsz(5), gsz(6), gsz(7), gsz(5), gsz(6), gsz(7))
def latG(n: Nat, x: Nat, y: Nat, z: Nat, a: Nat, b: Nat, c: Nat) -> Real:
    return rk(n, lva(n), lva(n), (lpos(n, 0, x) - lpos(n, 0, a)) ** 2 + (lpos(n, 1, y) - lpos(n, 1, b)) ** 2 + (lpos(n, 2, z) - lpos(n, 2, c)) ** 2,
        ldis(n, x, y, z), ldis(n, a, b, c)) if (x < kdm(n, 0) and y < kdm(n, 1) and z < kdm(n, 2)) and (
        a < kdm(n, 0) and b < kdm(n, 1) and c < kdm(n, 2)) else 0
@table(nG, nPt, gsz(5), gsz(6), gsz(7))
def latF(h: Nat, t: Nat, x: Nat, y: Nat, z: Nat) -> Real:
    i = gblk(h)
    n = pkn(i, t)
    o0 = por(i, t, 0)
    o1 = por(i, t, 1)
    o2 = por(i, t, 2)
    return sum(fco(h, t, a, b, c) * latG(n, x, y, z, o0 + a, o1 + b, o2 + c) for a in range(pdm(i, t, 0)) for b in range(pdm(i, t, 1))
        for c in range(pdm(i, t, 2))) if x < kdm(n, 0) and y < kdm(n, 1) and z < kdm(n, 2) else 0
def partG(g: Nat, s: Nat, h: Nat, t: Nat) -> Real:
    i = gblk(g)
    o0 = por(i, s, 0)
    o1 = por(i, s, 1)
    o2 = por(i, s, 2)
    return sum(fco(g, s, x, y, z) * latF(h, t, o0 + x, o1 + y, o2 + z) for x in range(pdm(i, s, 0)) for y in range(pdm(i, s, 1))
        for z in range(pdm(i, s, 2))) if pkn(i, s) == pkn(gblk(h), t) else 0
@table(nG, nG)
def halfG(g: Nat, h: Nat) -> Real:
    return sum(partG(g, s, h, t) for s in range(nPt) for t in range(nPt)) if h <= g else 0
def matG(g: Nat, h: Nat) -> Real:
    return halfG(g, h) if h <= g else halfG(h, g)

def lamP(g: Nat, a: Nat) -> Real: ...
def lamM(g: Nat, a: Nat) -> Real: ...
def zetT(g: Nat, a: Nat) -> Real: ...
def zetD(g: Nat, a: Nat) -> Real: ...
def zetO(g: Nat, h: Nat) -> Real: ...
def matP(g: Nat, h: Nat) -> Real:
    return lamP(g, h - boff(gblk(h))) + lamP(h, g - boff(gblk(g))) if gblk(g) == gblk(h) else 0
def matN(g: Nat, h: Nat) -> Real:
    return lamM(g, h - boff(gblk(h))) + lamM(h, g - boff(gblk(g))) if gblk(g) == gblk(h) else 0
def matU(g: Nat, h: Nat) -> Real:
    return zetT(g, h - boff(gblk(h))) if gblk(g) == gblk(h) else 0
def matZ(g: Nat, h: Nat) -> Real:
    return zetD(g, h - boff(gblk(h))) if gblk(g) == gblk(h) else zetO(g, h)
assert psd(nG + nG, lambda i, j: (matP(i, j) if j < nG else -(2 * matZ(i, j - nG))) if i < nG else 0 if j < nG
    else matN(i - nG, j - nG) - matG(i - nG, j - nG))
assert psd(nG + nG, lambda i, j: (matP(i, j) if j < nG else -(2 * matU(i, j - nG))) if i < nG else 0 if j < nG else matN(i - nG, j - nG))

# Overlaps.
@table(nG, nS)
def ovSM(g: Nat, m: Nat) -> Real:
    return sum(mco(g, v) * matS(m, bidx(gblk(g), v)) for v in range(bloc(gblk(g))))
def ovMM(g: Nat, h: Nat) -> Real:
    return sum(mco(g, v) * ovSM(h, bidx(gblk(g), v)) for v in range(bloc(gblk(g))))
@table(nB, nG)
def ovLM(i: Nat, h: Nat) -> Real:
    return sum(lco(i, v) * ovSM(h, bidx(i, v)) for v in range(bnl(i)))
@table(nB, nB)
def ovLL(i: Nat, j: Nat) -> Real:
    return sum(lco(i, v) * sum(lco(j, u) * matS(bidx(i, v), bidx(j, u)) for u in range(bnl(j))) for v in range(bnl(i)))
@table(nB, nB)
def owLL(i: Nat, j: Nat) -> Real:
    return sum(lco(i, v) * sum(lco(j, u) * matW(bidx(i, v), bidx(j, u)) for u in range(bnl(j))) for v in range(bnl(i)))

# Integrals with lattice Gaussians. They carry the weight if w is 1.
@table(2, nQ + 1, nSS, gsz(7))
def latT(w: Nat, n: Nat, p: Nat, i: Nat) -> Real:
    return tone(p, lva(n) - w * wgt(pax(p)), lva(n) * lpos(n, pax(p), i), lva(n) * lpos(n, pax(p), i) ** 2) if i < kdm(n, pax(p)) else 0
@table(nQ + 1, nSS, 2 * gsz(7))
def latH(n: Nat, p: Nat, i: Nat) -> Real:
    x = 2 * lv0(n, pax(p)) + lvh(n) * i
    return tone(p, 2 * lva(n) - wgt(pax(p)), lva(n) * x, lva(n) * x ** 2 / 2) if i < 2 * kdm(n, pax(p)) else 0
@table(nQ + 1, nBox, nBox)
def latK(n: Nat, x: Nat, a: Nat) -> Real:
    return exp(-(lva(n) * (lvh(n) * (real(x) - a)) ** 2 / 2))
@table(nB, nPt, nLoc, nBox, nBox, nBox)
def vco(i: Nat, s: Nat, v: Nat, x: Nat, y: Nat, z: Nat) -> Real:
    return sum(fco(boff(i) + a, s, x, y, z) * mco(boff(i) + a, v) for a in range(bdim(i))) if (
        x < pdm(i, s, 0) and y < pdm(i, s, 1) and z < pdm(i, s, 2)) else 0
def rovl(w: Nat, i: Nat, s: Nat, m: Nat) -> Real:
    n = pkn(i, s)
    o0 = por(i, s, 0)
    o1 = por(i, s, 1)
    o2 = por(i, s, 2)
    d2 = pdm(i, s, 2)
    def one(v: Nat, p0: Nat, p1: Nat, p2: Nat) -> Real:
        return sum(latT(w, n, p0, o0 + x) * sum(latT(w, n, p1, o1 + y) * sum(latT(w, n, p2, o2 + z) * vco(i, s, v, x, y, z)
            for z in range(d2)) for y in range(pdm(i, s, 1))) for x in range(pdm(i, s, 0)))
    return sum(one(v, pq(0, m, bidx(i, v)), pq(1, m, bidx(i, v)), pq(2, m, bidx(i, v))) for v in range(bloc(i)))
@table(nB, nS, gsz(8), 3)
def lpq(i: Nat, m: Nat, v: Nat, k: Nat) -> Nat:
    return pq(k, m, bidx(i, v))
@table(nB, nPt, nS, nBox, nBox, nBox)
def lovl(i: Nat, s: Nat, m: Nat, x: Nat, y: Nat, z: Nat) -> Real:
    n = pkn(i, s)
    a = por(i, s, 0) + x
    b = por(i, s, 1) + y
    c = por(i, s, 2) + z
    return sum(lco(i, v) * (latT(0, n, lpq(i, m, v, 0), a) * latT(0, n, lpq(i, m, v, 1), b) * latT(0, n, lpq(i, m, v, 2), c))
        for v in range(bnl(i))) if x < pdm(i, s, 0) and y < pdm(i, s, 1) and z < pdm(i, s, 2) else 0
@table(nS, nG)
def matFl(m: Nat, g: Nat) -> Real:
    i = gblk(g)
    return sum(fco(g, s, x, y, z) * lovl(i, s, m, x, y, z) for s in range(nPt) for x in range(pdm(i, s, 0))
        for y in range(pdm(i, s, 1)) for z in range(pdm(i, s, 2)))
def rpair(i: Nat, s: Nat, v: Nat, u: Nat) -> Real:
    n = pkn(i, s)
    d0 = pdm(i, s, 0)
    d1 = pdm(i, s, 1)
    d2 = pdm(i, s, 2)
    @table(3, nBox, nBox)
    def X(k: Nat, x: Nat, a: Nat) -> Real:
        return latK(n, x, a) * latH(n, pq(k, bidx(i, v), bidx(i, u)), por(i, s, k) + x + (por(i, s, k) + a)) if x < pdm(i, s, k) and a < pdm(i, s, k) else 0
    @table(d0, d1, d2)
    def A(a: Nat, b: Nat, z: Nat) -> Real:
        return sum(X(2, z, c) * vco(i, s, u, a, b, c) for c in range(d2))
    @table(d0, d1, d2)
    def B(a: Nat, y: Nat, z: Nat) -> Real:
        return sum(X(1, y, b) * A(a, b, z) for b in range(d1))
    return sum(vco(i, s, v, x, y, z) * sum(X(0, x, a) * B(a, y, z) for a in range(d0)) for x in range(d0) for y in range(d1) for z in range(d2))
@table(nB, nPt, nLoc)
def rrow(i: Nat, s: Nat, v: Nat) -> Real:
    return rpair(i, s, v, v) + 2 * sum(rpair(i, s, v, u) for u in range(v)) if v < bloc(i) else 0
@table(nB, nPt)
def rnorm(i: Nat, s: Nat) -> Real:
    return (sum(rrow(i, s, v) for v in range(bloc(i))) - 2 * sum(rco(i, s, v) * rovl(1, i, s, bidx(i, v)) for v in range(bnr(i)))
        + sum(rco(i, s, v) * sum(rco(i, s, u) * matW(bidx(i, v), bidx(i, u)) for u in range(bnr(i))) for v in range(bnr(i))))
def pwt(i: Nat, s: Nat) -> Real:
    return 0.0001 + abs(pwt0(i, s))
assert 0 < nPt and 0 <= lmax and psd(nB, lambda i, j: (lmax if i == j else 0) - ovLL(i, j))
Eres = show(2 * lmax / (4 * sh4) * sum(sum(pwt(i, s) for s in range(nPt)) * sum(rnorm(i, s) / pwt(i, s) for s in range(nPt)) for i in range(nB)))

# The one-body matrices.
@table(nB, nF)
def lfull(i: Nat, m: Nat) -> Real:
    return sum(lco(i, v) if bidx(i, v) == m else 0 for v in range(bnl(i)))
@table(nB, nB)
def cofA(i: Nat, j: Nat) -> Real:
    def f(g: Nat, h: Nat) -> Real:
        return (matZ(g, h) + matU(g, h) - matP(g, h) - matN(g, h)) * ovMM(g, h)
    return sum(f(boff(i) + a, boff(j) + b) for a in range(bdim(i)) for b in range(bdim(j)))
@table(nG, nG)
def cofB(g: Nat, h: Nat) -> Real:
    return (matZ(g, h) + matU(g, h) + matP(g, h) + matN(g, h)) * ovLL(gblk(g), gblk(h)) + kmax / (4 * sh3) * (matG(g, h) * owLL(gblk(g), gblk(h)))
@table(nG, nB)
def cofC(g: Nat, j: Nat) -> Real:
    def f(h: Nat) -> Real:
        return (matZ(g, h) + matU(g, h) - matZ(h, g) - matU(h, g) - 2 * (matP(g, h) - matN(g, h))) * ovLM(gblk(g), h)
    return sum(f(boff(j) + b) for b in range(bdim(j)))
@table(nF, nG)
def rowM(m: Nat, g: Nat) -> Real:
    return sum(cofC(g, j) * lfull(j, m) for j in range(nB)) - sum(
        sum(cofB(g, boff(i) + a) * mco(boff(i) + a, bpos(i, m)) for a in range(bdim(i))) if bpos(i, m) < bloc(i) else 0 for i in range(nB))
@table(nF, nB)
def rowL(m: Nat, i: Nat) -> Real:
    return sum(rco(i, s, v) if bidx(i, v) == m else 0 for s in range(nPt) for v in range(bnr(i))) + sum(cofA(i, j) * lfull(j, m) for j in range(nB))
@table(nS, nB)
def rowR(m: Nat, i: Nat) -> Real:
    return sum(rovl(0, i, s, m) - sum(rco(i, s, v) * matS(m, bidx(i, v)) for v in range(bnr(i))) for s in range(nPt))
@table(nF, nF)
def rpaM(m: Nat, n: Nat) -> Real:
    return sum(rowL(m, i) * lfull(i, n) for i in range(nB)) + sum(
        sum(rowM(m, boff(i) + a) * mco(boff(i) + a, bpos(i, n)) for a in range(bdim(i))) if bpos(i, n) < bloc(i) else 0 for i in range(nB))
@table(nS, nF)
def rpaA(m: Nat, n: Nat) -> Real:
    return sum(rowR(m, i) * lfull(i, n) for i in range(nB)) - sum(
        sum(matFl(m, boff(i) + a) * mco(boff(i) + a, bpos(i, n)) for a in range(bdim(i))) if bpos(i, n) < bloc(i) else 0 for i in range(nB))

def bsz(i: Nat) -> Nat: ...
def bpar(i: Nat) -> Real: ...
nGa = bsz(0)
nGk = bsz(1)
nGl = bsz(2)
nGp = bsz(3)
nGm = bsz(4)
nJ = bsz(5)
beta = bpar(0)
bdel = abs(bpar(1))

# What is left of the Coulomb kernel lies above a sum of Gaussians, whose inverse lies below another.
def jt0(j: Nat) -> Real: ...
def jex(j: Nat) -> Real: ...
def gmc(t: Nat) -> Real: ...
def gme(t: Nat) -> Real: ...
def jtt(j: Nat) -> Real:
    return kmu if j == 0 else jt0(j)
@table(nJ + 1)
def jco(j: Nat) -> Real:
    return 2 / sqrt(pi) * (jtt(j + 1) - jtt(j)) if j < nJ else -kbc
assert jex(nJ) <= kba / 2 and all(jtt(j) <= jtt(j + 1) and (jtt(j) ** 2 + jtt(j) * jtt(j + 1) + jtt(j + 1) ** 2) / 3 <= jex(j) for j in range(nJ))
assert all(0 <= jex(j) and all(0 <= jex(j) + (gme(t) - 1.5) + bdel for t in range(nGm)) for j in range(nJ + 1)) and all(
    0 <= gme(t) and 0 <= gme(t) - gme(0) for t in range(nGm))
def gmP(r: Real, R: Real, k: Nat) -> Real:
    return sum(gbel(gmc(t), gme(t) - gme(0), r, R, k) for t in range(nGm))
def gmQ(r: Real, R: Real, k: Nat) -> Real:
    return qm_below_gaussian(-1, bdel, 6, r, R, k) + sum(gbel(jco(j) * gmc(t), jex(j) + (gme(t) - 1.5) + bdel, r, R, k)
        for j in range(nJ + 1) for t in range(nGm))
assert all(0 <= gmP(msh(i), msh(i + 1), 0) + sum(min(0, gmP(msh(i), msh(i + 1), k + 1)) for k in range(6)) for i in range(nMsh))
assert all(0 <= gmQ(msh(i), msh(i + 1), 0) + sum(min(0, gmQ(msh(i), msh(i + 1), k + 1)) for k in range(6)) for i in range(nMsh))
assert all(sum(0 if b == a else exp(-1.5 * cd2(a, b)) for b in range(6)) <= beta for a in range(6))

# Geminals on the heavy atoms.
def gel0(a: Nat) -> Nat: ...
def gix(A: Nat, a: Nat) -> Nat: ...
def grp(e: Nat) -> Nat: ...
def gpc(e: Nat, k: Nat, a: Nat, c: Nat) -> Nat: ...
def gps(e: Nat, p: Nat) -> Real: ...
def gpl(e: Nat, p: Nat) -> Nat: ...
def gI(e: Nat, p: Nat) -> Nat: ...
def gJ(e: Nat, p: Nat) -> Nat: ...
def gxv(e: Nat, m: Nat, p: Nat) -> Real: ...
def gel(a: Nat) -> Nat:
    return gel0(a) % 2
def gn3(A: Nat, a: Nat) -> Real:
    return cnr(aix(0, gix(A, a))) * cnr(aix(1, gix(A, a))) * cnr(aix(2, gix(A, a)))
assert all(gix(A, a) < nF and gn3(A, a) == gn3(grp(gel(A)), a) and all(shA0(csh(aix(k, gix(A, a)))) == NXi(A, k) and 1.5 < sha(csh(aix(k, gix(A, a))))
    and all(abs(sha0(csh(aix(k, gix(A, a))))) + abs(sha0(csh(aix(k, gix(A, c))))) == gps(gel(A), gpc(gel(A), k, a, c))
        and cll(aix(k, gix(A, a))) + cll(aix(k, gix(A, c))) == gpl(gel(A), gpc(gel(A), k, a, c)) for c in range(nGa))
    for k in range(3)) for A in range(6) for a in range(nGa))
assert all(gI(e, p) < nGa and gJ(e, p) < nGa for e in range(2) for p in range(nGl))
def cmom(i: Nat, j: Nat, a: Real, b: Real, c: Real) -> Real:
    d = a * b - c ** 2
    return cpi / sqrt(d) * mz(i, j, b / (2 * d), c / (2 * d), a / (2 * d))
@table(2, nGp, nGp, nGm, 2)
def gT(e: Nat, p: Nat, q: Nat, t: Nat, b: Nat) -> Real:
    return 0 if (gpl(e, p) + gpl(e, q)) % 2 == 1 else cmom(gpl(e, p), gpl(e, q), 0.2 + gps(e, p) + (gme(t) - 1.5) - 1.5 * b,
        0.2 + gps(e, q) + (gme(t) - 1.5) - 1.5 * b, gme(t) - 1.5 + 1.5 * b)
def gN3(e: Nat, a: Nat, b: Nat, c: Nat, d: Nat, f: Nat, g: Nat) -> Real:
    return 0 if (gpl(e, a) + gpl(e, b)) % 2 == 1 or (gpl(e, c) + gpl(e, d)) % 2 == 1 or (gpl(e, f) + gpl(e, g)) % 2 == 1 else sum(
        gmc(t) * (gT(e, a, b, t, 0) * gT(e, c, d, t, 0) * gT(e, f, g, t, 0) + beta * (gT(e, a, b, t, 1) * gT(e, c, d, t, 1) * gT(e, f, g, t, 1)))
        for t in range(nGm))
def gN(e: Nat, a: Nat, b: Nat, c: Nat, d: Nat) -> Real:
    return gN3(e, gpc(e, 0, a, c), gpc(e, 0, b, d), gpc(e, 1, a, c), gpc(e, 1, b, d), gpc(e, 2, a, c), gpc(e, 2, b, d))
@table(2, nGk, nGl)
def gxn(e: Nat, m: Nat, p: Nat) -> Real:
    return gxv(e, m, p) * (gn3(grp(e), gI(e, p)) * gn3(grp(e), gJ(e, p)))
@table(2, nGk, nGl)
def gNx(e: Nat, m: Nat, p: Nat) -> Real:
    return sum(0 if gxn(e, m, q) == 0 else gxn(e, m, q) * gN(e, gI(e, p), gJ(e, p), gI(e, q), gJ(e, q)) for q in range(nGl))
assert all(psd(nGk, lambda i, j: (real(1) if i == j else 0) - sum(gxn(e, i, p) * gNx(e, j, p) for p in range(nGl))) for e in range(2))

nGo = bsz(6)
nGe = nGa + nGo
def gor(A: Nat, k: Nat, m: Nat) -> Real: ...
def gcf(A: Nat, a: Nat, k: Nat) -> Real: ...
def gR(e: Nat, m: Nat, a: Nat, b: Nat) -> Real: ...
def gO(e: Nat, m: Nat, a: Nat, b: Nat) -> Real: ...
def gOi(e: Nat, m: Nat, a: Nat, b: Nat) -> Real: ...
def gsg(m: Nat) -> Real: ...
def gta(e: Nat, m: Nat) -> Real: ...
@table(2, nGk, nGa, nGa)
def gG(e: Nat, m: Nat, a: Nat, b: Nat) -> Real:
    return sum((gxv(e, m, p) if gJ(e, p) == b else 0) if gI(e, p) == a else 0 for p in range(nGl))
assert all((gsg(m) == 1 or gsg(m) == -1) and 0 <= gta(e, m) and all(gG(e, m, a, b) == gR(e, m, a, b) + gsg(m) * gR(e, m, b, a)
    for a in range(nGa) for b in range(nGa)) and psd(nGa + nGa, lambda i, j: (gOi(e, m, i, j) if j < nGa else -(2 * (real(1) if i == j - nGa else 0)))
        if i < nGa else 0 if j < nGa else gO(e, m, i - nGa, j - nGa)) for e in range(2) for m in range(nGk))
@table(6, nGe, nF)
def gE(A: Nat, x: Nat, m: Nat) -> Real:
    return (real(1) if gix(A, x) == m else 0) if x < nGa else gor(A, x - nGa, m)
@table(6, nGe, nF)
def gES(A: Nat, x: Nat, m: Nat) -> Real:
    return sum(0 if gE(A, x, n) == 0 else gE(A, x, n) * matS(m, n) for n in range(nF))
@table(6, nGe, nGe)
def gS(A: Nat, x: Nat, y: Nat) -> Real:
    return sum(gE(A, x, m) * gES(A, y, m) for m in range(nF))
def gdl(a: Nat, x: Nat) -> Real:
    return real(1) if a == x else 0
@table(6, nGa, nGe)
def gvy(A: Nat, a: Nat, x: Nat) -> Real:
    return gdl(a, x) - sum(gcf(A, a, k) * gdl(nGa + k, x) for k in range(nGo))
@table(6, nGk, nGo, nGa)
def gcG(A: Nat, m: Nat, k: Nat, b: Nat) -> Real:
    return sum(gcf(A, a, k) * gG(gel(A), m, a, b) for a in range(nGa))
@table(6, nGk, nGo, nGe)
def gvg(A: Nat, m: Nat, k: Nat, x: Nat) -> Real:
    return sum(gcG(A, m, k, b) * (1 / 2 * (gdl(b, x) + gvy(A, b, x))) for b in range(nGa))
@table(6, nGa, nGe)
def gSy(A: Nat, a: Nat, x: Nat) -> Real:
    return sum(gvy(A, a, y) * gS(A, x, y) for y in range(nGe))
@table(6, nGa, nGa)
def gyy(A: Nat, a: Nat, b: Nat) -> Real:
    return sum(gvy(A, a, x) * gSy(A, b, x) for x in range(nGe))
@table(6, nGk)
def gal(A: Nat, m: Nat) -> Real:
    t = gta(gel(A), m)
    return (2 * t - t ** 2 - 2 * t * sum(gOi(gel(A), m, a, b) * gyy(A, a, b) for a in range(nGa) for b in range(nGa))) * (2 - gsg(m))
assert all(0 <= gal(A, m) for A in range(6) for m in range(nGk))
@table(6, nGk, nGo, nGo)
def ggg(A: Nat, m: Nat, k: Nat, l: Nat) -> Real:
    return sum(gvg(A, m, k, x) * sum(gvg(A, m, l, y) * gS(A, x, y) for y in range(nGe)) for x in range(nGe))
@table(6, nGk, nGo, nGo)
def ggo(A: Nat, m: Nat, k: Nat, l: Nat) -> Real:
    return sum(gvg(A, m, k, x) * sum(gdl(nGa + l, y) * gS(A, x, y) for y in range(nGe)) for x in range(nGe))
@table(6, nGo, nGo)
def goo(A: Nat, k: Nat, l: Nat) -> Real:
    return sum(gdl(nGa + k, x) * sum(gdl(nGa + l, y) * gS(A, x, y) for y in range(nGe)) for x in range(nGe))
@table(6, nGe, nGe)
def gQ(A: Nat, x: Nat, y: Nat) -> Real:
    return sum(gal(A, m) * sum(ggg(A, m, k, l) * (gdl(nGa + k, x) * gdl(nGa + l, y)) + goo(A, k, l) * (gvg(A, m, k, x) * gvg(A, m, l, y))
        + 2 * gsg(m) * ggo(A, m, k, l) * (gdl(nGa + k, x) * gvg(A, m, l, y)) for k in range(nGo) for l in range(nGo)) for m in range(nGk))
@table(6, nGk, nGe, nGa)
def gvX(A: Nat, m: Nat, x: Nat, b: Nat) -> Real:
    return sum(gR(gel(A), m, a, b) * gvy(A, a, x) for a in range(nGa))
@table(6, nGk, nGe, nGa)
def gOX(A: Nat, m: Nat, x: Nat, a: Nat) -> Real:
    return sum(gO(gel(A), m, a, b) * gvX(A, m, x, b) for b in range(nGa))
@table(6, nGe, nGe)
def gM(A: Nat, x: Nat, y: Nat) -> Real:
    return gQ(A, x, y) - sum(gta(gel(A), m) * (3 - gsg(m)) / 2 * sum(gvX(A, m, x, a) * gOX(A, m, y, a) for a in range(nGa)) for m in range(nGk))
Egem = sum(gQ(A, x, y) * gS(A, x, y) for A in range(6) for x in range(nGe) for y in range(nGe))
@table(nF, 6, nGe)
def gME(n: Nat, A: Nat, x: Nat) -> Real:
    return sum(gM(A, x, y) * gE(A, y, n) for y in range(nGe))
@table(nF, 6, nGe)
def gEz(m: Nat, A: Nat, x: Nat) -> Nat:
    return 0 if gE(A, x, m) == 0 else 1
@table(nF, nF)
def gemM(m: Nat, n: Nat) -> Real:
    return sum(0 if gEz(m, A, x) == 0 else gE(A, x, m) * gME(n, A, x) for A in range(6) for x in range(nGe))

@table(nF, nF)
def allM(m: Nat, n: Nat) -> Real:
    return rpaM(m, n) + gemM(m, n) + sum(fill(k, m) * fill(k, n) for k in range(nO)) + (abs(wpen(m)) if m == n else 0)
@table(nF, nF)
def symM(m: Nat, n: Nat) -> Real:
    return (allM(m, n) + allM(n, m)) / 2
@table(nS, nF)
def matMS(p: Nat, m: Nat) -> Real:
    return sum(matS(p, n) * symM(m, n) for n in range(nF))
@table(nS, nF)
def matB(p: Nat, m: Nat) -> Real:
    return matMS(p, m) + rpaA(p, m)
def matD(m: Nat, n: Nat) -> Real:
    return symM(m, n) + cthe * matY(m, n)
def lowD(m: Nat, n: Nat) -> Real:
    return 0 if m < n else matD(m, n) if m == n else 2 * matD(m, n)
assert psd(nS + nF, lambda i, j: (matH(i, j) + sum(matB(i, m) * matS(j, m) for m in range(nF)) if j < nS
    else matR(i, j - nS) + matB(i, j - nS) + matMS(i, j - nS)) if i < nS else 0 if j < nS else lowD(i - nS, j - nS))
assert sh3 + sh4 <= com - sh1(0) - sh1(1)
Elow = show(Enuc - Eref / 2 + 46 * (cmu - wleak - kcon) - Efill - Egem - Eres)

assert -355.95 <= Elow and Eup < -340.645971
```

The certificate's arrays, by value or by size: gsz = [23, 1066, 166, 3, 7, 8, 13, 16, 80]; gpar = [0.3199, 0.149899999, 1.0747299753257018]; gblk: 1066; boff = [0, 12, 24, 36, 48, 60, 72, 134, 196, 258, 320, 370, 420, 482, 532, 594, 644, 706, 768, 830, 892, 954, 1004]; bdim = [12, 12, 12, 12, 12, 12, 62, 62, 62, 62, 50, 50, 62, 50, 62, 50, 62, 62, 62, 62, 62, 50, 62]; bloc = [64, 64, 64, 64, 64, 64, 166, 166, 166, 166, 166, 166, 166, 166, 166, 166, 166, 166, 166, 166, 166, 166, 166]; bnl = [50, 50, 50, 50, 50, 50, 80, 80, 80, 80, 80, 80, 80, 80, 80, 80, 80, 80, 80, 80, 80, 80, 80]; bnr = [100, 100, 100, 100, 100, 100, 300, 300, 300, 300, 300, 300, 300, 300, 300, 300, 300, 300, 300, 300, 300, 300, 300]; bidx: 23 × 300; bpos: 23 × 1436; mco: 1066 × 166; lco: 23 × 80; pkn: 23 × 3; por: 23 × 3 × 3; pdm: 23 × 3 × 3; pwt0: 23 × 3; fco: 1066 × 3 × 7 × 7 × 7; rco: 23 × 3 × 300; kdm = [[8, 13, 16], [8, 7, 8], [6, 6, 6], [6, 7, 6], [6, 6, 6], [6, 7, 6], [6, 6, 7]]; lva = [0.984375, 2.01171875, 2.7890625, 2.01171875, 2.7890625, 2.01171875, 2.01171875]; lvh = [0.875, 0.55078125, 0.37109375, 0.55078125, 0.37109375, 0.55078125, 0.55078125]; lv0: 7 × 3; lamP: 1066 × 62; lamM: 1066 × 62; zetT: 1066 × 62; zetD: 1066 × 62; zetO: 1066 × 1066; gpc: 2 × 3 × 97 × 97; gps: 2 × 225; gpl: 2 × 225; gI: 2 × 4288; gJ: 2 × 4288; gxv: 2 × 9 × 4288; gR: 2 × 9 × 97 × 97; gO: 2 × 9 × 97 × 97; gOi: 2 × 9 × 97 × 97; gta: 2 × 9; bsz = [97, 9, 4288, 225, 9, 207, 14]; bpar = [0.0007, 0.037242889404296875]; jt0: 208; jex: 208; gmc: 9; gme = [0.125, 0.375, 0.875, 1.75, 3.25, 6.5, 16.0, 100.0, 1800.0]; gel0 = [0, 0, 1, 0, 1, 1]; gix: 6 × 97; grp = [0, 2]; gor: 6 × 14 × 1436; gcf: 6 × 97 × 14; gsg = [1.0, 1.0, -1.0, 1.0, -1.0, 1.0, -1.0, 1.0, -1.0]; fill: 23 × 1436; osz = [2585, 23]; nMsh0 = 987; msh: 989; isz = [719, 717, 832, 68366, 220378, 305991, 26339, 91048, 44134]; rpar = [0.099, 0.057, 0.044, 0.019, 1.0]; sha0: 832; shA0: 832; csh: 1338; cl0: 1338; cnr: 1338; aix: 3 × 1436; pid: 1338 × 500; pid0: 1338 × 1; cis: 1338; pax: 305991; pc1: 305991; pc2: 305991; pbs: 220378; brep: 91048; cax: 1338; hkn = [39, 18]; hkc: 2 × 39; hkt: 2 × 39; hk0 = [4.3966986192145806e-08, 5.0005e-11]; hkg: 2 × 801; ksz = [182, 6, 16]; kpar = [0.36807183364839324, 4.777217422549954, 4.09, 1.7203229144484464, 2e-06]; pa0: 182; pcn: 182; cen0: 16 × 3; ….

The calls to `show` printed:

```text
[1.047212445936630698174131 +/- 8.99e-26]
[42.75296396967701589989991 +/- 4.99e-24]
[0.5371935407530789310758353 +/- 5.57e-27]
[2.311887425130213611047159e-6 +/- 1.25e-29]
[0.0007699441962090547758518356 +/- 9.40e-30]
[189.7204521859879460876728 +/- 3.62e-23]
[-340.6459710132797050768158 +/- 2.40e-23]
[8.627063780041841751372365e-5 +/- 4.81e-21]
[4.779201381144214265934149e-5 +/- 1.60e-30]
[0.09235639592690294275832207 +/- 3.99e-27]
[-355.3259732081002591646799 +/- 3.97e-23]
```

## Proof

Comments that start with `-->` or `/->` are Lean's own output: what is new in the first goal and its hypotheses before the next tactic, apart from very long entries. In them, … is a subterm that hasn't changed since that goal or hypothesis was last shown.

```lean
-- Left out here: 1269 repetitive declarations (Config, unit, unitOf, …, admits_confined).
section
noncomputable section
namespace PA
open QM Finset Real

/-- Trial functions, as an algebra. -/
structure TF (E : Type) [NormedAddCommGroup E] [NormedSpace ℝ E] where
  f : E → ℝ
  t : Trial f

namespace TF
variable {E : Type} [NormedAddCommGroup E] [NormedSpace ℝ E]
instance : CoeFun (TF E) (fun _ => E → ℝ) := ⟨TF.f⟩
@[fun_prop] theorem trial (u : TF E) : Trial fun x => u.f x := u.t
@[ext] theorem ext {u v : TF E} (h : ∀ x, u x = v x) : u = v := by
  cases u; cases v; congr; /-> f✝¹ : E → ℝ;  t✝¹ : Trial f✝¹;  f✝ : E → ℝ;  t✝ : Trial f✝;  h : ∀ (x : E), { f := f✝¹, t := t✝¹ }.f x = { f := f✝, t := t✝ }.f x  ⊢ f✝¹ = f✝ -/ exact funext h
theorem inj : Function.Injective (TF.f (E := E)) := fun _ _ h => ext (congrFun h)
instance : Zero (TF E) := ⟨⟨fun _ => 0, Trial.zero⟩⟩
instance : Add (TF E) := ⟨fun u v => ⟨fun x => u x + v x, u.t.add v.t⟩⟩
instance : Sub (TF E) := ⟨fun u v => ⟨fun x => u x - v x, u.t.sub v.t⟩⟩
instance : Neg (TF E) := ⟨fun u => ⟨fun x => -u x, u.t.neg⟩⟩
instance : Mul (TF E) := ⟨fun u v => ⟨fun x => u x * v x, u.t.mul_tempered v.t.tempered⟩⟩
instance : SMul ℝ (TF E) := ⟨fun c u => ⟨fun x => c * u x, u.t.const_mul c⟩⟩
instance : SMul ℕ (TF E) := ⟨fun c u => (c : ℝ) • u⟩
instance : SMul ℤ (TF E) := ⟨fun c u => (c : ℝ) • u⟩
instance : AddCommGroup (TF E) := inj.addCommGroup _ rfl (fun _ _ => rfl) (fun _ => rfl) (fun _ _ => rfl)
  (fun u n => funext fun x => (nsmul_eq_mul n (u x)).symm) (fun u n => funext fun x => (zsmul_eq_mul (u x) n).symm)
instance : Module ℝ (TF E) := Function.Injective.module ℝ ⟨⟨TF.f, rfl⟩, fun _ _ => rfl⟩ inj fun _ _ => rfl
variable (u v : TF E) (x : E)
@[simp] theorem zero_apply : (0 : TF E) x = 0 := rfl
@[simp] theorem add_apply : (u + v) x = u x + v x := rfl
@[simp] theorem sub_apply : (u - v) x = u x - v x := rfl
@[simp] theorem neg_apply : (-u) x = -u x := rfl
@[simp] theorem mul_apply : (u * v) x = u x * v x := rfl
@[simp] theorem smul_apply (c : ℝ) : (c • u) x = c * u x := rfl
@[simp] theorem sum_apply {ι : Type*} (s : Finset ι) (u : ι → TF E) : (∑ i ∈ s, u i) x = ∑ i ∈ s, u i x :=
  map_sum (⟨⟨fun u : TF E => u x, rfl⟩, fun _ _ => rfl⟩ : TF E →+ ℝ) u s
theorem mul_comm : u * v = v * u := by ext; /-> x✝ : E  ⊢ (u * v).f x✝ = (v * u).f x✝ -/ simp [_root_.mul_comm]
theorem mul_sum {ι : Type*} (s : Finset ι) (w : ι → TF E) : u * ∑ i ∈ s, w i = ∑ i ∈ s, u * w i := by
  ext; /-> x✝ : E  ⊢ (u * ∑ i ∈ s, w i).f x✝ = (∑ i ∈ s, u * w i).f x✝ -/ simp [Finset.mul_sum]
theorem sum_mul {ι : Type*} (s : Finset ι) (w : ι → TF E) : (∑ i ∈ s, w i) * u = ∑ i ∈ s, w i * u := by
  ext; /-> x✝ : E  ⊢ ((∑ i ∈ s, w i) * u).f x✝ = (∑ i ∈ s, w i * u).f x✝ -/ simp [Finset.sum_mul]
theorem smul_mul (c : ℝ) : (c • u) * v = c • (u * v) := by ext; simp; /-> x✝ : E  ⊢ c * u.f x✝ * v.f x✝ = c * (u.f x✝ * v.f x✝) -/ ring
theorem mul_smul (c : ℝ) : u * (c • v) = c • (u * v) := by ext; simp; /-> x✝ : E  ⊢ u.f x✝ * (c * v.f x✝) = c * (u.f x✝ * v.f x✝) -/ ring
open Classical in
def of (f : E → ℝ) : TF E := if h : Trial f then ⟨f, h⟩ else 0
theorem of_apply {f : E → ℝ} (h : Trial f) : (of f).f = f := by simp [of, h]
end TF

abbrev Fn := TF Space
abbrev BF (V : Type*) [AddCommGroup V] [Module ℝ V] := V →ₗ[ℝ] V →ₗ[ℝ] ℝ

section
variable {E : Type} [NormedAddCommGroup E] [NormedSpace ℝ E] [MeasureSpace E] [BorelSpace E]
  [FiniteDimensional ℝ E] [(volume : Measure E).IsAddHaarMeasure]
/-- Integration against a weight. -/
def wint (V : E → ℝ) (hV : Weight V) : TF E →ₗ[ℝ] ℝ where
  toFun u := ∫ x, V x * u x
  map_add' u v := by
    --> ⊢ ∫ (x : E), V x * (u + v).f x = (∫ (x : E), V x * u.f x) + ∫ (x : E), V x * v.f x
    simp only [TF.add_apply, mul_add]; /-> ⊢ ∫ (x : E), V x * u.f x + V x * v.f x = (∫ (x : E), V x * u.f x) + ∫ (x : E), V x * v.f x -/ exact integral_add (by fun_prop) (by fun_prop)
  map_smul' c u := by simp [mul_left_comm _ c, integral_const_mul]
def ip : BF (TF E) := LinearMap.mk₂ ℝ (fun u v => ∫ x, u x * v x)
  (fun u v w => by simp only [TF.add_apply, add_mul]; /-> ⊢ ∫ (x : E), u.f x * w.f x + v.f x * w.f x = (∫ (x : E), u.f x * w.f x) + ∫ (x : E), v.f x * w.f x -/ exact integral_add (by fun_prop) (by fun_prop))
  (fun c u v => by simp [mul_assoc, integral_const_mul])
  (fun u v w => by simp only [TF.add_apply, mul_add]; /-> ⊢ ∫ (x : E), u.f x * v.f x + u.f x * w.f x = (∫ (x : E), u.f x * v.f x) + ∫ (x : E), u.f x * w.f x -/ exact integral_add (by fun_prop) (by fun_prop))
  (fun c u v => by simp [mul_left_comm _ c, integral_const_mul])
theorem ip_apply (u v : TF E) : ip u v = ∫ x, u x * v x := rfl
theorem ip_comm (u v : TF E) : ip u v = ip v u := by simp [ip_apply, mul_comm]
theorem ip_nonneg (u : TF E) : 0 ≤ ip u u := integral_nonneg fun _ => mul_self_nonneg _
theorem ip_congr {u v u' v' : TF E} (h : ∀ x, u x * v x = u' x * v' x) : ip u v = ip u' v' := by
  simp only [ip_apply, h]
end

def kin : BF Fn := LinearMap.mk₂ ℝ (fun u v => form₁ (fun _ => 0) u.f v.f)
  (fun u v w => form₁_add (by fun_prop) u.t v.t w.t)
  (fun c u v => form₁_const_mul c)
  (fun w u v => by simp only [form₁_comm (φ := w.f)]; /-> ⊢ form₁ (fun x => 0) (u + v).f w.f = form₁ (fun x => 0) u.f w.f + form₁ (fun x => 0) v.f w.f -/ exact form₁_add (by fun_prop) u.t v.t w.t)
  (fun c u v => by simp only [form₁_comm (φ := u.f)]; /-> ⊢ form₁ (fun x => 0) (c • v).f u.f = c • form₁ (fun x => 0) v.f u.f -/ exact form₁_const_mul c)
theorem kin_comm (u v : Fn) : kin u v = kin v u := form₁_comm
theorem kin_apply (u v : Fn) : kin u v = ∑ k, (∫ x, pd (unit k) u.f x * pd (unit k) v.f x) / 2 := by
  change form₁ _ _ _ = _
  --> ⊢ form₁ (fun x => 0) u.f v.f = ∑ k, (∫ (x : Space), pd (unit k) u.f x * pd (unit k) v.f x) / 2
  have := u.t; have := v.t
  --> this✝ : Trial u.f;  this : Trial v.f
  simp only [form₁, zero_mul, add_zero]
  --> ⊢ ∫ (x : Space), ∑ k, … / 2 = ∑ k, (∫ (x : Space), pd (unit k) u.f x * pd (unit k) v.f x) / 2
  simp (disch := fun_prop) only [integral_finsetSum, integral_div]
theorem kin_self (u : Fn) : kin u u = (∫ x, gradSq u.f x) / 2 := by
  change form₁ _ _ _ = _
  --> ⊢ form₁ (fun x => 0) u.f u.f = (∫ (x : Space), gradSq u.f x) / 2
  rw [form₁_self (by fun_prop) u.t]; /-> ⊢ (∫ (x : Space), gradSq u.f x) / 2 + ∫ (x : Space), 0 * u.f x ^ 2 = (∫ (x : Space), gradSq u.f x) / 2 -/ simp
theorem gradSq_nonneg (f : Space → ℝ) (x) : 0 ≤ gradSq f x := sum_nonneg fun _ _ => sq_nonneg _
theorem kin_nonneg (u : Fn) : 0 ≤ kin u u := by
  rw [kin_self]; /-> ⊢ 0 ≤ (∫ (x : Space), gradSq u.f x) / 2 -/ exact div_nonneg (integral_nonneg (gradSq_nonneg _)) zero_le_two

section
variable {V : Type*} [AddCommGroup V] [Module ℝ V]
/-- A linear combination. -/
def lc (n : ℕ) (c : ℕ → ℝ) (f : ℕ → V) : V := ∑ i ∈ range n, c i • f i
theorem map_lc {W : Type*} [AddCommGroup W] [Module ℝ W] (L : V →ₗ[ℝ] W) (n c f) :
    L (lc n c f) = lc n c fun i => L (f i) := by simp [lc]
theorem lc_right (L : V →ₗ[ℝ] ℝ) (n c f) : L (lc n c f) = ∑ i ∈ range n, c i * L (f i) := by simp [lc]
theorem lc_left (B : BF V) (n c f v) : B (lc n c f) v = ∑ i ∈ range n, c i * B (f i) v := by simp [lc]
theorem lc_lc (B : BF V) (n m c d f g) :
    B (lc n c f) (lc m d g) = ∑ i ∈ range n, c i * ∑ j ∈ range m, d j * B (f i) (g j) := by
  rw [lc_left]; simp only [lc_right]
theorem rsum_congr {M : Type*} [AddCommMonoid M] {n : ℕ} {f g : ℕ → M} (h : ∀ i < n, f i = g i) :
    ∑ i ∈ range n, f i = ∑ i ∈ range n, g i := sum_congr rfl fun i hi => h i (mem_range.1 hi)
theorem rsum_le {n : ℕ} {f g : ℕ → ℝ} (h : ∀ i < n, f i ≤ g i) :
    ∑ i ∈ range n, f i ≤ ∑ i ∈ range n, g i := sum_le_sum fun i hi => h i (mem_range.1 hi)
theorem dot_congr {n : ℕ} {c f g : ℕ → ℝ} (h : ∀ i < n, f i = g i) :
    ∑ i ∈ range n, c i * f i = ∑ i ∈ range n, c i * g i := rsum_congr fun i hi => by rw [h i hi]
theorem lc_quad (B : BF V) (n c f g) : B (lc n c f) (lc n c g) = quad n (fun i j => B (f i) (g j)) c := by
  rw [lc_lc]; simp only [quad, mul_sum]
  --> ⊢ ∑ x ∈ range n, ∑ i ∈ range n, c x * (c i * (B (f x)) (g i)) = ∑ x ∈ range n, ∑ x_1 ∈ range n, c x * (B (f x)) (g x_1) * c x_1
  exact rsum_congr fun _ _ => rsum_congr fun _ _ => by ring
theorem lc_congr {n c} {f g : ℕ → V} (h : ∀ i < n, f i = g i) : lc n c f = lc n c g :=
  rsum_congr fun i hi => by rw [h i hi]
structure Pos (B : BF V) : Prop where
  symm : ∀ u v, B u v = B v u
  nonneg : ∀ u, 0 ≤ B u u
theorem Pos.gram {B : BF V} (h : Pos B) (n : ℕ) (f : ℕ → V) : Numerics.psd n fun i j => B (f i) (f j) :=
  fun c => (h.nonneg (lc n c f)).trans_eq (lc_quad B n c f f)
theorem Pos.trace {B : BF V} (h : Pos B) {n : ℕ} {M} (hM : Numerics.psd n M) (f : ℕ → V) :
    0 ≤ ∑ i ∈ range n, ∑ j ∈ range n, M i j * B (f i) (f j) :=
  psd_trace hM (h.gram n f) fun _ _ _ _ => h.symm _ _
theorem Pos.amgm {B : BF V} (h : Pos B) (u v : V) {s : ℝ} (hs : 0 < s) : -(2 * B u v) ≤ B u u / s + s * B v v := by
  have := h.nonneg (u + s • v)
  --> this : 0 ≤ (B (u + s • v)) (u + s • v)
  simp only [map_add, map_smul, LinearMap.add_apply, LinearMap.smul_apply, smul_eq_mul, h.symm v u] at this
  --> this : 0 ≤ (B u) u + s * (B u) v + s * ((B u) v + s * (B v) v)
  rw [div_add' _ _ _ hs.ne', le_div_iff₀ hs]; /-> ⊢ -(2 * (B u) v) * s ≤ (B u) u + s * (B v) v * s -/ linarith
end
theorem pos_ip : Pos (ip : BF Fn) := ⟨ip_comm, ip_nonneg⟩
theorem pos_kin : Pos kin := ⟨kin_comm, kin_nonneg⟩
theorem lc_apply {E : Type} [NormedAddCommGroup E] [NormedSpace ℝ E] (n c) (f : ℕ → TF E) (x) :
    (lc n c f) x = ∑ i ∈ range n, c i * f i x := by simp [lc]

theorem sum_tri (n : ℕ) (A : ℕ → ℕ → ℝ) (h : ∀ i j, A i j = A j i) :
    ∑ i ∈ range n, ∑ j ∈ range n, A i j = ∑ i ∈ range n, (A i i + 2 * ∑ j ∈ range i, A i j) := by
  induction n with
  | zero => simp
  | succ n ih =>
    rw [sum_range_succ, sum_range_succ (fun i => A i i + _), ← ih]
    simp only [sum_range_succ, sum_add_distrib, h _ n]; ring

theorem trial_ten {f : Fin 3 → ℝ → ℝ} (h : ∀ k, Trial (f k)) : Trial fun x : Space => ∏ k, f k (x k) :=
  (Trial.prod h).comp (Proper.equiv (EuclideanSpace.equiv (Fin 3) ℝ))
/-- A product of functions of the coordinates. -/
def ten (f : ℕ → TF ℝ) : Fn := ⟨fun x => ∏ k : Fin 3, f k (x k), trial_ten fun k => (f k).t⟩
theorem ten_apply (f x) : ten f x = ∏ k : Fin 3, f k (x k) := rfl
theorem integral_ten (F : Space → ℝ) (f : ℕ → ℝ → ℝ) (I : ℕ → ℝ) (h : ∀ x, F x = f 0 (x 0) * f 1 (x 1) * f 2 (x 2))
    (hI : ∀ k < 3, ∫ t, f k t = I k) : ∫ x, F x = I 0 * I 1 * I 2 := by
  have := HermiteGaussian.integral_prod_coord fun k => f k
  --> this : ∫ (x : Space), ∏ k, f (↑k) (x.ofLp k) = ∏ k, ∫ (x : ℝ), f (↑k) x
  simp only [Fin.prod_univ_three] at this
  --> this : ∫ (x : Space), f (↑0) (x.ofLp 0) * f (↑1) (x.ofLp 1) * f (↑2) (x.ofLp 2) = ((∫ (x : ℝ), f (↑0) x) * ∫ (x : ℝ), f (↑1) x) * ∫ (x : ℝ), f (↑2) x
  simp only [h, ← hI 0 (by omega), ← hI 1 (by omega), ← hI 2 (by omega)]; /-> ⊢ ∫ (x : Space), f 0 (x.ofLp 0) * f 1 (x.ofLp 1) * f 2 (x.ofLp 2) = ((∫ (t : ℝ), f 0 t) * ∫ (t : ℝ), f 1 t) * ∫ (t : ℝ), f 2 t -/ exact this
theorem ten_three (f x) : ten f x = f 0 (x 0) * f 1 (x 1) * f 2 (x 2) := by
  rw [ten_apply, Fin.prod_univ_three]; /-> ⊢ (f ↑0).f (x.ofLp 0) * (f ↑1).f (x.ofLp 1) * (f ↑2).f (x.ofLp 2) = … -/ rfl
theorem ip_ten (f g : ℕ → TF ℝ) : ip (ten f) (ten g) = ip (f 0) (g 0) * ip (f 1) (g 1) * ip (f 2) (g 2) :=
  integral_ten _ (fun k t => f k t * g k t) (fun k => ip (f k) (g k)) (fun x => by simp only [ten_three]; /-> ⊢ (f 0).f (x.ofLp 0) * (f 1).f (x.ofLp 1) * (f 2).f (x.ofLp 2) * ((g 0).f (x.ofLp 0) * (g 1).f (x.ofLp 1) * (g 2).f (x.ofLp 2)) = (f 0).f (x.ofLp 0) * (g 0).f (x.ofLp 0) * ((f 1).f (x.ofLp 1) * (g 1).f (x.ofLp 1)) * ((f 2).f (x.ofLp 2) * (g 2).f (x.ofLp 2)) -/ ring)
    fun _ _ => rfl
theorem norm_sq3 (x : Space) : ‖x‖ ^ 2 = x 0 ^ 2 + x 1 ^ 2 + x 2 ^ 2 := by
  rw [EuclideanSpace.real_norm_sq_eq, Fin.sum_univ_three]
def pt (c : ℕ → ℝ) : Space := !₂[c 0, c 1, c 2]
theorem norm_pt (x : Space) (c) : ‖x - pt c‖ ^ 2 = (x 0 - c 0) ^ 2 + (x 1 - c 1) ^ 2 + (x 2 - c 2) ^ 2 := by
  rw [norm_sq3]; simp [pt]
theorem norm_pt_pt (d c) : ‖pt d - pt c‖ ^ 2 = (d 0 - c 0) ^ 2 + (d 1 - c 1) ^ 2 + (d 2 - c 2) ^ 2 := by
  rw [norm_sq3]; simp [pt]
/-- A spherical Gaussian. -/
def sg (a : ℝ) (P : Space) : Fn := TF.of fun x => exp (-a * ‖x - P‖ ^ 2)
theorem sg_apply {a : ℝ} (h : 0 < a) (P x) : sg a P x = exp (-a * ‖x - P‖ ^ 2) := by
  rw [sg, TF.of_apply (Trial.gaussian (Proper.id.sub_const P) h)]
end PA
end
end

-- Module Heat
section
noncomputable section
namespace PA
open QM Finset Real Filter Topology

def hk (t : ℝ) (x : Space) : ℝ := √(t / π) ^ 3 * exp (-t * ‖x‖ ^ 2)
def heat (t : ℝ) (f g : Space → ℝ) : ℝ := ∫ p : Space × Space, f p.1 * g p.2 * hk t (p.1 - p.2)
def fc (f : Space → ℝ) (ξ : Space) : ℝ := ∫ x, cos (inner ℝ ξ x) * f x
def fs (f : Space → ℝ) (ξ : Space) : ℝ := ∫ x, sin (inner ℝ ξ x) * f x
variable {f g : Space → ℝ} {t : ℝ}

theorem int_gauss3 (ht : 0 < t) : ∫ x : Space, exp (-t * ‖x‖ ^ 2) = √(π / t) ^ 3 := by
  rw [GaussianFourier.integral_rexp_neg_mul_sq_norm ht, rpow_div_two_eq_sqrt _ (by positivity)]; simp
theorem integrable_gauss3 (ht : 0 < t) : Integrable fun x : Space => exp (-t * ‖x‖ ^ 2) :=
  (Trial.gaussian Proper.id ht).integrable
theorem int_hk (ht : 0 < t) : ∫ x, hk t x = 1 := by
  simp only [hk, integral_const_mul, int_gauss3 ht]
  rw [← mul_pow, ← sqrt_mul (by positivity), show t / π * (π / t) = 1 by field_simp]; simp
theorem hk_nonneg (t x) : 0 ≤ hk t x := by unfold hk; positivity
theorem hk_le (ht : 0 < t) (x) : hk t x ≤ √(t / π) ^ 3 :=
  mul_le_of_le_one_right (by positivity) (exp_le_one_iff.2 (by nlinarith [sq_nonneg ‖x‖]))
@[fun_prop] theorem continuous_hk : Continuous (hk t) := by unfold hk; /-> ⊢ Continuous fun x => √(t / π) ^ 3 * rexp (-t * ‖x‖ ^ 2) -/ fun_prop

theorem int_gauss_cos (ht : 0 < t) (w : Space) :
    ∫ ξ : Space, exp (-t * ‖ξ‖ ^ 2) * cos (inner ℝ ξ w) = √(π / t) ^ 3 * exp (-‖w‖ ^ 2 / (4 * t)) := by
  have hb : 0 < (t : ℂ).re := ht
  have h := GaussianFourier.integral_cexp_neg_mul_sq_norm_add hb Complex.I w
  --> h : ∫ (v : Space), Complex.exp (-↑t * ↑‖v‖ ^ 2 + Complex.I * ↑(inner ℝ w v)) = (↑π / ↑t) ^ (↑(Module.finrank ℝ Space) / 2) * Complex.exp (Complex.I ^ 2 * ↑‖w‖ ^ 2 / (4 * ↑t))
  have h2 := integral_re (GaussianFourier.integrable_cexp_neg_mul_sq_norm_add hb Complex.I w)
  --> h2 : ∫ (x : Space), RCLike.re (Complex.exp (-↑t * ↑‖x‖ ^ 2 + Complex.I * ↑(inner ℝ w x))) = RCLike.re (∫ (x : Space), Complex.exp (-↑t * ↑‖x‖ ^ 2 + Complex.I * ↑(inner ℝ w x)))
  have e1 : ((π : ℂ) / t) ^ (Module.finrank ℝ Space / 2 : ℂ) = ((√(π / t) ^ 3 : ℝ) : ℂ) := by
    have : √(π / t) ^ 3 = (π / t) ^ ((3 : ℝ) / 2) := by rw [rpow_div_two_eq_sqrt _ (by positivity)]; /-> ⊢ √(π / t) ^ 3 = √(π / t) ^ 3 -/ simp
    rw [this, Complex.ofReal_cpow (by positivity)]; /-> ⊢ (↑π / ↑t) ^ (↑(Module.finrank ℝ Space) / 2) = ↑(π / t) ^ ↑(3 / 2) -/ simp
  have e2 : Complex.I ^ 2 * (‖w‖ : ℂ) ^ 2 / (4 * t) = ((-‖w‖ ^ 2 / (4 * t) : ℝ) : ℂ) := by simp
  rw [h, e1, e2, ← Complex.ofReal_exp, ← Complex.ofReal_mul] at h2
  --> h2 : … = RCLike.re ↑(√(π / t) ^ 3 * rexp (-‖w‖ ^ 2 / (4 * t)))
  refine Eq.trans ?_ h2
  --> ⊢ … = ∫ (x : Space), RCLike.re (Complex.exp (-↑t * ↑‖x‖ ^ 2 + Complex.I * ↑(inner ℝ w x)))
  congr 1; ext ξ
  --> ξ : Space  ⊢ … = RCLike.re (Complex.exp (-↑t * ↑‖ξ‖ ^ 2 + Complex.I * ↑(inner ℝ w ξ)))
  simp [Complex.exp_re, real_inner_comm ξ w, ← Complex.ofReal_pow]

theorem integrable_pair (hf : Integrable f) (hg : Integrable g) {K : Space × Space → ℝ} (hK : Continuous K) (C : ℝ)
    (h : ∀ p, |K p| ≤ C) : Integrable fun p : Space × Space => f p.1 * g p.2 * K p :=
  (hf.mul_prod hg).mul_bdd hK.aestronglyMeasurable (.of_forall h)
theorem integrable_heat (hf : Integrable f) (hg : Integrable g) (ht : 0 < t) :
    Integrable fun p : Space × Space => f p.1 * g p.2 * hk t (p.1 - p.2) :=
  integrable_pair hf hg (by fun_prop) _ fun p => by rw [abs_of_nonneg (hk_nonneg _ _)]; /-> ⊢ hk t (p.1 - p.2) ≤ ?m.53 -/ exact hk_le ht _

/-- `F` has the integral `8 π³ v`. -/
def HI (F : Space → ℝ) (v : ℝ) : Prop := Integrable F ∧ ∫ ξ, F ξ = (2 * π) ^ 3 * v
theorem HI.add {F G v w} (h : HI F v) (k : HI G w) : HI (fun ξ => F ξ + G ξ) (v + w) :=
  ⟨h.1.add k.1, by rw [integral_add h.1 k.1, h.2, k.2]; /-> ⊢ (2 * π) ^ 3 * v + (2 * π) ^ 3 * w = (2 * π) ^ 3 * (v + w) -/ ring⟩
theorem HI.mul {F v} (h : HI F v) (c : ℝ) : HI (fun ξ => c * F ξ) (c * v) :=
  ⟨h.1.const_mul c, by rw [integral_const_mul, h.2]; /-> ⊢ c * ((2 * π) ^ 3 * v) = (2 * π) ^ 3 * (c * v) -/ ring⟩
theorem HI.sum {ι : Type} (s : Finset ι) {F : ι → Space → ℝ} {v : ι → ℝ} (h : ∀ i ∈ s, HI (F i) (v i)) :
    HI (fun ξ => ∑ i ∈ s, F i ξ) (∑ i ∈ s, v i) :=
  ⟨integrable_finsetSum _ fun i hi => (h i hi).1, by
    --> ⊢ ∫ (ξ : Space), (fun ξ => ∑ i ∈ s, F i ξ) ξ = (2 * π) ^ 3 * ∑ i ∈ s, v i
    rw [integral_finsetSum _ fun i hi => (h i hi).1, mul_sum]; /-> ⊢ ∑ i ∈ s, ∫ (a : Space), F i a = ∑ i ∈ s, (2 * π) ^ 3 * v i -/ exact sum_congr rfl fun i hi => (h i hi).2⟩
theorem HI.le {F G v w} (h : HI F v) (k : HI G w) (l : ∀ ξ, F ξ ≤ G ξ) : v ≤ w := by
  have := integral_mono h.1 k.1 l
  --> this : ∫ (x : Space), F x ≤ ∫ (x : Space), G x
  rw [h.2, k.2] at this; /-> this : (2 * π) ^ 3 * v ≤ (2 * π) ^ 3 * w -/ exact le_of_mul_le_mul_left this (by positivity)

theorem heat_fourier (hf : Integrable f) (hg : Integrable g) (ht : 0 < t) :
    HI (fun ξ => exp (-(1 / (4 * t)) * ‖ξ‖ ^ 2) * (fc f ξ * fc g ξ + fs f ξ * fs g ξ)) (heat t f g) := by
  have hs : 0 < 1 / (4 * t) := by positivity
  let F (ξ : Space) (p : Space × Space) := exp (-(1 / (4 * t)) * ‖ξ‖ ^ 2) * (f p.1 * g p.2) * cos (inner ℝ ξ (p.1 - p.2))
  have I : Integrable (Function.uncurry F) (volume.prod volume) :=
    ((integrable_gauss3 hs).mul_prod (hf.mul_prod hg)).mul_bdd (c := 1) (by fun_prop : Continuous
      fun q : Space × Space × Space => cos (inner ℝ q.1 (q.2.1 - q.2.2))).aestronglyMeasurable (.of_forall fun _ => abs_cos_le_one _)
  have e (ξ) : exp (-(1 / (4 * t)) * ‖ξ‖ ^ 2) * (fc f ξ * fc g ξ + fs f ξ * fs g ξ) = ∫ p, F ξ p := by
    have c {f : Space → ℝ} (hf : Integrable f) : Integrable fun x => cos (inner ℝ ξ x) * f x :=
      hf.bdd_mul (c := 1) (by fun_prop) (.of_forall fun _ => abs_cos_le_one _)
    have s {f : Space → ℝ} (hf : Integrable f) : Integrable fun x => sin (inner ℝ ξ x) * f x :=
      hf.bdd_mul (c := 1) (by fun_prop) (.of_forall fun _ => abs_sin_le_one _)
    simp only [fc, fs, ← integral_prod_mul]
    --> ⊢ rexp (-(1 / (4 * t)) * ‖ξ‖ ^ 2) * (∫ (z : Space × Space), cos (inner ℝ ξ z.1) * f z.1 * (cos (inner ℝ ξ z.2) * g z.2) ∂volume.prod volume + ∫ (z : Space × Space), sin (inner ℝ ξ z.1) * f z.1 * (sin (inner ℝ ξ z.2) * g z.2) ∂volume.prod volume) = ∫ (p : Space × Space), F ξ p
    rw [← integral_add ((c hf).mul_prod (c hg)) ((s hf).mul_prod (s hg)), ← integral_const_mul]
    --> ⊢ ∫ (a : Space × Space), rexp (-(1 / (4 * t)) * ‖ξ‖ ^ 2) * (cos (inner ℝ ξ a.1) * f a.1 * (cos (inner ℝ ξ a.2) * g a.2) + sin (inner ℝ ξ a.1) * f a.1 * (sin (inner ℝ ξ a.2) * g a.2)) ∂volume.prod volume = ∫ (p : Space × Space), F ξ p
    congr 1; ext p; simp only [F, inner_sub_right, cos_sub]; /-> p : Space × Space  ⊢ rexp (-(1 / (4 * t)) * ‖ξ‖ ^ 2) * (cos (inner ℝ ξ p.1) * f p.1 * (cos (inner ℝ ξ p.2) * g p.2) + sin (inner ℝ ξ p.1) * f p.1 * (sin (inner ℝ ξ p.2) * g p.2)) = rexp (-(1 / (4 * t)) * ‖ξ‖ ^ 2) * (f p.1 * g p.2) * (cos (inner ℝ ξ p.1) * cos (inner ℝ ξ p.2) + sin (inner ℝ ξ p.1) * sin (inner ℝ ξ p.2)) -/ ring
  simp only [e]
  --> ⊢ HI (fun ξ => ∫ (p : Space × Space), F ξ p) (heat t f g)
  refine ⟨I.integral_prod_left, ?_⟩
  --> ⊢ ∫ (ξ : Space), (fun ξ => ∫ (p : Space × Space), F ξ p) ξ = (2 * π) ^ 3 * heat t f g
  rw [integral_integral_swap I, heat, ← integral_const_mul]
  --> ⊢ ∫ (y : Space × Space) (x : Space), F x y = ∫ (a : Space × Space), (2 * π) ^ 3 * (f a.1 * g a.2 * hk t (a.1 - a.2))
  congr 1; ext p
  --> p : Space × Space  ⊢ ∫ (x : Space), F x p = (2 * π) ^ 3 * (f p.1 * g p.2 * hk t (p.1 - p.2))
  simp only [F, mul_right_comm _ (f p.1 * g p.2), integral_mul_const, int_gauss_cos hs, hk]
  --> ⊢ √(π / (1 / (4 * t))) ^ 3 * rexp (-‖p.1 - p.2‖ ^ 2 / (4 * (1 / (4 * t)))) * (f p.1 * g p.2) = (2 * π) ^ 3 * (f p.1 * g p.2 * (√(t / π) ^ 3 * rexp (-t * ‖p.1 - p.2‖ ^ 2)))
  rw [show π / (1 / (4 * t)) = (2 * π) ^ 2 * (t / π) by field_simp; ring, sqrt_mul (by positivity),
    sqrt_sq (by positivity), show -‖p.1 - p.2‖ ^ 2 / (4 * (1 / (4 * t))) = -t * ‖p.1 - p.2‖ ^ 2 by field_simp]
  --> ⊢ (2 * π * √(t / π)) ^ 3 * rexp (-t * ‖p.1 - p.2‖ ^ 2) * (f p.1 * g p.2) = …
  ring

theorem heat_comm (t f g) : heat t f g = heat t g f := by
  unfold heat
  --> ⊢ ∫ (p : Space × Space), f p.1 * g p.2 * hk t (p.1 - p.2) = ∫ (p : Space × Space), g p.1 * f p.2 * hk t (p.1 - p.2)
  rw [Measure.volume_eq_prod, ← integral_prod_swap]
  --> ⊢ ∫ (z : Space × Space), f z.swap.1 * g z.swap.2 * hk t (z.swap.1 - z.swap.2) ∂volume.prod volume = ∫ (p : Space × Space), g p.1 * f p.2 * hk t (p.1 - p.2) ∂volume.prod volume
  congr 1; ext p; simp only [Prod.swap, hk, norm_sub_rev p.2]; /-> p : Space × Space  ⊢ f p.2 * g p.1 * (√(t / π) ^ 3 * rexp (-t * ‖p.1 - p.2‖ ^ 2)) = g p.1 * f p.2 * (√(t / π) ^ 3 * rexp (-t * ‖p.1 - p.2‖ ^ 2)) -/ ring

theorem heat_le (hf : Rapid f) (ht : 0 < t) : heat t f f ≤ ∫ x, f x * f x := by
  have h2 : Integrable fun x => f x * f x := by fun_prop
  have I : Integrable (fun p : Space × Space => (f p.2 * f p.2) * hk t (p.1 - p.2)) (volume.prod volume) :=
    h2.convolution_integrand (ContinuousLinearMap.mul ℝ ℝ) ((integrable_gauss3 ht).const_mul _)
  have v : ∫ p : Space × Space, (f p.2 * f p.2) * hk t (p.1 - p.2) ∂(volume.prod volume) = ∫ x, f x * f x := by
    rw [integral_prod_symm _ I]
    --> ⊢ ∫ (y : Space) (x : Space), f (x, y).2 * f (x, y).2 * hk t ((x, y).1 - (x, y).2) = ∫ (x : Space), f x * f x
    simp only [integral_const_mul, integral_sub_right_eq_self (hk t), int_hk ht, mul_one]
  have w := (integral_prod_swap _).trans v
  --> w : ∫ (z : Space × Space), f z.swap.2 * f z.swap.2 * hk t (z.swap.1 - z.swap.2) ∂volume.prod volume = ∫ (x : Space), f x * f x
  have := integral_mono ((integrable_heat hf.integrable hf.integrable ht).const_mul 2) (I.add I.swap) fun p => by
    --> p : Space × Space
    --> ⊢ 2 * (f p.1 * f p.2 * hk t (p.1 - p.2)) ≤ ((fun p => f p.2 * f p.2 * hk t (p.1 - p.2)) + (fun p => f p.2 * f p.2 * hk t (p.1 - p.2)) ∘ Prod.swap) p
    have : hk t (p.2 - p.1) = hk t (p.1 - p.2) := by simp only [hk, norm_sub_rev]
    simp only [Pi.add_apply, Function.comp, Prod.swap, this]
    --> ⊢ 2 * (f p.1 * f p.2 * hk t (p.1 - p.2)) ≤ f p.2 * f p.2 * hk t (p.1 - p.2) + f p.1 * f p.1 * hk t (p.1 - p.2)
    nlinarith [mul_nonneg (hk_nonneg t (p.1 - p.2)) (sq_nonneg (f p.1 - f p.2))]
  --> this : ∫ (x : Space × Space), 2 * (f x.1 * f x.2 * hk t (x.1 - x.2)) ≤ ∫ (x : Space × Space), ((fun p => f p.2 * f p.2 * hk t (p.1 - p.2)) + (fun p => f p.2 * f p.2 * hk t (p.1 - p.2)) ∘ Prod.swap) x
  rw [integral_const_mul] at this
  --> this : 2 * ∫ (a : Space × Space), f a.1 * f a.2 * hk t (a.1 - a.2) ≤ …
  have k := this.trans_eq ((integral_add I I.swap).trans (congrArg₂ _ v w))
  --> k : 2 * ∫ (a : Space × Space), f a.1 * f a.2 * hk t (a.1 - a.2) ≤ (∫ (x : Space), f x * f x) + ∫ (x : Space), f x * f x
  unfold heat; /-> ⊢ ∫ (p : Space × Space), f p.1 * f p.2 * hk t (p.1 - p.2) ≤ ∫ (x : Space), f x * f x -/ linarith

theorem heat_tendsto (hf : Integrable f) (hg : Trial g) : Tendsto (fun t => heat t f g) atTop (𝓝 (∫ x, f x * g x)) := by
  obtain ⟨C, hC⟩ := hg.rapid.decay 0
  --> C : ℝ;  hC : ∀ (x : Space), (1 + ‖x‖) ^ 0 * |g x| ≤ C
  simp only [pow_zero, one_mul] at hC
  --> hC : ∀ (x : Space), |g x| ≤ C
  have cg := hg.continuous
  --> cg : Continuous g
  have I1 : Integrable (hk 1) := (integrable_gauss3 one_pos).const_mul _
  let J (s : ℝ) := ∫ p : Space × Space, f p.1 * hk 1 p.2 * g (p.1 - s • p.2)
  have I (s : ℝ) : Integrable fun p : Space × Space => f p.1 * hk 1 p.2 * g (p.1 - s • p.2) :=
    integrable_pair hf I1 (by fun_prop) C fun _ => hC _
  have cJ : Continuous J := continuous_of_dominated (bound := fun p => ‖f p.1 * hk 1 p.2‖ * C) (fun s => (I s).1)
    (fun s => .of_forall fun p => by rw [norm_mul]; /-> s : ℝ;  p : Space × Space  ⊢ ‖f p.1 * hk 1 p.2‖ * ‖g (p.1 - s • p.2)‖ ≤ ‖f p.1 * hk 1 p.2‖ * C -/ exact mul_le_mul_of_nonneg_left (hC _) (norm_nonneg _))
    ((hf.mul_prod I1).norm.mul_const C) (.of_forall fun p => by fun_prop)
  have J0 : J 0 = ∫ x, f x * g x := by
    simp only [J]; rw [Measure.volume_eq_prod, integral_prod _ (I 0)]
    --> ⊢ ∫ (x : Space) (y : Space), f (x, y).1 * hk 1 (x, y).2 * g ((x, y).1 - 0 • (x, y).2) = ∫ (x : Space), f x * g x
    simp [integral_mul_const, integral_const_mul, int_hk]
  rw [← J0]
  --> ⊢ Tendsto (fun t => heat t f g) atTop (𝓝 (J 0))
  refine ((cJ.tendsto 0).comp tendsto_sqrt_atTop.inv_tendsto_atTop).congr' ?_
  --> ⊢ J ∘ (fun x => √x)⁻¹ =ᶠ[atTop] fun t => heat t f g
  filter_upwards [eventually_gt_atTop 0] with t ht
  --> t : ℝ;  ht : 0 < t  ⊢ (J ∘ (fun x => √x)⁻¹) t = heat t f g
  simp only [Function.comp, J, heat, Pi.inv_apply]
  --> ⊢ ∫ (p : Space × Space), f p.1 * hk 1 p.2 * g (p.1 - (√t)⁻¹ • p.2) = ∫ (p : Space × Space), f p.1 * g p.2 * hk t (p.1 - p.2)
  rw [Measure.volume_eq_prod, integral_prod _ (I _), integral_prod _ (integrable_heat hf hg.integrable ht)]
  --> ⊢ ∫ (x : Space) (y : Space), f (x, y).1 * hk 1 (x, y).2 * g ((x, y).1 - (√t)⁻¹ • (x, y).2) = ∫ (x : Space) (y : Space), f (x, y).1 * g (x, y).2 * hk t ((x, y).1 - (x, y).2)
  congr 1; ext x
  --> x : Space  ⊢ ∫ (y : Space), … = ∫ (y : Space), …
  have st := sqrt_pos.2 ht
  --> st : 0 < √t
  have := Measure.integral_comp_inv_smul_of_nonneg volume (fun y : Space => f x * g (x - y) * hk t y) st.le
  --> this : ∫ (x_1 : Space), f x * g (x - (√t)⁻¹ • x_1) * hk t ((√t)⁻¹ • x_1) = √t ^ Module.finrank ℝ Space • ∫ (x_1 : Space), f x * g (x - x_1) * hk t x_1
  rw [← integral_sub_left_eq_self (fun y => f x * g y * hk t (x - y)) volume x]
  --> ⊢ … = ∫ (x_1 : Space), f x * g (x - x_1) * hk t (x - (x - x_1))
  simp only [sub_sub_cancel]
  --> ⊢ ∫ (y : Space), f x * hk 1 y * g (x - (√t)⁻¹ • y) = ∫ (x_1 : Space), f x * g (x - x_1) * hk t x_1
  apply mul_left_cancel₀ (pow_pos st 3).ne'
  --> ⊢ √t ^ 3 * … = √t ^ 3 * …
  simp only [finrank_euclideanSpace, Fintype.card_fin, smul_eq_mul] at this
  --> this : … = √t ^ 3 * …
  rw [← this, ← integral_const_mul]
  --> ⊢ ∫ (a : Space), √t ^ 3 * (f x * hk 1 a * g (x - (√t)⁻¹ • a)) = ∫ (x_1 : Space), f x * g (x - (√t)⁻¹ • x_1) * hk t ((√t)⁻¹ • x_1)
  congr 1; ext y
  --> y : Space
  --> ⊢ √t ^ 3 * (f x * hk 1 y * g (x - (√t)⁻¹ • y)) = f x * g (x - (√t)⁻¹ • y) * hk t ((√t)⁻¹ • y)
  simp only [hk, norm_smul, mul_pow, norm_inv, norm_eq_abs, inv_pow, sq_abs, sq_sqrt ht.le]
  --> ⊢ √t ^ 3 * (f x * (√(1 / π) ^ 3 * rexp (-1 * ‖y‖ ^ 2)) * g (x - (√t)⁻¹ • y)) = f x * g (x - (√t)⁻¹ • y) * (√(t / π) ^ 3 * rexp (-t * (t⁻¹ * ‖y‖ ^ 2)))
  rw [show -t * (t⁻¹ * ‖y‖ ^ 2) = -1 * ‖y‖ ^ 2 by field_simp, show t / π = t * (1 / π) by ring, sqrt_mul ht.le]
  --> ⊢ … = f x * g (x - (√t)⁻¹ • y) * ((√t * √(1 / π)) ^ 3 * rexp (-1 * ‖y‖ ^ 2))
  ring

theorem pd_inner (ξ x : Space) (k : Fin 3) : pd (unit k) (fun x => inner ℝ ξ x) x = ξ k := by
  rw [pd_of_hasFDerivAt (f := fun x => inner ℝ ξ x) (L := innerSL ℝ ξ) (innerSL ℝ ξ).hasFDerivAt]
  --> ⊢ ((innerSL ℝ) ξ) (unit k) = ξ.ofLp k
  simp [unit, EuclideanSpace.inner_single_right]
theorem fc_pd (hf : Trial f) (k ξ) : fc (pd (unit k) f) ξ = ξ k * fs f ξ := by
  rw [fc, by_parts (by fun_prop) hf, fs, ← integral_const_mul, ← integral_neg]
  --> ⊢ ∫ (a : Space), -(pd (unit k) (fun x => cos (inner ℝ ξ x)) a * f a) = ∫ (a : Space), ξ.ofLp k * (sin (inner ℝ ξ a) * f a)
  congr 1; ext x
  --> x : Space
  --> ⊢ -(pd (unit k) (fun x => cos (inner ℝ ξ x)) x * f x) = ξ.ofLp k * (sin (inner ℝ ξ x) * f x)
  rw [pd_comp (f := fun x => inner ℝ ξ x) (hasDerivAt_cos _) (innerSL ℝ ξ).differentiableAt, pd_inner]; /-> ⊢ -(-sin (inner ℝ ξ x) * ξ.ofLp k * f x) = ξ.ofLp k * (sin (inner ℝ ξ x) * f x) -/ ring
theorem fs_pd (hf : Trial f) (k ξ) : fs (pd (unit k) f) ξ = -ξ k * fc f ξ := by
  rw [fs, by_parts (by fun_prop) hf, fc, ← integral_const_mul, ← integral_neg]
  --> ⊢ ∫ (a : Space), -(pd (unit k) (fun x => sin (inner ℝ ξ x)) a * f a) = ∫ (a : Space), -ξ.ofLp k * (cos (inner ℝ ξ a) * f a)
  congr 1; ext x
  --> x : Space
  --> ⊢ -(pd (unit k) (fun x => sin (inner ℝ ξ x)) x * f x) = -ξ.ofLp k * (cos (inner ℝ ξ x) * f x)
  rw [pd_comp (f := fun x => inner ℝ ξ x) (hasDerivAt_sin _) (innerSL ℝ ξ).differentiableAt, pd_inner]; /-> ⊢ -(cos (inner ℝ ξ x) * ξ.ofLp k * f x) = -ξ.ofLp k * (cos (inner ℝ ξ x) * f x) -/ ring

/-- The resolvent lies below a sum of heat kernels. -/
theorem resolvent {κ c₀ : ℝ} {n : ℕ} {c τ : ℕ → ℝ} (hκ : 0 < κ) (h₀ : 0 ≤ c₀) (hc : ∀ j < n, 0 ≤ c j ∧ 0 < τ j)
    (h : ∀ k : ℝ, 0 ≤ k → 1 ≤ (k ^ 2 / 2 + κ) * (c₀ + ∑ j ∈ range n, c j * exp (-(1 / (4 * τ j)) * k ^ 2)))
    (hf : Rapid f) (e : Fn) :
    2 * ∫ x, f x * e x ≤ kin e e + κ * ip e e + (c₀ * (∫ x, f x * f x) + ∑ j ∈ range n, c j * heat (τ j) f f) := by
  refine le_of_tendsto ((heat_tendsto hf.integrable e.t).const_mul 2) ?_
  --> ⊢ ∀ᶠ (c_1 : ℝ) in atTop, 2 * heat c_1 f e.f ≤ …
  filter_upwards [eventually_gt_atTop 0] with t ht
  --> t : ℝ;  ht : 0 < t  ⊢ 2 * heat t f e.f ≤ …
  have he := e.t
  --> he : Trial e.f
  have hd (k) : Rapid (pd (unit k) e.f) := by fun_prop
  have A := ((heat_fourier hf.integrable he.integrable ht).mul 2).le
    (((HI.sum univ fun k _ => (heat_fourier (hd k).integrable (hd k).integrable ht).mul (1 / 2)).add
      ((heat_fourier he.integrable he.integrable ht).mul κ)).add
      (((heat_fourier hf.integrable hf.integrable ht).mul c₀).add (HI.sum (range n) fun j hj =>
        (heat_fourier hf.integrable hf.integrable (hc j (mem_range.1 hj)).2).mul (c j)))) fun ξ => by
    --> ξ : Space  ⊢ (long)
    have h1 := h ‖ξ‖ (norm_nonneg _)
    --> h1 : 1 ≤ (‖ξ‖ ^ 2 / 2 + κ) * (c₀ + ∑ j ∈ range n, c j * rexp (-(1 / (4 * τ j)) * ‖ξ‖ ^ 2))  ⊢ (long)
    have hS : 0 ≤ ∑ j ∈ range n, c j * exp (-(1 / (4 * τ j)) * ‖ξ‖ ^ 2) :=
      sum_nonneg fun j hj => mul_nonneg (hc j (mem_range.1 hj)).1 (exp_pos _).le
    simp only [fc_pd he, fs_pd he, Fin.sum_univ_three, ← mul_assoc (c _), ← sum_mul]
    generalize ∑ j ∈ range n, c j * exp (-(1 / (4 * τ j)) * ‖ξ‖ ^ 2) = S at *
    --> S : ℝ;  h1 : 1 ≤ (‖ξ‖ ^ 2 / 2 + κ) * (c₀ + S);  hS : 0 ≤ S  ⊢ (long)
    have E0 := exp_pos (-(1 / (4 * t)) * ‖ξ‖ ^ 2)
    --> E0 : 0 < rexp (-(1 / (4 * t)) * ‖ξ‖ ^ 2)  ⊢ (long)
    have E1 : exp (-(1 / (4 * t)) * ‖ξ‖ ^ 2) ≤ 1 := exp_le_one_iff.2 (by rw [neg_mul, neg_nonpos]; /-> ⊢ 0 ≤ 1 / (4 * t) * ‖ξ‖ ^ 2 -/ positivity)
    generalize exp (-(1 / (4 * t)) * ‖ξ‖ ^ 2) = E at *
    --> E : ℝ;  E0 : 0 < E;  E1 : E ≤ 1  ⊢ (long)
    have hP : 0 < ‖ξ‖ ^ 2 / 2 + κ := by positivity
    have am (a b : ℝ) : 2 * a * b ≤ (‖ξ‖ ^ 2 / 2 + κ) * b ^ 2 + (c₀ + S) * a ^ 2 := by
      apply le_of_mul_le_mul_left _ hP
      --> ⊢ (‖ξ‖ ^ 2 / 2 + κ) * (2 * a * b) ≤ (‖ξ‖ ^ 2 / 2 + κ) * ((‖ξ‖ ^ 2 / 2 + κ) * b ^ 2 + (c₀ + S) * a ^ 2)
      nlinarith [sq_nonneg ((‖ξ‖ ^ 2 / 2 + κ) * b - a), mul_le_mul_of_nonneg_right h1 (sq_nonneg a)]
    have := mul_le_mul_of_nonneg_left (add_le_add (am (fc f ξ) (fc e.f ξ)) (am (fs f ξ) (fs e.f ξ))) E0.le
    --> this : E * (2 * fc f ξ * fc e.f ξ + 2 * fs f ξ * fs e.f ξ) ≤ E * ((‖ξ‖ ^ 2 / 2 + κ) * fc e.f ξ ^ 2 + (c₀ + S) * fc f ξ ^ 2 + ((‖ξ‖ ^ 2 / 2 + κ) * fs e.f ξ ^ 2 + (c₀ + S) * fs f ξ ^ 2))
    --> ⊢ (long)
    rw [norm_sq3] at this
    --> this : … ≤ E * (((ξ.ofLp 0 ^ 2 + ξ.ofLp 1 ^ 2 + ξ.ofLp 2 ^ 2) / 2 + κ) * fc e.f ξ ^ 2 + (c₀ + S) * fc f ξ ^ 2 + (((ξ.ofLp 0 ^ 2 + ξ.ofLp 1 ^ 2 + ξ.ofLp 2 ^ 2) / 2 + κ) * fs e.f ξ ^ 2 + (c₀ + S) * fs f ξ ^ 2))
    --> ⊢ (long)
    have k := mul_le_mul_of_nonneg_right E1 (mul_nonneg hS (add_nonneg (sq_nonneg (fc f ξ)) (sq_nonneg (fs f ξ))))
    --> k : E * (S * (fc f ξ ^ 2 + fs f ξ ^ 2)) ≤ 1 * (S * (fc f ξ ^ 2 + fs f ξ ^ 2))  ⊢ (long)
    linarith
  --> A : 2 * heat t f e.f ≤ ∑ i, 1 / 2 * heat t (pd (unit i) e.f) (pd (unit i) e.f) + κ * heat t e.f e.f + (c₀ * heat t f f + ∑ i ∈ range n, c i * heat (τ i) f f)
  refine A.trans ?_
  --> ⊢ ∑ i, 1 / 2 * heat t (pd (unit i) e.f) (pd (unit i) e.f) + κ * heat t e.f e.f + (c₀ * heat t f f + ∑ i ∈ range n, c i * heat (τ i) f f) ≤ …
  rw [kin_apply]
  --> ⊢ … ≤ ∑ k, (∫ (x : Space), pd (unit k) e.f x * pd (unit k) e.f x) / 2 + κ * (ip e) e + …
  gcongr with k
  --> k : Fin 3;  a✝ : k ∈ univ  ⊢ 1 / 2 * heat t (pd (unit k) e.f) (pd (unit k) e.f) ≤ …
  · linarith [heat_le (hd k) ht]
  --> ⊢ heat t e.f e.f ≤ (ip e) e
  · exact heat_le he.rapid ht
  --> ⊢ heat t f f ≤ ∫ (x : Space), f x * f x
  · exact heat_le hf ht

theorem heat_sum {n : ℕ} {f : ℕ → Space → ℝ} (hf : ∀ i < n, Integrable (f i)) (ht : 0 < t) (y : ℕ → ℝ) :
    heat t (fun x => ∑ i ∈ range n, y i * f i x) (fun x => ∑ i ∈ range n, y i * f i x) =
      quad n (fun i j => heat t (f i) (f j)) y := by
  unfold heat
  --> ⊢ ∫ (p : Space × Space), … p.1 * (fun x => ∑ i ∈ range n, y i * f i x) p.2 * hk t (p.1 - p.2) = quad n (fun i j => ∫ (p : Space × Space), f i p.1 * f j p.2 * hk t (p.1 - p.2)) y
  rw [(quad_integral (M := fun (p : Space × Space) i j => f i p.1 * f j p.2 * hk t (p.1 - p.2))
    (fun i hi j hj => integrable_heat (hf i hi) (hf j hj) ht) y).2]
  --> ⊢ … = ∫ (t_1 : Space × Space), quad n (fun i j => f i t_1.1 * f j t_1.2 * hk t (t_1.1 - t_1.2)) y
  congr 1; ext p; rw [sum_mul_sum]; simp only [quad, sum_mul]
  --> p : Space × Space
  --> ⊢ ∑ x ∈ range n, ∑ i ∈ range n, y x * f x p.1 * (y i * f i p.2) * hk t (p.1 - p.2) = ∑ x ∈ range n, ∑ x_1 ∈ range n, y x * (f x p.1 * f x_1 p.2 * hk t (p.1 - p.2)) * y x_1
  exact rsum_congr fun _ _ => rsum_congr fun _ _ => by ring

def heat1 (t : ℝ) (f g : ℝ → ℝ) : ℝ := ∫ x, ∫ y, f x * g y * (√(t / π) * exp (-t * (x - y) ^ 2))
theorem heat_ten (hf : Integrable f) (hg : Integrable g) (ht : 0 < t) (u v : ℕ → ℝ → ℝ)
    (hu : ∀ x, f x = u 0 (x 0) * u 1 (x 1) * u 2 (x 2)) (hv : ∀ x, g x = v 0 (x 0) * v 1 (x 1) * v 2 (x 2)) :
    heat t f g = heat1 t (u 0) (v 0) * heat1 t (u 1) (v 1) * heat1 t (u 2) (v 2) := by
  rw [heat, Measure.volume_eq_prod, integral_prod _ (integrable_heat hf hg ht)]
  --> ⊢ ∫ (x : Space) (y : Space), f (x, y).1 * g (x, y).2 * hk t ((x, y).1 - (x, y).2) = …
  refine integral_ten _ (fun k x => ∫ y, u k x * v k y * (√(t / π) * exp (-t * (x - y) ^ 2)))
    (fun k => heat1 t (u k) (v k)) (fun x => ?_) fun _ _ => rfl
  --> x : Space
  --> ⊢ ∫ (y : Space), … = ((∫ (y : ℝ), u 0 (x.ofLp 0) * v 0 y * (√(t / π) * rexp (-t * (x.ofLp 0 - y) ^ 2))) * ∫ (y : ℝ), u 1 (x.ofLp 1) * v 1 y * (√(t / π) * rexp (-t * (x.ofLp 1 - y) ^ 2))) * ∫ (y : ℝ), u 2 (x.ofLp 2) * v 2 y * (√(t / π) * rexp (-t * (x.ofLp 2 - y) ^ 2))
  refine integral_ten _ (fun k y => u k (x (Fin.ofNat 3 k)) * v k y * (√(t / π) * exp (-t * (x (Fin.ofNat 3 k) - y) ^ 2)))
    (fun k => ∫ y, u k (x (Fin.ofNat 3 k)) * v k y * (√(t / π) * exp (-t * (x (Fin.ofNat 3 k) - y) ^ 2))) (fun y => ?_) fun _ _ => rfl
  --> y : Space
  --> ⊢ … = u 0 (x.ofLp (Fin.ofNat 3 0)) * v 0 (y.ofLp 0) * (√(t / π) * rexp (-t * (x.ofLp (Fin.ofNat 3 0) - y.ofLp 0) ^ 2)) * (u 1 (x.ofLp (Fin.ofNat 3 1)) * v 1 (y.ofLp 1) * (√(t / π) * rexp (-t * (x.ofLp (Fin.ofNat 3 1) - y.ofLp 1) ^ 2))) * (u 2 (x.ofLp (Fin.ofNat 3 2)) * v 2 (y.ofLp 2) * (√(t / π) * rexp (-t * (x.ofLp (Fin.ofNat 3 2) - y.ofLp 2) ^ 2)))
  have : Fin.ofNat 3 0 = 0 ∧ Fin.ofNat 3 1 = 1 ∧ Fin.ofNat 3 2 = 2 := by decide
  simp only [hu, hv, hk, norm_sq3, mul_add, exp_add, PiLp.sub_apply, this]; ring

/-- The resolvent bound, for a finite family. -/
theorem resolvent_fam {κ c₀ : ℝ} {n N : ℕ} {c τ : ℕ → ℝ} (hκ : 0 < κ) (h₀ : 0 ≤ c₀) (hc : ∀ j < n, 0 ≤ c j ∧ 0 < τ j)
    (h : ∀ k : ℝ, 0 ≤ k → 1 ≤ (k ^ 2 / 2 + κ) * (c₀ + ∑ j ∈ range n, c j * exp (-(1 / (4 * τ j)) * k ^ 2)))
    {f : ℕ → Space → ℝ} (hf : ∀ i, Rapid (f i)) (e : Fn) (y : ℕ → ℝ) :
    2 * ∑ i ∈ range N, y i * ∫ x, f i x * e x ≤ kin e e + κ * ip e e +
      quad N (fun a b => c₀ * (∫ x, f a x * f b x) + ∑ j ∈ range n, c j * heat (τ j) (f a) (f b)) y := by
  have := resolvent hκ h₀ hc h (f := fun x => ∑ i ∈ range N, y i * f i x) (by fun_prop) e
  --> this : 2 * ∫ (x : Space), (∑ i ∈ range N, y i * f i x) * e.f x ≤ (kin e) e + κ * (ip e) e + ((c₀ * ∫ (x : Space), (∑ i ∈ range N, y i * f i x) * ∑ i ∈ range N, y i * f i x) + ∑ j ∈ range n, c j * heat (τ j) (fun x => ∑ i ∈ range N, y i * f i x) fun x => ∑ i ∈ range N, y i * f i x)
  rw [Calculus.integral_sum_mul _ _ fun i _ => by fun_prop, integral_sum_mul_sum _ _ _ _ fun i _ j _ => by fun_prop,
    dot_congr fun j hj => heat_sum (fun i _ => (hf i).integrable) (hc j hj).2 y] at this
  --> this : 2 * ∑ i ∈ range N, y i * ∫ (x : Space), f i x * e.f x ≤ (kin e) e + κ * (ip e) e + (c₀ * ∑ i ∈ range N, ∑ j ∈ range N, (y i * ∫ (x : Space), f i x * f j x) * y j + ∑ i ∈ range n, c i * quad N (fun i_1 j => heat (τ i) (f i_1) (f j)) y)
  simp only [quad_add, quad_mul, quad_sum]; /-> ⊢ … ≤ (kin e) e + κ * (ip e) e + (c₀ * quad N (fun i j => ∫ (x : Space), f i x * f j x) y + ∑ x ∈ range n, c x * quad N (fun i j => heat (τ x) (f i) (f j)) y) -/ exact this
end PA
end
end

-- Module Line
section
noncomputable section
namespace PA
open QM Finset Real Numerics

def ln (a A : ℝ) (l : ℕ) (x : ℝ) : ℝ := (x - A) ^ l * exp (-a * (x - A) ^ 2)
theorem trial_g1 {a : ℝ} (ha : 0 < a) (A : ℝ) : Trial fun x : ℝ => exp (-a * (x - A) ^ 2) := by
  simpa using Trial.gaussian (Proper.id.sub_const A) ha
theorem trial_ln {a : ℝ} (ha : 0 < a) (A l) : Trial (ln a A l) :=
  (trial_g1 ha A).tempered_mul (by fun_prop)

/-- The recursion of Gaussian moments. -/
structure Rec (I : ℕ → ℕ → ℝ) (u v p q r : ℝ) : Prop where
  l : ∀ i j, I (i + 1) j = u * I i j + i * p * I (i - 1) j + j * q * I i (j - 1)
  r : ∀ j, I 0 (j + 1) = v * I 0 j + j * r * I 0 (j - 1)

theorem he_succ (n : ℕ) (u p : ℝ) : he (n + 1) u p = u * he n u p + n * p * he (n - 1) u p := by
  have h0 : he 0 u p = 1 := by rw [he]; simp
  have h1 : he 1 u p = u := by rw [he]; simp
  rcases n with _ | _ | n
  · simp [h0, h1]
  · rw [he]; simp [h0, h1]
  · rw [he]; simp
theorem he_zero (u p : ℝ) : he 0 u p = 1 := by rw [he]; simp
theorem hh_eq (i j u v p r) : hh i j u v p r = he i u p * he j v r := by
  unfold hh; /-> ⊢ (if i = 0 then he j v r else if j = 0 then he i u p else he i u p * he j v r) = he i u p * he j v r -/ split_ifs <;> simp [*, he_zero]
theorem mk_l (j k u v p q r) : Numerics.mk 0 j k u v p q r = he j v r := by rw [Numerics.mk]; /-> ⊢ (if 0 = 0 ∨ j = 0 then hh 0 j u v p r else hh 0 j u v p r + ↑(0 * j) / ↑k * q * Numerics.mk (0 - 1) (j - 1) (k + 1) u v p q r) = he j v r -/ simp [hh_eq, he_zero]
theorem mk_r (i k u v p q r) : Numerics.mk i 0 k u v p q r = he i u p := by rw [Numerics.mk]; /-> ⊢ (if i = 0 ∨ 0 = 0 then hh i 0 u v p r else hh i 0 u v p r + ↑(i * 0) / ↑k * q * Numerics.mk (i - 1) (0 - 1) (k + 1) u v p q r) = he i u p -/ simp [hh_eq, he_zero]
theorem mk_s (i j k : ℕ) (u v p q r) : Numerics.mk (i + 1) (j + 1) k u v p q r = he (i + 1) u p * he (j + 1) v r +
    (i + 1) * (j + 1) / k * q * Numerics.mk i j (k + 1) u v p q r := by rw [Numerics.mk]; /-> ⊢ (if i + 1 = 0 ∨ j + 1 = 0 then hh (i + 1) (j + 1) u v p r else hh (i + 1) (j + 1) u v p r + ↑((i + 1) * (j + 1)) / ↑k * q * Numerics.mk (i + 1 - 1) (j + 1 - 1) (k + 1) u v p q r) = … -/ simp [hh_eq]
theorem Rec.eq {I u v p q r} (h : Rec I u v p q r) {i j : ℕ} (hi : i ≤ 5) (hj : j ≤ 5) :
    I i j = I 0 0 * Numerics.mk i j 1 u v p q r := by
  induction i using HermiteGaussian.two_steps generalizing j with
  | zero =>
    --> hi : 0 ≤ 5  ⊢ I 0 j = I 0 0 * Numerics.mk 0 j 1 u v p q r
    rw [mk_l]; clear hj
    --> ⊢ I 0 j = I 0 0 * he j v r
    induction j using HermiteGaussian.two_steps with
    --> ⊢ I 0 0 = I 0 0 * he 0 v r
    | zero => simp [he_zero]
    --> a : I 0 j = I 0 0 * he j v r;  b : I 0 (j - 1) = I 0 0 * he (j - 1) v r
    --> ⊢ I 0 (j + 1) = I 0 0 * he (j + 1) v r
    | succ j a b => rw [h.r, a, b, he_succ]; /-> ⊢ v * (I 0 0 * he j v r) + ↑j * r * (I 0 0 * he (j - 1) v r) = I 0 0 * (v * he j v r + ↑j * r * he (j - 1) v r) -/ ring
  | succ i a b =>
    --> a : ∀ {j : ℕ}, i ≤ 5 → j ≤ 5 → I i j = I 0 0 * Numerics.mk i j 1 u v p q r
    --> b : ∀ {j : ℕ}, i - 1 ≤ 5 → j ≤ 5 → I (i - 1) j = I 0 0 * Numerics.mk (i - 1) j 1 u v p q r
    --> hi : i + 1 ≤ 5  ⊢ I (i + 1) j = I 0 0 * Numerics.mk (i + 1) j 1 u v p q r
    rw [h.l, a (by omega) hj, b (by omega) hj, a (by omega) (j := j - 1) (by omega)]
    --> ⊢ u * (I 0 0 * Numerics.mk i j 1 u v p q r) + ↑i * p * (I 0 0 * Numerics.mk (i - 1) j 1 u v p q r) + ↑j * q * (I 0 0 * Numerics.mk i (j - 1) 1 u v p q r) = …
    have : i ≤ 4 := by omega
    clear a b
    interval_cases i <;> interval_cases j <;>
      simp only [Nat.reduceSub, Nat.reduceAdd, mk_s, mk_l, mk_r, he_succ, he_zero, Nat.cast_ofNat, Nat.cast_one, Nat.cast_zero,
        zero_mul, add_zero] <;> ring
theorem mz_odd {i j : ℕ} (h : (i + j) % 2 = 1) (p q r) : mz i j p q r = 0 := by rw [mz, if_pos h]
theorem Rec.eqz {I p q r} (h : Rec I 0 0 p q r) (i j : ℕ) : I i j = I 0 0 * mz i j p q r := by
  induction i using HermiteGaussian.two_steps generalizing j with
  | zero =>
    --> ⊢ I 0 j = I 0 0 * mz 0 j p q r
    induction j using HermiteGaussian.two_steps with
    --> ⊢ I 0 0 = I 0 0 * mz 0 0 p q r
    | zero => rw [mz]; /-> ⊢ I 0 0 = I 0 0 * if (0 + 0) % 2 = 1 then 0 else if 0 = 0 then if 0 = 0 then 1 else ↑(0 - 1) * r * mz 0 (0 - 2) p q r else (if 0 = 1 then 0 else ↑(0 - 1) * p * mz (0 - 2) 0 p q r) + if 0 = 0 then 0 else ↑0 * q * mz (0 - 1) (0 - 1) p q r -/ simp
    | succ j a b =>
      --> a : I 0 j = I 0 0 * mz 0 j p q r;  b : I 0 (j - 1) = I 0 0 * mz 0 (j - 1) p q r
      --> ⊢ I 0 (j + 1) = I 0 0 * mz 0 (j + 1) p q r
      rw [h.r, b, mz.eq_def 0 (j + 1)]
      --> ⊢ 0 * I 0 j + ↑j * r * (I 0 0 * mz 0 (j - 1) p q r) = I 0 0 * if (0 + (j + 1)) % 2 = 1 then 0 else if 0 = 0 then if j + 1 = 0 then 1 else ↑(j + 1 - 1) * r * mz 0 (j + 1 - 2) p q r else (if 0 = 1 then 0 else ↑(0 - 1) * p * mz (0 - 2) (j + 1) p q r) + if j + 1 = 0 then 0 else ↑(j + 1) * q * mz (0 - 1) (j + 1 - 1) p q r
      rcases j with _ | j
      --> a : I 0 0 = I 0 0 * mz 0 0 p q r;  b : I 0 (0 - 1) = I 0 0 * mz 0 (0 - 1) p q r
      --> ⊢ 0 * I 0 0 + ↑0 * r * (I 0 0 * mz 0 (0 - 1) p q r) = I 0 0 * if (0 + (0 + 1)) % 2 = 1 then 0 else if 0 = 0 then if 0 + 1 = 0 then 1 else ↑(0 + 1 - 1) * r * mz 0 (0 + 1 - 2) p q r else (if 0 = 1 then 0 else ↑(0 - 1) * p * mz (0 - 2) (0 + 1) p q r) + if 0 + 1 = 0 then 0 else ↑(0 + 1) * q * mz (0 - 1) (0 + 1 - 1) p q r
      · simp
      --> a : I 0 (j + 1) = I 0 0 * mz 0 (j + 1) p q r;  b : I 0 (j + 1 - 1) = I 0 0 * mz 0 (j + 1 - 1) p q r
      --> ⊢ 0 * I 0 (j + 1) + ↑(j + 1) * r * (I 0 0 * mz 0 (j + 1 - 1) p q r) = I 0 0 * if (0 + (j + 1 + 1)) % 2 = 1 then 0 else if 0 = 0 then if j + 1 + 1 = 0 then 1 else ↑(j + 1 + 1 - 1) * r * mz 0 (j + 1 + 1 - 2) p q r else (if 0 = 1 then 0 else ↑(0 - 1) * p * mz (0 - 2) (j + 1 + 1) p q r) + if j + 1 + 1 = 0 then 0 else ↑(j + 1 + 1) * q * mz (0 - 1) (j + 1 + 1 - 1) p q r
      by_cases o : (0 + (j + 1 + 1)) % 2 = 1
      --> o : (0 + (j + 1 + 1)) % 2 = 1
      · rw [if_pos o, mz_odd (by omega)]; /-> ⊢ 0 * I 0 (j + 1) + ↑(j + 1) * r * (I 0 0 * 0) = I 0 0 * 0 -/ simp
      --> o : ¬(0 + (j + 1 + 1)) % 2 = 1
      · rw [if_neg o]; simp; /-> ⊢ (↑j + 1) * r * (I 0 0 * mz 0 j p q r) = I 0 0 * ((↑j + 1) * r * mz 0 j p q r) -/ ring
  | succ i a b =>
    --> a : ∀ (j : ℕ), I i j = I 0 0 * mz i j p q r;  b : ∀ (j : ℕ), I (i - 1) j = I 0 0 * mz (i - 1) j p q r
    --> ⊢ I (i + 1) j = I 0 0 * mz (i + 1) j p q r
    rw [h.l, b, a (j - 1), mz.eq_def (i + 1)]
    --> ⊢ 0 * I i j + ↑i * p * (I 0 0 * mz (i - 1) j p q r) + ↑j * q * (I 0 0 * mz i (j - 1) p q r) = I 0 0 * if (i + 1 + j) % 2 = 1 then 0 else if i + 1 = 0 then if j = 0 then 1 else ↑(j - 1) * r * mz (i + 1) (j - 2) p q r else (if i + 1 = 1 then 0 else ↑(i + 1 - 1) * p * mz (i + 1 - 2) j p q r) + if j = 0 then 0 else ↑j * q * mz (i + 1 - 1) (j - 1) p q r
    by_cases o : (i + 1 + j) % 2 = 1
    --> o : (i + 1 + j) % 2 = 1
    · rw [if_pos o]
      --> ⊢ 0 * I i j + ↑i * p * (I 0 0 * mz (i - 1) j p q r) + ↑j * q * (I 0 0 * mz i (j - 1) p q r) = I 0 0 * 0
      have h1 : (i : ℝ) * mz (i - 1) j p q r = 0 := by
        rcases i with _ | i
        --> a : ∀ (j : ℕ), I 0 j = I 0 0 * mz 0 j p q r;  b : ∀ (j : ℕ), I (0 - 1) j = I 0 0 * mz (0 - 1) j p q r
        --> o : (0 + 1 + j) % 2 = 1  ⊢ ↑0 * mz (0 - 1) j p q r = 0
        · simp
        --> a : ∀ (j : ℕ), I (i + 1) j = I 0 0 * mz (i + 1) j p q r
        --> b : ∀ (j : ℕ), I (i + 1 - 1) j = I 0 0 * mz (i + 1 - 1) j p q r;  o : (i + 1 + 1 + j) % 2 = 1
        --> ⊢ ↑(i + 1) * mz (i + 1 - 1) j p q r = 0
        · rw [mz_odd (by omega), mul_zero]
      have h2 : (j : ℝ) * mz i (j - 1) p q r = 0 := by
        rcases j with _ | j
        --> o : (i + 1 + 0) % 2 = 1;  h1 : ↑i * mz (i - 1) 0 p q r = 0  ⊢ ↑0 * mz i (0 - 1) p q r = 0
        · simp
        --> o : (i + 1 + (j + 1)) % 2 = 1;  h1 : ↑i * mz (i - 1) (j + 1) p q r = 0
        --> ⊢ ↑(j + 1) * mz i (j + 1 - 1) p q r = 0
        · rw [mz_odd (by omega), mul_zero]
      linear_combination p * I 0 0 * h1 + q * I 0 0 * h2
    --> o : ¬(i + 1 + j) % 2 = 1
    · rw [if_neg o]
      --> ⊢ 0 * I i j + ↑i * p * (I 0 0 * mz (i - 1) j p q r) + ↑j * q * (I 0 0 * mz i (j - 1) p q r) = I 0 0 * if i + 1 = 0 then if j = 0 then 1 else ↑(j - 1) * r * mz (i + 1) (j - 2) p q r else (if i + 1 = 1 then 0 else ↑(i + 1 - 1) * p * mz (i + 1 - 2) j p q r) + if j = 0 then 0 else ↑j * q * mz (i + 1 - 1) (j - 1) p q r
      rcases i with _ | i <;> rcases j with _ | j <;> simp <;> ring

theorem int_g1 (p m : ℝ) : ∫ x, exp (-p * (x - m) ^ 2) = √(π / p) := by
  rw [integral_sub_right_eq_self (fun x => exp (-p * x ^ 2)), integral_gaussian]

theorem tri_eq {a b c : ℝ} (hp : 0 < a + b + c) (A B d e : ℝ) {i j : ℕ} (hi : i ≤ 5) (hj : j ≤ 5) :
    Integrable (fun x => ln a A i x * ln b B j x * exp (-(c * x ^ 2 - 2 * d * x + e))) ∧
    ∫ x, ln a A i x * ln b B j x * exp (-(c * x ^ 2 - 2 * d * x + e)) = tri a A i b B j c d e := by
  unfold tri; extract_lets h x y s m g
  --> h x y s m g : ℝ
  --> ⊢ … ∧ … = rexp (s * m - x * A - y * B - e) * √(cpi * h) * Numerics.mk i j 1 (m - A) (m - B) g g g
  let F (i j : ℕ) (t : ℝ) := (t - A) ^ i * (t - B) ^ j * exp (-(a + b + c) * (t - m) ^ 2)
  have I (i j) : Integrable (F i j) := ((trial_g1 hp m).tempered_mul (by fun_prop)).integrable
  have E (t) : ln a A i t * ln b B j t * exp (-(c * t ^ 2 - 2 * d * t + e)) = exp (s * m - x * A - y * B - e) * F i j t := by
    have : exp (-a * (t - A) ^ 2) * exp (-b * (t - B) ^ 2) * exp (-(c * t ^ 2 - 2 * d * t + e)) =
        exp (s * m - x * A - y * B - e) * exp (-(a + b + c) * (t - m) ^ 2) := by
      simp only [← exp_add, s, m, x, y, h]; congr 1; field_simp; /-> ⊢ (-(a * (t - A) ^ 2) + -(b * (t - B) ^ 2) + -(t * (t * c - 2 * d) + e)) * (a + b + c) = (a * A + b * B + d) ^ 2 - a * A ^ 2 * (a + b + c) - b * B ^ 2 * (a + b + c) - e * (a + b + c) + -(t * (a + b + c) - (a * A + b * B + d)) ^ 2 -/ ring
    simp only [ln, F]; /-> ⊢ (t - A) ^ i * rexp (-a * (t - A) ^ 2) * ((t - B) ^ j * rexp (-b * (t - B) ^ 2)) * rexp (-(c * t ^ 2 - 2 * d * t + e)) = rexp (s * m - x * A - y * B - e) * ((t - A) ^ i * (t - B) ^ j * rexp (-(a + b + c) * (t - m) ^ 2)) -/ linear_combination (t - A) ^ i * (t - B) ^ j * this
  have L (i j : ℕ) : ∫ t, F (i + 1) j t = (m - A) * (∫ t, F i j t) + i * g * (∫ t, F (i - 1) j t) + j * g * ∫ t, F i (j - 1) t := by
    have := integral_eq_zero_of_hasDerivAt_of_integrable (f := F i j)
      (f' := fun t => i * F (i - 1) j t + j * F i (j - 1) t + 2 * (a + b + c) * ((m - A) * F i j t - F (i + 1) j t))
      (fun t => (((((hasDerivAt_id' t).sub_const A).fun_pow i).fun_mul (((hasDerivAt_id' t).sub_const B).fun_pow j)).fun_mul
        ((((hasDerivAt_id' t).sub_const m).fun_pow 2).const_mul (-(a + b + c))).exp).congr_deriv (by simp only [F]; norm_num; /-> t : ℝ  ⊢ (long) -/ ring))
      ((((I _ _).const_mul _).add ((I _ _).const_mul _)).add ((((I _ _).const_mul _).sub (I _ _)).const_mul _)) (I i j)
    --> this : ∫ (x : ℝ), ↑i * F (i - 1) j x + ↑j * F i (j - 1) x + 2 * (a + b + c) * ((m - A) * F i j x - F (i + 1) j x) = 0
    clear_value F
    simp (disch := fun_prop) only [integral_add, integral_sub, integral_const_mul] at this
    --> this : ((↑i * ∫ (a : ℝ), F (i - 1) j a) + ↑j * ∫ (a : ℝ), F i (j - 1) a) + 2 * (a + b + c) * (((m - A) * ∫ (a : ℝ), F i j a) - ∫ (a : ℝ), F (i + 1) j a) = 0
    have hg : g * (2 * (a + b + c)) = 1 := by simp only [g, h]; field_simp; /-> ⊢ 0.5 * 2 = 1 -/ norm_num
    linear_combination -g * this + ((m - A) * (∫ t, F i j t) - ∫ t, F (i + 1) j t) * hg
  have R : Rec (fun i j => ∫ t, F i j t) (m - A) (m - B) g g g := ⟨L, fun j => by
    --> hj : j✝ ≤ 5
    --> E : ∀ (t : ℝ), ln a A i t * ln b B j✝ t * rexp (-(c * t ^ 2 - 2 * d * t + e)) = rexp (s * m - x * A - y * B - e) * F i j✝ t
    --> ⊢ ∫ (t : ℝ), F 0 (j + 1) t = ((m - B) * ∫ (t : ℝ), F 0 j t) + ↑j * g * ∫ (t : ℝ), F 0 (j - 1) t
    have : ∫ t, F 0 (j + 1) t = (∫ t, F (0 + 1) j t) + (A - B) * ∫ t, F 0 j t := by
      rw [← integral_const_mul, ← integral_add (I _ _) ((I _ _).const_mul _)]; congr 1; ext t; simp only [F]; /-> t : ℝ  ⊢ (t - A) ^ 0 * (t - B) ^ (j + 1) * rexp (-(a + b + c) * (t - m) ^ 2) = (t - A) ^ (0 + 1) * (t - B) ^ j * rexp (-(a + b + c) * (t - m) ^ 2) + (A - B) * ((t - A) ^ 0 * (t - B) ^ j * rexp (-(a + b + c) * (t - m) ^ 2)) -/ ring
    rw [this, L]; simp; /-> ⊢ (((m - A) * ∫ (t : ℝ), F 0 j t) + ↑j * g * ∫ (t : ℝ), F 0 (j - 1) t) + (A - B) * ∫ (t : ℝ), F 0 j t = … -/ ring⟩
  simp only [E]
  --> ⊢ Integrable (fun x_1 => rexp (s * m - x * A - y * B - e) * F i j x_1) volume ∧ ∫ (x_1 : ℝ), rexp (s * m - x * A - y * B - e) * F i j x_1 = …
  refine ⟨(I i j).const_mul _, ?_⟩
  --> ⊢ ∫ (x_1 : ℝ), rexp (s * m - x * A - y * B - e) * F i j x_1 = rexp (s * m - x * A - y * B - e) * √(cpi * h) * Numerics.mk i j 1 (m - A) (m - B) g g g
  rw [integral_const_mul, R.eq hi hj]
  --> ⊢ rexp (s * m - x * A - y * B - e) * ((∫ (t : ℝ), F 0 0 t) * …) = rexp (s * m - x * A - y * B - e) * √(cpi * h) * Numerics.mk i j 1 (m - A) (m - B) g g g
  simp only [F, pow_zero, one_mul, int_g1, cpi, h, mul_one_div]; /-> ⊢ rexp (s * m - x * A - y * B - e) * (√(π / (a + b + c)) * …) = rexp (s * m - x * A - y * B - e) * √(π / (a + b + c)) * … -/ ring

/-- Moments of a Gaussian in two variables. -/
theorem rec_two {a b c : ℝ} (ha : 0 < a) (hb : 0 < b) (hD : 0 < a * b - c ^ 2) (m n A B : ℝ) :
    ∃ I : ℕ → ℕ → ℝ, Rec I (m - A) (n - B) (b / (2 * (a * b - c ^ 2))) (c / (2 * (a * b - c ^ 2))) (a / (2 * (a * b - c ^ 2))) ∧
      I 0 0 = π / √(a * b - c ^ 2) ∧ ∀ i j, ∫ x, ∫ y, (x - A) ^ i * (y - B) ^ j *
        exp (-(a * (x - m) ^ 2 + b * (y - n) ^ 2 - 2 * c * (x - m) * (y - n))) = I i j := by
  let F (i j : ℕ) (z : ℝ × ℝ) := (z.1 - A) ^ i * (z.2 - B) ^ j *
    exp (-(a * (z.1 - m) ^ 2 + b * (z.2 - n) ^ 2 - 2 * c * (z.1 - m) * (z.2 - n)))
  have T0 : Trial fun z : ℝ × ℝ => exp (-(a * z.1 ^ 2 + b * z.2 ^ 2 - 2 * c * z.1 * z.2)) := by
    refine Trial.exp_of_sq (a := (a * b - c ^ 2) / (a + b)) (by fun_prop) (by positivity) 0 fun z => ?_
    --> z : ℝ × ℝ
    --> ⊢ -(a * z.1 ^ 2 + b * z.2 ^ 2 - 2 * c * z.1 * z.2) ≤ 0 - (a * b - c ^ 2) / (a + b) * ‖z‖ ^ 2
    have h1 : ‖z‖ ^ 2 ≤ z.1 ^ 2 + z.2 ^ 2 := by
      rw [Prod.norm_def]; /-> ⊢ max ‖z.1‖ ‖z.2‖ ^ 2 ≤ z.1 ^ 2 + z.2 ^ 2 -/ rcases max_choice ‖z.1‖ ‖z.2‖ with h | h <;> rw [h] <;> simp [sq_nonneg]
    have : (a * b - c ^ 2) / (a + b) * ‖z‖ ^ 2 ≤ a * z.1 ^ 2 + b * z.2 ^ 2 - 2 * c * z.1 * z.2 := by
      rw [div_mul_eq_mul_div, div_le_iff₀ (by positivity)]
      --> ⊢ (a * b - c ^ 2) * ‖z‖ ^ 2 ≤ (a * z.1 ^ 2 + b * z.2 ^ 2 - 2 * c * z.1 * z.2) * (a + b)
      nlinarith [sq_nonneg (a * z.1 - c * z.2), sq_nonneg (b * z.2 - c * z.1), mul_le_mul_of_nonneg_left h1 hD.le]
    linarith
  have T (i j) : Trial (F i j) := (T0.comp (Proper.id.sub_const (m, n))).tempered_mul
    (g := fun z : ℝ × ℝ => (z.1 - A) ^ i * (z.2 - B) ^ j) (by fun_prop)
  have : (volume : Measure (ℝ × ℝ)).IsAddHaarMeasure := Measure.prod.instIsAddHaarMeasure _ _
  have I (i j) : Integrable (F i j) := (T i j).integrable
  have d1 (i j : ℕ) (z) : pd (1, 0) (F i j) z = i * F (i - 1) j z - 2 * a * (F (i + 1) j z - (m - A) * F i j z) +
      2 * c * (F i (j + 1) z - (n - B) * F i j z) := by
    have e1 : pd (1, 0) (fun z : ℝ × ℝ => z.1) z = 1 := pd_of_hasFDerivAt (L := .fst ℝ ℝ ℝ) hasFDerivAt_fst
    have e2 : pd (1, 0) (fun z : ℝ × ℝ => z.2) z = 0 := pd_of_hasFDerivAt (L := .snd ℝ ℝ ℝ) hasFDerivAt_snd
    simp (disch := fun_prop) only [F, pd_mul, pd_pow, pd_exp, pd_neg, pd_sub, pd_add, pd_const, e1, e2]
    norm_num; ring
  have d2 (i j : ℕ) (z) : pd (0, 1) (F i j) z = j * F i (j - 1) z - 2 * b * (F i (j + 1) z - (n - B) * F i j z) +
      2 * c * (F (i + 1) j z - (m - A) * F i j z) := by
    have e1 : pd (0, 1) (fun z : ℝ × ℝ => z.1) z = 0 := pd_of_hasFDerivAt (L := .fst ℝ ℝ ℝ) hasFDerivAt_fst
    have e2 : pd (0, 1) (fun z : ℝ × ℝ => z.2) z = 1 := pd_of_hasFDerivAt (L := .snd ℝ ℝ ℝ) hasFDerivAt_snd
    simp (disch := fun_prop) only [F, pd_mul, pd_pow, pd_exp, pd_neg, pd_sub, pd_add, pd_const, e1, e2]
    norm_num; ring
  refine ⟨fun i j => ∫ z, F i j z, ?_, ?_, fun i j => (integral_prod _ (I i j)).symm⟩
  --> ⊢ Rec (fun i j => ∫ (z : ℝ × ℝ), F i j z) (m - A) (n - B) (b / (2 * (a * b - c ^ 2))) (c / (2 * (a * b - c ^ 2))) (a / (2 * (a * b - c ^ 2)))
  · have k1 (i j) := integral_pd (T i j) (1, 0)
    --> k1 : ∀ (i j : ℕ), ∫ (x : ℝ × ℝ), pd (1, 0) (F i j) x = 0
    have k2 (i j) := integral_pd (T i j) (0, 1)
    --> k2 : ∀ (i j : ℕ), ∫ (x : ℝ × ℝ), pd (0, 1) (F i j) x = 0
    clear_value F
    simp (disch := fun_prop) only [d1, d2, integral_add, integral_sub, integral_const_mul] at k1 k2
    --> k1 : ∀ (i j : ℕ), (↑i * ∫ (a : ℝ × ℝ), F (i - 1) j a) - 2 * a * ((∫ (a : ℝ × ℝ), F (i + 1) j a) - (m - A) * ∫ (a : ℝ × ℝ), F i j a) + 2 * c * ((∫ (a : ℝ × ℝ), F i (j + 1) a) - (n - B) * ∫ (a : ℝ × ℝ), F i j a) = 0
    --> k2 : ∀ (i j : ℕ), (↑j * ∫ (a : ℝ × ℝ), F i (j - 1) a) - 2 * b * ((∫ (a : ℝ × ℝ), F i (j + 1) a) - (n - B) * ∫ (a : ℝ × ℝ), F i j a) + 2 * c * ((∫ (a : ℝ × ℝ), F (i + 1) j a) - (m - A) * ∫ (a : ℝ × ℝ), F i j a) = 0
    have hh : 2 * (a * b - c ^ 2) ≠ 0 := by positivity
    constructor
    --> ⊢ ∀ (i j : ℕ), ∫ (z : ℝ × ℝ), F (i + 1) j z = (((m - A) * ∫ (z : ℝ × ℝ), F i j z) + ↑i * (b / (2 * (a * b - c ^ 2))) * ∫ (z : ℝ × ℝ), F (i - 1) j z) + ↑j * (c / (2 * (a * b - c ^ 2))) * ∫ (z : ℝ × ℝ), F i (j - 1) z
    · intro i j
      --> i j : ℕ
      apply mul_left_cancel₀ hh
      --> ⊢ 2 * (a * b - c ^ 2) * ∫ (z : ℝ × ℝ), F (i + 1) j z = 2 * (a * b - c ^ 2) * (… + …)
      have := k1 i j; have := k2 i j
      --> this✝ : (↑i * ∫ (a : ℝ × ℝ), F (i - 1) j a) - 2 * a * ((∫ (a : ℝ × ℝ), F (i + 1) j a) - (m - A) * ∫ (a : ℝ × ℝ), F i j a) + 2 * c * ((∫ (a : ℝ × ℝ), F i (j + 1) a) - (n - B) * ∫ (a : ℝ × ℝ), F i j a) = 0
      --> this : (↑j * ∫ (a : ℝ × ℝ), F i (j - 1) a) - 2 * b * ((∫ (a : ℝ × ℝ), F i (j + 1) a) - (n - B) * ∫ (a : ℝ × ℝ), F i j a) + 2 * c * ((∫ (a : ℝ × ℝ), F (i + 1) j a) - (m - A) * ∫ (a : ℝ × ℝ), F i j a) = 0
      have q1 := mul_div_cancel₀ b hh; have q2 := mul_div_cancel₀ c hh
      --> q1 : 2 * (a * b - c ^ 2) * (b / (2 * (a * b - c ^ 2))) = b
      --> q2 : 2 * (a * b - c ^ 2) * (c / (2 * (a * b - c ^ 2))) = c
      linear_combination -b * k1 i j - c * k2 i j - i * (∫ z, F (i - 1) j z) * q1 - j * (∫ z, F i (j - 1) z) * q2
    --> ⊢ ∀ (j : ℕ), ∫ (z : ℝ × ℝ), F 0 (j + 1) z = ((n - B) * ∫ (z : ℝ × ℝ), F 0 j z) + ↑j * (a / (2 * (a * b - c ^ 2))) * ∫ (z : ℝ × ℝ), F 0 (j - 1) z
    · intro j
      --> j : ℕ
      apply mul_left_cancel₀ hh
      --> ⊢ 2 * (a * b - c ^ 2) * ∫ (z : ℝ × ℝ), F 0 (j + 1) z = 2 * (a * b - c ^ 2) * (((n - B) * ∫ (z : ℝ × ℝ), F 0 j z) + …)
      have k := k1 0 j
      --> k : (↑0 * ∫ (a : ℝ × ℝ), F (0 - 1) j a) - 2 * a * ((∫ (a : ℝ × ℝ), F (0 + 1) j a) - (m - A) * ∫ (a : ℝ × ℝ), F 0 j a) + 2 * c * ((∫ (a : ℝ × ℝ), F 0 (j + 1) a) - (n - B) * ∫ (a : ℝ × ℝ), F 0 j a) = 0
      simp only [Nat.cast_zero] at k
      --> k : (0 * ∫ (a : ℝ × ℝ), F (0 - 1) j a) - … + … = 0
      have q1 := mul_div_cancel₀ a hh
      --> q1 : 2 * (a * b - c ^ 2) * (a / (2 * (a * b - c ^ 2))) = a
      linear_combination -c * k - a * k2 0 j - j * (∫ z, F 0 (j - 1) z) * q1
  --> ⊢ (fun i j => ∫ (z : ℝ × ℝ), F i j z) 0 0 = π / √(a * b - c ^ 2)
  · refine (integral_prod _ (I 0 0)).trans ?_
    --> ⊢ ∫ (x : ℝ) (y : ℝ), F 0 0 (x, y) = π / √(a * b - c ^ 2)
    have this (x y) : F 0 0 (x, y) = exp (-((a * b - c ^ 2) / b) * (x - m) ^ 2) * exp (-b * (y - (n + c / b * (x - m))) ^ 2) := by
      simp only [F, pow_zero, one_mul, ← exp_add]; congr 1; field_simp; /-> ⊢ -(b * (a * (x - m) ^ 2 + b * (y - n) ^ 2 - (x - m) * (y - n) * 2 * c)) = -((x - m) ^ 2 * (a * b - c ^ 2)) + -(b * y - (b * n + (x - m) * c)) ^ 2 -/ ring
    simp only [this, integral_const_mul, int_g1, integral_mul_const]
    --> ⊢ √(π / ((a * b - c ^ 2) / b)) * √(π / b) = π / √(a * b - c ^ 2)
    rw [← sqrt_mul (by positivity), show π / ((a * b - c ^ 2) / b) * (π / b) = π ^ 2 / (a * b - c ^ 2) by field_simp,
      sqrt_div (sq_nonneg _), sqrt_sq pi_pos.le]

theorem two_eq {a b t : ℝ} (ha : 0 < a) (hb : 0 < b) (ht : 0 < t) (A B : ℝ) {i j : ℕ} (hi : i ≤ 5) (hj : j ≤ 5) :
    ∫ x, ∫ y, ln a A i x * ln b B j y * exp (-t * (x - y) ^ 2) = two a A i b B j t := by
  unfold two; extract_lets h s g
  --> h s g : ℝ
  --> ⊢ … = rexp (-(a * b * s * (B - A))) * cpi * √h * Numerics.mk i j 1 (b * s) (-(a * s)) ((b + t) * g) (t * g) ((a + t) * g)
  have D : (a + t) * (b + t) - t ^ 2 = a * b + (a + b) * t := by ring
  obtain ⟨I, R, z, e⟩ := rec_two (a := a + t) (b := b + t) (c := t) (by positivity) (by positivity) (by rw [D]; /-> ⊢ 0 < a * b + (a + b) * t -/ positivity)
    (A + b * s) (B - a * s) A B
  --> I : ℕ → ℕ → ℝ
  --> R : Rec I (A + b * s - A) (B - a * s - B) ((b + t) / (2 * ((a + t) * (b + t) - t ^ 2))) (t / (2 * ((a + t) * (b + t) - t ^ 2))) ((a + t) / (2 * ((a + t) * (b + t) - t ^ 2)))
  --> z : I 0 0 = π / √((a + t) * (b + t) - t ^ 2)
  --> e : ∀ (i j : ℕ), ∫ (x : ℝ) (y : ℝ), (x - A) ^ i * (y - B) ^ j * rexp (-((a + t) * (x - (A + b * s)) ^ 2 + (b + t) * (y - (B - a * s)) ^ 2 - 2 * t * (x - (A + b * s)) * (y - (B - a * s)))) = I i j
  have E (x y) : ln a A i x * ln b B j y * exp (-t * (x - y) ^ 2) = exp (-(a * b * s * (B - A))) * ((x - A) ^ i * (y - B) ^ j *
      exp (-((a + t) * (x - (A + b * s)) ^ 2 + (b + t) * (y - (B - a * s)) ^ 2 - 2 * t * (x - (A + b * s)) * (y - (B - a * s))))) := by
    have : exp (-a * (x - A) ^ 2) * exp (-b * (y - B) ^ 2) * exp (-t * (x - y) ^ 2) = exp (-(a * b * s * (B - A))) *
      exp (-((a + t) * (x - (A + b * s)) ^ 2 + (b + t) * (y - (B - a * s)) ^ 2 - 2 * t * (x - (A + b * s)) * (y - (B - a * s)))) := by
      simp only [← exp_add, s, h]; congr 1; field_simp; ring
    simp only [ln]; /-> ⊢ (x - A) ^ i * rexp (-a * (x - A) ^ 2) * ((y - B) ^ j * rexp (-b * (y - B) ^ 2)) * rexp (-t * (x - y) ^ 2) = … -/ linear_combination (x - A) ^ i * (y - B) ^ j * this
  simp only [E, integral_const_mul, e]
  --> ⊢ rexp (-(a * b * s * (B - A))) * I i j = …
  have q (x : ℝ) : x / (2 * (a * b + (a + b) * t)) = x * g := by simp only [g, h]; field_simp; /-> ⊢ x = x * 2 * 0.5 -/ ring
  rw [R.eq hi hj, z, D, q, q, q]
  --> ⊢ rexp (-(a * b * s * (B - A))) * (π / √(a * b + (a + b) * t) * Numerics.mk i j 1 (A + b * s - A) (B - a * s - B) ((b + t) * g) (t * g) ((a + t) * g)) = …
  simp only [h, cpi, add_sub_cancel_left, sub_sub_cancel_left, one_div, sqrt_inv]; /-> ⊢ rexp (-(a * b * s * (B - A))) * (π / √(a * b + (a + b) * t) * …) = rexp (-(a * b * s * (B - A))) * π * (√(a * b + (a + b) * t))⁻¹ * Numerics.mk i j 1 (b * s) (-(a * s)) ((b + t) * g) (t * g) ((a + t) * g) -/ ring

theorem hasDeriv_ln (a A : ℝ) (l : ℕ) (x : ℝ) : HasDerivAt (ln a A l) (l * ln a A (l - 1) x - 2 * a * ln a A (l + 1) x) x :=
  ((((hasDerivAt_id' x).sub_const A).fun_pow l).fun_mul
    ((((hasDerivAt_id' x).sub_const A).fun_pow 2).const_mul (-a)).exp).congr_deriv (by simp only [ln]; norm_num; ring)

theorem hasDeriv_anti {a : ℝ} (ha : 0 < a) (n : ℕ) (x : ℝ) : HasDerivAt (anti n a) (ln a 0 n x) x := by
  induction n using HermiteGaussian.two_steps with
  | zero =>
    --> ⊢ HasDerivAt (anti 0 a) (ln a 0 0 x) x
    have e : anti 0 a = fun x => √π / (2 * √a) * (2 / √π * ∫ t in (0 : ℝ)..√a * x, exp (-t ^ 2)) := by
      ext x; rw [anti]; /-> ⊢ (if 0 = 0 then √cpi / (2 * √a) * erf (√a * x) else ((if 0 = 1 then 0 else ↑(0 - 1) * anti (0 - 2) a x) - x ^ (0 - 1) * rexp (-a * x ^ 2)) / (2 * a)) = … -/ simp [cpi, Numerics.erf]
    rw [e]
    have c : Continuous fun t : ℝ => exp (-t ^ 2) := by fun_prop
    refine ((((c.integral_hasStrictDerivAt 0 _).hasDerivAt.comp x ((hasDerivAt_id' x).const_mul √a)).const_mul _).const_mul _).congr_deriv ?_
    --> ⊢ √π / (2 * √a) * (2 / √π * (rexp (-(√a * x) ^ 2) * (√a * 1))) = ln a 0 0 x
    simp only [ln, mul_pow, sq_sqrt ha.le, sub_zero, neg_mul]; /-> ⊢ √π / (2 * √a) * (2 / √π * (rexp (-(a * x ^ 2)) * (√a * 1))) = x ^ 0 * rexp (-(a * x ^ 2)) -/ field_simp
  | succ n _ b =>
    --> a✝ : HasDerivAt (anti n a) (ln a 0 n x) x;  b : HasDerivAt (anti (n - 1) a) (ln a 0 (n - 1) x) x
    --> ⊢ HasDerivAt (anti (n + 1) a) (ln a 0 (n + 1) x) x
    have e : anti (n + 1) a = fun x => (n * anti (n - 1) a x - ln a 0 n x) / (2 * a) := by
      ext x; rw [anti]; /-> a✝ : HasDerivAt (anti n a) (ln a 0 n x✝) x✝;  b : HasDerivAt (anti (n - 1) a) (ln a 0 (n - 1) x✝) x✝  ⊢ (if n + 1 = 0 then √cpi / (2 * √a) * erf (√a * x) else ((if n + 1 = 1 then 0 else ↑(n + 1 - 1) * anti (n + 1 - 2) a x) - x ^ (n + 1 - 1) * rexp (-a * x ^ 2)) / (2 * a)) = … -/ rcases n with _ | n <;> simp [ln]
    rw [e]
    --> ⊢ HasDerivAt (fun x => (↑n * anti (n - 1) a x - ln a 0 n x) / (2 * a)) (ln a 0 (n + 1) x) x
    exact (((b.const_mul _).sub (hasDeriv_ln a 0 n x)).div_const _).congr_deriv (by field_simp; /-> ⊢ ↑n * ln a 0 (n - 1) x - (↑n * ln a 0 (n - 1) x - 2 * a * ln a 0 (n + 1) x) = 2 * a * ln a 0 (n + 1) x -/ ring)

def ind (lo hi x : ℝ) : ℝ := (Set.Ico lo hi).indicator 1 x
theorem int_ind {lo hi : ℝ} (h : lo ≤ hi) {F f : ℝ → ℝ} (d : ∀ x, HasDerivAt F (f x) x) (c : Continuous f) :
    ∫ x, ind lo hi x * f x = F hi - F lo := by
  rw [← intervalIntegral.integral_eq_sub_of_hasDerivAt (fun x _ => d x) (c.intervalIntegrable _ _),
    intervalIntegral.integral_of_le h, ← integral_Ico_eq_integral_Ioc, ← integral_indicator measurableSet_Ico]
  --> ⊢ ∫ (x : ℝ), ind lo hi x * f x = ∫ (x : ℝ), (Set.Ico lo hi).indicator f x ∂volume
  congr 1; ext x; /-> x : ℝ  ⊢ ind lo hi x * f x = (Set.Ico lo hi).indicator f x -/ simp [ind, Set.indicator]
theorem int_ind_ln {lo hi a : ℝ} (h : lo ≤ hi) (ha : 0 < a) (A l) :
    ∫ x, ind lo hi x * ln a A l x = anti l a (hi - A) - anti l a (lo - A) :=
  int_ind h (F := fun x => anti l a (x - A))
    (fun x => ((hasDeriv_anti ha l (x - A)).comp_sub_const x A).congr_deriv (by simp [ln])) (trial_ln ha A l).continuous
theorem heat1_ind {a b c d t : ℝ} (h : a ≤ b) (k : c ≤ d) (ht : 0 < t) : heat1 t (ind a b) (ind c d) =
    √(t / π) * (anti2 t (c - b) - anti2 t (d - b) - anti2 t (c - a) + anti2 t (d - a)) := by
  have e (x y) : ind a b x * ind c d y * (√(t / π) * exp (-t * (x - y) ^ 2)) = √(t / π) * (ind a b x * (ind c d y * ln t x 0 y)) := by
    rw [ln, ← neg_sub x y, neg_sq]; /-> ⊢ … = √(t / π) * (ind a b x * (ind c d y * ((-(x - y)) ^ 0 * rexp (-t * (x - y) ^ 2)))) -/ ring
  simp only [heat1, e, integral_const_mul, int_ind_ln k ht]
  --> ⊢ √(t / π) * ∫ (a_1 : ℝ), ind a b a_1 * (anti 0 t (d - a_1) - anti 0 t (c - a_1)) = …
  have D (x) : HasDerivAt (anti2 t) (anti 0 t x) x :=
    (((hasDerivAt_id' x).fun_mul (hasDeriv_anti ht 0 x)).fun_sub (hasDeriv_anti ht 1 x)).congr_deriv (by simp [ln])
  have C : Continuous (anti 0 t) := continuous_iff_continuousAt.2 fun x => (hasDeriv_anti ht 0 x).continuousAt
  rw [int_ind h (F := fun x => anti2 t (c - x) - anti2 t (d - x))
    (fun x => (((D _).comp_const_sub c x).fun_sub ((D _).comp_const_sub d x)).congr_deriv (by ring)) (by fun_prop)]
  --> ⊢ √(t / π) * (anti2 t (c - b) - anti2 t (d - b) - (anti2 t (c - a) - anti2 t (d - a))) = …
  ring
theorem int_ind_ind (a b c d : ℝ) : ∫ x, ind a b x * ind c d x = max (min b d - max a c) 0 := by
  have this (x) : ind a b x * ind c d x = (Set.Ico (max a c) (min b d)).indicator 1 x := by
    rw [← Set.Ico_inter_Ico, Set.inter_indicator_one]; /-> ⊢ ind a b x * ind c d x = ((Set.Ico a b).indicator 1 * (Set.Ico c d).indicator 1) x -/ rfl
  simp only [this, integral_indicator_one measurableSet_Ico, Real.volume_real_Ico]
end PA
end
end

-- Module Nuc
def Nuc.Facts : Prop :=
  (((Numerics.«msh» (0 : ℕ)) = (0 : ℝ)) ∧ ((Numerics.«msh» Numerics.«nMsh») = (0 : ℝ))) ∧
  True
section
noncomputable section
namespace PA
open QM Finset Real Numerics
theorem nuclei_eq : nuclei = nucleiOf 10 NZ NX := by
  simp [nuclei, nucleiOf, List.range_succ, NZ, NX, NXi]; norm_num
theorem Enuc_eq : nuclearRepulsion nuclei = Enuc := by rw [nuclei_eq, nuclearRepulsion_nucleiOf]; rfl
theorem NZ_nonneg (a) : 0 ≤ NZ a := by unfold NZ; /-> ⊢ 0 ≤ if a = 0 then 6 else if a = 1 then 6 else if a = 2 then 8 else if a = 3 then 6 else if a = 4 then 8 else if a = 5 then 8 else if a = 6 then 1 else if a = 7 then 1 else if a = 8 then 1 else if a = 9 then 1 else 0 -/ positivity
theorem vnuc_eq (x : Space) : (nuclei.map fun n => n.1 / ‖x - n.2‖).sum = ∑ a ∈ range 10, NZ a / ‖x - pt (NX a)‖ := by
  rw [nuclei_eq, sum_nucleiOf]; /-> ⊢ ∑ a ∈ range 10, (NZ a, !₂[NX a 0, NX a 1, NX a 2]).1 / ‖x - (NZ a, !₂[NX a 0, NX a 1, NX a 2]).2‖ = … -/ rfl
theorem mesh_le (h : Nuc.Facts) {n f P B} (m : Minorant (msh 0) n f P)
    (check : ∀ i < nMsh, B ≤ P (msh i) (msh (i + 1)) 0 + ∑ k ∈ range n, min 0 (P (msh i) (msh (i + 1)) (k + 1)))
    {x : ℝ} (hx : 0 < x) : B ≤ f x :=
  m.le check (Nat.succ_pos _) h.1.1.ge hx (h.1.1.trans_le hx.le) (.inl h.1.2)
theorem le_of_pos {f : ℝ → ℝ} {B : ℝ} (c : Continuous f) (h : ∀ x, 0 < x → B ≤ f x) {x : ℝ} (hx : 0 ≤ x) : B ≤ f x := by
  have : closure (Set.Ioi (0 : ℝ)) ⊆ {x | B ≤ f x} := closure_minimal h (isClosed_le continuous_const c)
  rw [closure_Ioi] at this; exact this hx

/-! ## Sums -/
def dot (n : ℕ) (x y : ℕ → ℝ) : ℝ := ∑ i ∈ range n, x i * y i
def bil (n m : ℕ) (A : ℕ → ℕ → ℝ) (x y : ℕ → ℝ) : ℝ := dot n x fun i => dot m y (A i)
section
variable {n m K : ℕ} {x y f g : ℕ → ℝ} {A B : ℕ → ℕ → ℝ} {c : ℝ}
theorem dot_add : dot n x (fun i => f i + g i) = dot n x f + dot n x g := by simp only [dot, mul_add, sum_add_distrib]
theorem dot_sub : dot n x (fun i => f i - g i) = dot n x f - dot n x g := by simp only [dot, mul_sub, sum_sub_distrib]
theorem dot_mul : dot n x (fun i => c * f i) = c * dot n x f := by simp only [dot, mul_sum, mul_left_comm]
theorem dot_mul' : dot n x (fun i => f i * c) = dot n x f * c := by simp only [dot, sum_mul, mul_assoc]
theorem dot_div : dot n x (fun i => f i / c) = dot n x f / c := by simp only [dot, sum_div, mul_div_assoc]
theorem dot_sum : dot n x (fun i => ∑ k ∈ range K, A i k) = ∑ k ∈ range K, dot n x (A · k) := by
  simp only [dot, mul_sum]; exact sum_comm
theorem dot_eq (h : ∀ i < n, f i = g i) : dot n x f = dot n x g := dot_congr h
theorem dot_comm : dot n x y = dot n y x := by simp only [dot, mul_comm]
theorem dot_swap : dot n x (fun i => dot m y (A i)) = dot m y fun j => dot n x (A · j) := by
  simp only [dot, mul_sum]; rw [sum_comm]; simp only [mul_left_comm]
theorem quad_dot : quad n A x = dot n x fun i => dot n x fun j => A i j := by
  simp only [quad, dot, mul_sum]; /-> ⊢ ∑ i ∈ range n, ∑ j ∈ range n, x i * A i j * x j = ∑ x_1 ∈ range n, ∑ i ∈ range n, x x_1 * (x i * A x_1 i) -/ exact rsum_congr fun _ _ => rsum_congr fun _ _ => by ring
theorem sum_scatter {V : Type*} [AddCommGroup V] [Module ℝ V] {e : ℕ → ℕ} (h : ∀ j < m, e j < n) (c : ℕ → ℝ) (v : ℕ → V) :
    ∑ k ∈ range n, (∑ j ∈ range m, if e j = k then c j else 0) • v k = ∑ j ∈ range m, c j • v (e j) := by
  simp only [sum_smul]; rw [sum_comm]
  --> ⊢ ∑ y ∈ range m, ∑ x ∈ range n, (if e y = x then c y else 0) • v x = ∑ j ∈ range m, c j • v (e j)
  exact rsum_congr fun j hj => by simp [h j hj]
theorem dot_scatter {e : ℕ → ℕ} (h : ∀ j < m, e j < n) (c : ℕ → ℝ) :
    dot n x (fun k => ∑ j ∈ range m, if e j = k then c j else 0) = ∑ j ∈ range m, c j * x (e j) := by
  rw [dot_comm]; /-> ⊢ dot n (fun k => ∑ j ∈ range m, if e j = k then c j else 0) x = ∑ j ∈ range m, c j * x (e j) -/ exact sum_scatter h c x
theorem quad_lower (h : ∀ i < n, ∀ j < n, A i j = A j i) :
    quad n (fun i j => if i < j then 0 else if i = j then A i j else 2 * A i j) x = quad n A x := by
  have : quad n (fun i j => (if i < j then 0 else if i = j then A i j else 2 * A i j) +
      (if j < i then 0 else if j = i then A j i else 2 * A j i)) x = quad n (fun i j => 2 * A i j) x :=
    quad_congr (fun i hi j hj => by rw [h j hj i hi]; split_ifs <;> first | omega | ring) x
  rw [quad_add, quad_mul, quad_transpose (A := fun i j => if i < j then 0 else if i = j then A i j else 2 * A i j)] at this
  --> this : quad n (fun i j => if i < j then 0 else if i = j then A i j else 2 * A i j) x + quad n (fun i j => if i < j then 0 else if i = j then A i j else 2 * A i j) x = 2 * quad n A x
  linarith
theorem skip_mul (a b : ℝ) [Decidable (a = 0)] : (if a = 0 then 0 else a * b) = a * b := by split_ifs <;> simp [*]
end
theorem lc_dot {V : Type*} [AddCommGroup V] [Module ℝ V] (B : BF V) (n c f v) : B (lc n c f) v = dot n c fun i => B (f i) v :=
  lc_left ..
theorem lc_dot' {V : Type*} [AddCommGroup V] [Module ℝ V] (L : V →ₗ[ℝ] ℝ) (n c f) : L (lc n c f) = dot n c fun i => L (f i) :=
  lc_right ..
end PA
end
end

-- Module UB
def UB.Facts : Prop :=
  (((0 : ℝ) < Numerics.«udet») ∧ (((1 : ℕ) < Numerics.«uPx») ∧ ((∀ «k» : ℕ, «k» < (3 : ℕ) → (∀ «m» : ℕ, «m» < Numerics.«uN» → ((Numerics.«uix» «k» «m») < (Numerics.«ucn» «k»)))) ∧ (∀ «k» : ℕ, «k» < (3 : ℕ) → (∀ «i» : ℕ, «i» < (Numerics.«ucn» «k») → (∀ «j» : ℕ, «j» < … (the rest restates the numerics in Lean)
section
noncomputable section
namespace PA
open QM Finset Real Numerics

def msk (k : ℕ) (x : ℝ) : ℝ := if k = 0 then ind (-3) 3 x else 1
theorem msk_cases (k x) : msk k x = 0 ∨ msk k x = 1 := by unfold msk ind Set.indicator; /-> ⊢ (if k = 0 then if x ∈ Set.Ico (-3) 3 then 1 x else 0 else 1) = 0 ∨ (if k = 0 then if x ∈ Set.Ico (-3) 3 then 1 x else 0 else 1) = 1 -/ split_ifs <;> simp
theorem msk_slow (k) : Slow (msk k) := .of_bounded (by
  --> ⊢ Measurable (msk k)
  unfold msk; split_ifs; exacts [measurable_const.indicator measurableSet_Ico, measurable_const]) 1 fun x => by rcases msk_cases k x with h | h <;> simp [h]
/-- The integral along axis `k`, between the walls if there are any. -/
def MI (k : ℕ) (F : ℝ → ℝ) (v : ℝ) : Prop := Integrable (fun x => msk k x * F x) ∧ ∫ x, msk k x * F x = v
section
variable {k : ℕ} {F G : ℝ → ℝ} {v w : ℝ}
theorem MI.add (h : MI k F v) (l : MI k G w) : MI k (fun x => F x + G x) (v + w) := by
  simp only [MI, mul_add]; /-> ⊢ Integrable (fun x => msk k x * F x + msk k x * G x) volume ∧ ∫ (x : ℝ), msk k x * F x + msk k x * G x = v + w -/ exact ⟨h.1.add l.1, by rw [integral_add h.1 l.1, h.2, l.2]⟩
theorem MI.mul (h : MI k F v) (c : ℝ) : MI k (fun x => c * F x) (c * v) := by
  simp only [MI, mul_left_comm _ c]; /-> ⊢ Integrable (fun x => c * (msk k x * F x)) volume ∧ ∫ (x : ℝ), c * (msk k x * F x) = c * v -/ exact ⟨h.1.const_mul c, by rw [integral_const_mul, h.2]⟩
theorem MI.sum {n : ℕ} {F : ℕ → ℝ → ℝ} {v : ℕ → ℝ} (h : ∀ i < n, MI k (F i) (v i)) : MI k (fun x => ∑ i ∈ range n, F i x) (∑ i ∈ range n, v i) := by
  simp only [MI, mul_sum]
  --> ⊢ Integrable (fun x => ∑ i ∈ range n, msk k x * F i x) volume ∧ ∫ (x : ℝ), ∑ i ∈ range n, msk k x * F i x = ∑ i ∈ range n, v i
  exact ⟨integrable_finsetSum _ fun i hi => (h i (mem_range.1 hi)).1, by
    --> ⊢ ∫ (x : ℝ), ∑ i ∈ range n, msk k x * F i x = ∑ i ∈ range n, v i
    rw [integral_finsetSum _ fun i hi => (h i (mem_range.1 hi)).1]; /-> ⊢ ∑ i ∈ range n, ∫ (a : ℝ), msk k a * F i a = ∑ i ∈ range n, v i -/ exact rsum_congr fun i hi => (h i hi).2⟩
theorem MI.congr (h : MI k F v) (e : ∀ x, F x = G x) (l : v = w) : MI k G w := funext e ▸ l ▸ h
theorem MI.of (k) (h : Trial F) : MI k F (∫ x, msk k x * F x) := ⟨(fun f (hf : Slow f) => (by fun_prop : Integrable fun x => f x * F x)) _ (msk_slow k), rfl⟩
end
theorem umo_eq (k n : ℕ) {a : ℝ} (ha : 0 < a) (m : ℝ) :
    MI k (fun x => x ^ n * exp (-a * (x - m) ^ 2)) (umo k n m (0.5 / a) (um0 k a m) (ued k a (3 - m)) (ued k a (-3 - m))) := by
  have T (n : ℕ) : Trial fun x => x ^ n * exp (-a * (x - m) ^ 2) := (trial_g1 ha m).tempered_mul (by fun_prop)
  induction n using HermiteGaussian.two_steps with
  | zero =>
    --> ⊢ MI k (fun x => x ^ 0 * rexp (-a * (x - m) ^ 2)) (umo k 0 m (0.5 / a) (um0 k a m) (ued k a (3 - m)) (ued k a (-3 - m)))
    refine (MI.of k (T 0)).congr (fun _ => rfl) ?_
    --> ⊢ ∫ (x : ℝ), msk k x * (x ^ 0 * rexp (-a * (x - m) ^ 2)) = umo k 0 m (0.5 / a) (um0 k a m) (ued k a (3 - m)) (ued k a (-3 - m))
    simp only [umo, um0, msk, he_zero, mul_one]; split_ifs
    --> h✝ : k = 0
    --> ⊢ ∫ (x : ℝ), ind (-3) 3 x * (x ^ 0 * rexp (-a * (x - m) ^ 2)) = anti 0 a (3 - m) - anti 0 a (-3 - m) + ubd 0 m (0.5 / a) (ued k a (3 - m)) (ued k a (-3 - m))
    · rw [ubd, ← int_ind_ln (by norm_num) ha]; /-> ⊢ … = (∫ (x : ℝ), ind (-3) 3 x * ln a m 0 x) + if 0 = 0 then 0 else m * ubd (0 - 1) m (0.5 / a) (ued k a (3 - m)) (ued k a (-3 - m)) + 0.5 / a * (↑(0 - 1) * ubd (0 - 2) m (0.5 / a) (ued k a (3 - m)) (ued k a (-3 - m)) - (3 ^ (0 - 1) * ued k a (3 - m) - (-3) ^ (0 - 1) * ued k a (-3 - m))) -/ simp [ln]
    --> h✝ : ¬k = 0  ⊢ ∫ (x : ℝ), 1 * (x ^ 0 * rexp (-a * (x - m) ^ 2)) = √(cpi / a)
    · simpa [cpi] using int_g1 a m
  | succ n h1 h2 =>
    --> h1 : MI k (fun x => x ^ n * rexp (-a * (x - m) ^ 2)) (umo k n m (0.5 / a) (um0 k a m) (ued k a (3 - m)) (ued k a (-3 - m)))
    --> h2 : MI k (fun x => x ^ (n - 1) * rexp (-a * (x - m) ^ 2)) (umo k (n - 1) m (0.5 / a) (um0 k a m) (ued k a (3 - m)) (ued k a (-3 - m)))
    --> ⊢ MI k (fun x => x ^ (n + 1) * rexp (-a * (x - m) ^ 2)) (umo k (n + 1) m (0.5 / a) (um0 k a m) (ued k a (3 - m)) (ued k a (-3 - m)))
    have T' : Trial fun x => n * (x ^ (n - 1) * exp (-a * (x - m) ^ 2)) - 2 * a * (x ^ (n + 1) * exp (-a * (x - m) ^ 2) - m * (x ^ n * exp (-a * (x - m) ^ 2))) :=
      ((T _).const_mul _).sub (((T _).sub ((T _).const_mul _)).const_mul _)
    have D (x) : HasDerivAt (fun x => x ^ n * exp (-a * (x - m) ^ 2))
        (n * (x ^ (n - 1) * exp (-a * (x - m) ^ 2)) - 2 * a * (x ^ (n + 1) * exp (-a * (x - m) ^ 2) - m * (x ^ n * exp (-a * (x - m) ^ 2)))) x :=
      ((hasDerivAt_pow n x).fun_mul ((((hasDerivAt_id' x).sub_const m).fun_pow 2).const_mul (-a)).exp).congr_deriv (by norm_num; /-> x : ℝ  ⊢ ↑n * x ^ (n - 1) * rexp (-(a * (x - m) ^ 2)) + -(x ^ n * (rexp (-(a * (x - m) ^ 2)) * (a * (2 * (x - m))))) = ↑n * (x ^ (n - 1) * rexp (-(a * (x - m) ^ 2))) - 2 * a * (x ^ (n + 1) * rexp (-(a * (x - m) ^ 2)) - m * (x ^ n * rexp (-(a * (x - m) ^ 2)))) -/ ring)
    have h3 := (MI.of k T').congr (w := 3 ^ n * ued k a (3 - m) - (-3) ^ n * ued k a (-3 - m)) (fun _ => rfl) (by
      --> ⊢ ∫ (x : ℝ), msk k x * (↑n * (x ^ (n - 1) * rexp (-a * (x - m) ^ 2)) - 2 * a * (… - m * (x ^ n * rexp (-a * (x - m) ^ 2)))) = 3 ^ n * ued k a (3 - m) - (-3) ^ n * ued k a (-3 - m)
      unfold msk ued; split_ifs
      --> h✝ : k = 0
      --> ⊢ ∫ (x : ℝ), ind (-3) 3 x * … = 3 ^ n * rexp (-a * (3 - m) ^ 2) - (-3) ^ n * rexp (-a * (-3 - m) ^ 2)
      · exact int_ind (by norm_num) D T'.continuous
      --> h✝ : ¬k = 0  ⊢ ∫ (x : ℝ), 1 * … = 3 ^ n * 0 - (-3) ^ n * 0
      · simpa only [one_mul, mul_zero, sub_zero] using integral_eq_zero_of_hasDerivAt_of_integrable D T'.integrable (T n).integrable)
    --> h3 : MI k (fun x => ↑n * (x ^ (n - 1) * rexp (-a * (x - m) ^ 2)) - 2 * a * (x ^ (n + 1) * rexp (-a * (x - m) ^ 2) - m * (x ^ n * rexp (-a * (x - m) ^ 2)))) (3 ^ n * ued k a (3 - m) - (-3) ^ n * ued k a (-3 - m))
    refine ((h1.mul m).add (((h2.mul n).add (h3.mul (-1))).mul (0.5 / a))).congr (fun x => by field_simp; ring) ?_
    --> ⊢ m * umo k n m (0.5 / a) (um0 k a m) (ued k a (3 - m)) (ued k a (-3 - m)) + 0.5 / a * (↑n * umo k (n - 1) m (0.5 / a) (um0 k a m) (ued k a (3 - m)) (ued k a (-3 - m)) + -1 * (3 ^ n * ued k a (3 - m) - (-3) ^ n * ued k a (-3 - m))) = umo k (n + 1) m (0.5 / a) (um0 k a m) (ued k a (3 - m)) (ued k a (-3 - m))
    simp only [umo, he_succ]; rw [ubd.eq_def (n + 1), if_neg n.add_one_ne_zero]; split_ifs with h
    --> h : k = 0  ⊢ (long)
    · simp; ring
    --> h : ¬k = 0
    --> ⊢ m * (um0 k a m * he n m (0.5 / a)) + 0.5 / a * (↑n * (um0 k a m * he (n - 1) m (0.5 / a)) + …) = um0 k a m * (m * he n m (0.5 / a) + ↑n * (0.5 / a) * he (n - 1) m (0.5 / a))
    · simp [ued, h]; /-> ⊢ m * (um0 k a m * he n m (0.5 / a)) + 0.5 / a * (↑n * …) = … -/ ring

theorem poly_step {c d : ℕ → ℝ} {N : ℕ} {B : ℝ} (z : ∀ n, N ≤ n → c n = 0) (e : ∀ n, d n = (if n = 0 then 0 else c (n - 1)) - B * c n) :
    (∀ n, N + 1 ≤ n → d n = 0) ∧ ∀ x : ℝ, ∑ n ∈ range (N + 1), d n * x ^ n = (x - B) * ∑ n ∈ range N, c n * x ^ n := by
  refine ⟨fun n hn => by rw [e, z n (by omega), z (n - 1) (by omega)]; simp, fun x => ?_⟩
  --> x : ℝ
  simp only [e, sub_mul, sum_sub_distrib]; rw [sum_range_succ', sum_range_succ, z N le_rfl, mul_sum, mul_sum]
  --> ⊢ ∑ k ∈ range N, (if k + 1 = 0 then 0 else c (k + 1 - 1)) * x ^ (k + 1) + (if 0 = 0 then 0 else c (0 - 1)) * x ^ 0 - (∑ x_1 ∈ range N, B * c x_1 * x ^ x_1 + B * 0 * x ^ N) = ∑ i ∈ range N, x * (c i * x ^ i) - ∑ i ∈ range N, B * (c i * x ^ i)
  simp only [if_true, zero_mul, mul_zero, add_zero, Nat.add_one_ne_zero, if_false, Nat.add_sub_cancel]
  --> ⊢ ∑ x_1 ∈ range N, c x_1 * x ^ (x_1 + 1) - … = …
  congr 1 <;> exact rsum_congr fun _ _ => by ring
theorem pco2_eq (i j : ℕ) (A B : ℝ) : (∀ n, i + j + 1 ≤ n → pco2 i j n A B = 0) ∧ ∀ x : ℝ, ∑ n ∈ range (i + j + 1), pco2 i j n A B * x ^ n = (x - A) ^ i * (x - B) ^ j := by
  induction i with
  | zero =>
    --> ⊢ (∀ (n : ℕ), 0 + j + 1 ≤ n → pco2 0 j n A B = 0) ∧ ∀ (x : ℝ), ∑ n ∈ range (0 + j + 1), pco2 0 j n A B * x ^ n = (x - A) ^ 0 * (x - B) ^ j
    have e (n) : pco2 0 j n A B = pco1 j n B := by rw [pco2]; /-> ⊢ (if 0 = 0 then pco1 j n B else (if n = 0 then 0 else pco2 (0 - 1) j (n - 1) A B) - A * pco2 (0 - 1) j n A B) = pco1 j n B -/ simp
    simp only [e, zero_add, pow_zero, one_mul]; clear e
    --> ⊢ (∀ (n : ℕ), j + 1 ≤ n → pco1 j n B = 0) ∧ ∀ (x : ℝ), ∑ x_1 ∈ range (j + 1), pco1 j x_1 B * x ^ x_1 = (x - B) ^ j
    induction j with
    --> ⊢ (∀ (n : ℕ), 0 + 1 ≤ n → pco1 0 n B = 0) ∧ ∀ (x : ℝ), ∑ x_1 ∈ range (0 + 1), pco1 0 x_1 B * x ^ x_1 = (x - B) ^ 0
    | zero => exact ⟨fun n hn => by rw [pco1]; simp; omega, fun x => by rw [sum_range_one, pco1]; /-> x : ℝ  ⊢ (if 0 = 0 then ↑(if 0 = 0 then 1 else 0) else (if 0 = 0 then 0 else pco1 (0 - 1) (0 - 1) B) - B * pco1 (0 - 1) 0 B) * x ^ 0 = (x - B) ^ 0 -/ simp⟩
    | succ j ih =>
      --> ih : (∀ (n : ℕ), j + 1 ≤ n → pco1 j n B = 0) ∧ ∀ (x : ℝ), ∑ x_1 ∈ range (j + 1), pco1 j x_1 B * x ^ x_1 = (x - B) ^ j
      --> ⊢ (∀ (n : ℕ), j + 1 + 1 ≤ n → pco1 (j + 1) n B = 0) ∧ ∀ (x : ℝ), ∑ x_1 ∈ range (j + 1 + 1), pco1 (j + 1) x_1 B * x ^ x_1 = (x - B) ^ (j + 1)
      have := poly_step (d := (pco1 (j + 1) · B)) (B := B) ih.1 fun n => by rw [pco1]; /-> n : ℕ  ⊢ (if j + 1 = 0 then ↑(if n = 0 then 1 else 0) else (if n = 0 then 0 else pco1 (j + 1 - 1) (n - 1) B) - B * pco1 (j + 1 - 1) n B) = (if n = 0 then 0 else pco1 j (n - 1) B) - B * pco1 j n B -/ simp
      --> this : (∀ (n : ℕ), j + 1 + 1 ≤ n → pco1 (j + 1) n B = 0) ∧ ∀ (x : ℝ), ∑ n ∈ range (j + 1 + 1), pco1 (j + 1) n B * x ^ n = (x - B) * ∑ n ∈ range (j + 1), pco1 j n B * x ^ n
      exact ⟨this.1, fun x => by rw [this.2, ih.2]; /-> x : ℝ  ⊢ (x - B) * (x - B) ^ j = (x - B) ^ (j + 1) -/ ring⟩
  | succ i ih =>
    --> ih : (∀ (n : ℕ), i + j + 1 ≤ n → pco2 i j n A B = 0) ∧ ∀ (x : ℝ), ∑ n ∈ range (i + j + 1), pco2 i j n A B * x ^ n = (x - A) ^ i * (x - B) ^ j
    --> ⊢ (∀ (n : ℕ), i + 1 + j + 1 ≤ n → pco2 (i + 1) j n A B = 0) ∧ ∀ (x : ℝ), ∑ n ∈ range (i + 1 + j + 1), pco2 (i + 1) j n A B * x ^ n = (x - A) ^ (i + 1) * (x - B) ^ j
    have := poly_step (d := (pco2 (i + 1) j · A B)) (B := A) ih.1 fun n => by rw [pco2]; /-> n : ℕ  ⊢ (if i + 1 = 0 then pco1 j n B else (if n = 0 then 0 else pco2 (i + 1 - 1) j (n - 1) A B) - A * pco2 (i + 1 - 1) j n A B) = (if n = 0 then 0 else pco2 i j (n - 1) A B) - A * pco2 i j n A B -/ simp
    --> this : (∀ (n : ℕ), i + j + 1 + 1 ≤ n → pco2 (i + 1) j n A B = 0) ∧ ∀ (x : ℝ), ∑ n ∈ range (i + j + 1 + 1), pco2 (i + 1) j n A B * x ^ n = (x - A) * ∑ n ∈ range (i + j + 1), pco2 i j n A B * x ^ n
    rw [add_right_comm i 1 j]
    --> ⊢ (∀ (n : ℕ), i + j + 1 + 1 ≤ n → pco2 (i + 1) j n A B = 0) ∧ ∀ (x : ℝ), ∑ n ∈ range (i + j + 1 + 1), pco2 (i + 1) j n A B * x ^ n = (x - A) ^ (i + 1) * (x - B) ^ j
    exact ⟨this.1, fun x => by rw [this.2, ih.2]; /-> x : ℝ  ⊢ (x - A) * ((x - A) ^ i * (x - B) ^ j) = (x - A) ^ (i + 1) * (x - B) ^ j -/ ring⟩
theorem upa_pos (k i) : 0 < upa k i := by unfold upa; /-> ⊢ 0 < 1e-2 + |upa0 k i| -/ positivity
def ul (k i : ℕ) := ln (upa k i) (upA k i) (upl k i)
theorem MI_gen (k i j l n o : ℕ) {c : ℝ} (hc : 0 ≤ c) (d e : ℝ) :
    let a := upa k i + upa k j + c; let s := upa k i * upA k i + upa k j * upA k j + d; let m := s / a
    MI k (fun x => ln (upa k i) (upA k i) l x * ln (upa k j) (upA k j) n x * (x ^ o * exp (-(c * x ^ 2 - 2 * d * x + e))))
      (exp (s * m - (upa k i * upA k i ^ 2 + upa k j * upA k j ^ 2 + e)) * ∑ t ∈ range (l + n + 1),
        pco2 l n t (upA k i) (upA k j) * umo k (t + o) m (0.5 / a) (um0 k a m) (ued k a (3 - m)) (ued k a (-3 - m))) := by
  intro a s m
  --> a s m : ℝ
  --> ⊢ MI k (fun x => ln (upa k i) (upA k i) l x * ln (upa k j) (upA k j) n x * (x ^ o * rexp (-(c * x ^ 2 - 2 * d * x + e)))) (rexp (s * m - (upa k i * upA k i ^ 2 + upa k j * upA k j ^ 2 + e)) * ∑ t ∈ range (l + n + 1), pco2 l n t (upA k i) (upA k j) * umo k (t + o) m (0.5 / a) (um0 k a m) (ued k a (3 - m)) (ued k a (-3 - m)))
  have p := upa_pos k i; have q := upa_pos k j
  --> p : 0 < upa k i;  q : 0 < upa k j
  refine ((MI.sum fun t _ => (umo_eq k (t + o) (a := a) (by positivity) m).mul _).mul _).congr (fun x => ?_) rfl
  --> x : ℝ
  --> ⊢ … * ∑ i_1 ∈ range (l + n + 1), pco2 l n i_1 (upA k i) (upA k j) * (x ^ (i_1 + o) * rexp (-a * (x - m) ^ 2)) = ln (upa k i) (upA k i) l x * ln (upa k j) (upA k j) n x * (x ^ o * rexp (-(c * x ^ 2 - 2 * d * x + e)))
  have : exp (s * m - (upa k i * upA k i ^ 2 + upa k j * upA k j ^ 2 + e)) * exp (-a * (x - m) ^ 2) =
      exp (-upa k i * (x - upA k i) ^ 2) * exp (-upa k j * (x - upA k j) ^ 2) * exp (-(c * x ^ 2 - 2 * d * x + e)) := by
    simp only [← exp_add, m, s, a]; congr 1; field_simp; /-> ⊢ (upa k i * upA k i + upa k j * upA k j + d) ^ 2 - (upa k i + upa k j + c) * … + -((upa k i + upa k j + c) * x - (upa k i * upA k i + upa k j * upA k j + d)) ^ 2 = (upa k i + upa k j + c) * (-(upa k i * (x - upA k i) ^ 2) + -(upa k j * (x - upA k j) ^ 2) + -(x * (c * x - d * 2) + e)) -/ ring
  simp only [pow_add, ← mul_assoc (pco2 _ _ _ _ _), ← sum_mul, (pco2_eq _ _ _ _).2, ln]
  --> ⊢ … * ((x - upA k i) ^ l * (x - upA k j) ^ n * x ^ o * rexp (-a * (x - m) ^ 2)) = (x - upA k i) ^ l * rexp (-upa k i * (x - upA k i) ^ 2) * ((x - upA k j) ^ n * rexp (-upa k j * (x - upA k j) ^ 2)) * …
  linear_combination (x - upA k i) ^ l * (x - upA k j) ^ n * x ^ o * this
theorem uint_eq (k p o : ℕ) {c : ℝ} (hc : 0 ≤ c) (d e : ℝ) :
    MI k (fun x => ul k (up1 p) x * ul k (up2 p) x * (x ^ o * exp (-(c * x ^ 2 - 2 * d * x + e)))) (uint k p o c d e) :=
  MI_gen k (up1 p) (up2 p) _ _ o hc d e
theorem uint_gauss (k p : ℕ) {c : ℝ} (hc : 0 ≤ c) (C : ℝ) :
    MI k (fun x => ul k (up1 p) x * ul k (up2 p) x * exp (-c * (x - C) ^ 2)) (uint k p 0 c (c * C) (c * C ^ 2)) :=
  (uint_eq k p 0 hc _ _).congr (fun x => by rw [pow_zero, one_mul]; congr 2; ring) rfl
theorem ufour_eq (k p q : ℕ) : MI k (fun x => ul k (up1 p) x * ul k (up2 p) x * (ul k (up1 q) x * ul k (up2 q) x)) (ufour k p q) := by
  refine (MI.sum (n := udg k q) fun o _ => (uint_eq k p o (c := uqp k q) (add_pos (upa_pos _ _) (upa_pos _ _)).le (uqs k q) (uqt k q)).mul (uco k q o)).congr (fun x => ?_) ?_
  --> x : ℝ
  --> ⊢ ∑ i ∈ range (udg k q), uco k q i * (ul k (up1 p) x * ul k (up2 p) x * (x ^ i * rexp (-(uqp k q * x ^ 2 - 2 * uqs k q * x + uqt k q)))) = …
  · trans ul k (up1 p) x * ul k (up2 p) x * ((∑ o ∈ range (udg k q), uco k q o * x ^ o) * exp (-(uqp k q * x ^ 2 - 2 * uqs k q * x + uqt k q)))
    --> ⊢ … = ul k (up1 p) x * ul k (up2 p) x * ((∑ o ∈ range (udg k q), uco k q o * x ^ o) * rexp (-(uqp k q * x ^ 2 - 2 * uqs k q * x + uqt k q)))
    · rw [sum_mul, mul_sum]; /-> ⊢ … = ∑ i ∈ range (udg k q), ul k (up1 p) x * ul k (up2 p) x * (uco k q i * x ^ i * …) -/ exact rsum_congr fun _ _ => by ring
    --> ⊢ ul k (up1 p) x * ul k (up2 p) x * ((∑ o ∈ range (udg k q), uco k q o * x ^ o) * …) = …
    congr 1; simp only [udg, uco, (pco2_eq _ _ _ _).2, ul, ln]
    --> ⊢ (x - upA k (up1 q)) ^ upl k (up1 q) * (x - upA k (up2 q)) ^ upl k (up2 q) * … = (x - upA k (up1 q)) ^ upl k (up1 q) * rexp (-upa k (up1 q) * (x - upA k (up1 q)) ^ 2) * ((x - upA k (up2 q)) ^ upl k (up2 q) * rexp (-upa k (up2 q) * (x - upA k (up2 q)) ^ 2))
    rw [mul_mul_mul_comm, ← exp_add]; congr 2; simp only [uqp, uqs, uqt]; /-> ⊢ -((upa k (up1 q) + upa k (up2 q)) * x ^ 2 - 2 * (upa k (up1 q) * upA k (up1 q) + upa k (up2 q) * upA k (up2 q)) * x + (upa k (up1 q) * upA k (up1 q) ^ 2 + upa k (up2 q) * upA k (up2 q) ^ 2)) = -upa k (up1 q) * (x - upA k (up1 q)) ^ 2 + -upa k (up2 q) * (x - upA k (up2 q)) ^ 2 -/ ring
  --> ⊢ ∑ i ∈ range (udg k q), uco k q i * uint k p i (uqp k q) (uqs k q) (uqt k q) = ufour k p q
  · simp only [ufour, uint]; rw [mul_sum]; exact rsum_congr fun _ _ => mul_left_comm _ _ _

def xcomb (k : ℕ) (f : ℕ → ℝ) (a : ℕ) : ℝ := if k = 0 then ∑ s ∈ range 3, uxc a s * f (upi a s) else f a
def ug (k a : ℕ) (x : ℝ) : ℝ := xcomb k (ul k · x) a
def dul (k i : ℕ) (x : ℝ) : ℝ := upl k i * ln (upa k i) (upA k i) (upl k i - 1) x - 2 * upa k i * ln (upa k i) (upA k i) (upl k i + 1) x
def ux (k a : ℕ) : TF ℝ := TF.of fun x => msk k x * ug k a x
def ub (m : ℕ) : Fn := ten fun k => ux k (uix k m)
variable (H : UB.Facts)
theorem msk_in {x : ℝ} (h : x ∈ Set.Ico (-3) 3) : msk 0 x = 1 := by simp only [msk, if_true, ind, Set.indicator_of_mem h]; /-> ⊢ 1 x = 1 -/ rfl
theorem msk_out {x : ℝ} (h : x < -3 ∨ 3 ≤ x) : msk 0 x = 0 := by
  simp only [msk, if_true, ind]; /-> ⊢ (Set.Ico (-3) 3).indicator 1 x = 0 -/ exact Set.indicator_of_notMem (by grind) _
include H in
theorem ug_wall (a) : ug 0 a 3 = 0 ∧ ug 0 a (-3) = 0 := by
  have d := H.1.1.ne'
  --> d : udet ≠ 0
  have e (i x) : ul 0 i x = uval i x := rfl
  constructor <;> simp [ug, xcomb, sum_range_succ, uxc, upi, e] <;> field_simp <;> rw [udet] <;> ring
include H in
theorem ux_apply (k a) : (ux k a).f = fun x => msk k x * ug k a x := by
  refine TF.of_apply ?_
  --> ⊢ Trial fun x => msk k x * ug k a x
  by_cases h : k = 0
  swap; /-> h : ¬k = 0 -/ · simp only [msk, ug, xcomb, if_neg h, one_mul]; /-> ⊢ Trial fun x => ul k a x -/ exact trial_ln (upa_pos k a) _ _
  --> h : k = 0
  subst h
  --> ⊢ Trial fun x => msk 0 x * ug 0 a x
  have T : Trial (ug 0 a) := by unfold ug xcomb ul; simp only [if_true]; /-> ⊢ Trial fun x => ∑ x_1 ∈ range 3, uxc a x_1 * ln (upa 0 (upi a x_1)) (upA 0 (upi a x_1)) (upl 0 (upi a x_1)) x -/ exact Trial.sum _ fun s _ => (trial_ln (upa_pos 0 (upi a s)) _ _).const_mul (uxc a s)
  have E : Trial fun x : ℝ => exp (min 0 (3 - |x|)) := Trial.exp (by fun_prop) one_pos 3 fun x => by simp
  convert E.mul_tempered (T.tempered.comp (A := fun x : ℝ => max (-3) (min 3 x)) (by fun_prop)) using 2 with x
  --> x : ℝ  ⊢ msk 0 x * ug 0 a x = rexp (min 0 (3 - |x|)) * ug 0 a (max (-3) (min 3 x))
  rcases lt_or_ge x (-3) with l | l
  --> l : x < -3
  · rw [msk_out (.inl l), show max (-3) (min 3 x) = -3 by grind, (ug_wall H a).2]; /-> ⊢ 0 * ug 0 a x = rexp (min 0 (3 - |x|)) * 0 -/ simp
  --> l : -3 ≤ x
  rcases le_or_gt 3 x with r | r
  --> r : 3 ≤ x
  · rw [msk_out (.inr r), show max (-3) (min 3 x) = 3 by grind, (ug_wall H a).1]; simp
  --> r : x < 3
  · rw [msk_in ⟨l, r⟩, show max (-3) (min 3 x) = x by grind, show min 0 (3 - |x|) = 0 by grind, exp_zero]
include H in
theorem ub_wall (m) {x : Space} (h : x ∉ region) : ub m x = 0 := by
  have : ux 0 (uix 0 m) (x 0) = 0 := by
    have h : ¬|x 0| < 3 := h
    rw [ux_apply H]; by_cases e : x 0 = -3
    --> e : x.ofLp 0 = -3  ⊢ (fun x => msk 0 x * ug 0 (uix 0 m) x) (x.ofLp 0) = 0
    · simp only [e, ug_wall H, mul_zero]
    --> e : ¬x.ofLp 0 = -3  ⊢ (fun x => msk 0 x * ug 0 (uix 0 m) x) (x.ofLp 0) = 0
    · exact mul_eq_zero_of_left (msk_out (by grind)) _
  rw [ub, ten_three, this]; /-> ⊢ 0 * (ux 1 (uix 1 m)).f (x.ofLp 1) * (ux 2 (uix 2 m)).f (x.ofLp 2) = 0 -/ simp
include H in
theorem upid_eq {k i j} (hk : k < 3) (hi : i < ucn k) (hj : j < ucn k) (f : ℕ → ℝ) : f (up1 (upid i j)) * f (up2 (upid i j)) = f i * f j := by
  rcases (H.1.2.2.2 k hk i hi j hj).2 with h | h <;> rw [h.1, h.2]; /-> h : up1 (upid i j) = j ∧ up2 (upid i j) = i  ⊢ f j * f i = f i * f j -/ exact mul_comm _ _
include H in
theorem MI_comb {k a b} (ha : a < ucn k) (hb : b < ucn k) {f : ℕ → ℝ → ℝ} {φ : ℝ → ℝ} {v : ℕ → ℕ → ℝ}
    (h : ∀ i < ucn k, ∀ j < ucn k, MI k (fun x => f i x * f j x * φ x) (v i j)) :
    MI k (fun x => xcomb k (f · x) a * xcomb k (f · x) b * φ x)
      (if k = 0 then ∑ s ∈ range 3, uxc a s * ∑ t ∈ range 3, uxc b t * v (upi a s) (upi b t) else v a b) := by
  unfold xcomb; split_ifs with e
  swap; /-> e : ¬k = 0  ⊢ MI k (fun x => (fun x_1 => f x_1 x) a * (fun x_1 => f x_1 x) b * φ x) (v a b) -/ · exact h a ha b hb
  --> e : k = 0
  --> ⊢ MI k (fun x => ((∑ s ∈ range 3, uxc a s * (fun x_1 => f x_1 x) (upi a s)) * ∑ s ∈ range 3, uxc b s * (fun x_1 => f x_1 x) (upi b s)) * φ x) (∑ s ∈ range 3, …)
  have l {a s} (ha : a < ucn k) (hs : s < 3) : upi a s < ucn k := by have := H.1.2.1; simp only [upi, ucn, if_pos e] at ha ⊢; /-> this : 1 < uPx;  ha : a < uPx  ⊢ (if s = 2 then a else s) < uPx -/ split_ifs <;> omega
  exact (MI.sum fun s hs => (MI.sum fun t ht => (h _ (l ha hs) _ (l hb ht)).mul _).mul _).congr (fun x => by simp only [sum_range_succ, sum_range_zero]; ring) rfl
include H in
theorem MI_pair {k a b} (hk : k < 3) (ha : a < ucn k) (hb : b < ucn k) {φ : ℝ → ℝ} {v : ℕ → ℝ}
    (h : ∀ p < upn k, MI k (fun x => ul k (up1 p) x * ul k (up2 p) x * φ x) (v p)) :
    MI k (fun x => ug k a x * ug k b x * φ x) (if k = 0 then ∑ s ∈ range 3, uxc a s * ∑ t ∈ range 3, uxc b t * v (upid (upi a s) (upi b t)) else v (upid a b)) :=
  MI_comb H ha hb (f := ul k) (v := fun i j => v (upid i j)) fun i hi j hj =>
    (h _ (H.1.2.2.2 k hk i hi j hj).1).congr (fun x => by rw [upid_eq H hk hi hj (ul k · x)]) rfl
theorem msk_sq (k x) (a b c : ℝ) : msk k x * a * (msk k x * b) * c = msk k x * (a * b * c) := by rcases msk_cases k x with h | h <;> simp [h]
include H in
theorem ub_int (m n) (F : Space → ℝ) (φ : ℕ → ℝ → ℝ) (I : ℕ → ℝ) (h : ∀ x, F x = φ 0 (x 0) * φ 1 (x 1) * φ 2 (x 2))
    (hI : ∀ k < 3, MI k (fun x => ug k (uix k m) x * ug k (uix k n) x * φ k x) (I k)) : ∫ x, ub m x * ub n x * F x = I 0 * I 1 * I 2 :=
  integral_ten _ (fun k x => ux k (uix k m) x * ux k (uix k n) x * φ k x) I (fun x => by simp only [ub, ten_three, h]; ring) fun k hk => by
    --> ⊢ ∫ (t : ℝ), (ux k (uix k m)).f t * (ux k (uix k n)).f t * φ k t = I k
    simp only [ux_apply H, msk_sq]; /-> ⊢ ∫ (t : ℝ), msk k t * (ug k (uix k m) t * ug k (uix k n) t * φ k t) = I k -/ exact (hI k hk).2
include H in
theorem uM1_eq {m n k} (hm : m < uN) (hn : n < uN) (hk : k < 3) (j) : MI k (fun x => ug k (uix k m) x * ug k (uix k n) x * x ^ j) (uM1 k (uix k m) (uix k n) j) := by
  have a := H.1.2.2.1 k hk m hm; have b := H.1.2.2.1 k hk n hn
  --> a : uix k m < ucn k;  b : uix k n < ucn k
  rw [uM1, if_pos ⟨a, b⟩]
  --> ⊢ MI k … (if k = 0 then ∑ s ∈ range 3, uxc (uix k m) s * ∑ t ∈ range 3, uxc (uix k n) t * uint k (upid (upi (uix k m) s) (upi (uix k n) t)) j 0 0 0 else uint k (upid (uix k m) (uix k n)) j 0 0 0)
  exact MI_pair H hk a b (v := fun p => uint k p j 0 0 0) fun p _ => (uint_eq k p j le_rfl 0 0).congr (by simp) rfl
def mono3 (a b c : ℕ) (x : Space) : ℝ := x 0 ^ a * x 1 ^ b * x 2 ^ c
def mint (a b c : ℕ) : Fn →ₗ[ℝ] ℝ := wint (mono3 a b c) (by unfold mono3; /-> ⊢ Weight fun x => x.ofLp 0 ^ a * x.ofLp 1 ^ b * x.ofLp 2 ^ c -/ fun_prop)
def mom (r : ℕ) : Fn →ₗ[ℝ] ℝ := if r = 4 then mint 2 0 0 + mint 0 2 0 + mint 0 0 2 else mint (if r = 1 then 1 else 0) (if r = 2 then 1 else 0) (if r = 3 then 1 else 0)
include H in
theorem uMom_eq {m n} (hm : m < uN) (hn : n < uN) (r) : uMom r m n = mom r (ub m * ub n) := by
  have e (a b c) : uM3 m n a b c = mint a b c (ub m * ub n) := by
    let j (k : ℕ) := if k = 0 then a else if k = 1 then b else c
    refine (ub_int H m n (mono3 a b c) (fun k x => x ^ j k) (fun k => uM1 k (uix k m) (uix k n) (j k)) (fun _ => rfl) fun k hk => uM1_eq H hm hn hk _).symm.trans ?_
    --> ⊢ ∫ (x : Space), (ub m).f x * (ub n).f x * mono3 a b c x = (mint a b c) (ub m * ub n)
    simp only [mul_comm _ (mono3 _ _ _ _)]; /-> ⊢ ∫ (x : Space), mono3 a b c x * ((ub m).f x * (ub n).f x) = (mint a b c) (ub m * ub n) -/ rfl
  simp only [uMom, mom, e]; /-> ⊢ (if r = 4 then (mint 2 0 0) (ub m * ub n) + (mint 0 2 0) (ub m * ub n) + (mint 0 0 2) (ub m * ub n) else (mint (if r = 1 then 1 else 0) (if r = 2 then 1 else 0) (if r = 3 then 1 else 0)) (ub m * ub n)) = (if r = 4 then mint 2 0 0 + mint 0 2 0 + mint 0 0 2 else mint (if r = 1 then 1 else 0) (if r = 2 then 1 else 0) (if r = 3 then 1 else 0)) (ub m * ub n) -/ by_cases h : r = 4 <;> simp only [h, if_true, if_false, LinearMap.add_apply]
theorem mom_zero (f g : Fn) : mom 0 (f * g) = ip f g := by simp [mom, mint, wint, mono3, ip_apply]
include H in
theorem uKin_eq {m n} (hm : m < uN) (hn : n < uN) : uKin m n = kin (ub m) (ub n) := by
  have D0 (k a x) : HasDerivAt (ug k a) (xcomb k (dul k · x) a) x := by
    unfold ug xcomb; split_ifs
    --> h✝ : k = 0
    --> ⊢ HasDerivAt (fun x => ∑ s ∈ range 3, uxc a s * (fun x_1 => ul k x_1 x) (upi a s)) (∑ s ∈ range 3, uxc a s * (fun x_1 => dul k x_1 x) (upi a s)) x
    exacts [.fun_sum fun s _ => (hasDeriv_ln _ _ _ x).const_mul _, hasDeriv_ln _ _ _ x]
  have D1 (k a) {x : ℝ} (h : x ≠ 3 ∧ x ≠ -3) : HasDerivAt (ux k a).f (msk k x * xcomb k (dul k · x) a) x := by
    rw [ux_apply H]; refine ((D0 k a x).const_mul _).congr_of_eventuallyEq ?_
    --> ⊢ (fun x => msk k x * ug k a x) =ᶠ[nhds x] fun y => msk k x * ug k a y
    by_cases e : k = 0
    swap; /-> e : ¬k = 0 -/ · simp [msk, e]
    --> e : k = 0
    subst e
    --> ⊢ (fun x => msk 0 x * ug 0 a x) =ᶠ[nhds x] fun y => msk 0 x * ug 0 a y
    rcases h.2.lt_or_gt with l | l
    --> l : x < -3
    · filter_upwards [gt_mem_nhds l] with y hy; /-> y : ℝ;  hy : y < -3  ⊢ msk 0 y * ug 0 a y = msk 0 x * ug 0 a y -/ rw [msk_out (.inl l), msk_out (.inl hy)]
    --> l : -3 < x
    rcases h.1.lt_or_gt with r | r
    --> r : x < 3
    · filter_upwards [Ico_mem_nhds l r] with y hy; /-> y : ℝ;  hy : y ∈ Set.Ico (-3) 3  ⊢ msk 0 y * ug 0 a y = msk 0 x * ug 0 a y -/ rw [msk_in hy, msk_in ⟨l.le, r⟩]
    --> r : 3 < x
    · filter_upwards [le_mem_nhds r] with y hy; /-> y : ℝ;  hy : 3 ≤ y  ⊢ msk 0 y * ug 0 a y = msk 0 x * ug 0 a y -/ rw [msk_out (.inr r.le), msk_out (.inr hy)]
  have ae : ∀ᵐ x : Space, ∀ j, x j ≠ 3 ∧ x j ≠ -3 := ae_all_iff.2 fun j =>
    (PiLp.volume_preserving_ofLp (Fin 3)).quasiMeasurePreserving.ae ((Measure.ae_eval_ne _ j 3).and (Measure.ae_eval_ne _ j (-3)))
  let F (m j k : ℕ) (x : ℝ) := msk k x * if k = j then xcomb k (dul k · x) (uix k m) else ug k (uix k m) x
  have D (m) (k : Fin 3) {x : Space} (h : ∀ j, x j ≠ 3 ∧ x j ≠ -3) : pd (unit k) (ub m).f x = F m k 0 (x 0) * F m k 1 (x 1) * F m k 2 (x 2) := by
    have d (j : Fin 3) (k a) : HasFDerivAt (fun y : Space => ux k a (y j)) _ x :=
      (D1 k a (h j)).comp_hasFDerivAt x (EuclideanSpace.proj (𝕜 := ℝ) j).hasFDerivAt
    --> d : ∀ (j : Fin 3) (k a : ℕ), HasFDerivAt (fun y => (ux k a).f (y.ofLp j)) ((msk k (x.ofLp j) * xcomb k (fun x_1 => dul k x_1 (x.ofLp j)) a) • EuclideanSpace.proj j) x
    rw [ub, funext (ten_three _), pd, (((d 0 _ _).fun_mul (d 1 _ _)).fun_mul (d 2 _ _)).fderiv]
    fin_cases k <;> simp [unit, F, ux_apply H] <;> ring
  rw [kin_apply, uKin, sum_range]; refine sum_congr rfl fun j _ => ?_
  --> j : Fin 3;  x✝ : j ∈ univ
  --> ⊢ (fun j k => if k = j then uK1 k (uix k m) (uix k n) else uM1 k (uix k m) (uix k n) 0) (↑j) 0 * (fun j k => if k = j then uK1 k (uix k m) (uix k n) else uM1 k (uix k m) (uix k n) 0) (↑j) 1 * (fun j k => if k = j then uK1 k (uix k m) (uix k n) else uM1 k (uix k m) (uix k n) 0) (↑j) 2 / 2 = (∫ (x : Space), pd (unit j) (ub m).f x * pd (unit j) (ub n).f x) / 2
  congr 1
  --> ⊢ … = ∫ (x : Space), …
  rw [integral_congr_ae (ae.mono fun x h => by rw [D m j h, D n j h])]
  --> ⊢ … = ∫ (a : Space), F m (↑j) 0 (a.ofLp 0) * F m (↑j) 1 (a.ofLp 1) * F m (↑j) 2 (a.ofLp 2) * (F n (↑j) 0 (a.ofLp 0) * F n (↑j) 1 (a.ofLp 1) * F n (↑j) 2 (a.ofLp 2))
  refine (integral_ten _ (fun k x => F m j k x * F n j k x * 1) (fun k => if k = j.val then uK1 k (uix k m) (uix k n) else uM1 k (uix k m) (uix k n) 0)
    (fun x => by ring) fun k hk => ?_).symm
  --> k : ℕ;  hk : k < 3
  --> ⊢ ∫ (t : ℝ), F m (↑j) k t * F n (↑j) k t * 1 = if k = ↑j then uK1 k (uix k m) (uix k n) else uM1 k (uix k m) (uix k n) 0
  simp only [F, msk_sq]; split_ifs
  swap; /-> h✝ : ¬k = ↑j  ⊢ ∫ (t : ℝ), msk k t * (ug k (uix k m) t * ug k (uix k n) t * 1) = uM1 k (uix k m) (uix k n) 0 -/ · simpa using (uM1_eq H hm hn hk 0).2
  --> h✝ : k = ↑j
  --> ⊢ ∫ (t : ℝ), msk k t * (xcomb k (fun x => dul k x t) (uix k m) * xcomb k (fun x => dul k x t) (uix k n) * 1) = uK1 k (uix k m) (uix k n)
  have a := H.1.2.2.1 k hk m hm; have b := H.1.2.2.1 k hk n hn
  --> a : uix k m < ucn k;  b : uix k n < ucn k
  rw [uK1, if_pos ⟨a, b⟩]
  --> ⊢ … = if k = 0 then ∑ s ∈ range 3, uxc (uix k m) s * ∑ t ∈ range 3, uxc (uix k n) t * usl k (upi (uix k m) s) (upi (uix k n) t) else usl k (uix k m) (uix k n)
  refine (MI_comb H a b (f := dul k) (φ := fun _ => 1) (v := usl k) fun i _ j _ => ?_).2
  --> x✝² : j✝ ∈ univ;  h✝ : k = ↑j✝;  i : ℕ;  x✝¹ : i < ucn k;  j : ℕ;  x✝ : j < ucn k
  --> ⊢ MI k (fun x => dul k i x * dul k j x * 1) (usl k i j)
  have R (l n) : MI k (fun x => ln (upa k i) (upA k i) l x * ln (upa k j) (upA k j) n x) (uraw k i j l n) := (MI_gen k i j l n 0 le_rfl 0 0).congr (by simp) rfl
  exact (((((R _ _).mul _).add ((R _ _).mul _)).add ((R _ _).mul _)).add ((R _ _).mul _)).congr (fun x => by simp only [dul]; ring) rfl
def Vlow : Fn := lc 10 NZ fun A => lc uTn unc fun t => sg (una t) (pt (NX A))
include H in
theorem uNuc_eq {m n} (hm : m < uN) (hn : n < uN) : uNuc m n = ip (ub m * ub n) Vlow := by
  simp only [Vlow, lc_right]; refine dot_congr fun A _ => dot_congr fun t ht => ?_
  --> A : ℕ;  x✝ : A < 10;  t : ℕ;  ht : t < uTn
  --> ⊢ uVx (uix 0 m) (uix 0 n) A t * uV0 1 (upq 1 m n) A t * uV0 2 (upq 2 m n) A t = (ip (ub m * ub n)) (sg (una t) (pt (NX A)))
  have p := H.2.1.1 t ht
  --> p : 0 < una t
  exact (ub_int H m n (sg (una t) (pt (NX A))).f (fun k x => exp (-una t * (x - NX A k) ^ 2)) _ (fun x => by simp only [sg_apply p, norm_pt, mul_add, exp_add])
    fun k hk => MI_pair H hk (H.1.2.2.1 k hk m hm) (H.1.2.2.1 k hk n hn) (v := (uV0 k · A t)) fun q hq => by
      --> k : ℕ;  hk : k < 3;  q : ℕ;  hq : q < upn k
      --> ⊢ MI k (fun x => ul k (up1 q) x * ul k (up2 q) x * rexp (-una t * (x - NX A k) ^ 2)) (uV0 k q A t)
      rw [uV0, if_pos hq]; exact uint_gauss k q p.le _).symm
include H in
theorem Vlow_le (N : Nuc.Facts) (x : Space) (h : ∀ A, x ≠ pt (NX A)) : Vlow x - upar 0 * ∑ A ∈ range 10, NZ A ≤ (nuclei.map fun n => n.1 / ‖x - n.2‖).sum := by
  rw [vnuc_eq, Vlow, lc_apply, mul_sum, ← sum_sub_distrib]; refine rsum_le fun A _ => ?_
  --> A : ℕ;  x✝ : A < 10
  --> ⊢ NZ A * (lc uTn unc fun t => sg (una t) (pt (NX A))).f x - upar 0 * NZ A ≤ NZ A / ‖x - pt (NX A)‖
  have := mesh_le N ((minorant_poles 0 1 (by simp)).add (.sum fun t ht => minorant_gaussian (-unc t) (H.2.1.1 t ht).le)) H.2.1.2 (norm_pos_iff.2 (sub_ne_zero.2 (h A)))
  --> this : -upar 0 ≤ 0 / ‖x - pt (NX A)‖ ^ 2 + 1 / ‖x - pt (NX A)‖ + ∑ j ∈ range uTn, -unc j * rexp (-una j * ‖x - pt (NX A)‖ ^ 2)
  rw [lc_apply, dot_congr fun t ht => sg_apply (H.2.1.1 t ht) _ x]
  --> ⊢ NZ A * ∑ i ∈ range uTn, unc i * rexp (-una i * ‖x - pt (NX A)‖ ^ 2) - upar 0 * NZ A ≤ NZ A / ‖x - pt (NX A)‖
  simp only [neg_mul (unc _), sum_neg_distrib, zero_div, one_div] at this
  --> this : -upar 0 ≤ 0 + ‖x - pt (NX A)‖⁻¹ + -∑ x_1 ∈ range uTn, unc x_1 * rexp (-una x_1 * ‖x - pt (NX A)‖ ^ 2)
  rw [div_eq_mul_inv]; /-> ⊢ NZ A * ∑ i ∈ range uTn, unc i * rexp (-una i * ‖x - pt (NX A)‖ ^ 2) - upar 0 * NZ A ≤ NZ A * ‖x - pt (NX A)‖⁻¹ -/ linarith [mul_le_mul_of_nonneg_left this (NZ_nonneg A)]
include H in
theorem uF4_eq {m n a b} (hm : m < uN) (hn : n < uN) (ha : a < uN) (hb : b < uN) :
    uF4 (upq 0 m n) (upq 1 m n) (upq 2 m n) a b = ip (ub m * ub n) (ub a * ub b) := by
  have F {k p q} (hk : k < 3) (hp : p < upn k) (hq : q < upn k) :
      MI k (fun x => ul k (up1 p) x * ul k (up2 p) x * (ul k (up1 q) x * ul k (up2 q) x)) (ufour k (utr (uti p q)) (utc (uti p q))) := by
    have l := H.2.2.1.1 k hk
    --> l : upn k ≤ uPP
    rw [utc, H.2.2.1.2 p (by omega) q (by omega), uti, Nat.add_sub_cancel_left]
    --> ⊢ MI k … (ufour k (max p q) (min p q))
    rcases le_total p q with h | h
    --> h : p ≤ q
    · rw [max_eq_right h, min_eq_left h]; /-> ⊢ MI k (fun x => ul k (up1 p) x * ul k (up2 p) x * (ul k (up1 q) x * ul k (up2 q) x)) (ufour k q p) -/ exact (ufour_eq k q p).congr (fun _ => mul_comm _ _) rfl
    --> h : q ≤ p
    · rw [max_eq_left h, min_eq_right h]; /-> ⊢ MI k (fun x => ul k (up1 p) x * ul k (up2 p) x * (ul k (up1 q) x * ul k (up2 q) x)) (ufour k p q) -/ exact ufour_eq k p q
  have L {k m n} (hk : k < 3) (hm : m < uN) (hn : n < uN) := H.1.2.2.2 k hk _ (H.1.2.2.1 k hk m hm) _ (H.1.2.2.1 k hk n hn)
  --> L : ∀ {k m n : ℕ}, k < 3 → m < uN → n < uN → upid (uix k m) (uix k n) < upn k ∧ (up1 (upid (uix k m) (uix k n)) = uix k m ∧ up2 (upid (uix k m) (uix k n)) = uix k n ∨ up1 (upid (uix k m) (uix k n)) = uix k n ∧ up2 (upid (uix k m) (uix k n)) = uix k m)
  have E {k m n} (hk : k < 3) (hm : m < uN) (hn : n < uN) (x) : ug k (up1 (upq k m n)) x * ug k (up2 (upq k m n)) x = ug k (uix k m) x * ug k (uix k n) x :=
    upid_eq H hk (H.1.2.2.1 k hk m hm) (H.1.2.2.1 k hk n hn) (ug k · x)
  refine (ub_int H m n (ub a * ub b).f (fun k x => ux k (uix k a) x * ux k (uix k b) x)
    (fun k => if k = 0 then uFy (upq 0 m n) (upq 0 a b) else ufour k (utr (uti (upq k m n) (upq k a b))) (utc (uti (upq k m n) (upq k a b))))
    (fun x => by simp only [TF.mul_apply, ub, ten_three]; ring) fun k hk => ?_).symm
  --> k : ℕ;  hk : k < 3
  --> ⊢ MI k (fun x => ug k (uix k m) x * ug k (uix k n) x * ((ux k (uix k a)).f x * (ux k (uix k b)).f x)) (if k = 0 then uFy (upq 0 m n) (upq 0 a b) else ufour k (utr (uti (upq k m n) (upq k a b))) (utc (uti (upq k m n) (upq k a b))))
  have S (x) : msk k x * (ug k (uix k m) x * ug k (uix k n) x * (ux k (uix k a) x * ux k (uix k b) x)) =
      msk k x * (ug k (up1 (upq k m n)) x * ug k (up2 (upq k m n)) x * (ug k (up1 (upq k a b)) x * ug k (up2 (upq k a b)) x)) := by
    rw [E hk hm hn, E hk ha hb]; /-> ⊢ … = msk k x * (ug k (uix k m) x * ug k (uix k n) x * (ug k (uix k a) x * ug k (uix k b) x)) -/ rcases msk_cases k x with h | h <;> simp [ux_apply H, h]
  unfold MI; simp only [S]; change MI k _ _
  --> ⊢ MI k (fun x => ug k (up1 (upq k m n)) x * ug k (up2 (upq k m n)) x * (ug k (up1 (upq k a b)) x * ug k (up2 (upq k a b)) x)) …
  split_ifs with e
  swap; /-> e : ¬k = 0  ⊢ MI k … (ufour k (utr (uti (upq k m n) (upq k a b))) (utc (uti (upq k m n) (upq k a b)))) -/ · simpa only [ug, xcomb, if_neg e, upq] using F hk (L hk hm hn).1 (L hk ha hb).1
  --> e : k = 0  ⊢ MI k … (uFy (upq 0 m n) (upq 0 a b))
  subst e
  --> hk : 0 < 3
  --> S : ∀ (x : ℝ), msk 0 x * (ug 0 (uix 0 m) x * ug 0 (uix 0 n) x * ((ux 0 (uix 0 a)).f x * (ux 0 (uix 0 b)).f x)) = msk 0 x * (ug 0 (up1 (upq 0 m n)) x * ug 0 (up2 (upq 0 m n)) x * (ug 0 (up1 (upq 0 a b)) x * ug 0 (up2 (upq 0 a b)) x))
  --> ⊢ MI 0 (fun x => ug 0 (up1 (upq 0 m n)) x * ug 0 (up2 (upq 0 m n)) x * (ug 0 (up1 (upq 0 a b)) x * ug 0 (up2 (upq 0 a b)) x)) (uFy (upq 0 m n) (upq 0 a b))
  have U {m n} (hm : m < uN) (hn : n < uN) : up1 (upq 0 m n) < ucn 0 ∧ up2 (upq 0 m n) < ucn 0 := by
    have := (L hk hm hn).2; have := H.1.2.2.1 0 hk m hm; have := H.1.2.2.1 0 hk n hn; unfold upq; /-> this✝¹ : up1 (upid (uix 0 m) (uix 0 n)) = uix 0 m ∧ up2 (upid (uix 0 m) (uix 0 n)) = uix 0 n ∨ up1 (upid (uix 0 m) (uix 0 n)) = uix 0 n ∧ up2 (upid (uix 0 m) (uix 0 n)) = uix 0 m;  this✝ : uix 0 m < ucn 0;  this : uix 0 n < ucn 0  ⊢ up1 (upid (uix 0 m) (uix 0 n)) < ucn 0 ∧ up2 (upid (uix 0 m) (uix 0 n)) < ucn 0 -/ omega
  exact (MI_pair H hk (U ha hb).1 (U ha hb).2 (v := uFx (upq 0 m n)) fun q hq =>
    (MI_pair H hk (U hm hn).1 (U hm hn).2 (v := fun p => uF0 (uti p q)) fun p hp => F hk hp hq).congr (fun _ => mul_comm _ _) rfl).congr (fun _ => mul_comm _ _) rfl

theorem uaa_pos (k c) : 0 < uaa k c := by unfold uaa; /-> ⊢ 0 < 1e-2 + |uaa0 k c| -/ positivity
theorem uka_pos (t) : 0 < uka t := by unfold uka; /-> ⊢ 0 < 1e-3 + |uka0 t| -/ positivity
theorem usa_pos (k c t) : 0 < usa k c t := by have := uaa_pos k c; have := uka_pos t; unfold usa; /-> this✝ : 0 < uaa k c;  this : 0 < uka t  ⊢ 0 < uaa k c * uka t / (uaa k c + uka t) -/ positivity
def ua1 (k c : ℕ) {a : ℝ} (h : 0 < a) : TF ℝ := lc (uan k c) (uac k c) fun l => ⟨_, trial_g1 h (uaA k c l)⟩
def ua (A : ℕ) : Fn := ten fun k => ua1 k (uai k A) (uaa_pos k (uai k A))
def uas (A t : ℕ) : Fn := ten fun k => usf k (uai k A) t • ua1 k (uai k A) (usa_pos k (uai k A) t)
theorem heat_ua (f : Fn) (A t) : heat (uka t) f.f (ua A).f = ip f (uas A t) := by
  rw [heat, Measure.volume_eq_prod, integral_prod _ (integrable_heat f.t.integrable (ua A).t.integrable (uka_pos t)), ip_apply]
  --> ⊢ ∫ (x : Space) (y : Space), f.f (x, y).1 * (ua A).f (x, y).2 * hk (uka t) ((x, y).1 - (x, y).2) = ∫ (x : Space), f.f x * (uas A t).f x
  congr 1; ext x; simp only [mul_assoc (f x), integral_const_mul]; congr 1
  --> x : Space  ⊢ ∫ (a : Space), (ua A).f a * hk (uka t) (x - a) = (uas A t).f x
  have o : Fin.ofNat 3 0 = 0 ∧ Fin.ofNat 3 1 = 1 ∧ Fin.ofNat 3 2 = 2 := by decide
  rw [integral_ten _ (fun k y => ua1 k (uai k A) (uaa_pos k (uai k A)) y * (√(uka t / π) * exp (-uka t * (x (Fin.ofNat 3 k) - y) ^ 2)))
    (fun k => usf k (uai k A) t * ua1 k (uai k A) (usa_pos k (uai k A) t) (x (Fin.ofNat 3 k)))]
  --> ⊢ usf 0 (uai 0 A) t * (ua1 0 (uai 0 A) ⋯).f (x.ofLp (Fin.ofNat 3 0)) * (usf 1 (uai 1 A) t * (ua1 1 (uai 1 A) ⋯).f (x.ofLp (Fin.ofNat 3 1))) * (usf 2 (uai 2 A) t * (ua1 2 (uai 2 A) ⋯).f (x.ofLp (Fin.ofNat 3 2))) = (uas A t).f x
  · simp only [uas, ten_three, o, TF.smul_apply]
  --> ⊢ ∀ (x_1 : Space), (ua A).f x_1 * hk (uka t) (x - x_1) = (ua1 0 (uai 0 A) ⋯).f (x_1.ofLp 0) * (√(uka t / π) * rexp (-uka t * (x.ofLp (Fin.ofNat 3 0) - x_1.ofLp 0) ^ 2)) * ((ua1 1 (uai 1 A) ⋯).f (x_1.ofLp 1) * (√(uka t / π) * rexp (-uka t * (x.ofLp (Fin.ofNat 3 1) - x_1.ofLp 1) ^ 2))) * ((ua1 2 (uai 2 A) ⋯).f (x_1.ofLp 2) * (√(uka t / π) * rexp (-uka t * (x.ofLp (Fin.ofNat 3 2) - x_1.ofLp 2) ^ 2)))
  · intro y; simp only [ua, ten_three, hk, norm_sq3, mul_add, exp_add, PiLp.sub_apply, o]; /-> y : Space  ⊢ (long) -/ ring
  --> ⊢ ∀ k < 3, ∫ (t_1 : ℝ), (ua1 k (uai k A) ⋯).f t_1 * (√(uka t / π) * rexp (-uka t * (x.ofLp (Fin.ofNat 3 k) - t_1) ^ 2)) = usf k (uai k A) t * (ua1 k (uai k A) ⋯).f (x.ofLp (Fin.ofNat 3 k))
  intro k _; generalize x (Fin.ofNat 3 k) = z; generalize uai k A = c
  --> k : ℕ;  a✝ : k < 3;  z : ℝ;  c : ℕ
  --> ⊢ ∫ (t_1 : ℝ), (ua1 k c ⋯).f t_1 * (√(uka t / π) * rexp (-uka t * (z - t_1) ^ 2)) = usf k c t * (ua1 k c ⋯).f z
  have p := uaa_pos k c; have q := uka_pos t
  --> p : 0 < uaa k c;  q : 0 < uka t
  have e (C y) : exp (-uaa k c * (y - C) ^ 2) * (√(uka t / π) * exp (-uka t * (z - y) ^ 2)) =
      √(uka t / π) * exp (-usa k c t * (z - C) ^ 2) * exp (-(uaa k c + uka t) * (y - (uaa k c * C + uka t * z) / (uaa k c + uka t)) ^ 2) := by
    rw [mul_left_comm, mul_assoc, ← exp_add, ← exp_add, usa]; congr 2; field_simp; /-> ⊢ (-(uaa k c * (y - C) ^ 2) + -(uka t * (z - y) ^ 2)) * (uaa k c + uka t) = -(uaa k c * uka t * (z - C) ^ 2) + -(y * (uaa k c + uka t) - (uaa k c * C + uka t * z)) ^ 2 -/ ring
  simp only [ua1, lc_apply]
  --> ⊢ ∫ (t_1 : ℝ), (∑ x ∈ range (uan k c), uac k c x * rexp (-uaa k c * (t_1 - uaA k c x) ^ 2)) * … = usf k c t * ∑ x ∈ range (uan k c), uac k c x * rexp (-usa k c t * (z - uaA k c x) ^ 2)
  rw [Calculus.integral_sum_mul _ _ fun l _ => by simp only [e]; exact (trial_g1 (add_pos p q) _).integrable.const_mul _, mul_sum]
  --> ⊢ ∑ i ∈ range (uan k c), uac k c i * ∫ (x : ℝ), rexp (-uaa k c * (x - uaA k c i) ^ 2) * (√(uka t / π) * rexp (-uka t * (z - x) ^ 2)) = ∑ i ∈ range (uan k c), usf k c t * (uac k c i * rexp (-usa k c t * (z - uaA k c i) ^ 2))
  exact rsum_congr fun l _ => by simp only [e, integral_const_mul, int_g1, usf]; /-> l : ℕ;  x✝ : l < uan k c  ⊢ uac k c l * (√(uka t / π) * rexp (-usa k c t * (z - uaA k c l) ^ 2) * √(π / (uaa k c + uka t))) = √(uka t / π) * √(π / (uaa k c + uka t)) * (uac k c l * rexp (-usa k c t * (z - uaA k c l) ^ 2)) -/ ring
theorem uax_eq (k p c) {a} (h : 0 < a) : MI k (fun x => ul k (up1 p) x * ul k (up2 p) x * ua1 k c h x) (uax k p c a) :=
  (MI.sum fun l _ => (uint_gauss k p h.le (uaA k c l)).mul (uac k c l)).congr (fun x => by
    --> ⊢ ∑ i ∈ range (uan k c), uac k c i * (ul k (up1 p) x * ul k (up2 p) x * rexp (-a * (x - uaA k c i) ^ 2)) = ul k (up1 p) x * ul k (up2 p) x * (ua1 k c h).f x
    simp only [ua1, lc_apply, mul_sum]; exact rsum_congr fun _ _ => by ring) rfl
theorem uay_eq (k b c) {a} (h : 0 < a) : ip (ua1 k b (uaa_pos k b)) (ua1 k c h) = uay k b c a := by
  rw [ua1, ua1, lc_lc]; refine dot_congr fun j _ => dot_congr fun l _ => ?_
  --> j : ℕ;  x✝¹ : j < uan k b;  l : ℕ;  x✝ : l < uan k c
  --> ⊢ (ip { f := fun x => rexp (-uaa k b * (x - uaA k b j) ^ 2), t := ⋯ }) { f := fun x => rexp (-a * (x - uaA k c l) ^ 2), t := ⋯ } = tri (uaa k b) (uaA k b j) 0 a (uaA k c l) 0 0 0 0
  rw [← (tri_eq (by linarith [uaa_pos k b]) _ _ 0 0 (Nat.zero_le _) (Nat.zero_le _)).2]; /-> ⊢ … = ∫ (x : ℝ), ln (uaa k b) (uaA k b j) 0 x * ln a (uaA k c l) 0 x * rexp (-(0 * x ^ 2 - 2 * 0 * x + 0)) -/ simp [ip_apply, ln]
def hform {t : ℝ} (h : 0 < t) : BF Fn := LinearMap.mk₂ ℝ (fun u v => heat t u.f v.f)
  (fun u v w => by
    --> ⊢ heat t (u + v).f w.f = heat t u.f w.f + heat t v.f w.f
    simp only [heat, TF.add_apply, add_mul]; /-> ⊢ ∫ (p : Space × Space), u.f p.1 * w.f p.2 * hk t (p.1 - p.2) + v.f p.1 * w.f p.2 * hk t (p.1 - p.2) = (∫ (p : Space × Space), u.f p.1 * w.f p.2 * hk t (p.1 - p.2)) + ∫ (p : Space × Space), v.f p.1 * w.f p.2 * hk t (p.1 - p.2) -/ exact integral_add (integrable_heat u.t.integrable w.t.integrable h) (integrable_heat v.t.integrable w.t.integrable h))
  (fun c u v => by simp [heat, mul_assoc, integral_const_mul])
  (fun w u v => by
    --> ⊢ heat t w.f (u + v).f = heat t w.f u.f + heat t w.f v.f
    simp only [heat, TF.add_apply, mul_add, add_mul]; /-> ⊢ ∫ (p : Space × Space), w.f p.1 * u.f p.2 * hk t (p.1 - p.2) + w.f p.1 * v.f p.2 * hk t (p.1 - p.2) = (∫ (p : Space × Space), w.f p.1 * u.f p.2 * hk t (p.1 - p.2)) + ∫ (p : Space × Space), w.f p.1 * v.f p.2 * hk t (p.1 - p.2) -/ exact integral_add (integrable_heat w.t.integrable u.t.integrable h) (integrable_heat w.t.integrable v.t.integrable h))
  (fun c u v => by simp [heat, mul_assoc, mul_left_comm _ c, integral_const_mul])
def UC : BF Fn := ∑ t ∈ range uT, ukc t • hform (uka_pos t)
theorem UC_apply (f g : Fn) : UC f g = ∑ t ∈ range uT, ukc t * heat (uka t) f.f g.f := by
  simp only [UC, LinearMap.sum_apply, LinearMap.smul_apply]; /-> ⊢ ∑ x ∈ range uT, ukc x • ((hform ⋯) f) g = ∑ t ∈ range uT, ukc t * heat (uka t) f.f g.f -/ rfl
theorem pos_UC : Pos UC := ⟨fun f g => by simp only [UC_apply, heat_comm _ f.f], fun f => by
  --> ⊢ 0 ≤ (UC f) f
  rw [UC_apply]; refine sum_nonneg fun t _ => mul_nonneg (abs_nonneg _) ?_
  --> t : ℕ;  x✝ : t ∈ range uT  ⊢ 0 ≤ heat (uka t) f.f f.f
  have h := heat_fourier f.t.integrable f.t.integrable (uka_pos t)
  --> h : HI (fun ξ => rexp (-(1 / (4 * uka t)) * ‖ξ‖ ^ 2) * (fc f.f ξ * fc f.f ξ + fs f.f ξ * fs f.f ξ)) (heat (uka t) f.f f.f)
  simpa using (h.mul 0).le h fun ξ => by rw [zero_mul]; /-> ξ : Space  ⊢ 0 ≤ rexp (-(1 / (4 * uka t)) * ‖ξ‖ ^ 2) * (fc f.f ξ * fc f.f ξ + fs f.f ξ * fs f.f ξ) -/ exact mul_nonneg (exp_pos _).le (add_nonneg (mul_self_nonneg _) (mul_self_nonneg _))⟩
theorem UC_le (f : Fn) : UC f f ≤ (∑ t ∈ range uT, ukc t) * ip f f := by
  rw [UC_apply, sum_mul]; /-> ⊢ ∑ t ∈ range uT, ukc t * heat (uka t) f.f f.f ≤ ∑ i ∈ range uT, ukc i * (ip f) f -/ exact rsum_le fun t _ => mul_le_mul_of_nonneg_left (heat_le f.t.rapid (uka_pos t)) (abs_nonneg _)
theorem uS2_eq (A B) : uS2 A B = ip (ua A) (ua B) := by simp only [ua, ip_ten, uay_eq, uS2, uS1]
theorem uG2_eq (A B) : uG2 A B = UC (ua A) (ua B) := by
  simp only [UC_apply, heat_ua]; /-> ⊢ uG2 A B = ∑ x ∈ range uT, ukc x * (ip (ua A)) (uas B x) -/ simp only [ua, uas, ip_ten, map_smul, smul_eq_mul, uay_eq, uG2, uG1]
include H in
theorem uB3_eq {m n} (hm : m < uN) (hn : n < uN) (A) : uB3 m n A = UC (ub m * ub n) (ua A) := by
  simp only [UC_apply, heat_ua]; refine rsum_congr fun t _ => ?_
  --> t : ℕ;  x✝ : t < uT
  --> ⊢ uBx (uix 0 m) (uix 0 n) (uai 0 A) t * uBy (upq 1 m n) (uai 1 A) t * uBz (upq 2 m n) (uai 2 A) t = ukc t * (ip (ub m * ub n)) (uas A t)
  rw [show ip (ub m * ub n) (uas A t) = _ from ub_int H m n (uas A t).f (fun k x => usf k (uai k A) t * ua1 k (uai k A) (usa_pos k (uai k A) t) x) _ (ten_three _)
    fun k hk => MI_pair H hk (H.1.2.2.1 k hk m hm) (H.1.2.2.1 k hk n hn) (v := (uB0 k · (uai k A) t)) fun q hq => by
      --> k : ℕ;  hk : k < 3;  q : ℕ;  hq : q < upn k
      --> ⊢ MI k (fun x => ul k (up1 q) x * ul k (up2 q) x * (usf k (uai k A) t * (ua1 k (uai k A) ⋯).f x)) (uB0 k q (uai k A) t)
      rw [uB0, if_pos hq]; /-> ⊢ MI k … (usf k (uai k A) t * uax k q (uai k A) (usa k (uai k A) t)) -/ exact ((uax_eq k q _ (usa_pos k (uai k A) t)).mul _).congr (fun _ => mul_left_comm _ _ _) rfl]
  simp only [uBx, uBw, uBy, uBz, upq, if_true, one_ne_zero, OfNat.ofNat_ne_zero, if_false, mul_assoc]
include H in
theorem uO3_eq {m n} (hm : m < uN) (hn : n < uN) (A) :
    uOx (uix 0 m) (uix 0 n) (uai 0 A) * uO0 1 (upq 1 m n) (uai 1 A) * uO0 2 (upq 2 m n) (uai 2 A) = ip (ub m * ub n) (ua A) :=
  (ub_int H m n (ua A).f (fun k x => ua1 k (uai k A) (uaa_pos k (uai k A)) x) _ (ten_three _)
    fun k hk => MI_pair H hk (H.1.2.2.1 k hk m hm) (H.1.2.2.1 k hk n hn) (v := (uO0 k · (uai k A))) fun q hq => by
      --> ⊢ MI k (fun x => ul k (up1 q) x * ul k (up2 q) x * (ua1 k (uai k A) ⋯).f x) (uO0 k q (uai k A))
      rw [uO0, if_pos hq]; exact uax_eq k q _ _).symm
end PA
end
end

-- Module UK
def UK.Facts : Prop :=
  (((0 : ℝ) < Numerics.«ueps») ∧ (∀ «i» : ℕ, «i» < Numerics.«nMsh» → ((-(Numerics.«upar» (2 : ℕ))) ≤ ((Numerics.«ukP» (Numerics.«msh» «i») (Numerics.«msh» («i» + (1 : ℕ))) (0 : ℕ)) + (∑ «k» ∈ Finset.range (6 : ℕ), (min (0 : ℝ) (Numerics.«ukP» (Numerics.«msh» «i») (Numerics.«msh» («i» + (1 : ℕ))) («k» + (1 : ℕ))))))))) ∧
  (((0 : ℝ) < (Numerics.«upar» (3 : ℕ))) ∧ (∀ «i» : ℕ, «i» < Numerics.«nMsh» → ((-(0.001 : ℝ)) ≤ ((Numerics.«ukQ» (Numerics.«msh» «i») (Numerics.«msh» («i» + (1 : ℕ))) (0 : ℕ)) + (∑ «k» ∈ Finset.range (6 : ℕ), (min (0 : ℝ) (Numerics.«ukQ» (Numerics.«msh» «i») (Numerics.«msh» («i» + (1 : ℕ))) («k» + (1 : ℕ))))))))) ∧
  True
section
noncomputable section
namespace PA
open QM Finset Real Numerics

def Wy (y : Space) : Fn := lc uT ukw fun t => sg (uka t) y
theorem Wy_apply (y x) : Wy y x = ∑ t ∈ range uT, ukw t * exp (-uka t * ‖x - y‖ ^ 2) := by simp only [Wy, lc_apply, sg_apply (uka_pos _)]
theorem UC_int (f g : Fn) : Integrable (fun y => ip g (Wy y) * f y) ∧ ∫ y, ip g (Wy y) * f y = UC f g := by
  have I (t) := (integrable_heat f.t.integrable g.t.integrable (uka_pos t)).const_mul (ukc t)
  --> I : ∀ (t : ℕ), Integrable (fun x => ukc t * (f.f x.1 * g.f x.2 * hk (uka t) (x.1 - x.2))) volume
  have J := integrable_finsetSum (range uT) fun t _ => I t
  --> J : Integrable (fun a => ∑ i ∈ range uT, ukc i * (f.f a.1 * g.f a.2 * hk (uka i) (a.1 - a.2))) volume
  have e (y) : ip g (Wy y) * f y = ∫ x, ∑ t ∈ range uT, ukc t * (f y * g x * hk (uka t) (y - x)) := by
    rw [ip_apply, ← integral_mul_const]; congr 1; ext x
    --> x : Space
    --> ⊢ g.f x * (Wy y).f x * f.f y = ∑ t ∈ range uT, ukc t * (f.f y * g.f x * hk (uka t) (y - x))
    rw [Wy_apply, mul_sum, sum_mul, norm_sub_rev]; /-> ⊢ ∑ i ∈ range uT, g.f x * (ukw i * rexp (-uka i * ‖y - x‖ ^ 2)) * f.f y = … -/ exact rsum_congr fun _ _ => by rw [ukw, hk]; /-> x✝¹ : ℕ;  x✝ : x✝¹ < uT  ⊢ g.f x * (ukc x✝¹ * √(uka x✝¹ / π) ^ 3 * rexp (-uka x✝¹ * ‖y - x‖ ^ 2)) * f.f y = ukc x✝¹ * (f.f y * g.f x * (√(uka x✝¹ / π) ^ 3 * rexp (-uka x✝¹ * ‖y - x‖ ^ 2))) -/ ring
  simp only [e]
  --> ⊢ Integrable (fun y => ∫ (x : Space), ∑ t ∈ range uT, ukc t * (f.f y * g.f x * hk (uka t) (y - x))) volume ∧ ∫ (y : Space) (x : Space), ∑ t ∈ range uT, ukc t * (f.f y * g.f x * hk (uka t) (y - x)) = (UC f) g
  refine ⟨J.integral_prod_left, (integral_prod _ J).symm.trans ((integral_finsetSum _ fun t _ => I t).trans ?_)⟩
  --> ⊢ ∑ i ∈ range uT, ∫ (a : Space × Space), ukc i * (f.f a.1 * g.f a.2 * hk (uka i) (a.1 - a.2)) = (UC f) g
  simp only [UC_apply, integral_const_mul, heat]
theorem Pos.kernel {V X : Type*} [AddCommGroup V] [Module ℝ V] {B : BF V} (h : Pos B) (f : X → V) : PosKernel fun x y => B (f x) (f y) :=
  ⟨fun _ _ => h.symm _ _, fun n c x => (h.nonneg (∑ i, c i • f (x i))).trans_eq (by
    --> ⊢ (B (∑ i, c i • f (x i))) (∑ i, c i • f (x i)) = ∑ i, ∑ j, c i * (B (f (x i))) (f (x j)) * c j
    rw [LinearMap.map_sum₂]; simp only [map_sum, map_smul, LinearMap.smul_apply, smul_eq_mul]
    --> ⊢ ∑ x_1, ∑ x_2, c x_2 * (c x_1 * (B (f (x x_1))) (f (x x_2))) = ∑ i, ∑ j, c i * (B (f (x i))) (f (x j)) * c j
    exact sum_congr rfl fun _ _ => sum_congr rfl fun _ _ => by ring)⟩
def mulB (L : Fn →ₗ[ℝ] ℝ) : BF Fn := (LinearMap.mk₂ ℝ (fun f g : Fn => f * g) (fun _ _ _ => by ext; simp [add_mul]) (fun _ _ _ => TF.smul_mul ..)
  (fun _ _ _ => by ext; simp [mul_add]) fun _ _ _ => TF.mul_smul ..).compr₂ L
theorem mulB_apply (L f g) : mulB L f g = L (f * g) := rfl
variable (N : Nuc.Facts) (B : UB.Facts) (H : UK.Facts)

include N H in
theorem pp_kernel {Z : ℝ} (hZ : 0 < Z) : PosKernel fun p q : Fn × Fn =>
    ((1 / Z + 8 * upar 3) * kin p.1 q.1 + (Z / 2 + 0.001) * ip p.1 q.1) * ip p.2 q.2 - UC (p.1 * q.1) (p.2 * q.2) := by
  have y0 := H.2.1.1
  --> y0 : 0 < upar 3
  have al : 0 < 1 / Z + 8 * upar 3 := by positivity
  have one (y) (u : Fn) : ip (u * u) (Wy y) ≤ (1 / Z + 8 * upar 3) * kin u u + (Z / 2 + 0.001) * ip u u := by
    have le : ∀ᵐ x, Wy y x ≤ upar 3 * (1 / ‖x - y‖ ^ 2) + 1 / ‖x - y‖ + 0.001 := (volume.ae_ne y).mono fun x hx => by
      --> x : Space;  hx : x ≠ y  ⊢ (Wy y).f x ≤ upar 3 * (1 / ‖x - y‖ ^ 2) + 1 / ‖x - y‖ + 1e-3
      have := mesh_le N ((minorant_poles (upar 3) 1 (.inl y0)).add (.sum fun t _ => minorant_gaussian (-ukw t) (uka_pos t).le)) H.2.1.2 (norm_pos_iff.2 (sub_ne_zero.2 hx))
      --> this : -1e-3 ≤ upar 3 / ‖x - y‖ ^ 2 + 1 / ‖x - y‖ + ∑ j ∈ range uT, -ukw j * rexp (-uka j * ‖x - y‖ ^ 2)
      simp only [neg_mul (ukw _), sum_neg_distrib] at this
      --> this : -1e-3 ≤ upar 3 / ‖x - y‖ ^ 2 + 1 / ‖x - y‖ + -∑ x_1 ∈ range uT, ukw x_1 * rexp (-uka x_1 * ‖x - y‖ ^ 2)
      rw [Wy_apply, mul_one_div]; /-> ⊢ ∑ t ∈ range uT, ukw t * rexp (-uka t * ‖x - y‖ ^ 2) ≤ upar 3 / ‖x - y‖ ^ 2 + 1 / ‖x - y‖ + 1e-3 -/ linarith
    generalize Wy y = W at *
    --> W : Fn;  le : ∀ᵐ (x : Space), W.f x ≤ upar 3 * (1 / ‖x - y‖ ^ 2) + 1 / ‖x - y‖ + 1e-3
    --> ⊢ (ip (u * u)) W ≤ (1 / Z + 8 * upar 3) * (kin u) u + (Z / 2 + 1e-3) * (ip u) u
    have hv : Weight fun x => -(1 / Z + 8 * upar 3)⁻¹ * W x := by fun_prop
    have ex {g : Space → ℝ} (hg : Trial g) : -((Z / 2 + 0.001) / (1 / Z + 8 * upar 3)) * (∫ x, g x ^ 2) ≤ form₁ (fun x => -(1 / Z + 8 * upar 3)⁻¹ * W x) g g ↔
        ∫ x, W x * g x ^ 2 ≤ (1 / Z + 8 * upar 3) * ((∫ x, gradSq g x) / 2) + (Z / 2 + 0.001) * ∫ x, g x ^ 2 := by
      rw [form₁_self hv hg, ← mul_le_mul_iff_right₀ al]; simp only [mul_assoc, integral_const_mul]
      --> ⊢ (1 / Z + 8 * upar 3) * (… * ∫ (x : Space), g x ^ 2) ≤ (1 / Z + 8 * upar 3) * ((∫ (x : Space), gradSq g x) / 2 + -(1 / Z + 8 * upar 3)⁻¹ * ∫ (a : Space), W.f a * g a ^ 2) ↔ …
      generalize 1 / Z + 8 * upar 3 = a at *
      --> a : ℝ;  al : 0 < a;  hv : Weight fun x => -a⁻¹ * W.f x
      --> ⊢ a * (-((Z / 2 + 1e-3) / a) * ∫ (x : Space), g x ^ 2) ≤ a * ((∫ (x : Space), gradSq g x) / 2 + -a⁻¹ * ∫ (a : Space), W.f a * g a ^ 2) ↔ ∫ (x : Space), W.f x * g x ^ 2 ≤ a * ((∫ (x : Space), gradSq g x) / 2) + …
      rw [mul_add a, ← mul_assoc a, ← mul_assoc a (-_), mul_neg, mul_neg, mul_div_cancel₀ _ al.ne', mul_inv_cancel₀ al.ne']
      --> ⊢ -(Z / 2 + 1e-3) * ∫ (x : Space), g x ^ 2 ≤ … + -1 * ∫ (a : Space), W.f a * g a ^ 2 ↔ ∫ (x : Space), W.f x * g x ^ 2 ≤ a * ((∫ (x : Space), gradSq g x) / 2) + …
      constructor <;> intro _ <;> linarith
    have := u.t.le_form₁ (s := (∅ : Finset ℕ)) (u := fun _ _ => 0) (c := fun _ => 0) (e := -((Z / 2 + 0.001) / (1 / Z + 8 * upar 3))) hv (by simp) fun g hg => by
      --> g : Space → ℝ;  hg : Test g
      --> ⊢ (-((Z / 2 + 1e-3) / (1 / Z + 8 * upar 3)) * ∫ (x : Space), g x ^ 2) - ∑ a ∈ ∅, 0 * (∫ (x : Space), 0 * g x) ^ 2 ≤ form₁ (fun x => -(1 / Z + 8 * upar 3)⁻¹ * W.f x) g g
      rw [sum_empty, sub_zero, ex hg.trial]
      --> ⊢ ∫ (x : Space), W.f x * g x ^ 2 ≤ (1 / Z + 8 * upar 3) * ((∫ (x : Space), gradSq g x) / 2) + (Z / 2 + 1e-3) * ∫ (x : Space), g x ^ 2
      have a : ∫ x, W x * g x ^ 2 ≤ ∫ x, (upar 3 * (1 / ‖x - y‖ ^ 2 * g x ^ 2) + 1 / ‖x - y‖ * g x ^ 2 + 0.001 * g x ^ 2) :=
        integral_mono_ae (by fun_prop) (by fun_prop) (le.mono fun x h => (mul_le_mul_of_nonneg_right h (sq_nonneg (g x))).trans_eq (by ring))
      simp (disch := fun_prop) only [integral_add, integral_const_mul] at a
      --> a : ∫ (x : Space), W.f x * g x ^ 2 ≤ ((upar 3 * ∫ (a : Space), 1 / ‖a - y‖ ^ 2 * g a ^ 2) + ∫ (a : Space), 1 / ‖a - y‖ * g a ^ 2) + 1e-3 * ∫ (a : Space), g a ^ 2
      have b : ∫ x, 1 / ‖x - y‖ * g x ^ 2 ≤ 1 / Z * ((∫ x, gradSq g x) / 2) + Z / 2 * ∫ x, g x ^ 2 :=
        le_of_mul_le_mul_left ((coulomb_le hg y Z).trans_eq (by field_simp)) (by positivity)
      linarith [mul_le_mul_of_nonneg_left (hardy hg y) y0.le]
    --> this : (-((Z / 2 + 1e-3) / (1 / Z + 8 * upar 3)) * ∫ (x : Space), u.f x ^ 2) - ∑ a ∈ ∅, 0 * (∫ (x : Space), 0 * u.f x) ^ 2 ≤ form₁ (fun x => -(1 / Z + 8 * upar 3)⁻¹ * W.f x) u.f u.f
    rw [sum_empty, sub_zero, ex u.t, ← kin_self] at this
    --> this : ∫ (x : Space), W.f x * u.f x ^ 2 ≤ (1 / Z + 8 * upar 3) * (kin u) u + (Z / 2 + 1e-3) * ∫ (x : Space), u.f x ^ 2
    rw [ip_comm]; /-> ⊢ (ip W) (u * u) ≤ (1 / Z + 8 * upar 3) * (kin u) u + (Z / 2 + 1e-3) * (ip u) u -/ simpa only [sq, ip_apply, TF.mul_apply] using this
  generalize 1 / Z + 8 * upar 3 = a at *; generalize Z / 2 + 0.001 = b at *
  --> a : ℝ;  al : 0 < a;  b : ℝ
  --> one : ∀ (y : Space) (u : Fn), (ip (u * u)) (Wy y) ≤ a * (kin u) u + b * (ip u) u
  --> ⊢ PosKernel fun p q => (a * (kin p.1) q.1 + b * (ip p.1) q.1) * (ip p.2) q.2 - (UC (p.1 * q.1)) (p.2 * q.2)
  have P (y) : Pos (a • kin + b • ip - mulB (ip.flip (Wy y))) :=
    ⟨fun u v => by simp only [LinearMap.sub_apply, LinearMap.add_apply, LinearMap.smul_apply, mulB_apply, kin_comm u, ip_comm u, TF.mul_comm u],
      fun u => sub_nonneg.2 (one y u)⟩
  refine (PosKernel.integral (m := volume) (F := fun y (p q : Fn × Fn) => (a * kin p.1 q.1 + b * ip p.1 q.1) * (p.2 * q.2) y - ip (p.1 * q.1) (Wy y) * (p.2 * q.2) y)
    (.of_forall fun y => (((P y).kernel Prod.fst).mul (posKernel_rank_one fun p : Fn × Fn => p.2 y)).congr fun p q => sub_mul _ _ _)
    fun p q => ((TF.t _).integrable.const_mul _).sub (UC_int _ _).1).congr fun p q => ?_
  --> p q : Fn × Fn
  --> ⊢ ∫ (t : Space), … * (p.2 * q.2).f t - (ip (p.1 * q.1)) (Wy t) * (p.2 * q.2).f t = (a * (kin p.1) q.1 + b * (ip p.1) q.1) * (ip p.2) q.2 - (UC (p.1 * q.1)) (p.2 * q.2)
  rw [integral_sub ((TF.t _).integrable.const_mul _) (UC_int _ _).1, integral_const_mul, (UC_int _ _).2, pos_UC.symm]; /-> ⊢ (… * ∫ (a : Space), (p.2 * q.2).f a) - (UC (p.1 * q.1)) (p.2 * q.2) = … -/ rfl

def mpol (r : ℕ) (x : Space) : ℝ := if r = 4 then x 0 ^ 2 + x 1 ^ 2 + x 2 ^ 2 else mono3 (if r = 1 then 1 else 0) (if r = 2 then 1 else 0) (if r = 3 then 1 else 0) x
theorem mpol_weight (r) : Weight (mpol r) := by unfold mpol mono3; /-> ⊢ Weight fun x => if r = 4 then x.ofLp 0 ^ 2 + x.ofLp 1 ^ 2 + x.ofLp 2 ^ 2 else ((x.ofLp 0 ^ if r = 1 then 1 else 0) * x.ofLp 1 ^ if r = 2 then 1 else 0) * x.ofLp 2 ^ if r = 3 then 1 else 0 -/ by_cases h : r = 4 <;> simp only [h, if_true, if_false] <;> fun_prop
theorem mom_eq (r) (f : Fn) : mom r f = ∫ x, mpol r x * f x := by
  by_cases h : r = 4
  --> h : r = 4
  · simp only [mom, mpol, h, if_true, add_mul]; simp (disch := fun_prop) only [integral_add]; /-> ⊢ (mint 2 0 0 + mint 0 2 0 + mint 0 0 2) f = ((∫ (a : Space), a.ofLp 0 ^ 2 * f.f a) + ∫ (a : Space), a.ofLp 1 ^ 2 * f.f a) + ∫ (a : Space), a.ofLp 2 ^ 2 * f.f a -/ simp [mint, wint, mono3]
  --> h : ¬r = 4
  · simp only [mom, mpol, if_neg h]; /-> ⊢ (mint (if r = 1 then 1 else 0) (if r = 2 then 1 else 0) (if r = 3 then 1 else 0)) f = ∫ (x : Space), mono3 (if r = 1 then 1 else 0) (if r = 2 then 1 else 0) (if r = 3 then 1 else 0) x * f.f x -/ rfl
def Bm (f g : Fn) : ℝ := ∑ r ∈ range 6, mom (ur1 r) f * (ucf r * mom (ur2 r) g)
theorem ph_kernel : PosKernel fun p q : Fn × Fn => UC (p.1 * q.1) (p.2 * q.2) - Bm (p.1 * q.1) (p.2 * q.2) := by
  have I (r) (f : Fn) : Integrable fun x => mpol r x * f x := (fun w (h : Weight w) => (by fun_prop : Integrable fun x => w x * f x)) _ (mpol_weight r)
  have P (y) : Pos (mulB (ip.flip (Wy y) - ∑ r ∈ range 6, (ucf r * mpol (ur2 r) y) • mom (ur1 r))) := by
    refine ⟨fun u v => by simp only [mulB_apply, TF.mul_comm u], fun u => ?_⟩
    --> u : Fn
    --> ⊢ 0 ≤ ((mulB ((LinearMap.flip ip) (Wy y) - ∑ r ∈ range 6, (ucf r * mpol (ur2 r) y) • mom (ur1 r))) u) u
    simp only [mulB_apply, LinearMap.sub_apply, LinearMap.sum_apply, LinearMap.smul_apply, smul_eq_mul, mom_eq, ← integral_const_mul]
    --> ⊢ 0 ≤ ((LinearMap.flip ip) (Wy y)) (u * u) - ∑ x ∈ range 6, ∫ (a : Space), ucf x * mpol (ur2 x) y * (mpol (ur1 x) a * (u * u).f a)
    rw [← integral_finsetSum _ fun r _ => (I _ _).const_mul _, sub_nonneg]
    --> ⊢ ∫ (a : Space), ∑ i ∈ range 6, ucf i * mpol (ur2 i) y * (mpol (ur1 i) a * (u * u).f a) ≤ …
    refine integral_mono (integrable_finsetSum _ fun r _ => (I _ _).const_mul _) (u * u * Wy y).t.integrable fun x => ?_
    --> x : Space
    --> ⊢ ∑ i ∈ range 6, ucf i * mpol (ur2 i) y * (mpol (ur1 i) x * (u * u).f x) ≤ (u * u).f x * (Wy y).f x
    have : uphA - uphB * ‖x - y‖ ^ 2 ≤ Wy y x := by
      rw [Wy_apply, uphA, uphB, sum_mul, ← sum_sub_distrib]; refine rsum_le fun t _ => ?_
      --> t : ℕ;  x✝ : t < uT
      --> ⊢ ukw t * rexp (-uka t * upar 4) * (1 + uka t * upar 4) - ukw t * rexp (-uka t * upar 4) * uka t * ‖x - y‖ ^ 2 ≤ ukw t * rexp (-uka t * ‖x - y‖ ^ 2)
      have := mul_le_mul_of_nonneg_left (add_one_le_exp (uka t * (upar 4 - ‖x - y‖ ^ 2))) (show 0 ≤ ukw t * exp (-uka t * upar 4) by unfold ukw ukc; /-> ⊢ 0 ≤ |ukc0 t| * √(uka t / π) ^ 3 * rexp (-uka t * upar 4) -/ positivity)
      --> this : ukw t * rexp (-uka t * upar 4) * (uka t * (upar 4 - ‖x - y‖ ^ 2) + 1) ≤ ukw t * rexp (-uka t * upar 4) * rexp (uka t * (upar 4 - ‖x - y‖ ^ 2))
      rw [mul_assoc _ _ (exp _), ← exp_add, show -uka t * upar 4 + uka t * (upar 4 - ‖x - y‖ ^ 2) = -uka t * ‖x - y‖ ^ 2 by ring] at this
      --> this : ukw t * rexp (-uka t * upar 4) * (uka t * (upar 4 - ‖x - y‖ ^ 2) + 1) ≤ ukw t * rexp (-uka t * ‖x - y‖ ^ 2)
      linarith
    refine le_of_eq_of_le ?_ (mul_le_mul_of_nonneg_left this (mul_self_nonneg (u x)))
    --> ⊢ … = (u * u).f x * (uphA - uphB * ‖x - y‖ ^ 2)
    rw [norm_sq3]; simp [sum_range_succ, ucf, ur1, ur2, mpol, mono3]; ring
  have J (p q : Fn × Fn) := fun r (_ : r ∈ range 6) => ((I (ur2 r) (p.2 * q.2)).const_mul (ucf r)).const_mul (mom (ur1 r) (p.1 * q.1))
  --> J : ∀ (p q : Fn × Fn), ∀ r ∈ range 6, Integrable (fun x => (mom (ur1 r)) (p.1 * q.1) * (ucf r * (mpol (ur2 r) x * (p.2 * q.2).f x))) volume
  refine (PosKernel.integral (m := volume) (.of_forall fun y => (((P y).kernel Prod.fst).mul (posKernel_rank_one fun p : Fn × Fn => p.2 y)).congr fun p q => ?_)
    fun p q : Fn × Fn => (UC_int (p.2 * q.2) (p.1 * q.1)).1.sub' (integrable_finsetSum _ (J p q))).congr fun p q => ?_
  --> y : Space;  p q : Fn × Fn
  --> ⊢ ((mulB ((LinearMap.flip ip) (Wy y) - ∑ r ∈ range 6, (ucf r * mpol (ur2 r) y) • mom (ur1 r))) p.1) q.1 * (p.2.f y * q.2.f y) = (ip (p.1 * q.1)) (Wy y) * (p.2 * q.2).f y - ∑ i ∈ range 6, (mom (ur1 i)) (p.1 * q.1) * (ucf i * (mpol (ur2 i) y * (p.2 * q.2).f y))
  · simp only [mulB_apply, LinearMap.sub_apply, LinearMap.sum_apply, LinearMap.smul_apply, smul_eq_mul, sub_mul, sum_mul, TF.mul_apply]
    --> ⊢ ((LinearMap.flip ip) (Wy y)) (p.1 * q.1) * (p.2.f y * q.2.f y) - ∑ i ∈ range 6, ucf i * mpol (ur2 i) y * (mom (ur1 i)) (p.1 * q.1) * (p.2.f y * q.2.f y) = (ip (p.1 * q.1)) (Wy y) * (p.2.f y * q.2.f y) - ∑ x ∈ range 6, (mom (ur1 x)) (p.1 * q.1) * (ucf x * (mpol (ur2 x) y * (p.2.f y * q.2.f y)))
    congr 1; /-> ⊢ ∑ i ∈ range 6, ucf i * mpol (ur2 i) y * (mom (ur1 i)) (p.1 * q.1) * (p.2.f y * q.2.f y) = ∑ x ∈ range 6, (mom (ur1 x)) (p.1 * q.1) * (ucf x * (mpol (ur2 x) y * (p.2.f y * q.2.f y))) -/ exact rsum_congr fun _ _ => by ring
  --> p q : Fn × Fn
  --> ⊢ ∫ (t : Space), (ip (p.1 * q.1)) (Wy t) * (p.2 * q.2).f t - ∑ i ∈ range 6, (mom (ur1 i)) (p.1 * q.1) * (ucf i * (mpol (ur2 i) t * (p.2 * q.2).f t)) = …
  · rw [integral_sub (UC_int _ _).1 (integrable_finsetSum _ (J p q)), integral_finsetSum _ (J p q), (UC_int _ _).2, pos_UC.symm]
    --> ⊢ (UC (p.1 * q.1)) (p.2 * q.2) - ∑ i ∈ range 6, ∫ (a : Space), (mom (ur1 i)) (p.1 * q.1) * (ucf i * (mpol (ur2 i) a * (p.2 * q.2).f a)) = …
    simp only [integral_const_mul, ← mom_eq, Bm]

def hU : BF Fn := kin - ulam⁻¹ • mulB (ip.flip Vlow)
theorem hU_apply (f g) : hU f g = kin f g - ulam⁻¹ * ip (f * g) Vlow := rfl
include N B H in
theorem exists_model : ∃ Q h' g', Elements (N := 46) Q ucon h' g' ∧ (∀ f g : Fn, h' f.f g.f = hU f g) ∧ (∀ f g : Fn, g' f.f g.f = UC f g) ∧ (∀ u v, Q u v = Q v u) ∧
    ∀ ψ, Trial ψ → (molecule 46 23 nuclei).energy ψ ≤ ulam * Q ψ ψ := by
  have e0 := H.1.1
  --> e0 : 0 < ueps
  have l0 : 0 < ulam := by unfold ulam; /-> ⊢ 0 < 1 + 360 * ueps -/ positivity
  have ww (n) (i j : Fin n) : Weight fun x : Config n => Wy (x i) (x j) := by
    simp only [Wy_apply]
    --> ⊢ Weight fun x => ∑ t ∈ range uT, ukw t * rexp (-uka t * ‖x j - x i‖ ^ 2)
    exact (fun f (hf : Tempered f) => (by fun_prop : Weight f)) _ (Tempered.sum _ fun k _ => (Tempered.const _).mul (Tempered.gaussian (by fun_prop) (uka_pos k).le))
  have wv : Weight fun y => -ulam⁻¹ * Vlow y := by generalize Vlow = V; /-> V : Fn  ⊢ Weight fun y => -ulam⁻¹ * V.f y -/ fun_prop
  let S : Particles 46 := ⟨fun _ => 1, fun x => ucon + ∑ i, -ulam⁻¹ * Vlow (x i) + ∑ i, ∑ j ∈ Iio i, Wy (x i) (x j), fun _ => True⟩
  have wS : Weight S.potential := Weight.add (by generalize Vlow = V; fun_prop) (Weight.sum _ fun i _ => Weight.sum _ fun j _ => ww _ i j)
  refine ⟨form S, _, _, elements_form (fun _ => rfl) (v := fun y => -ulam⁻¹ * Vlow y) (w := fun y z => Wy y z)
    ⟨fun _ => rfl, fun y z => by simp only [Wy_apply, norm_sub_rev y], wv, ww⟩, fun f g => ?_, fun f g => ?_, fun _ _ => form_comm, fun ψ hψ => ?_⟩
  --> f g : Fn  ⊢ form₁ (fun y => -ulam⁻¹ * Vlow.f y) f.f g.f = (hU f) g
  · rw [hU_apply, ip_comm, show kin f g = _ from form₁_eq (V := fun _ => 0) (by fun_prop) f.t g.t, form₁_eq wv f.t g.t]
    --> ⊢ ∑ k, (∫ (x : Space), pd (unit k) f.f x * pd (unit k) g.f x) / 2 + ∫ (x : Space), -ulam⁻¹ * Vlow.f x * (f.f x * g.f x) = (∑ k, (∫ (x : Space), pd (unit k) f.f x * pd (unit k) g.f x) / 2 + ∫ (x : Space), 0 * (f.f x * g.f x)) - ulam⁻¹ * (ip Vlow) (f * g)
    simp only [mul_assoc, integral_const_mul, ip_apply, TF.mul_apply]; /-> ⊢ … + -ulam⁻¹ * ∫ (a : Space), Vlow.f a * (f.f a * g.f a) = (… + 0 * ∫ (a : Space), f.f a * g.f a) - ulam⁻¹ * ∫ (x : Space), Vlow.f x * (f.f x * g.f x) -/ ring
  --> f g : Fn  ⊢ ∫ (y : Space) (z : Space), f.f y * g.f z * (Wy y).f z = (UC f) g
  · rw [← (UC_int f g).2]; /-> ⊢ ∫ (y : Space) (z : Space), f.f y * g.f z * (Wy y).f z = ∫ (y : Space), (ip g) (Wy y) * f.f y -/ simp only [mul_assoc, integral_const_mul, ip_apply, mul_comm _ (f _)]
  --> ψ : (Fin 46 → Space) → ℝ;  hψ : Trial ψ  ⊢ (molecule 46 23 nuclei).energy ψ ≤ ulam * form S ψ ψ
  have wM : Weight (molecule 46 23 nuclei).potential := (regular_molecule 46 23 nuclei).weight
  obtain ⟨F, hF⟩ := hψ.exists_approximates
  --> F : ℕ → (Fin 46 → Space) → ℝ;  hF : Approximates F ψ
  rw [← form_self]
  --> ⊢ form (molecule 46 23 nuclei) ψ ψ ≤ ulam * form S ψ ψ
  refine le_of_tendsto_of_tendsto' (hF.tendsto_form hF wM) ((hF.tendsto_form hF wS).const_mul _) fun n => ?_
  --> n : ℕ  ⊢ form (molecule 46 23 nuclei) (F n) (F n) ≤ ulam * form S (F n) (F n)
  have hu := hF.test n; generalize F n = u at *
  --> u : (Fin 46 → Space) → ℝ;  hu : Test u  ⊢ form (molecule 46 23 nuclei) u u ≤ ulam * form S u u
  have pw : ∀ᵐ x : Config 46, (molecule 46 23 nuclei).potential x ≤ ulam * S.potential x + ∑ i, ∑ j ∈ Iio i, ueps * (1 / ‖x i - x j‖ ^ 2) := by
    filter_upwards [ae_distinct, ae_all_iff.2 fun i : Fin 46 => ae_particle (ae_all_iff.2 fun a => volume.ae_ne (pt (NX a))) i] with x h1 h2
    --> x : Config 46;  h1 : ∀ (i j : Fin 46), i ≠ j → x i ≠ x j
    --> h2 : ∀ (i : Fin 46) (i_1 : ℕ), x i ≠ pt (NX i_1)
    have a := sum_le_sum (s := univ) fun i _ => Vlow_le B N (x i) (h2 i)
    --> a : ∑ i, (Vlow.f (x i) - upar 0 * ∑ A ∈ range 10, NZ A) ≤ ∑ i, (List.map (fun n => n.1 / ‖x i - n.2‖) nuclei).sum
    have b : ∑ i, ∑ j ∈ Iio i, 1 / ‖x i - x j‖ ≤ ∑ i, ∑ j ∈ Iio i, (ulam * Wy (x i) (x j) + ueps * (1 / ‖x i - x j‖ ^ 2) + upar 2) :=
      sum_le_sum fun i _ => sum_le_sum fun j hj => by
        --> i : Fin 46;  x✝ : i ∈ univ;  j : Fin 46;  hj : j ∈ Iio i
        --> ⊢ 1 / ‖x i - x j‖ ≤ ulam * (Wy (x i)).f (x j) + ueps * (1 / ‖x i - x j‖ ^ 2) + upar 2
        have := mesh_le N ((minorant_poles ueps (-1) (.inl e0)).add (.sum fun t _ => minorant_gaussian (ulam * ukw t) (uka_pos t).le)) H.1.2
          (norm_pos_iff.2 (sub_ne_zero.2 (h1 i j (mem_Iio.1 hj).ne')))
        --> this : -upar 2 ≤ ueps / ‖x i - x j‖ ^ 2 + -1 / ‖x i - x j‖ + ∑ j_1 ∈ range uT, ulam * ukw j_1 * rexp (-uka j_1 * ‖x i - x j‖ ^ 2)
        simp only [mul_assoc ulam, ← mul_sum, neg_div] at this
        --> this : -upar 2 ≤ ueps / ‖x i - x j‖ ^ 2 + -(1 / ‖x i - x j‖) + ulam * ∑ i_1 ∈ range uT, ukw i_1 * rexp (-uka i_1 * ‖x i - x j‖ ^ 2)
        rw [Wy_apply, mul_one_div, norm_sub_rev (x j)]; /-> ⊢ 1 / ‖x i - x j‖ ≤ ulam * ∑ t ∈ range uT, ukw t * rexp (-uka t * ‖x i - x j‖ ^ 2) + ueps / ‖x i - x j‖ ^ 2 + upar 2 -/ linarith
    have c : ∑ i : Fin 46, ∑ j ∈ Iio i, upar 2 = 1035 * upar 2 := by
      simp only [sum_const, ← sum_smul, Fin.card_Iio]; rw [show ∑ i : Fin 46, i.val = 1035 by decide]; /-> ⊢ 1035 • upar 2 = 1035 * upar 2 -/ simp
    simp only [sum_add_distrib, c, ← mul_sum _ _ ulam] at b
    --> b : ∑ i, ∑ j < i, 1 / ‖x i - x j‖ ≤ ulam * ∑ i, ∑ i_1 < i, (Wy (x i)).f (x i_1) + ∑ x_1, ∑ x_2 < x_1, ueps * (1 / ‖x x_1 - x x_2‖ ^ 2) + 1035 * upar 2
    rw [sum_sub_distrib, sum_const, card_univ, Fintype.card_fin, nsmul_eq_mul] at a
    --> a : ∑ x_1, Vlow.f (x x_1) - ↑46 * (upar 0 * ∑ A ∈ range 10, NZ A) ≤ …
    simp only [molecule, coulomb, Enuc_eq, sum_sub_distrib, S, ← mul_sum _ _ (-ulam⁻¹)]
    --> ⊢ ∑ x_1, ∑ j < x_1, 1 / ‖x x_1 - x j‖ - ∑ x_1, (List.map (fun n => n.1 / ‖x x_1 - n.2‖) nuclei).sum + Enuc ≤ ulam * (ucon + -ulam⁻¹ * ∑ i, Vlow.f (x i) + ∑ i, ∑ j < i, (Wy (x i)).f (x j)) + …
    rw [mul_add, mul_add, ucon, mul_div_cancel₀ _ l0.ne', ← mul_assoc ulam, mul_neg, mul_inv_cancel₀ l0.ne']
    --> ⊢ … ≤ Enuc + 46 * (upar 0 * ∑ a ∈ range 10, NZ a) + 1035 * upar 2 + -1 * ∑ i, Vlow.f (x i) + ulam * ∑ i, ∑ j < i, (Wy (x i)).f (x j) + …
    push_cast at a; /-> a : ∑ x_1, Vlow.f (x x_1) - 46 * (upar 0 * ∑ A ∈ range 10, NZ A) ≤ … -/ linarith
  rw [form_self, form_self, energy_eq wM hu.trial, energy_eq wS hu.trial]
  --> ⊢ ∑ i, (∫ (x : Config 46), gradSqOf i u x) / (2 * (molecule 46 23 nuclei).mass i) + ∫ (x : Fin 46 → Space), (molecule 46 23 nuclei).potential x * u x ^ 2 ≤ ulam * (∑ i, (∫ (x : Config 46), gradSqOf i u x) / (2 * S.mass i) + ∫ (x : Fin 46 → Space), S.potential x * u x ^ 2)
  have m1 (i) : (molecule 46 23 nuclei).mass i = 1 := rfl
  have m2 (i) : S.mass i = 1 := rfl
  simp only [m1, m2, mul_one, ← sum_div]
  --> ⊢ (∑ i, ∫ (x : Config 46), gradSqOf i u x) / 2 + … ≤ ulam * ((∑ i, ∫ (x : Config 46), gradSqOf i u x) / 2 + …)
  generalize (molecule 46 23 nuclei).potential = V at *; generalize S.potential = W at *
  --> V : (Fin 46 → Space) → ℝ;  wM : Weight V;  W : (Fin 46 → Space) → ℝ;  wS : Weight W
  --> pw : ∀ᵐ (x : Config 46), V x ≤ ulam * W x + ∑ i, ∑ j < i, ueps * (1 / ‖x i - x j‖ ^ 2)
  --> ⊢ … + ∫ (x : Fin 46 → Space), V x * u x ^ 2 ≤ ulam * (… + ∫ (x : Fin 46 → Space), W x * u x ^ 2)
  have a : ∫ x, V x * u x ^ 2 ≤ ∫ x, (ulam * W x + ∑ i, ∑ j ∈ Iio i, ueps * (1 / ‖x i - x j‖ ^ 2)) * u x ^ 2 :=
    integral_mono_ae (by fun_prop) (by fun_prop) (pw.mono fun x h => mul_le_mul_of_nonneg_right h (sq_nonneg _))
  simp only [add_mul, sum_mul, mul_assoc] at a
  --> a : … ≤ ∫ (x : Fin 46 → Space), ulam * (W x * u x ^ 2) + ∑ x_1, ∑ x_2 < x_1, ueps * (1 / ‖x x_1 - x x_2‖ ^ 2 * u x ^ 2)
  simp (disch := fun_prop) only [integral_add, integral_const_mul, integral_finsetSum] at a
  --> a : … ≤ (ulam * ∫ (a : Fin 46 → Space), W a * u a ^ 2) + ∑ x, ∑ x_1 < x, ueps * ∫ (a : Fin 46 → Space), 1 / ‖a x - a x_1‖ ^ 2 * u a ^ 2
  have b : ∑ i : Fin 46, ∑ j ∈ Iio i, ueps * ∫ x, 1 / ‖x i - x j‖ ^ 2 * u x ^ 2 ≤ ∑ i, 180 * ueps * ∫ x, gradSqOf i u x := sum_le_sum fun i _ => by
    --> i : Fin 46;  x✝ : i ∈ univ
    --> ⊢ ∑ j < i, ueps * ∫ (x : Fin 46 → Space), 1 / ‖x i - x j‖ ^ 2 * u x ^ 2 ≤ 180 * ueps * ∫ (x : Config 46), gradSqOf i u x
    refine (sum_le_sum fun j hj => mul_le_mul_of_nonneg_left (hardy_pair hu (mem_Iio.1 hj).ne') e0.le).trans ?_
    --> ⊢ ∑ i_1 < i, ueps * (4 * ∫ (x : Config 46), gradSqOf i u x) ≤ 180 * ueps * ∫ (x : Config 46), gradSqOf i u x
    have p : 0 ≤ ueps * ∫ x, gradSqOf i u x := mul_nonneg e0.le (integral_nonneg fun _ => sum_nonneg fun _ _ => sq_nonneg _)
    have l : (i.val : ℝ) ≤ 45 := by exact_mod_cast Nat.le_of_lt_succ i.2
    rw [sum_const, Fin.card_Iio, nsmul_eq_mul]; /-> ⊢ ↑↑i * (ueps * (4 * ∫ (x : Config 46), gradSqOf i u x)) ≤ 180 * ueps * ∫ (x : Config 46), gradSqOf i u x -/ linarith [mul_le_mul_of_nonneg_right l p]
  rw [← mul_sum] at b; rw [ulam] at a ⊢; /-> a : … ≤ ((1 + 360 * ueps) * …) + …;  b : … ≤ 180 * ueps * ∑ i, ∫ (x : Config 46), gradSqOf i u x  ⊢ … ≤ (1 + 360 * ueps) * … -/ linarith
end PA
end
end

-- Module Cid
section
noncomputable section
namespace PA
open QM Finset Real

namespace Wick
open CI
variable (M : ℕ)
def op (b : Bool) (s : ℕ) (f : ℕ → ℝ) : Module.End ℝ Vec := ∑ p ∈ range M, f p • (if b then cre (2 * p + s) else ann (2 * p + s))
def vac : Vec := basis (range 46)
def cut (b : Bool) (f : ℕ → ℝ) (p : ℕ) : ℝ := if (p < 23 ↔ b) then f p else 0
def ct (b : Bool) (f g : ℕ → ℝ) : ℝ := ∑ p ∈ range M, cut b f p * g p
def dn (b : Bool) (s : Fin 2) (f : ℕ → ℝ) := op M b s (cut b f)
def on (b : Bool) (s : Fin 2) (f : ℕ → ℝ) := op M b s f
def om : Vec →ₗ[ℝ] ℝ := CI.dot (2 * M) vac
theorem om_vac (h : 23 ≤ M) : om M vac = 1 := by
  rw [om, vac, dot_basis (range_subset_range.2 (by omega))]; /-> ⊢ basis (range 46) (range 46) = 1 -/ simp [basis]
theorem adj (b s f u v) : CI.dot (2 * M) (on M b s f u) v = CI.dot (2 * M) u (on M (!b) s f v) := by
  simp only [on, op, LinearMap.sum_apply, map_sum, LinearMap.smul_apply, map_smul]
  --> ⊢ ∑ x ∈ range M, f x • ((CI.dot (2 * M)) ((if b = true then cre (2 * x + ↑s) else ann (2 * x + ↑s)) u)) v = ∑ x ∈ range M, f x • ((CI.dot (2 * M)) u) ((if (!b) = true then cre (2 * x + ↑s) else ann (2 * x + ↑s)) v)
  refine rsum_congr fun p hp => ?_
  --> p : ℕ;  hp : p < M
  --> ⊢ f p • ((CI.dot (2 * M)) ((if b = true then cre (2 * p + ↑s) else ann (2 * p + ↑s)) u)) v = f p • ((CI.dot (2 * M)) u) ((if (!b) = true then cre (2 * p + ↑s) else ann (2 * p + ↑s)) v)
  have h : 2 * p + s < 2 * M := by omega
  cases b
  --> ⊢ f p • ((CI.dot (2 * M)) ((if false = true then cre (2 * p + ↑s) else ann (2 * p + ↑s)) u)) v = f p • ((CI.dot (2 * M)) u) ((if (!false) = true then cre (2 * p + ↑s) else ann (2 * p + ↑s)) v)
  · simp only [Bool.not_false, if_true, Bool.false_eq_true, if_false]; /-> ⊢ f p • ((CI.dot (2 * M)) ((ann (2 * p + ↑s)) u)) v = f p • ((CI.dot (2 * M)) u) ((cre (2 * p + ↑s)) v) -/ rw [CI.dot_comm u, dot_cre h, CI.dot_comm]
  --> ⊢ f p • ((CI.dot (2 * M)) ((if true = true then cre (2 * p + ↑s) else ann (2 * p + ↑s)) u)) v = f p • ((CI.dot (2 * M)) u) ((if (!true) = true then cre (2 * p + ↑s) else ann (2 * p + ↑s)) v)
  · simp only [Bool.not_true, if_true, Bool.false_eq_true, if_false, dot_cre h]
theorem dn_vac (b s f) : dn M b s f vac = 0 := by
  simp only [dn, op, LinearMap.sum_apply, LinearMap.smul_apply]
  --> ⊢ ∑ x ∈ range M, cut b f x • (if b = true then cre (2 * x + ↑s) else ann (2 * x + ↑s)) vac = 0
  refine sum_eq_zero fun p _ => ?_
  --> p : ℕ;  x✝ : p ∈ range M
  --> ⊢ cut b f p • (if b = true then cre (2 * p + ↑s) else ann (2 * p + ↑s)) vac = 0
  have : 2 * p + s < 46 ↔ p < 23 := by omega
  by_cases h : p < 23 <;> cases b <;> simp only [vac, cut, h, if_true, if_false, Bool.false_eq_true, iff_self, iff_true, iff_false, not_true,
    ann_basis, cre_basis, mem_range, this, zero_smul, smul_zero]
theorem dn_on (b s f c t g v) : dn M b s f (on M c t g v) = (if b ≠ c ∧ s = t then ct M b f g else 0) • v - on M c t g (dn M b s f v) := by
  have k (p q : ℕ) : (if b then cre (2 * p + s) else ann (2 * p + s)) ((if c then cre (2 * q + t) else ann (2 * q + t)) v) +
      (if c then cre (2 * q + t) else ann (2 * q + t)) ((if b then cre (2 * p + s) else ann (2 * p + s)) v) = if p = q then if b ≠ c ∧ s = t then v else 0 else 0 := by
    have e : 2 * p + s = 2 * q + t ↔ p = q ∧ s = t := by omega
    cases b <;> cases c
    --> ⊢ (if false = true then cre (2 * p + ↑s) else ann (2 * p + ↑s)) ((if false = true then cre (2 * q + ↑t) else ann (2 * q + ↑t)) v) + (if false = true then cre (2 * q + ↑t) else ann (2 * q + ↑t)) ((if false = true then cre (2 * p + ↑s) else ann (2 * p + ↑s)) v) = if p = q then if false ≠ false ∧ s = t then v else 0 else 0
    · simp [ann_ann (2 * p + s) (2 * q + t)]
    --> ⊢ (if false = true then cre (2 * p + ↑s) else ann (2 * p + ↑s)) ((if true = true then cre (2 * q + ↑t) else ann (2 * q + ↑t)) v) + (if true = true then cre (2 * q + ↑t) else ann (2 * q + ↑t)) ((if false = true then cre (2 * p + ↑s) else ann (2 * p + ↑s)) v) = if p = q then if false ≠ true ∧ s = t then v else 0 else 0
    · simp [ann_cre, e, ite_and]
    --> ⊢ (if true = true then cre (2 * p + ↑s) else ann (2 * p + ↑s)) ((if false = true then cre (2 * q + ↑t) else ann (2 * q + ↑t)) v) + (if false = true then cre (2 * q + ↑t) else ann (2 * q + ↑t)) ((if true = true then cre (2 * p + ↑s) else ann (2 * p + ↑s)) v) = if p = q then if true ≠ false ∧ s = t then v else 0 else 0
    · simp [ann_cre, eq_comm.trans e, ite_and]
    --> ⊢ (if true = true then cre (2 * p + ↑s) else ann (2 * p + ↑s)) ((if true = true then cre (2 * q + ↑t) else ann (2 * q + ↑t)) v) + (if true = true then cre (2 * q + ↑t) else ann (2 * q + ↑t)) ((if true = true then cre (2 * p + ↑s) else ann (2 * p + ↑s)) v) = if p = q then if true ≠ true ∧ s = t then v else 0 else 0
    · simp [cre_cre (2 * p + s) (2 * q + t)]
  rw [eq_sub_iff_add_eq]
  --> ⊢ (dn M b s f) ((on M c t g) v) + (on M c t g) ((dn M b s f) v) = (if b ≠ c ∧ s = t then ct M b f g else 0) • v
  simp only [dn, on, op, LinearMap.sum_apply, LinearMap.smul_apply, map_sum, map_smul, smul_sum]
  --> ⊢ ∑ x ∈ range M, ∑ x_1 ∈ range M, g x • cut b f x_1 • (if b = true then cre (2 * x_1 + ↑s) else ann (2 * x_1 + ↑s)) ((if c = true then cre (2 * x + ↑t) else ann (2 * x + ↑t)) v) + ∑ x ∈ range M, ∑ x_1 ∈ range M, cut b f x • g x_1 • (if c = true then cre (2 * x_1 + ↑t) else ann (2 * x_1 + ↑t)) ((if b = true then cre (2 * x + ↑s) else ann (2 * x + ↑s)) v) = …
  rw [sum_comm]; simp only [← sum_add_distrib, smul_comm (g _) (cut b f _), ← smul_add, k]
  --> ⊢ (∑ x ∈ range M, ∑ x_1 ∈ range M, cut b f x • g x_1 • if x = x_1 then if b ≠ c ∧ s = t then v else 0 else 0) = …
  by_cases h : b ≠ c ∧ s = t
  --> h : b ≠ c ∧ s = t
  · simp only [if_pos h, ct, sum_smul]; /-> ⊢ (∑ x ∈ range M, ∑ x_1 ∈ range M, cut b f x • g x_1 • if x = x_1 then v else 0) = ∑ i ∈ range M, (cut b f i * g i) • v -/ exact rsum_congr fun p hp => by simp [hp, mul_smul]
  --> h : ¬(b ≠ c ∧ s = t)
  · simp only [if_neg h]; /-> ⊢ (∑ x ∈ range M, ∑ x_1 ∈ range M, cut b f x • g x_1 • if x = x_1 then 0 else 0) = 0 • v -/ simp
theorem om_on (b s f v) : om M (on M b s f v) = om M (dn M b s f v) := by
  have : on M b s f = dn M b s f + on M b s (cut (!b) f) := by
    simp only [dn, on, op, ← sum_add_distrib, ← add_smul]
    --> ⊢ (∑ p ∈ range M, f p • if b = true then cre (2 * p + ↑s) else ann (2 * p + ↑s)) = ∑ x ∈ range M, (cut b f x + cut (!b) f x) • if b = true then cre (2 * x + ↑s) else ann (2 * x + ↑s)
    exact rsum_congr fun p _ => by congr 1; /-> p : ℕ;  x✝ : p < M  ⊢ f p = cut b f p + cut (!b) f p -/ by_cases h : p < 23 <;> cases b <;> simp [cut, h]
  rw [this, LinearMap.add_apply, map_add, add_eq_left, om, CI.dot_comm, adj]
  --> ⊢ ((CI.dot (2 * M)) v) ((on M (!b) s (cut (!b) f)) vac) = 0
  exact (congrArg _ (dn_vac M (!b) s f)).trans (map_zero _)
theorem om_def (v) : CI.dot (2 * M) vac v = om M v := rfl
theorem ct_comm (b f g) : ct M b f g = ct M b g f := rsum_congr fun p _ => by unfold cut; /-> ⊢ (if p < 23 ↔ b = true then f p else 0) * g p = (if p < 23 ↔ b = true then g p else 0) * f p -/ split_ifs <;> ring
def un (p q : ℕ) : ℝ := if p = q then 1 else 0
def Occ (f : ℕ → ℝ) : Prop := ∀ p < M, ¬p < 23 → f p = 0
def Vir (f : ℕ → ℝ) : Prop := ∀ p < 23, f p = 0
def dt (f g : ℕ → ℝ) : ℝ := ∑ p ∈ range M, f p * g p
theorem dt_comm (f g) : dt M f g = dt M g f := by simp only [dt, mul_comm]
variable {M}
theorem Occ.ct {f} (h : Occ M f) (g) : ct M true f g = dt M f g ∧ ct M false f g = 0 ∧ ct M true g f = dt M g f ∧ ct M false g f = 0 := by
  rw [ct_comm M _ g, ct_comm M _ g, dt_comm M g, ← and_assoc, and_self]
  --> ⊢ Wick.ct M true f g = dt M f g ∧ Wick.ct M false f g = 0
  exact ⟨rsum_congr fun p hp => by by_cases l : p < 23 <;> simp [cut, l, h p hp],
    sum_eq_zero fun p hp => by by_cases l : p < 23 <;> simp [cut, l, h p (mem_range.1 hp)]⟩
theorem Vir.ct {f} (h : Vir f) (g) : ct M true f g = 0 ∧ ct M false f g = dt M f g ∧ ct M true g f = 0 ∧ ct M false g f = dt M g f := by
  rw [ct_comm M _ g, ct_comm M _ g, dt_comm M g, ← and_assoc, and_self]
  --> ⊢ Wick.ct M true f g = 0 ∧ Wick.ct M false f g = dt M f g
  exact ⟨sum_eq_zero fun p hp => by by_cases l : p < 23 <;> simp [cut, l, h p], rsum_congr fun p hp => by by_cases l : p < 23 <;> simp [cut, l, h p]⟩
theorem dt_un {p} (h : p < M) (f) : dt M (un p) f = f p ∧ dt M f (un p) = f p := by simp [dt, un, h]
variable (M)
def dbl (a i b j : ℕ → ℝ) : Vec := on M true 0 a (on M false 0 i (on M true 1 b (on M false 1 j vac)))
def r1 (u v : Vec) (p q : ℕ) : ℝ := ∑ σ : Fin 2, CI.dot (2 * M) (on M false σ (un p) u) (on M false σ (un q) v)
def r2 (u v : Vec) (p q r s : ℕ) : ℝ := ∑ σ : Fin 2, ∑ τ : Fin 2,
  CI.dot (2 * M) (on M false τ (un r) (on M false σ (un p) u)) (on M false τ (un s) (on M false σ (un q) v))
def S2 (h K : ℕ → ℕ → ℝ) : ℝ := ∑ p ∈ range M, ∑ q ∈ range M, h p q * K p q
def S4 (g K : ℕ → ℕ → ℕ → ℕ → ℝ) : ℝ := ∑ p ∈ range M, ∑ q ∈ range M, ∑ r ∈ range M, ∑ s ∈ range M, g p q r s * K p q r s
theorem sum_two (f : ℕ → ℝ) : ∑ p ∈ range (2 * M), f p = ∑ p ∈ range M, (f (2 * p) + f (2 * p + 1)) := by
  induction M with
  | zero => simp
  | succ m ih => rw [Nat.mul_succ, sum_range_succ, sum_range_succ, sum_range_succ, ih, add_assoc]
theorem element_eq (c) (h : ℕ → ℕ → ℝ) (g : ℕ → ℕ → ℕ → ℕ → ℝ) (u v) :
    CI.element (2 * M) (· % 2) c (fun p q => h (p / 2) (q / 2)) (fun p q r s => g (p / 2) (q / 2) (r / 2) (s / 2)) u v =
      c * CI.dot (2 * M) u v + S2 M h (r1 M u v) + S4 M g (r2 M u v) / 2 := by
  have e {p} (h : p < M) (σ) : on M false σ (un p) = ann (2 * p + σ) := by simp [on, op, un, h]
  have d (p : ℕ) : 2 * p / 2 = p ∧ (2 * p + 1) / 2 = p ∧ 2 * p % 2 = 0 ∧ (2 * p + 1) % 2 = 1 := by omega
  rw [CI.element]; congr 1; congr 1
  --> ⊢ ∑ p ∈ range (2 * M), ∑ q ∈ range (2 * M), (if p % 2 = q % 2 then h (p / 2) (q / 2) else 0) * ((CI.dot (2 * M)) ((ann p) u)) ((ann q) v) = S2 M h (r1 M u v)
  · simp only [sum_two, d, if_true, zero_ne_one, one_ne_zero, if_false, zero_mul, add_zero, zero_add, ← sum_add_distrib]
    --> ⊢ ∑ x ∈ range M, ∑ x_1 ∈ range M, (h x x_1 * ((CI.dot (2 * M)) ((ann (2 * x)) u)) ((ann (2 * x_1)) v) + h x x_1 * ((CI.dot (2 * M)) ((ann (2 * x + 1)) u)) ((ann (2 * x_1 + 1)) v)) = S2 M h (r1 M u v)
    exact rsum_congr fun p hp => rsum_congr fun q hq => by simp [r1, e hp, e hq, mul_add]
  --> ⊢ (∑ p ∈ range (2 * M), ∑ q ∈ range (2 * M), ∑ r ∈ range (2 * M), ∑ s ∈ range (2 * M), (if p % 2 = q % 2 ∧ r % 2 = s % 2 then g (p / 2) (q / 2) (r / 2) (s / 2) else 0) * ((CI.dot (2 * M)) ((ann r) ((ann p) u))) ((ann s) ((ann q) v))) / 2 = S4 M g (r2 M u v) / 2
  · congr 1
    --> ⊢ ∑ p ∈ range (2 * M), … = S4 M g (r2 M u v)
    simp only [sum_two, d, if_true, zero_ne_one, one_ne_zero, if_false, zero_mul, add_zero, zero_add, and_true, and_false, sum_const_zero, ← sum_add_distrib]
    exact rsum_congr fun p hp => rsum_congr fun q hq => rsum_congr fun r hr => rsum_congr fun s hs => by simp [r2, e hp, e hq, e hr, e hs, mul_add]
theorem mem_exc {v} (h : v ∈ sector (2 * M) (· % 2) 23 23) (s f g) : on M true s f (on M false s g v) ∈ sector (2 * M) (· % 2) 23 23 := by
  simp only [on, op, LinearMap.sum_apply, LinearMap.smul_apply, map_sum, map_smul, if_true, Bool.false_eq_true, if_false]
  --> ⊢ ∑ x ∈ range M, g x • ∑ x_1 ∈ range M, f x_1 • (cre (2 * x_1 + ↑s)) ((ann (2 * x + ↑s)) v) ∈ …
  exact Submodule.sum_mem _ fun q _ => Submodule.smul_mem _ _ (Submodule.sum_mem _ fun p hp => Submodule.smul_mem _ _
    (excite_mem h (by rw [mem_range] at hp; omega) (by omega)))
theorem mem_vac (h : 23 ≤ M) : vac ∈ sector (2 * M) (· % 2) 23 23 := basis_mem ⟨range_subset_range.2 (by omega), by decide⟩
def Pi0 (p q : ℕ) : ℝ := ct M true (un p) (un q)
/-- The two-body matrix of two one-body ones, with the weights of the direct and exchange terms. -/
def wed (x y : ℝ) (K L : ℕ → ℕ → ℝ) (p q r s : ℕ) : ℝ := x * (K p q * L r s + L p q * K r s) - y * (K p s * L r q + L p s * K r q)
def o2 (f g : ℕ → ℝ) (p q : ℕ) : ℝ := f p * g q
def dd (a i c k : ℕ → ℝ) (p q : ℕ) : ℝ := dt M i k * o2 a c p q + -dt M a c * o2 k i p q
variable {M} (hM : 23 ≤ M) {a i b j c k d l : ℕ → ℝ} (ha : Vir a) (hi : Occ M i) (hb : Vir b) (hj : Occ M j)
  (hc : Vir c) (hk : Occ M k) (hd : Vir d) (hl : Occ M l) {p q r s : ℕ} (hp : p < M) (hq : q < M) (hr : r < M) (hs : s < M)
macro "wick" "[" t:Lean.Parser.Tactic.simpLemma,* "]" : tactic => `(tactic|
  (simp only [r1, r2, dbl, Fin.sum_univ_two, adj, om_def, Bool.not_true, Bool.not_false]
   simp only [om_on, dn_on, dn_vac, map_sub, map_neg, map_smul, map_zero, ne_eq, Bool.false_eq_true, Bool.true_eq_false, not_false_eq_true,
     not_true_eq_false, and_true, and_false, false_and, Fin.zero_eq_one_iff, Fin.one_eq_zero_iff, Nat.reduceEqDiff, if_true, if_false, zero_smul, zero_sub, sub_zero, smul_zero, neg_zero,
     smul_eq_mul, wed, dd, o2, Pi0, $t,*]
   try ring))
include hM in
theorem w00 : CI.dot (2 * M) vac vac = 1 ∧ r1 M vac vac p q = 2 * Pi0 M p q ∧ r2 M vac vac p q r s = wed 2 1 (Pi0 M) (Pi0 M) p q r s := by
  refine ⟨om_vac M hM, ?_, ?_⟩ <;> wick [om_vac M hM]
include hM ha hi hb hj hp hq hr hs in
theorem w10 : CI.dot (2 * M) (dbl M a i b j) vac = 0 ∧ r1 M (dbl M a i b j) vac p q = 0 ∧
    r2 M (dbl M a i b j) vac p q r s = wed 1 0 (o2 a i) (o2 b j) p q r s := by
  refine ⟨?_, ?_, ?_⟩ <;> wick [om_vac M hM, ha.ct, hb.ct, hi.ct, hj.ct, dt_un hp, dt_un hq, dt_un hr, dt_un hs]
set_option maxHeartbeats 4000000 in
include hM ha hi hb hj hc hk hd hl hp hq hr hs in
theorem w11 : CI.dot (2 * M) (dbl M a i b j) (dbl M c k d l) = dt M i k * dt M a c * (dt M j l * dt M b d) ∧
    r1 M (dbl M a i b j) (dbl M c k d l) p q = 2 * (dt M i k * dt M a c * (dt M j l * dt M b d)) * Pi0 M p q +
      dt M j l * dt M b d * dd M a i c k p q + dt M i k * dt M a c * dd M b j d l p q ∧
    r2 M (dbl M a i b j) (dbl M c k d l) p q r s = dt M i k * dt M a c * (dt M j l * dt M b d) * wed 2 1 (Pi0 M) (Pi0 M) p q r s +
      dt M j l * dt M b d * (wed 2 1 (Pi0 M) (dd M a i c k) p q r s + wed 1 1 (o2 a i) (o2 k c) p q r s) +
      dt M i k * dt M a c * (wed 2 1 (Pi0 M) (dd M b j d l) p q r s + wed 1 1 (o2 b j) (o2 l d) p q r s) +
      wed 1 0 (dd M a i c k) (dd M b j d l) p q r s := by
  refine ⟨?_, ?_, ?_⟩ <;> wick [om_vac M hM, ha.ct, hb.ct, hi.ct, hj.ct, hc.ct, hd.ct, hk.ct, hl.ct, dt_un hp, dt_un hq, dt_un hr, dt_un hs]
end Wick

theorem ip_zero {f : Fn} (h : ip f f = 0) : f = 0 := by
  have := (integral_eq_zero_iff_of_nonneg (fun x => mul_self_nonneg (f x)) (f * f).t.integrable).1 h
  --> this : (fun x => f.f x * f.f x) =ᵐ[volume] 0
  ext x; /-> x : Space  ⊢ f.f x = TF.f 0 x -/ exact mul_self_eq_zero.1 (congrFun ((Continuous.ae_eq_iff_eq volume (f * f).t.continuous continuous_const).1 this) x)
def inWall : Submodule ℝ Fn where
  carrier := {f | ∀ x ∉ region, f x = 0}
  add_mem' a b x h := by simp [a x h, b x h]
  zero_mem' _ _ := rfl
  smul_mem' c _ a x h := by simp [a x h]
structure Onb (M : ℕ) (φ : ℕ → Fn) : Prop where
  wall : ∀ i < M, φ i ∈ inWall
  on : ∀ i < M, ∀ j < M, ip (φ i) (φ j) = if i = j then 1 else 0
theorem Onb.coef {M φ} (h : Onb M φ) {p} (hp : p < M) (c) : ip (φ p) (lc M c φ) = c p := by
  rw [lc_right, dot_congr (h.on p hp)]; /-> ⊢ (∑ i ∈ range M, c i * if p = i then 1 else 0) = c p -/ simp [hp]
theorem Onb.extend {n φ} (h : Onb n φ) {ι : Type} (I : Finset ι) (a : ι → Fn) (w : ∀ g, a g ∈ inWall) :
    ∃ M χ, n ≤ M ∧ Onb M χ ∧ (∀ i < n, χ i = φ i) ∧ ∀ g ∈ I, ∃ c, a g = lc M c χ := by
  classical
  induction I using Finset.induction with
  --> ⊢ ∃ M χ, n ≤ M ∧ Onb M χ ∧ (∀ i < n, χ i = φ i) ∧ ∀ g ∈ ∅, ∃ c, a g = lc M c χ
  | empty => exact ⟨n, φ, le_rfl, h, fun _ _ => rfl, by simp⟩
  | insert g I _ ih =>
    --> g : ι;  a✝ : g ∉ I;  ih : ∃ M χ, n ≤ M ∧ Onb M χ ∧ (∀ i < n, χ i = φ i) ∧ ∀ g ∈ I, ∃ c, a g = lc M c χ
    --> ⊢ ∃ M χ, n ≤ M ∧ Onb M χ ∧ (∀ i < n, χ i = φ i) ∧ ∀ g_1 ∈ insert g I, ∃ c, a g_1 = lc M c χ
    obtain ⟨M, χ, l, o, e, s⟩ := ih
    --> M : ℕ;  χ : ℕ → Fn;  l : n ≤ M;  o : Onb M χ;  e : ∀ i < n, χ i = φ i
    --> s : ∀ g ∈ I, ∃ c, a g = lc M c χ
    obtain ⟨v, hv⟩ : ∃ v, v = a g - lc M (fun p => ip (χ p) (a g)) χ := ⟨_, rfl⟩
    rcases (ip_nonneg v).eq_or_lt with z | z
    --> z : 0 = (ip v) v
    · exact ⟨M, χ, l, o, e, forall_mem_insert _ _ _ |>.2 ⟨⟨_, sub_eq_zero.1 (hv ▸ ip_zero z.symm)⟩, s⟩⟩
    --> z : 0 < (ip v) v
    have ov {p} (hp : p < M) : ip (χ p) v = 0 := by rw [hv, map_sub, o.coef hp, sub_self]
    have sp := sqrt_pos.2 z
    --> sp : 0 < √((ip v) v)
    have k (c t) : lc (M + 1) (fun p => if p < M then c p else t) (fun p => if p < M then χ p else (√(ip v v))⁻¹ • v) = lc M c χ + t • (√(ip v v))⁻¹ • v := by
      rw [lc, sum_range_succ]; congr 1; /-> ⊢ (∑ x ∈ range M, (if x < M then c x else t) • if x < M then χ x else (√((ip v) v))⁻¹ • v) = lc M c χ -/ exacts [rsum_congr fun p hp => by simp only [if_pos hp], by simp]
    refine ⟨M + 1, fun p => if p < M then χ p else (√(ip v v))⁻¹ • v, by omega, ⟨fun i _ => ?_, fun i hi j hj => ?_⟩,
      fun i hi => (if_pos (by omega)).trans (e i hi), forall_mem_insert _ _ _ |>.2 ⟨⟨_, Eq.trans ?_ (k (fun p => ip (χ p) (a g)) √(ip v v)).symm⟩, fun g hg => ?_⟩⟩
    --> i : ℕ;  x✝ : i < M + 1  ⊢ (if i < M then χ i else (√((ip v) v))⁻¹ • v) ∈ inWall
    · split_ifs with c
      --> c : i < M  ⊢ χ i ∈ inWall
      · exact o.wall i c
      --> c : ¬i < M  ⊢ (√((ip v) v))⁻¹ • v ∈ inWall
      exact Submodule.smul_mem _ _ (hv ▸ Submodule.sub_mem _ (w g) (Submodule.sum_mem _ fun p hp => Submodule.smul_mem _ _ (o.wall p (mem_range.1 hp))))
    --> i : ℕ;  hi : i < M + 1;  j : ℕ;  hj : j < M + 1
    --> ⊢ (ip (if i < M then χ i else (√((ip v) v))⁻¹ • v)) (if j < M then χ j else (√((ip v) v))⁻¹ • v) = if i = j then 1 else 0
    · by_cases a : i < M <;> by_cases b : j < M
      --> w : ∀ (g : ι), a✝¹ g ∈ inWall;  s : ∀ g ∈ I, ∃ c, a✝¹ g = lc M c χ
      --> hv : v = a✝¹ g - lc M (fun p => (ip (χ p)) (a✝¹ g)) χ;  a : i < M;  b : j < M
      · simp only [a, b, if_true, o.on i a j b]
      --> w : ∀ (g : ι), a✝¹ g ∈ inWall;  s : ∀ g ∈ I, ∃ c, a✝¹ g = lc M c χ
      --> hv : v = a✝¹ g - lc M (fun p => (ip (χ p)) (a✝¹ g)) χ;  a : i < M;  b : ¬j < M
      · simp [a, b, ov a, show i ≠ j by omega]
      --> w : ∀ (g : ι), a✝¹ g ∈ inWall;  s : ∀ g ∈ I, ∃ c, a✝¹ g = lc M c χ
      --> hv : v = a✝¹ g - lc M (fun p => (ip (χ p)) (a✝¹ g)) χ;  a : ¬i < M;  b : j < M
      · simp [a, b, ip_comm v (χ j), ov b, show i ≠ j by omega]
      --> w : ∀ (g : ι), a✝¹ g ∈ inWall;  s : ∀ g ∈ I, ∃ c, a✝¹ g = lc M c χ
      --> hv : v = a✝¹ g - lc M (fun p => (ip (χ p)) (a✝¹ g)) χ;  a : ¬i < M;  b : ¬j < M
      · simp [b, show i = j by omega]; field_simp; /-> ⊢ (ip v) v = √((ip v) v) ^ 2 -/ exact (sq_sqrt z.le).symm
    --> ⊢ a g = lc M (fun p => (ip (χ p)) (a g)) χ + √((ip v) v) • (√((ip v) v))⁻¹ • v
    · rw [smul_inv_smul₀ sp.ne', hv]; /-> ⊢ a g = lc M (fun p => (ip (χ p)) (a g)) χ + (a g - lc M (fun p => (ip (χ p)) (a g)) χ) -/ abel
    --> a✝ : g✝ ∉ I;  hv : v = a g✝ - lc M (fun p => (ip (χ p)) (a g✝)) χ;  hg : g ∈ I
    --> ⊢ ∃ c, a g = lc (M + 1) c fun p => if p < M then χ p else (√((ip v) v))⁻¹ • v
    · obtain ⟨c, hc⟩ := s g hg
      --> c : ℕ → ℝ;  hc : a g = lc M c χ
      exact ⟨_, Eq.trans (by simpa using hc) (k c 0).symm⟩

section
open Wick
variable (c : ℝ) (h B : BF Fn) (φ : ℕ → Fn)
def rho0 : Fn := ∑ m ∈ range 23, φ m * φ m
def EHF : ℝ := c + 2 * ∑ m ∈ range 23, h (φ m) (φ m) + 2 * B (rho0 φ) (rho0 φ) - ∑ m ∈ range 23, ∑ n ∈ range 23, B (φ m * φ n) (φ m * φ n)
def fock (f g : Fn) : ℝ := h f g + 2 * B (rho0 φ) (f * g) - ∑ m ∈ range 23, B (f * φ m) (g * φ m)
def hA (a i b j : Fn) : ℝ := ip i j * fock h B φ a b - ip a b * fock h B φ j i + B (a * i) (j * b) - B (a * b) (j * i)
def hD (a i b j : Fn) : Fn := ip i j • (a * b) - ip a b • (j * i)
variable {c h B φ}
set_option maxHeartbeats 2000000 in
/-- A determinant and its double excitations of opposite spins. -/
theorem exists_cid (o : Onb 23 φ) {ι : Type} (I : Finset ι) (t : ι → ℝ) (a b : ι → Fn) (i j : ι → ℕ) (wa : ∀ g, a g ∈ inWall) (wb : ∀ g, b g ∈ inWall)
    (hi : ∀ g ∈ I, i g < 23 ∧ j g < 23) (ha : ∀ g, ∀ m < 23, ip (φ m) (a g) = 0 ∧ ip (φ m) (b g) = 0) :
    ∃ ψ : Config 46 → ℝ, Trial ψ ∧ Pauli 23 ψ ∧ (∀ x, ψ x ≠ 0 → ∀ i, x i ∈ region) ∧
      ∀ (Q : (Config 46 → ℝ) → (Config 46 → ℝ) → ℝ) (c : ℝ) (h' g' : Orbital → Orbital → ℝ) (h B : BF Fn), Elements Q c h' g' →
      (∀ f g : Fn, h' f.f g.f = h f g) → (∀ f g : Fn, g' f.f g.f = B f g) → (∀ f g, B f g = B g f) → (∀ u v, Q u v = Q v u) →
      Q ψ ψ = EHF c h B φ + 2 * ∑ g ∈ I, t g * B (a g * φ (i g)) (b g * φ (j g)) + ∑ g ∈ I, ∑ k ∈ I, t g *
        (ip (φ (i g)) (φ (i k)) * ip (a g) (a k) * (ip (φ (j g)) (φ (j k)) * ip (b g) (b k)) * EHF c h B φ +
          ip (φ (j g)) (φ (j k)) * ip (b g) (b k) * hA h B φ (a g) (φ (i g)) (a k) (φ (i k)) +
          ip (φ (i g)) (φ (i k)) * ip (a g) (a k) * hA h B φ (b g) (φ (j g)) (b k) (φ (j k)) +
          B (hD (a g) (φ (i g)) (a k) (φ (i k))) (hD (b g) (φ (j g)) (b k) (φ (j k)))) * t k := by
  obtain ⟨M, χ, hM, ob, e, sp⟩ := o.extend (I.disjSum I) (Sum.elim a b) (Sum.forall.2 ⟨wa, wb⟩)
  --> M : ℕ;  χ : ℕ → Fn;  hM : 23 ≤ M;  ob : Onb M χ;  e : ∀ i < 23, χ i = φ i
  --> sp : ∀ g ∈ I.disjSum I, ∃ c, Sum.elim a b g = lc M c χ
  obtain ⟨co, hco⟩ : ∃ co : Fn → ℕ → ℝ, ∀ f p, co f p = ip (χ p) f := ⟨_, fun _ _ => rfl⟩
  have rep {f} (h : ∃ c, f = lc M c χ) : lc M (co f) χ = f := by
    obtain ⟨c, rfl⟩ := h; /-> c : ℕ → ℝ  ⊢ lc M (co (lc M c χ)) χ = lc M c χ -/ exact rsum_congr fun p hp => by rw [hco, ob.coef hp]
  have cφ {m p} (hm : m < 23) (hp : p < M) : co (φ m) p = un m p := by rw [hco, ← e m hm, ip_comm, ob.on m (by omega) p hp]; /-> ⊢ (if m = p then 1 else 0) = un m p -/ rfl
  have Rφ {m} (hm : m < 23) : lc M (co (φ m)) χ = φ m := rep ⟨un m, by simp [lc, un, show m < M by omega, e m hm]⟩
  have Ra {g} (hg : g ∈ I) : lc M (co (a g)) χ = a g := rep (sp (.inl g) (by simpa))
  have Rb {g} (hg : g ∈ I) : lc M (co (b g)) χ = b g := rep (sp (.inr g) (by simpa))
  have Oφ {m} (hm : m < 23) : Occ M (co (φ m)) := fun p hp l => by rw [cφ hm hp, un, if_neg (by omega)]
  have Va (g) : Vir (co (a g)) := fun p hp => by rw [hco, e p hp, (ha g p hp).1]
  have Vb (g) : Vir (co (b g)) := fun p hp => by rw [hco, e p hp, (ha g p hp).2]
  have D (f g) : dt M f g = ip (lc M f χ) (lc M g χ) := by rw [lc_left]; /-> ⊢ dt M f g = ∑ i ∈ range M, f i * (ip (χ i)) (lc M g χ) -/ exact dot_congr fun p hp => (ob.coef hp g).symm
  have so := CI.SpinOrbitals.interleave (M := M) (φ := fun _ p => (χ p).f) fun _ _ => ⟨fun i _ => (χ i).t, ob.on⟩
  --> so : CI.SpinOrbitals (2 * M) (fun x => x % 2) fun p => (χ (p / 2)).f
  let X (g) := dbl M (co (a g)) (co (φ (i g))) (co (b g)) (co (φ (j g)))
  have mX (g) : X g ∈ CI.sector (2 * M) (· % 2) 23 23 := mem_exc M (mem_exc M (mem_vac M hM) _ _ _) _ _ _
  let Y (g : Option ι) := g.elim vac X
  have mY : ∑ g ∈ insertNone I, g.elim 1 t • Y g ∈ CI.sector (2 * M) (· % 2) 23 23 :=
    Submodule.sum_mem _ fun g _ => Submodule.smul_mem _ _ (by cases g; /-> x✝ : none ∈ insertNone I  ⊢ Y none ∈ CI.sector (2 * M) (fun x => x % 2) 23 23 -/ exacts [mem_vac M hM, mX _])
  refine ⟨CI.wave 46 23 (2 * M) (· % 2) (fun p => (χ (p / 2)).f) (∑ g ∈ insertNone I, g.elim 1 t • Y g), CI.trial_wave so, CI.pauli_wave, fun x hx k => ?_, ?_⟩
  --> x : Config 46
  --> hx : CI.wave 46 23 (2 * M) (fun x => x % 2) (fun p => (χ (p / 2)).f) (∑ g ∈ insertNone I, g.elim 1 t • Y g) x ≠ 0
  --> k : Fin 46  ⊢ x k ∈ region
  · by_contra out
    --> out : x k ∉ region  ⊢ False
    refine hx (sum_eq_zero fun A _ => ?_)
    --> A : CI.Listed 46 23 (2 * M) fun x => x % 2;  x✝ : A ∈ univ
    --> ⊢ (∑ g ∈ insertNone I, g.elim 1 t • Y g) ↑A * CI.ket ⋯.choose ↑A * slater 23 (fun i => (fun p => (χ (p / 2)).f) (⋯.choose i)) x = 0
    rw [slater, Matrix.det_eq_zero_of_row_eq_zero k fun l => ?_, zero_div, mul_zero]
    --> l : Fin 46
    --> ⊢ Matrix.of (fun i k => sameSpin 23 i k * (fun p => (χ (p / 2)).f) (⋯.choose k) (x i)) k l = 0
    have := A.2.choose_spec.1.1 l
    --> this : ⋯.choose l < 2 * M
    exact mul_eq_zero_of_right _ (ob.wall _ (by omega) _ out)
  --> ⊢ ∀ (Q : …) (c : ℝ) (h' g' : Orbital → Orbital → ℝ) (h B : BF Fn), Elements Q c h' g' → … → … → (∀ (f g : Fn), (B f) g = (B g) f) → … → Q (CI.wave 46 23 (2 * M) (fun x => x % 2) (fun p => (χ (p / 2)).f) (∑ g ∈ insertNone I, g.elim 1 t • Y g)) (CI.wave 46 23 (2 * M) (fun x => x % 2) (fun p => (χ (p / 2)).f) (∑ g ∈ insertNone I, g.elim 1 t • Y g)) = …
  intro Q c h' g' h B El eh eB sB sQ
  --> Q : (Config 46 → ℝ) → (Config 46 → ℝ) → ℝ;  c : ℝ;  h' g' : Orbital → Orbital → ℝ;  h B : BF Fn
  --> El : Elements Q c h' g';  eh : ∀ (f g : Fn), h' f.f g.f = (h f) g
  --> eB : ∀ (f g : Fn), g' f.f g.f = (B f) g;  sB : ∀ (f g : Fn), (B f) g = (B g) f
  --> sQ : ∀ (u v : Config 46 → ℝ), Q u v = Q v u
  let H (p q) := h (χ p) (χ q)
  let G (p q r s) := B (χ p * χ q) (χ r * χ s)
  let EE := CI.element (2 * M) (· % 2) c (fun p q => H (p / 2) (q / 2)) (fun p q r s => G (p / 2) (q / 2) (r / 2) (s / 2))
  have QE {u v} (hu : u ∈ CI.sector (2 * M) (· % 2) 23 23) (hv : v ∈ CI.sector (2 * M) (· % 2) 23 23) :=
    (CI.element_wave (N := 46) El so rfl hu hv).trans (show _ = EE u v by
      simp only [EE, H, G, ← eh, ← eB]; /-> ⊢ … = CI.element (2 * M) (fun x => x % 2) c (fun p q => h' (χ (p / 2)).f (χ (q / 2)).f) (fun p q r s => g' (χ (p / 2) * χ (q / 2)).f (χ (r / 2) * χ (s / 2)).f) u v -/ rfl)
  --> QE : ∀ {u v : CI.Vec}, u ∈ CI.sector (2 * M) (fun x => x % 2) 23 23 → v ∈ CI.sector (2 * M) (fun x => x % 2) 23 23 → Q (CI.wave 46 23 (2 * M) (fun x => x % 2) (fun p => (χ (p / 2)).f) u) (CI.wave 46 23 (2 * M) (fun x => x % 2) (fun p => (χ (p / 2)).f) v) = EE u v
  have a2 (K L) : S2 M H (fun p q => K p q + L p q) = S2 M H K + S2 M H L := by simp only [S2, mul_add, sum_add_distrib]
  have m2 (x K) : S2 M H (fun p q => x * K p q) = x * S2 M H K := by simp only [S2, mul_sum, mul_left_comm x]
  have a4 (K L) : S4 M G (fun p q r s => K p q r s + L p q r s) = S4 M G K + S4 M G L := by simp only [S4, mul_add, sum_add_distrib]
  have m4 (x K) : S4 M G (fun p q r s => x * K p q r s) = x * S4 M G K := by simp only [S4, mul_sum, mul_left_comm x]
  have s4 (K : ℕ → ℕ → ℕ → ℕ → ℕ → ℝ) : S4 M G (fun p q r s => ∑ m ∈ range 23, K m p q r s) = ∑ m ∈ range 23, S4 M G (K m) := by
    simp only [S4, mul_sum, sum_comm (t := range 23)]
  have c2 {K L} (e : ∀ p < M, ∀ q < M, K p q = L p q) : S2 M H K = S2 M H L := rsum_congr fun p hp => dot_congr (e p hp)
  have c4 {K L} (e : ∀ p < M, ∀ q < M, ∀ r < M, ∀ s < M, K p q r s = L p q r s) : S4 M G K = S4 M G L :=
    rsum_congr fun p hp => rsum_congr fun q hq => rsum_congr fun r hr => dot_congr (e p hp q hq r hr)
  have t2 (u v) : S2 M H (o2 u v) = h (lc M u χ) (lc M v χ) := by
    rw [lc_lc]; simp only [mul_sum]; /-> ⊢ S2 M H (o2 u v) = ∑ x ∈ range M, ∑ i ∈ range M, u x * (v i * (h (χ x)) (χ i)) -/ exact rsum_congr fun _ _ => rsum_congr fun _ _ => by simp only [o2, H]; /-> x✝² : x✝³ < M;  x✝ : x✝¹ < M  ⊢ (h (χ x✝³)) (χ x✝¹) * (u x✝³ * v x✝¹) = u x✝³ * (v x✝¹ * (h (χ x✝³)) (χ x✝¹)) -/ ring
  have t4 (u v w z) : S4 M G (fun p q r s => u p * (v q * (w r * z s))) = B (lc M u χ * lc M v χ) (lc M w χ * lc M z χ) := by
    have k (u v) : lc M u χ * lc M v χ = lc M u fun p => lc M v fun q => χ p * χ q := by
      simp only [lc]; rw [TF.sum_mul]; simp only [TF.smul_mul]; /-> ⊢ ∑ x ∈ range M, u x • (χ x * ∑ i ∈ range M, v i • χ i) = ∑ x ∈ range M, u x • ∑ x_1 ∈ range M, v x_1 • (χ x * χ x_1) -/ simp only [TF.mul_sum, TF.mul_smul]
    rw [k, k]; simp only [lc_left]; simp only [lc_right, mul_sum]
    --> ⊢ … = ∑ x ∈ range M, ∑ x_1 ∈ range M, ∑ x_2 ∈ range M, ∑ i ∈ range M, u x * (v x_1 * (w x_2 * (z i * (B (χ x * χ x_1)) (χ x_2 * χ i))))
    exact rsum_congr fun _ _ => rsum_congr fun _ _ => rsum_congr fun _ _ => rsum_congr fun _ _ => by simp only [G]; /-> x✝⁶ : x✝⁷ < M;  x✝⁴ : x✝⁵ < M;  x✝² : x✝³ < M;  x✝ : x✝¹ < M  ⊢ (B (χ x✝⁷ * χ x✝⁵)) (χ x✝³ * χ x✝¹) * (u x✝⁷ * (v x✝⁵ * (w x✝³ * z x✝¹))) = u x✝⁷ * (v x✝⁵ * (w x✝³ * (z x✝¹ * (B (χ x✝⁷ * χ x✝⁵)) (χ x✝³ * χ x✝¹)))) -/ ring
  have oo (x y u v w z) : S4 M G (wed x y (o2 u v) (o2 w z)) =
      2 * (x * B (lc M u χ * lc M v χ) (lc M w χ * lc M z χ) - y * B (lc M u χ * lc M z χ) (lc M w χ * lc M v χ)) := by
    rw [c4 (L := fun p q r s => x * (u p * (v q * (w r * z s)) + w p * (z q * (u r * v s))) + -y * (u p * (z q * (w r * v s)) + w p * (v q * (u r * z s))))
      (by intros; simp only [wed, o2]; ring), a4, m4, m4, a4, a4, t4, t4, t4, t4, sB (lc M w χ * _), sB (lc M w χ * _)]; /-> ⊢ x * (… + (B (lc M u χ * lc M v χ)) (lc M w χ * lc M z χ)) + -y * (… + (B (lc M u χ * lc M z χ)) (lc M w χ * lc M v χ)) = 2 * (x * (B (lc M u χ * lc M v χ)) (lc M w χ * lc M z χ) - y * (B (lc M u χ * lc M z χ)) (lc M w χ * lc M v χ)) -/ ring
  have P {p q} (hp : p < M) (hq : q < M) : Pi0 M p q = ∑ m ∈ range 23, o2 (co (φ m)) (co (φ m)) p q := by
    rw [rsum_congr fun m hm => by rw [o2, cφ hm hp, cφ hm hq]]; /-> ⊢ Pi0 M p q = ∑ i ∈ range 23, un i p * un i q -/ simp [Pi0, ct, cut, un, hq, eq_comm]
  have p2 : S2 M H (Pi0 M) = ∑ m ∈ range 23, h (φ m) (φ m) := by
    rw [c2 fun p hp q hq => P hp hq]; simp only [S2, mul_sum, sum_comm (t := range 23)]
    --> ⊢ ∑ y ∈ range 23, ∑ x ∈ range M, ∑ x_1 ∈ range M, H x x_1 * o2 (co (φ y)) (co (φ y)) x x_1 = ∑ m ∈ range 23, (h (φ m)) (φ m)
    exact rsum_congr fun m hm => (t2 _ _).trans (by rw [Rφ hm])
  have pl (L) : S4 M G (wed 2 1 (Pi0 M) L) = ∑ m ∈ range 23, S4 M G (wed 2 1 L (o2 (co (φ m)) (co (φ m)))) := by
    rw [← s4]; refine c4 fun p hp q hq r hr s hs => ?_
    --> p : ℕ;  hp : p < M;  q : ℕ;  hq : q < M;  r : ℕ;  hr : r < M;  s : ℕ;  hs : s < M
    --> ⊢ wed 2 1 (Pi0 M) L p q r s = ∑ m ∈ range 23, wed 2 1 L (o2 (co (φ m)) (co (φ m))) p q r s
    simp only [wed, P hp hq, P hr hs, P hp hs, P hr hq, sum_sub_distrib, sum_add_distrib, ← mul_sum, ← sum_mul]; ring
  have po (u v) : S4 M G (wed 2 1 (Pi0 M) (o2 u v)) = 2 * (fock h B φ (lc M u χ) (lc M v χ) - h (lc M u χ) (lc M v χ)) := by
    rw [pl, rsum_congr fun m hm => by rw [oo, Rφ hm, sB, TF.mul_comm (φ m) (lc M v χ)]]
    --> ⊢ ∑ i ∈ range 23, 2 * (2 * (B (φ i * φ i)) (lc M u χ * lc M v χ) - 1 * (B (lc M u χ * φ i)) (lc M v χ * φ i)) = …
    simp only [fock, rho0, LinearMap.map_sum₂, sum_sub_distrib, ← mul_sum]; /-> ⊢ 2 * (2 * ∑ i ∈ range 23, … - 1 * ∑ i ∈ range 23, …) = 2 * ((h (lc M u χ)) (lc M v χ) + 2 * ∑ i ∈ range 23, (B (φ i * φ i)) (lc M u χ * lc M v χ) - ∑ m ∈ range 23, (B (lc M u χ * φ m)) (lc M v χ * φ m) - (h (lc M u χ)) (lc M v χ)) -/ ring
  have dr (x y K a i c k) : S4 M G (wed x y K (dd M a i c k)) = dt M i k * S4 M G (wed x y K (o2 a c)) + -dt M a c * S4 M G (wed x y K (o2 k i)) := by
    rw [← m4, ← m4, ← a4]; /-> ⊢ S4 M G (wed x y K (dd M a i c k)) = S4 M G fun p q r s => dt M i k * wed x y K (o2 a c) p q r s + -dt M a c * wed x y K (o2 k i) p q r s -/ exact c4 (by intros; simp only [wed, dd]; /-> wa : ∀ (g : ι), a✝⁴ g ∈ inWall;  ha : ∀ (g : ι), ∀ m < 23, (ip (φ m)) (a✝⁴ g) = 0 ∧ (ip (φ m)) (b g) = 0;  sp : ∀ g ∈ I.disjSum I, ∃ c, Sum.elim a✝⁴ b g = lc M c χ;  Ra : ∀ {g : ι}, g ∈ I → lc M (co (a✝⁴ g)) χ = a✝⁴ g;  Va : ∀ (g : ι), Vir (co (a✝⁴ g));  a✝³ : p✝ < M;  a✝² : q✝ < M;  a✝¹ : r✝ < M;  a✝ : s✝ < M  ⊢ (long) -/ ring)
  have dl (x y K a i c k) : S4 M G (wed x y (dd M a i c k) K) = dt M i k * S4 M G (wed x y (o2 a c) K) + -dt M a c * S4 M G (wed x y (o2 k i) K) := by
    rw [← m4, ← m4, ← a4]; /-> ⊢ S4 M G (wed x y (dd M a i c k) K) = S4 M G fun p q r s => dt M i k * wed x y (o2 a c) K p q r s + -dt M a c * wed x y (o2 k i) K p q r s -/ exact c4 (by intros; simp only [wed, dd]; ring)
  have d2 (a i c k) : S2 M H (dd M a i c k) = dt M i k * S2 M H (o2 a c) + -dt M a c * S2 M H (o2 k i) := by rw [← m2, ← m2, ← a2]; /-> ⊢ S2 M H (dd M a i c k) = S2 M H fun p q => dt M i k * o2 a c p q + -dt M a c * o2 k i p q -/ rfl
  have z : 0 < M := by omega
  have E00 : EE vac vac = EHF c h B φ := by
    simp only [EE]
    --> ⊢ CI.element (2 * M) (fun x => x % 2) c (fun p q => H (p / 2) (q / 2)) (fun p q r s => G (p / 2) (q / 2) (r / 2) (s / 2)) vac vac = EHF c h B φ
    rw [element_eq, (w00 (p := 0) (q := 0) (r := 0) (s := 0) hM).1, c2 fun p _ q _ => (w00 (r := 0) (s := 0) hM).2.1, c4 fun p _ q _ r _ s _ => (w00 hM).2.2,
      m2, p2, pl, rsum_congr (f := fun m => S4 M G _) fun m hm => by rw [po, Rφ hm]]
    --> ⊢ c * 1 + 2 * ∑ m ∈ range 23, (h (φ m)) (φ m) + (∑ i ∈ range 23, 2 * (fock h B φ (φ i) (φ i) - (h (φ i)) (φ i))) / 2 = EHF c h B φ
    simp only [fock, EHF, sum_sub_distrib, sum_add_distrib, ← mul_sum, ← map_sum (B (rho0 φ))]; rw [← rho0]; /-> ⊢ … + 2 * (∑ m ∈ range 23, (h (φ m)) (φ m) + 2 * (B (rho0 φ)) (rho0 φ) - ∑ x ∈ range 23, ∑ m ∈ range 23, (B (φ x * φ m)) (φ x * φ m) - ∑ m ∈ range 23, (h (φ m)) (φ m)) / 2 = c + 2 * ∑ m ∈ range 23, (h (φ m)) (φ m) + 2 * (B (rho0 φ)) (rho0 φ) - ∑ x ∈ range 23, ∑ m ∈ range 23, (B (φ x * φ m)) (φ x * φ m) -/ ring
  have E10 (g) (hg : g ∈ I) : EE (X g) vac = B (a g * φ (i g)) (b g * φ (j g)) := by
    have w := @w10 M hM _ _ _ _ (Va g) (Oφ (hi g hg).1) (Vb g) (Oφ (hi g hg).2)
    --> w : ∀ {p q r s : ℕ}, p < M → q < M → r < M → s < M → ((CI.dot (2 * M)) (dbl M (co (a g)) (co (φ (i g))) (co (b g)) (co (φ (j g))))) vac = 0 ∧ r1 M (dbl M (co (a g)) (co (φ (i g))) (co (b g)) (co (φ (j g)))) vac p q = 0 ∧ r2 M (dbl M (co (a g)) (co (φ (i g))) (co (b g)) (co (φ (j g)))) vac p q r s = wed 1 0 (o2 (co (a g)) (co (φ (i g)))) (o2 (co (b g)) (co (φ (j g)))) p q r s
    simp only [EE, X]
    --> ⊢ CI.element (2 * M) (fun x => x % 2) c (fun p q => H (p / 2) (q / 2)) (fun p q r s => G (p / 2) (q / 2) (r / 2) (s / 2)) (dbl M (co (a g)) (co (φ (i g))) (co (b g)) (co (φ (j g)))) vac = (B (a g * φ (i g))) (b g * φ (j g))
    rw [element_eq, (w z z z z).1, c2 fun p hp q hq => (w hp hq z z).2.1, c4 fun p hp q hq r hr s hs => (w hp hq hr hs).2.2, oo,
      Ra hg, Rb hg, Rφ (hi g hg).1, Rφ (hi g hg).2]
    --> ⊢ (c * 0 + S2 M H fun p q => 0) + 2 * (1 * (B (a g * φ (i g))) (b g * φ (j g)) - 0 * (B (a g * φ (j g))) (b g * φ (i g))) / 2 = (B (a g * φ (i g))) (b g * φ (j g))
    simp [S2]
  rw [QE mY mY]; simp only [EE]; rw [CI.element_sum]
  --> ⊢ ∑ i ∈ insertNone I, ∑ j ∈ insertNone I, i.elim 1 t * CI.element (2 * M) (fun x => x % 2) c (fun p q => H (p / 2) (q / 2)) (fun p q r s => G (p / 2) (q / 2) (r / 2) (s / 2)) (Y i) (Y j) * j.elim 1 t = …
  change ∑ g ∈ insertNone I, ∑ k ∈ insertNone I, g.elim 1 t * EE (Y g) (Y k) * k.elim 1 t = _
  --> ⊢ ∑ g ∈ insertNone I, ∑ k ∈ insertNone I, g.elim 1 t * EE (Y g) (Y k) * k.elim 1 t = …
  simp only [sum_insertNone, Y, Option.elim, one_mul, mul_one, E00]
  --> ⊢ EHF c h B φ + ∑ x ∈ I, EE vac (X x) * t x + ∑ x ∈ I, (t x * EE (X x) vac + ∑ x_1 ∈ I, t x * EE (X x) (X x_1) * t x_1) = …
  rw [sum_add_distrib, ← add_assoc, two_mul, ← add_assoc]; congr 1; congr 1; congr 1
  --> ⊢ ∑ x ∈ I, EE vac (X x) * t x = ∑ g ∈ I, t g * (B (a g * φ (i g))) (b g * φ (j g))
  · exact sum_congr rfl fun g hg => by rw [← QE (mem_vac M hM) (mX g), sQ, QE (mX g) (mem_vac M hM), E10 g hg, mul_comm]
  --> ⊢ ∑ x ∈ I, t x * EE (X x) vac = ∑ g ∈ I, t g * (B (a g * φ (i g))) (b g * φ (j g))
  · exact sum_congr rfl fun g hg => by rw [E10 g hg]
  --> ⊢ ∑ x ∈ I, … = …
  refine sum_congr rfl fun g hg => sum_congr rfl fun k hk => ?_
  --> g : ι;  hg : g ∈ I;  k : ι;  hk : k ∈ I  ⊢ t g * EE (X g) (X k) * t k = …
  have w := @w11 M hM _ _ _ _ _ _ _ _ (Va g) (Oφ (hi g hg).1) (Vb g) (Oφ (hi g hg).2) (Va k) (Oφ (hi k hk).1) (Vb k) (Oφ (hi k hk).2)
  have E0 : EHF c h B φ = c + 2 * S2 M H (Pi0 M) + S4 M G (wed 2 1 (Pi0 M) (Pi0 M)) / 2 := by
    rw [← E00]; simp only [EE]
    --> ⊢ CI.element (2 * M) (fun x => x % 2) c (fun p q => H (p / 2) (q / 2)) (fun p q r s => G (p / 2) (q / 2) (r / 2) (s / 2)) vac vac = …
    rw [element_eq, (w00 (p := 0) (q := 0) (r := 0) (s := 0) hM).1, c2 fun p _ q _ => (w00 (r := 0) (s := 0) hM).2.1, c4 fun p _ q _ r _ s _ => (w00 hM).2.2, m2, mul_one]
  simp only [EE, X]
  --> ⊢ t g * CI.element (2 * M) (fun x => x % 2) c (fun p q => H (p / 2) (q / 2)) (fun p q r s => G (p / 2) (q / 2) (r / 2) (s / 2)) (dbl M (co (a g)) (co (φ (i g))) (co (b g)) (co (φ (j g)))) (dbl M (co (a k)) (co (φ (i k))) (co (b k)) (co (φ (j k)))) * t k = …
  rw [E0, element_eq, (w z z z z).1, c2 (K := r1 _ _ _) fun p hp q hq => (w hp hq z z).2.1, c4 (K := r2 _ _ _) fun p hp q hq r hr s hs => (w hp hq hr hs).2.2]
  simp only [a2, m2, a4, m4, p2, d2, t2, dr, dl, po, oo, D, Ra hg, Rb hg, Rφ (hi g hg).1, Rφ (hi g hg).2, Ra hk, Rb hk, Rφ (hi k hk).1, Rφ (hi k hk).2,
    hA, hD, map_sub, map_smul, LinearMap.sub_apply, LinearMap.smul_apply, smul_eq_mul]
  ring
end
end PA
end
end

-- Module Many
section
noncomputable section
namespace PA
open QM Finset Real QM.Fock
local notation "⟪" x ", " y "⟫" => inner ℝ x y

theorem lin_aux (D : (Space → ℝ) → Module.End ℝ Fock)
    (h : ∀ (F : Fin 2 → Fn) (c : Fin 2 → ℝ) Φ, D (fun y => ∑ a, c a * F a y) Φ = ∑ a, c a • D (F a).f Φ) :
    IsLinearMap ℝ fun f : Fn => D f.f := by
  constructor
  --> ⊢ ∀ (x y : Fn), D (x + y).f = D x.f + D y.f
  · intro f g; refine LinearMap.ext fun Φ => ?_
    --> f g : Fn;  Φ : Fock  ⊢ (D (f + g).f) Φ = (D f.f + D g.f) Φ
    have := h ![f, g] ![1, 1] Φ
    --> this : (D fun y => ∑ a, ![1, 1] a * (![f, g] a).f y) Φ = ∑ a, ![1, 1] a • (D (![f, g] a).f) Φ
    simp at this; /-> this : (D fun y => f.f y + g.f y) Φ = (D f.f) Φ + (D g.f) Φ -/ exact this
  --> ⊢ ∀ (c : ℝ) (x : Fn), D (c • x).f = c • D x.f
  · intro c f; refine LinearMap.ext fun Φ => ?_
    --> c : ℝ;  f : Fn;  Φ : Fock  ⊢ (D (c • f).f) Φ = (c • D f.f) Φ
    have := h ![f, f] ![c, 0] Φ
    --> this : (D fun y => ∑ a, ![c, 0] a * (![f, f] a).f y) Φ = ∑ a, ![c, 0] a • (D (![f, f] a).f) Φ
    simp at this; /-> this : (D fun y => c * f.f y) Φ = c • (D f.f) Φ -/ exact this
def an (s : ℕ) : Fn →ₗ[ℝ] Fock →ₗ[ℝ] Fock :=
  (lin_aux (destroy s) fun F c Φ => destroy_sum s Φ (fun a _ => (F a).t.rapid) c).mk'
def cr (s : ℕ) : Fn →ₗ[ℝ] Fock →ₗ[ℝ] Fock :=
  (lin_aux (create s) fun F c Φ => create_sum s Φ (fun a _ => (F a).t.rapid) c).mk'
variable (s t : ℕ) (f g h k : Fn) (Φ Φ' Ψ : Fock)
theorem cr_adj : ⟪cr s f Φ, Φ'⟫ = ⟪Φ, an s f Φ'⟫ := inner_create ..
theorem cr_adj' : ⟪Φ, cr s f Φ'⟫ = ⟪an s f Φ, Φ'⟫ := (inner_destroy ..).symm
theorem an_an : an s f (an t g Φ) = -an t g (an s f Φ) := destroy_destroy ..
theorem an_cr : an s f (cr t g Φ) = (if s = t then ip f g else 0) • Φ - cr t g (an s f Φ) :=
  destroy_create _ _ _ f.t.rapid g.t.rapid
theorem an_self : an s f (an s f Φ) = 0 := by
  have := an_an s s f f Φ
  --> this : ((an s) f) (((an s) f) Φ) = -((an s) f) (((an s) f) Φ)
  have h : (2 : ℝ) • an s f (an s f Φ) = 0 := by rw [two_smul]; /-> ⊢ ((an s) f) (((an s) f) Φ) + ((an s) f) (((an s) f) Φ) = 0 -/ exact eq_neg_iff_add_eq_zero.1 this
  simpa using h

def fip : BF Fock := innerₗ Fock
theorem pos_fip : Pos fip := ⟨fun x y => real_inner_comm y x, fun x => real_inner_self_nonneg (x := x)⟩
theorem fip_apply : fip Φ Φ' = ⟪Φ, Φ'⟫ := rfl
/-- The density matrix of one spin. -/
def gs (Ψ : Fock) (s : ℕ) : BF Fn := fip.compl₁₂ ((an s).flip Ψ) ((an s).flip Ψ)
theorem gs_eq : ⟪an s f Ψ, an s g Ψ⟫ = gs Ψ s f g := rfl
theorem pos_gs : Pos (gs Ψ s) := ⟨fun _ _ => pos_fip.symm _ _, fun _ => pos_fip.nonneg _⟩
def gam (Ψ : Fock) : BF Fn := gs Ψ 0 + gs Ψ 1
theorem gam_apply : gam Ψ f g = gs Ψ 0 f g + gs Ψ 1 f g := rfl
theorem pos_gam : Pos (gam Ψ) := ⟨fun f g => by simp only [gam_apply, (pos_gs _ Ψ).symm f g],
  fun f => add_nonneg ((pos_gs 0 Ψ).nonneg f) ((pos_gs 1 Ψ).nonneg f)⟩
theorem cr_cr_inner (h1 : ⟪Ψ, Ψ⟫ = 1) : ⟪cr s f Ψ, cr s g Ψ⟫ = ip f g - gs Ψ s g f := by
  rw [cr_adj, an_cr]; /-> ⊢ ⟪Ψ, (if s = s then (ip f) g else 0) • Ψ - ((cr s) g) (((an s) f) Ψ)⟫ = (ip f) g - ((gs Ψ s) g) f -/ simp only [inner_sub_right, real_inner_smul_right, h1, cr_adj', gs_eq, if_true, mul_one]
theorem pos_hole (h1 : ⟪Ψ, Ψ⟫ = 1) : Pos ((2 : ℝ) • ip - gam Ψ) := by
  constructor
  --> ⊢ ∀ (u v : TF Space), ((2 • ip - gam Ψ) u) v = ((2 • ip - gam Ψ) v) u
  · intro f g; /-> f g : TF Space  ⊢ ((2 • ip - gam Ψ) f) g = ((2 • ip - gam Ψ) g) f -/ simp only [LinearMap.sub_apply, LinearMap.smul_apply, ip_comm f g, (pos_gam Ψ).symm f g]
  --> ⊢ ∀ (u : TF Space), 0 ≤ ((2 • ip - gam Ψ) u) u
  · intro f
    --> f : TF Space  ⊢ 0 ≤ ((2 • ip - gam Ψ) f) f
    have a (s) := real_inner_self_nonneg.trans_eq (cr_cr_inner s f f Ψ h1)
    --> a : ∀ (s : ℕ), 0 ≤ (ip f) f - ((gs Ψ s) f) f
    simp only [LinearMap.sub_apply, LinearMap.smul_apply, gam_apply, smul_eq_mul]; /-> ⊢ 0 ≤ 2 * (ip f) f - (((gs Ψ 0) f) f + ((gs Ψ 1) f) f) -/ linarith [a 0, a 1]

/-- `|f⟩⟨g|` on spin `s`. -/
def ex (Ψ : Fock) (s : ℕ) (f g : Fn) : Fock := cr s f (an s g Ψ)
def g2 (Ψ : Fock) (s t : ℕ) (f g h k : Fn) : ℝ := ⟪an t h (an s f Ψ), an t k (an s g Ψ)⟫
theorem g2_conj : g2 Ψ s t f g h k = g2 Ψ s t g f k h := real_inner_comm _ _
theorem ex_inner : ⟪ex Ψ s f g, ex Ψ t h k⟫ = (if s = t then ip f h * gs Ψ s g k else 0) + g2 Ψ s t g f h k := by
  rw [ex, ex, cr_adj, an_cr, an_an s t]
  --> ⊢ ⟪((an s) g) Ψ, (if s = t then (ip f) h else 0) • ((an t) k) Ψ - ((cr t) h) (-((an t) k) (((an s) f) Ψ))⟫ = …
  simp only [inner_sub_right, real_inner_smul_right, cr_adj', inner_neg_right, g2]
  --> ⊢ (if s = t then (ip f) h else 0) * ⟪((an s) g) Ψ, ((an t) k) Ψ⟫ - -⟪((an t) h) (((an s) g) Ψ), ((an t) k) (((an s) f) Ψ)⟫ = … + ⟪((an t) h) (((an s) g) Ψ), ((an t) k) (((an s) f) Ψ)⟫
  split_ifs with e
  --> e : s = t  ⊢ (ip f) h * ⟪((an s) g) Ψ, ((an t) k) Ψ⟫ - … = (ip f) h * ((gs Ψ s) g) k + …
  · subst e; rw [gs_eq]; /-> ⊢ (ip f) h * ((gs Ψ s) g) k - -⟪((an s) h) (((an s) g) Ψ), ((an s) k) (((an s) f) Ψ)⟫ = (ip f) h * ((gs Ψ s) g) k + ⟪((an s) h) (((an s) g) Ψ), ((an s) k) (((an s) f) Ψ)⟫ -/ ring
  --> e : ¬s = t  ⊢ 0 * ⟪((an s) g) Ψ, ((an t) k) Ψ⟫ - … = 0 + …
  · ring
def xv (Ψ : Fock) (s : ℕ) (l m : Fn) := ex Ψ s m l + ex Ψ s l m
def av (Ψ : Fock) (s : ℕ) (l m : Fn) := ex Ψ s m l - ex Ψ s l m
def cm (γ : BF Fn) (l m l' m' : Fn) : ℝ := ip m m' * γ l l' - ip l l' * γ m m' + ip l m' * γ l' m - ip l' m * γ l m'
theorem xv_av (l m l' m') : ⟪xv Ψ s l m, av Ψ t l' m'⟫ = if s = t then cm (gs Ψ s) l m l' m' else 0 := by
  simp only [xv, av, inner_add_left, inner_sub_right, ex_inner, cm, ip_comm m l', (pos_gs s Ψ).symm m l']
  rw [g2_conj s t m l l' m', g2_conj s t m l m' l']
  split_ifs <;> ring
theorem g2_zero (l m m') : g2 Ψ s s l m l m' = 0 := by simp [g2, an_self]
theorem g2_neg (l m m') : g2 Ψ s s l m m' l = -⟪an s l (an s m Ψ), an s l (an s m' Ψ)⟫ := by
  rw [g2, an_an s s m' l, inner_neg_left, real_inner_comm]
theorem xv_xv (l m m') : ⟪xv Ψ s l m, xv Ψ s l m'⟫ = ip m m' * gs Ψ s l l + ip l l * gs Ψ s m m' +
    (ip l m' * gs Ψ s l m + ip l m * gs Ψ s l m') - 2 * ⟪an s l (an s m Ψ), an s l (an s m' Ψ)⟫ := by
  simp only [xv, inner_add_left, inner_add_right, ex_inner, if_true, ip_comm m l, (pos_gs s Ψ).symm m l]
  --> ⊢ (ip m) m' * ((gs Ψ s) l) l + g2 Ψ s s l m m' l + ((ip l) m' * ((gs Ψ s) l) m + g2 Ψ s s m l m' l) + ((ip l) m * ((gs Ψ s) l) m' + g2 Ψ s s l m l m' + ((ip l) l * ((gs Ψ s) m) m' + g2 Ψ s s m l l m')) = …
  rw [g2_conj s s m l l m', g2_conj s s m l m' l, g2_zero, g2_neg]; /-> ⊢ (ip m) m' * ((gs Ψ s) l) l + -… + ((ip l) m' * ((gs Ψ s) l) m + 0) + ((ip l) m * ((gs Ψ s) l) m' + 0 + ((ip l) l * ((gs Ψ s) m) m' + -⟪((an s) l) (((an s) m) Ψ), ((an s) l) (((an s) m') Ψ)⟫)) = (ip m) m' * ((gs Ψ s) l) l + (ip l) l * ((gs Ψ s) m) m' + ((ip l) m' * ((gs Ψ s) l) m + (ip l) m * ((gs Ψ s) l) m') - 2 * ⟪((an s) l) (((an s) m) Ψ), ((an s) l) (((an s) m') Ψ)⟫ -/ ring
theorem av_av (l m m') : ⟪av Ψ s l m, av Ψ s l m'⟫ = ip m m' * gs Ψ s l l + ip l l * gs Ψ s m m' -
    (ip l m' * gs Ψ s l m + ip l m * gs Ψ s l m') - 2 * ⟪an s l (an s m Ψ), an s l (an s m' Ψ)⟫ := by
  simp only [av, inner_sub_left, inner_sub_right, ex_inner, if_true, ip_comm m l, (pos_gs s Ψ).symm m l]
  --> ⊢ (ip m) m' * ((gs Ψ s) l) l + g2 Ψ s s l m m' l - ((ip l) m' * ((gs Ψ s) l) m + g2 Ψ s s m l m' l) - ((ip l) m * ((gs Ψ s) l) m' + g2 Ψ s s l m l m' - ((ip l) l * ((gs Ψ s) m) m' + g2 Ψ s s m l l m')) = …
  rw [g2_conj s s m l l m', g2_conj s s m l m' l, g2_zero, g2_neg]; /-> ⊢ (ip m) m' * ((gs Ψ s) l) l + -… - ((ip l) m' * ((gs Ψ s) l) m + 0) - ((ip l) m * ((gs Ψ s) l) m' + 0 - ((ip l) l * ((gs Ψ s) m) m' + -⟪((an s) l) (((an s) m) Ψ), ((an s) l) (((an s) m') Ψ)⟫)) = (ip m) m' * ((gs Ψ s) l) l + (ip l) l * ((gs Ψ s) m) m' - ((ip l) m' * ((gs Ψ s) l) m + (ip l) m * ((gs Ψ s) l) m') - 2 * ⟪((an s) l) (((an s) m) Ψ), ((an s) l) (((an s) m') Ψ)⟫ -/ ring

def blockM (n : ℕ) (A Z B : ℕ → ℕ → ℝ) (i j : ℕ) : ℝ :=
  if i < n then (if j < n then A i j else -(2 * Z i (j - n))) else if j < n then 0 else B (i - n) (j - n)
theorem block_trace {n A Z B} (h : Numerics.psd (n + n) (blockM n A Z B)) (x a : ℕ → Fock) :
    0 ≤ ∑ i ∈ range n, ∑ j ∈ range n, (A i j * ⟪x i, x j⟫ - 2 * Z i j * ⟪x i, a j⟫ + B i j * ⟪a i, a j⟫) := by
  refine (sum_inner_nonneg h fun i => if i < n then x i else a (i - n)).trans_eq ?_
  --> ⊢ ∑ i ∈ range (n + n), ∑ j ∈ range (n + n), blockM n A Z B i j * ⟪if i < n then x i else a (i - n), if j < n then x j else a (j - n)⟫ = …
  simp only [sum_range_add, ← sum_add_distrib]
  refine rsum_congr fun i hi => rsum_congr fun j hj => ?_
  --> i : ℕ;  hi : i < n;  j : ℕ;  hj : j < n
  --> ⊢ … + blockM n A Z B i (n + j) * ⟪if i < n then x i else a (i - n), if n + j < n then x (n + j) else a (n + j - n)⟫ + (blockM n A Z B (n + i) j * ⟪if n + i < n then x (n + i) else a (n + i - n), if j < n then x j else a (j - n)⟫ + blockM n A Z B (n + i) (n + j) * ⟪if n + i < n then x (n + i) else a (n + i - n), if n + j < n then x (n + j) else a (n + j - n)⟫) = … + B i j * ⟪a i, a j⟫
  simp [blockM, hi, hj]; /-> ⊢ A i j * ⟪x i, x j⟫ + -(2 * Z i j * ⟪x i, a j⟫) = A i j * ⟪x i, x j⟫ - 2 * Z i j * ⟪x i, a j⟫ -/ ring
theorem sum_symm {n : ℕ} {F G : ℕ → ℕ → ℝ} (h : ∀ i < n, ∀ j < n, F i j + F j i = G i j + G j i) :
    ∑ i ∈ range n, ∑ j ∈ range n, F i j = ∑ i ∈ range n, ∑ j ∈ range n, G i j := by
  have := rsum_congr fun i hi => rsum_congr fun j hj => h i hi j hj
  simp only [sum_add_distrib] at this
  rw [sum_comm (f := fun i j => F j i), sum_comm (f := fun i j => G j i)] at this
  linarith

/-- The fluctuations of the currents are bounded by one-body terms. -/
theorem current_bound {n : ℕ} (l m : ℕ → Fn) {P M Z T G : ℕ → ℕ → ℝ}
    (hs : ∀ i < n, ∀ j < n, P i j = P j i ∧ M i j = M j i ∧ (l j = l i ∨ P i j = 0 ∧ M i j = 0))
    (h1 : Numerics.psd (n + n) (blockM n P Z fun i j => M i j - G i j)) (h2 : Numerics.psd (n + n) (blockM n P T M)) :
    (∑ i ∈ range n, ∑ j ∈ range n, G i j * ⟪av Ψ 0 (l i) (m i) + av Ψ 1 (l i) (m i), av Ψ 0 (l j) (m j) + av Ψ 1 (l j) (m j)⟫) / 2 +
    ∑ i ∈ range n, ∑ j ∈ range n, ((Z i j + T i j - P i j - M i j) * ip (m i) (m j) * gam Ψ (l i) (l j) -
      (Z i j + T i j + P i j + M i j) * ip (l i) (l j) * gam Ψ (m i) (m j) +
      (Z i j + T i j - Z j i - T j i - 2 * (P i j - M i j)) * ip (l i) (m j) * gam Ψ (m i) (l j)) ≤ 0 := by
  have a := block_trace h1 (fun i => xv Ψ 0 (l i) (m i) + xv Ψ 1 (l i) (m i)) (fun i => av Ψ 0 (l i) (m i) + av Ψ 1 (l i) (m i))
  --> a : 0 ≤ ∑ i ∈ range n, ∑ j ∈ range n, (P i j * ⟪xv Ψ 0 (l i) (m i) + xv Ψ 1 (l i) (m i), xv Ψ 0 (l j) (m j) + xv Ψ 1 (l j) (m j)⟫ - 2 * Z i j * ⟪xv Ψ 0 (l i) (m i) + xv Ψ 1 (l i) (m i), av Ψ 0 (l j) (m j) + av Ψ 1 (l j) (m j)⟫ + (M i j - G i j) * ⟪av Ψ 0 (l i) (m i) + av Ψ 1 (l i) (m i), av Ψ 0 (l j) (m j) + av Ψ 1 (l j) (m j)⟫)
  have b := block_trace h2 (fun i => xv Ψ 0 (l i) (m i) - xv Ψ 1 (l i) (m i)) (fun i => av Ψ 0 (l i) (m i) - av Ψ 1 (l i) (m i))
  --> b : 0 ≤ ∑ i ∈ range n, ∑ j ∈ range n, (P i j * ⟪xv Ψ 0 (l i) (m i) - xv Ψ 1 (l i) (m i), xv Ψ 0 (l j) (m j) - xv Ψ 1 (l j) (m j)⟫ - 2 * T i j * ⟪xv Ψ 0 (l i) (m i) - xv Ψ 1 (l i) (m i), av Ψ 0 (l j) (m j) - av Ψ 1 (l j) (m j)⟫ + M i j * ⟪av Ψ 0 (l i) (m i) - av Ψ 1 (l i) (m i), av Ψ 0 (l j) (m j) - av Ψ 1 (l j) (m j)⟫)
  have c (s) := add_nonneg (block_trace h2 (fun i => an s (l i) (an s (m i) Ψ)) fun _ => 0)
    (block_trace h2 (fun _ => 0) fun i => an s (l i) (an s (m i) Ψ))
  --> c : ∀ (s : ℕ), 0 ≤ ∑ i ∈ range n, ∑ j ∈ range n, (P i j * ⟪((an s) (l i)) (((an s) (m i)) Ψ), ((an s) (l j)) (((an s) (m j)) Ψ)⟫ - 2 * T i j * ⟪((an s) (l i)) (((an s) (m i)) Ψ), 0⟫ + M i j * ⟪0, 0⟫) + ∑ i ∈ range n, ∑ j ∈ range n, (P i j * ⟪0, 0⟫ - 2 * T i j * ⟪0, ((an s) (l j)) (((an s) (m j)) Ψ)⟫ + M i j * ⟪((an s) (l i)) (((an s) (m i)) Ψ), ((an s) (l j)) (((an s) (m j)) Ψ)⟫)
  have d := add_nonneg (div_nonneg (add_nonneg a b) zero_le_two) (mul_nonneg zero_le_two (add_nonneg (c 0) (c 1)))
  rw [← neg_nonneg]
  --> ⊢ 0 ≤ -((∑ i ∈ range n, ∑ j ∈ range n, G i j * ⟪av Ψ 0 (l i) (m i) + av Ψ 1 (l i) (m i), av Ψ 0 (l j) (m j) + av Ψ 1 (l j) (m j)⟫) / 2 + ∑ i ∈ range n, ∑ j ∈ range n, ((Z i j + T i j - P i j - M i j) * (ip (m i)) (m j) * ((gam Ψ) (l i)) (l j) - (Z i j + T i j + P i j + M i j) * (ip (l i)) (l j) * ((gam Ψ) (m i)) (m j) + (Z i j + T i j - Z j i - T j i - 2 * (P i j - M i j)) * (ip (l i)) (m j) * ((gam Ψ) (m i)) (l j)))
  refine d.trans_eq ?_
  clear a b c d
  simp only [sum_div, mul_sum, ← sum_add_distrib, ← sum_neg_distrib]
  refine sum_symm fun i hi j hj => ?_
  --> i : ℕ;  hi : i < n;  j : ℕ;  hj : j < n  ⊢ (long)
  obtain ⟨p, q, e⟩ := hs i hi j hj
  --> p : P i j = P j i;  q : M i j = M j i;  e : l j = l i ∨ P i j = 0 ∧ M i j = 0  ⊢ (long)
  have sy (s f g) := (pos_gs s Ψ).symm f g
  --> sy : ∀ (s : ℕ) (f g : Fn), ((gs Ψ s) f) g = ((gs Ψ s) g) f  ⊢ (long)
  rcases e with e | e
  --> e : l j = l i  ⊢ (long)
  · simp only [← p, ← q, e, inner_add_left, inner_add_right, inner_sub_left, inner_sub_right, xv_av, xv_xv, av_av, inner_zero_left,
      inner_zero_right, if_true, zero_ne_one, one_ne_zero, if_false, cm, gam_apply, sy _ (m _) (l _)]
    ring
  --> e : P i j = 0 ∧ M i j = 0  ⊢ (long)
  · simp only [← p, ← q, e, inner_add_left, inner_add_right, inner_sub_left, inner_sub_right, xv_av, inner_zero_left,
      inner_zero_right, if_true, zero_ne_one, one_ne_zero, if_false, cm, gam_apply, sy _ (m _) (l _)]
    ring

/-! ## States -/
structure St (ψ : Config 46 → ℝ) : Prop where
  test : Test ψ
  pauli : Pauli 23 ψ
  norm : ∫ x, ψ x ^ 2 = 1
variable {ψ : Config 46 → ℝ}
theorem St.one (h : St ψ) : ⟪embed 23 ψ, embed 23 ψ⟫ = 1 := by
  rw [inner_embed h.pauli h.test.rapid h.test.rapid, ← h.norm]; /-> ⊢ ∫ (x : Config 46), ψ x * ψ x = ∫ (x : Config 46), ψ x ^ 2 -/ simp only [sq]
theorem St.gam_eq (h : St ψ) (f g : Fn) : gam (embed 23 ψ) f g = ∑ i, rdm₁ ψ i f.f g.f := by
  rw [sum_by_spin 23, sum_range_succ, sum_range_one]
  --> ⊢ ((gam (embed 23 ψ)) f) g = ∑ i with spin 23 i = 0, rdm₁ ψ i f.f g.f + ∑ i with spin 23 i = 1, rdm₁ ψ i f.f g.f
  exact congrArg₂ _ (inner_destroy₁ 0 h.pauli h.test.rapid f.t.rapid g.t.rapid) (inner_destroy₁ 1 h.pauli h.test.rapid f.t.rapid g.t.rapid)

theorem pauli_excite {N up : ℕ} {ψ : Config N → ℝ} (h : Pauli up ψ) (s f g) : Pauli up (excite up s f g ψ) := …  -- left out, as it's proved elsewhere

def out (u : Fn) : BF Fn := (LinearMap.mul ℝ ℝ).compl₁₂ (ip.flip u) (ip.flip u)
theorem out_apply (u f g : Fn) : out u f g = ip f u * ip g u := rfl
/-- Linear combinations of values of a form. -/
@[fun_prop] inductive Lin : (BF Fn → ℝ) → Prop
  | ev (f g : Fn) : Lin fun γ => γ f g
  | add {A B} : Lin A → Lin B → Lin fun γ => A γ + B γ
  | mul (c : ℝ) {A} : Lin A → Lin fun γ => c * A γ
theorem Lin.sub {A B} (a : Lin A) (b : Lin B) : Lin fun γ => A γ - B γ := by
  simpa [sub_eq_add_neg] using a.add (b.mul (-1))
theorem Lin.sum {n : ℕ} {A : ℕ → BF Fn → ℝ} (h : ∀ i, Lin (A i)) : Lin fun γ => ∑ i ∈ range n, A i γ := by
  induction n with
  --> ⊢ Lin fun γ => ∑ i ∈ range 0, A i γ
  | zero => simpa using Lin.ev 0 0
  --> ih : Lin fun γ => ∑ i ∈ range n, A i γ  ⊢ Lin fun γ => ∑ i ∈ range (n + 1), A i γ
  | succ n ih => simpa only [sum_range_succ] using ih.add (h n)

/-- A one-particle inequality inside the walls, summed over the electrons. -/
theorem St.lift (h : St ψ) (wall : ∀ x, ψ x ≠ 0 → ∀ i, x i ∈ region) {v : Space → ℝ} (hv : Weight v) {A} (hA : Lin A) {e : ℝ}
    (one : ∀ u : Fn, Test u.f → (∀ y, u y ≠ 0 → y ∈ region) → e * ip u u ≤ kin u u + (∫ y, v y * u y ^ 2) + A (out u)) :
    46 * e ≤ ∑ i, ((∫ x, gradSqOf i ψ x) / 2 + ∫ x, v (x i) * ψ x ^ 2) + A (gam (embed 23 ψ)) := by
  have hψ := h.test
  --> hψ : Test ψ
  have : ∃ (q : (Space → ℝ) → ℝ) (Q : Fin 46 → ℝ), (∀ i, (Slice.one i).Lifts ψ q (Q i)) ∧ (∀ u : Fn, q u.f = A (out u)) ∧
      ∑ i, Q i = A (gam (embed 23 ψ)) := by
    clear one
    induction hA with
    | ev f g =>
      --> f g : Fn
      --> ⊢ ∃ q Q, … ∧ (∀ (u : Fn), q u.f = (fun γ => (γ f) g) (out u)) ∧ ∑ i, Q i = (fun γ => (γ f) g) (gam (embed 23 ψ))
      exact ⟨_, _, fun i => (Slice.one i).lifts_overlaps (f := f.f) (g := g.f) hψ.rapid (by fun_prop) (by fun_prop), fun _ => rfl,
        by simp [h.gam_eq]⟩
    | add _ _ a b =>
      --> a✝¹ : Lin A✝;  a✝ : Lin B✝
      --> a : ∃ q Q, (∀ (i : Fin 46), (Slice.one i).Lifts ψ q (Q i)) ∧ (∀ (u : Fn), q u.f = A✝ (out u)) ∧ ∑ i, Q i = A✝ (gam (embed 23 ψ))
      --> b : ∃ q Q, (∀ (i : Fin 46), (Slice.one i).Lifts ψ q (Q i)) ∧ (∀ (u : Fn), q u.f = B✝ (out u)) ∧ ∑ i, Q i = B✝ (gam (embed 23 ψ))
      --> ⊢ ∃ q Q, … ∧ (∀ (u : Fn), q u.f = (fun γ => A✝ γ + B✝ γ) (out u)) ∧ ∑ i, Q i = (fun γ => A✝ γ + B✝ γ) (gam (embed 23 ψ))
      obtain ⟨q, Q, a, b1, c⟩ := a; obtain ⟨q', Q', a', b', c'⟩ := b
      --> q : (Space → ℝ) → ℝ;  Q : Fin 46 → ℝ;  a : ∀ (i : Fin 46), (Slice.one i).Lifts ψ q (Q i)
      --> b1 : ∀ (u : Fn), q u.f = A✝ (out u);  c : ∑ i, Q i = A✝ (gam (embed 23 ψ));  q' : (Space → ℝ) → ℝ
      --> Q' : Fin 46 → ℝ;  a' : ∀ (i : Fin 46), (Slice.one i).Lifts ψ q' (Q' i)
      --> b' : ∀ (u : Fn), q' u.f = B✝ (out u);  c' : ∑ i, Q' i = B✝ (gam (embed 23 ψ))
      exact ⟨_, _, fun i => (a i).add (a' i), fun u => by simp only [b1, b'], by simp only [sum_add_distrib, c, c']⟩
    | mul t _ a =>
      --> t : ℝ;  a✝ : Lin A✝
      --> a : ∃ q Q, (∀ (i : Fin 46), (Slice.one i).Lifts ψ q (Q i)) ∧ (∀ (u : Fn), q u.f = A✝ (out u)) ∧ ∑ i, Q i = A✝ (gam (embed 23 ψ))
      --> ⊢ ∃ q Q, … ∧ (∀ (u : Fn), q u.f = (fun γ => t * A✝ γ) (out u)) ∧ ∑ i, Q i = (fun γ => t * A✝ γ) (gam (embed 23 ψ))
      obtain ⟨q, Q, a, b, c⟩ := a
      --> q : (Space → ℝ) → ℝ;  Q : Fin 46 → ℝ;  a : ∀ (i : Fin 46), (Slice.one i).Lifts ψ q (Q i)
      --> b : ∀ (u : Fn), q u.f = A✝ (out u);  c : ∑ i, Q i = A✝ (gam (embed 23 ψ))
      exact ⟨_, _, fun i => (a i).const_mul t, fun u => by simp only [b], by simp only [← mul_sum, c]⟩
  obtain ⟨q, Q, a, b, c⟩ := this
  --> q : (Space → ℝ) → ℝ;  Q : Fin 46 → ℝ;  a : ∀ (i : Fin 46), (Slice.one i).Lifts ψ q (Q i)
  --> b : ∀ (u : Fn), q u.f = A (out u);  c : ∑ i, Q i = A (gam (embed 23 ψ))
  have each (i) : e ≤ (∫ x, gradSqOf i ψ x) / 2 + (∫ x, v (x i) * ψ x ^ 2) + Q i := by
    have := (((Slice.one i).lifts_sq hψ.rapid).const_mul e).le
      ((((lifts_gradSq hψ i (.const 1)).div_const 2).add ((Slice.one i).lifts_mean hψ.rapid hv)).add (a i)) fun x => by
        --> x : Config 46
        --> ⊢ e * ∫ (y : Space), (fun y => ψ ((Slice.one i).put x y)) y ^ 2 ≤ ((∫ (y : Space), 1 * gradSq (fun y => ψ ((Slice.one i).put x y)) y) / 2 + ∫ (y : Space), v y * (fun y => ψ ((Slice.one i).put x y)) y ^ 2) + q fun y => ψ ((Slice.one i).put x y)
        have T := (Slice.one i).test hψ x
        --> T : Test fun y => ψ ((Slice.one i).put x y)
        have := one ⟨_, T.trial⟩ T fun y hy => by simpa using wall _ hy i
        --> this : e * (ip { f := fun y => ψ ((Slice.one i).put x y), t := ⋯ }) { f := fun y => ψ ((Slice.one i).put x y), t := ⋯ } ≤ ((kin { f := fun y => ψ ((Slice.one i).put x y), t := ⋯ }) { f := fun y => ψ ((Slice.one i).put x y), t := ⋯ } + ∫ (y : Space), v y * { f := fun y => ψ ((Slice.one i).put x y), t := ⋯ }.f y ^ 2) + A (out { f := fun y => ψ ((Slice.one i).put x y), t := ⋯ })
        rw [← b, kin_self, ip_apply] at this
        --> this : e * ∫ (x_1 : Space), … x_1 * ….f x_1 ≤ ((∫ (x_1 : Space), gradSq { f := fun y => ψ ((Slice.one i).put x y), t := ⋯ }.f x_1) / 2 + ∫ (y : Space), v y * { f := fun y => ψ ((Slice.one i).put x y), t := ⋯ }.f y ^ 2) + q { f := fun y => ψ ((Slice.one i).put x y), t := ⋯ }.f
        simpa only [one_mul, sq] using this
    --> this : e * ∫ (x : Config 46), ψ x ^ 2 ≤ ((∫ (x : Config 46), 1 * gradSqOf i ψ x) / 2 + ∫ (x : Config 46), v ((Slice.one i).get x) * ψ x ^ 2) + Q i
    simpa [h.norm] using this
  have := sum_le_sum (s := univ) fun i _ => each i
  --> this : ∑ i, e ≤ ∑ i, (((∫ (x : Config 46), gradSqOf i ψ x) / 2 + ∫ (x : Config 46), v (x i) * ψ x ^ 2) + Q i)
  rw [sum_add_distrib, c] at this
  --> this : ∑ i, e ≤ ∑ x, ((∫ (x_1 : Config 46), gradSqOf x ψ x_1) / 2 + ∫ (x_1 : Config 46), v (x_1 x) * ψ x_1 ^ 2) + A (gam (embed 23 ψ))
  simpa using this

/-- Onsager's inequality, improved by commutators. -/
theorem St.onsager (h : St ψ) {V : Type*} [AddCommGroup V] [Module ℝ V] {B : BF V} (hB : Pos B) (el : Space → V) (r : V)
    (n : ℕ) (φ : ℕ → V) (F l m : ℕ → Fn) (hF : ∀ g x, B (el x) (φ g) = F g x)
    {D : Config 46 → ℝ} (hI : Integrable fun x => D x * ψ x ^ 2) (hD : ∀ᵐ x : Config 46, B (∑ i, el (x i) - r) (∑ i, el (x i) - r) ≤ D x) :
    2 * ∑ g ∈ range n, (gam (embed 23 ψ) (F g * m g) (l g) - gam (embed 23 ψ) (F g * l g) (m g)) ≤
      (∫ x, D x * ψ x ^ 2) + ∑ i ∈ range n, ∑ j ∈ range n, B (φ i) (φ j) *
        ⟪av (embed 23 ψ) 0 (l i) (m i) + av (embed 23 ψ) 1 (l i) (m i), av (embed 23 ψ) 0 (l j) (m j) + av (embed 23 ψ) 1 (l j) (m j)⟫ := by
  have hψ := h.test.rapid
  --> hψ : Rapid ψ
  obtain ⟨E, hE, pE, eE⟩ : ∃ E : ℕ → Fn → Fn → Config 46 → ℝ, (∀ s f g, Rapid (E s f g)) ∧ (∀ s f g, Pauli 23 (E s f g)) ∧
      ∀ s f g, ex (embed 23 ψ) s f g = embed 23 (E s f g) :=
    ⟨fun s f g => excite 23 s f.f g.f ψ, fun s f g => FockSpace.rapid_excite s f.t.rapid g.t.rapid hψ,
      fun s f g => pauli_excite h.pauli _ _ _, fun s f g => create_destroy_embed s hψ f.t.rapid g.t.rapid⟩
  obtain ⟨a, ea⟩ : ∃ a : ℕ → Config 46 → ℝ, a = fun g x =>
    (E 0 (m g) (l g) x - E 0 (l g) (m g) x) + (E 1 (m g) (l g) x - E 1 (l g) (m g) x) := ⟨_, rfl⟩
  have ha (g) : Rapid (a g) := by rw [ea]; /-> ⊢ Rapid ((fun g x => E 0 (m g) (l g) x - E 0 (l g) (m g) x + (E 1 (m g) (l g) x - E 1 (l g) (m g) x)) g) -/ fun_prop
  have ia (g) {χ : Config 46 → ℝ} (hχ : Rapid χ) :
      ⟪av (embed 23 ψ) 0 (l g) (m g) + av (embed 23 ψ) 1 (l g) (m g), embed 23 χ⟫ = ∫ x, a g x * χ x := by
    simp only [av, eE, inner_add_left, inner_sub_left, inner_embed (pE _ _ _) (hE _ _ _) hχ, ea, add_mul, sub_mul]
    --> ⊢ ((∫ (x : Config 46), E 0 (m g) (l g) x * χ x) - ∫ (x : Config 46), E 0 (l g) (m g) x * χ x) + ((∫ (x : Config 46), E 1 (m g) (l g) x * χ x) - ∫ (x : Config 46), E 1 (l g) (m g) x * χ x) = ∫ (x : Config 46), E 0 (m g) (l g) x * χ x - E 0 (l g) (m g) x * χ x + (E 1 (m g) (l g) x * χ x - E 1 (l g) (m g) x * χ x)
    simp (disch := fun_prop) only [integral_add, integral_sub]
  have aa (i j) : ⟪av (embed 23 ψ) 0 (l i) (m i) + av (embed 23 ψ) 1 (l i) (m i),
      av (embed 23 ψ) 0 (l j) (m j) + av (embed 23 ψ) 1 (l j) (m j)⟫ = ∫ x, a i x * a j x := by
    have := @ia i
    --> this : ∀ {χ : Config 46 → ℝ}, Rapid χ → ⟪av (embed 23 ψ) 0 (l i) (m i) + av (embed 23 ψ) 1 (l i) (m i), embed 23 χ⟫ = ∫ (x : Config 46), a i x * χ x
    generalize av (embed 23 ψ) 0 (l i) (m i) + av (embed 23 ψ) 1 (l i) (m i) = v at *
    --> v : Fock;  this : ∀ {χ : Config 46 → ℝ}, Rapid χ → ⟪v, embed 23 χ⟫ = ∫ (x : Config 46), a i x * χ x
    --> ⊢ ⟪v, av (embed 23 ψ) 0 (l j) (m j) + av (embed 23 ψ) 1 (l j) (m j)⟫ = ∫ (x : Config 46), a i x * a j x
    rw [congrFun ea j]
    --> ⊢ … = ∫ (x : Config 46), a i x * (fun x => E 0 (m j) (l j) x - E 0 (l j) (m j) x + (E 1 (m j) (l j) x - E 1 (l j) (m j) x)) x
    simp only [av, eE, inner_add_right, inner_sub_right, this (hE _ _ _), mul_add, mul_sub]
    --> ⊢ ((∫ (x : Config 46), a i x * E 0 (m j) (l j) x) - ∫ (x : Config 46), a i x * E 0 (l j) (m j) x) + ((∫ (x : Config 46), a i x * E 1 (m j) (l j) x) - ∫ (x : Config 46), a i x * E 1 (l j) (m j) x) = ∫ (x : Config 46), a i x * E 0 (m j) (l j) x - a i x * E 0 (l j) (m j) x + (a i x * E 1 (m j) (l j) x - a i x * E 1 (l j) (m j) x)
    simp (disch := fun_prop) only [integral_add, integral_sub]
  have a0 (g) : ∫ x, a g x * ψ x = 0 := by
    rw [← ia g hψ]; simp only [av, ex, inner_add_left, inner_sub_left, cr_adj, gs_eq, (pos_gs _ _).symm (l g)]; /-> ⊢ ((gs (embed 23 ψ) 0) (m g)) (l g) - ((gs (embed 23 ψ) 0) (m g)) (l g) + (((gs (embed 23 ψ) 1) (m g)) (l g) - ((gs (embed 23 ψ) 1) (m g)) (l g)) = 0 -/ ring
  have aF (g) : ∫ x, a g x * ((∑ i, F g (x i)) * ψ x) = gam (embed 23 ψ) (F g * m g) (l g) - gam (embed 23 ψ) (F g * l g) (m g) := by
    obtain ⟨C, hC⟩ := (F g).t.rapid.decay 0
    --> C : ℝ;  hC : ∀ (x : Space), (1 + ‖x‖) ^ 0 * |(F g).f x| ≤ C
    simp only [pow_zero, one_mul] at hC
    --> hC : ∀ (x : Space), |(F g).f x| ≤ C
    have me := (F g).t.measurable
    --> me : Measurable (F g).f
    have R (s) : Rapid fun x : Config 46 => (∑ i with spin 23 i = s, F g (x i)) * ψ x := by fun_prop
    have cmt (s t : ℕ) (f : Fn) (Φ) : an t f (number s (F g).f Φ) = number s (F g).f (an t f Φ) + if t = s then an t (F g * f) Φ else 0 :=
      (eq_sub_iff_add_eq.1 (number_destroy s t Φ f.t.rapid me hC)).symm
    have sy (s) (Φ Φ' : Fock) : ⟪Φ, number s (F g).f Φ'⟫ = ⟪Φ', number s (F g).f Φ⟫ := by
      rw [← inner_number s _ _ me hC, real_inner_comm]
    have e (x : Config 46) : a g x * ((∑ i, F g (x i)) * ψ x) = a g x * ((∑ i with spin 23 i = 0, F g (x i)) * ψ x) +
        a g x * ((∑ i with spin 23 i = 1, F g (x i)) * ψ x) := by
      rw [sum_by_spin 23, sum_range_succ, sum_range_one]; /-> ⊢ a g x * ((∑ i with spin 23 i = 0, (F g).f (x i) + ∑ i with spin 23 i = 1, (F g).f (x i)) * ψ x) = … -/ ring
    simp only [e]
    --> ⊢ ∫ (x : Config 46), a g x * ((∑ i with spin 23 i = 0, (F g).f (x i)) * ψ x) + a g x * ((∑ i with spin 23 i = 1, (F g).f (x i)) * ψ x) = …
    rw [integral_add (by fun_prop) (by fun_prop), ← ia g (R 0), ← ia g (R 1), ← number_embed 0 hψ me hC, ← number_embed 1 hψ me hC]
    --> ⊢ ⟪av (embed 23 ψ) 0 (l g) (m g) + av (embed 23 ψ) 1 (l g) (m g), (number 0 (F g).f) (embed 23 ψ)⟫ + ⟪av (embed 23 ψ) 0 (l g) (m g) + av (embed 23 ψ) 1 (l g) (m g), (number 1 (F g).f) (embed 23 ψ)⟫ = …
    simp only [av, ex, inner_add_left, inner_sub_left, cr_adj, cmt, inner_add_right, if_true, zero_ne_one, one_ne_zero, if_false,
      inner_zero_right, gs_eq, gam_apply, sy _ (an _ (l g) _) (an _ (m g) _), (pos_gs _ _).symm (l g) (F g * m g), (pos_gs _ _).symm (m g) (F g * l g)]
    ring
  have pw (x : Config 46) : 2 * ∑ g ∈ range n, (a g x * ((∑ i, F g (x i)) * ψ x) - B r (φ g) * (a g x * ψ x)) ≤
      B (∑ i, el (x i) - r) (∑ i, el (x i) - r) * ψ x ^ 2 + ∑ i ∈ range n, ∑ j ∈ range n, B (φ i) (φ j) * (a i x * a j x) := by
    have e (g) : B (∑ i, el (x i) - r) (φ g) = ∑ i, F g (x i) - B r (φ g) := by
      simp only [map_sub, map_sum, LinearMap.sub_apply, LinearMap.sum_apply, hF]
    generalize ∑ i, el (x i) - r = v at *
    --> v : V;  e : ∀ (g : ℕ), (B v) (φ g) = ∑ i, (F g).f (x i) - (B r) (φ g)  ⊢ … ≤ (B v) v * ψ x ^ 2 + …
    have := hB.nonneg (ψ x • v - lc n (a · x) φ)
    --> this : 0 ≤ (B (ψ x • v - lc n (fun x_1 => a x_1 x) φ)) (ψ x • v - lc n (fun x_1 => a x_1 x) φ)
    have e1 : ψ x * B v (lc n (a · x) φ) = ∑ g ∈ range n, (a g x * ((∑ i, F g (x i)) * ψ x) - B r (φ g) * (a g x * ψ x)) := by
      rw [lc_right, mul_sum]; /-> ⊢ ∑ i ∈ range n, ψ x * (a i x * (B v) (φ i)) = … -/ exact rsum_congr fun g _ => by rw [e]; /-> g : ℕ;  x✝ : g < n  ⊢ ψ x * (a g x * (∑ i, (F g).f (x i) - (B r) (φ g))) = … - (B r) (φ g) * (a g x * ψ x) -/ ring
    have e2 : B (lc n (a · x) φ) (lc n (a · x) φ) = ∑ i ∈ range n, ∑ j ∈ range n, B (φ i) (φ j) * (a i x * a j x) := by
      rw [lc_quad]; /-> ⊢ (quad n (fun i j => (B (φ i)) (φ j)) fun x_1 => a x_1 x) = … -/ exact rsum_congr fun _ _ => rsum_congr fun _ _ => by ring
    simp only [map_sub, map_smul, LinearMap.sub_apply, LinearMap.smul_apply, smul_eq_mul, hB.symm (lc _ _ _) v] at this
    --> this : 0 ≤ ψ x * (ψ x * (B v) v - (B v) (lc n (fun x_1 => a x_1 x) φ)) - (ψ x * (B v) (lc n (fun x_1 => a x_1 x) φ) - (B (lc n (fun x_1 => a x_1 x) φ)) (lc n (fun x_1 => a x_1 x) φ))
    rw [← e1, ← e2]; /-> ⊢ 2 * (ψ x * (B v) (lc n (fun x_1 => a x_1 x) φ)) ≤ (B v) v * ψ x ^ 2 + (B (lc n (fun x_1 => a x_1 x) φ)) (lc n (fun x_1 => a x_1 x) φ) -/ linarith
  clear ea
  have pw' := hD.mono fun x hx => (pw x).trans (add_le_add (mul_le_mul_of_nonneg_right hx (sq_nonneg (ψ x))) le_rfl)
  --> pw' : ∀ᵐ (x : Config 46), 2 * ∑ g ∈ range n, (a g x * ((∑ i, (F g).f (x i)) * ψ x) - (B r) (φ g) * (a g x * ψ x)) ≤ D x * ψ x ^ 2 + ∑ i ∈ range n, ∑ j ∈ range n, (B (φ i)) (φ j) * (a i x * a j x)
  have := integral_mono_ae (μ := volume) (by fun_prop) (hI.fun_add (by fun_prop)) pw'
  --> this : ∫ (x : Config 46), 2 * ∑ g ∈ range n, (a g x * ((∑ i, (F g).f (x i)) * ψ x) - (B r) (φ g) * (a g x * ψ x)) ≤ ∫ (x : Config 46), D x * ψ x ^ 2 + ∑ i ∈ range n, ∑ j ∈ range n, (B (φ i)) (φ j) * (a i x * a j x)
  rw [integral_add hI (by fun_prop), integral_const_mul] at this
  --> this : 2 * ∫ (a_1 : Config 46), ∑ g ∈ range n, (a g a_1 * ((∑ i, (F g).f (a_1 i)) * ψ a_1) - (B r) (φ g) * (a g a_1 * ψ a_1)) ≤ (∫ (a : Config 46), D a * ψ a ^ 2) + ∫ (a_1 : Config 46), ∑ i ∈ range n, ∑ j ∈ range n, (B (φ i)) (φ j) * (a i a_1 * a j a_1)
  generalize ∫ x : Config 46, D x * ψ x ^ 2 = Q at *
  --> Q : ℝ
  --> this : 2 * ∫ (a_1 : Config 46), ∑ g ∈ range n, (a g a_1 * ((∑ i, (F g).f (a_1 i)) * ψ a_1) - (B r) (φ g) * (a g a_1 * ψ a_1)) ≤ Q + ∫ (a_1 : Config 46), ∑ i ∈ range n, ∑ j ∈ range n, (B (φ i)) (φ j) * (a i a_1 * a j a_1)
  --> ⊢ 2 * ∑ g ∈ range n, (((gam (embed 23 ψ)) (F g * m g)) (l g) - ((gam (embed 23 ψ)) (F g * l g)) (m g)) ≤ Q + ∑ i ∈ range n, ∑ j ∈ range n, (B (φ i)) (φ j) * ⟪av (embed 23 ψ) 0 (l i) (m i) + av (embed 23 ψ) 1 (l i) (m i), av (embed 23 ψ) 0 (l j) (m j) + av (embed 23 ψ) 1 (l j) (m j)⟫
  simp (disch := fun_prop) only [integral_finsetSum, integral_sub, integral_const_mul, a0, aF, mul_zero, sub_zero] at this
  --> this : 2 * ∑ x ∈ range n, (((gam (embed 23 ψ)) (F x * m x)) (l x) - ((gam (embed 23 ψ)) (F x * l x)) (m x)) ≤ Q + ∑ x ∈ range n, ∑ x_1 ∈ range n, (B (φ x)) (φ x_1) * ∫ (a_1 : Config 46), a x a_1 * a x_1 a_1
  simpa only [aa] using this
end PA
end
end

-- Module Upper
def Upper.Facts : Prop :=
  (∀ «i» : ℕ, «i» < (23 : ℕ) → (((0 : ℝ) < (Numerics.«uW» «i» «i»)) ∧ ((0 : ℝ) < (Numerics.«uZ» «i»)))) ∧
  (Numerics.psd Numerics.«uA» fun «i» «j» : ℕ => ((if («i» = «j») then ((1 : ℝ)) else (0 : ℝ)) - (∑ «A» ∈ Finset.range («i» + (1 : ℕ)), ((Numerics.«uL» «i» «A») * (Numerics.«uLG» «j» «A»))))) ∧
  ((Numerics.psd ((23 : ℕ) * (23 : ℕ)) fun «p» «q» : ℕ => (Numerics.«uCo» («p» / (23 : ℕ)) («p» % (23 : ℕ)) («q» / (23 : ℕ)) («q» % (23 : ℕ)))) ∧ (Numerics.psd ((23 : ℕ) * Numerics.«uD») fun «p» «q» : ℕ => (Numerics.«uCv» («p» / Numerics.«uD») («p» % Numerics.«uD») («q» / Numerics.«uD») («q» % Numerics.«uD»)))) ∧
  ((Numerics.«uA» ≤ Numerics.«uAb») ∧ ((0 : ℝ) < Numerics.«uNrm»)) ∧
  True
section
noncomputable section
namespace PA
open QM Finset Real Numerics

def uo (i : ℕ) : Fn := lc uN (uU i) ub
def uv (g : ℕ × ℕ) : Fn := lc uN (uX g.1 g.2) ub
def IG : Finset (ℕ × ℕ) := range 23 ×ˢ range uD
def TT (g h : ℕ × ℕ) : ℝ := uam g.1 g.2 h.1 h.2
def SS (g h : ℕ × ℕ) : ℝ := ip (uv g) (uv h)
def dlt (g h : ℕ × ℕ) : ℝ := if g.1 = h.1 then 1 else 0
def Q4 (K : ℕ × ℕ → ℕ × ℕ → ℕ × ℕ → ℕ × ℕ → ℝ) : ℝ := ∑ p ∈ IG ×ˢ IG, ∑ q ∈ IG ×ˢ IG, TT p.1 p.2 * K p.1 q.1 p.2 q.2 * TT q.1 q.2
def P2 (X : ℕ × ℕ → ℕ × ℕ → ℝ) : ℝ := ∑ g ∈ IG, ∑ k ∈ IG, uP g.1 g.2 k.1 k.2 * X g k
section
variable {K L : ℕ × ℕ → ℕ × ℕ → ℕ × ℕ → ℕ × ℕ → ℝ} {X Y : ℕ × ℕ → ℕ × ℕ → ℝ}
theorem IG_lt {g} (h : g ∈ IG) : g.1 < 23 := mem_range.1 (mem_product.1 h).1
theorem TT_comm (g h) : TT g h = TT h g := by simp only [TT, uam, add_comm]
theorem Q4_add : Q4 (fun g k h l => K g k h l + L g k h l) = Q4 K + Q4 L := by simp only [Q4, mul_add, add_mul, sum_add_distrib]
theorem Q4_sub : Q4 (fun g k h l => K g k h l - L g k h l) = Q4 K - Q4 L := by simp only [Q4, mul_sub, sub_mul, sum_sub_distrib]
theorem Q4_swap : Q4 (fun g k h l => K h l g k) = Q4 K := by
  rw [Q4, Q4, sum_product, sum_product_right]; refine sum_congr rfl fun g _ => sum_congr rfl fun h _ => ?_
  --> g : ℕ × ℕ;  x✝¹ : g ∈ IG;  h : ℕ × ℕ;  x✝ : h ∈ IG
  --> ⊢ ∑ q ∈ IG ×ˢ IG, TT (g, h).1 (g, h).2 * K (g, h).2 q.2 (g, h).1 q.1 * TT q.1 q.2 = ∑ q ∈ IG ×ˢ IG, TT (h, g).1 (h, g).2 * K (h, g).1 q.1 (h, g).2 q.2 * TT q.1 q.2
  rw [sum_product, sum_product_right]; /-> ⊢ ∑ x ∈ IG, ∑ y ∈ IG, TT (g, h).1 (g, h).2 * K (g, h).2 (x, y).2 (g, h).1 (x, y).1 * TT (x, y).1 (x, y).2 = ∑ y ∈ IG, ∑ x ∈ IG, TT (h, g).1 (h, g).2 * K (h, g).1 (x, y).1 (h, g).2 (x, y).2 * TT (x, y).1 (x, y).2 -/ exact sum_congr rfl fun k _ => sum_congr rfl fun l _ => by rw [TT_comm g h, TT_comm k l]
theorem Q4_congr (e : ∀ g k h l : ℕ × ℕ, g.1 < 23 → k.1 < 23 → h.1 < 23 → l.1 < 23 → K g k h l + K h l g k = L g k h l + L h l g k) : Q4 K = Q4 L := by
  have : Q4 (fun g k h l => K g k h l + K h l g k) = Q4 fun g k h l => L g k h l + L h l g k := sum_congr rfl fun p hp => sum_congr rfl fun q hq => by
    --> p : (ℕ × ℕ) × ℕ × ℕ;  hp : p ∈ IG ×ˢ IG;  q : (ℕ × ℕ) × ℕ × ℕ;  hq : q ∈ IG ×ˢ IG
    --> ⊢ TT p.1 p.2 * (fun g k h l => K g k h l + K h l g k) p.1 q.1 p.2 q.2 * TT q.1 q.2 = TT p.1 p.2 * (fun g k h l => L g k h l + L h l g k) p.1 q.1 p.2 q.2 * TT q.1 q.2
    rw [mem_product] at hp hq; /-> hp : p.1 ∈ IG ∧ p.2 ∈ IG;  hq : q.1 ∈ IG ∧ q.2 ∈ IG -/ simp only [e _ _ _ _ (IG_lt hp.1) (IG_lt hq.1) (IG_lt hp.2) (IG_lt hq.2)]
  rw [Q4_add, Q4_add, Q4_swap (K := K), Q4_swap (K := L)] at this; /-> this : Q4 K + Q4 K = Q4 L + Q4 L -/ linarith
theorem Q4_le (p : PosKernel fun p q : (ℕ × ℕ) × ℕ × ℕ => L p.1 q.1 p.2 q.2 - K p.1 q.1 p.2 q.2) : Q4 K ≤ Q4 L := by
  rw [← sub_nonneg, ← Q4_sub]; /-> ⊢ 0 ≤ Q4 fun g k h l => L g k h l - K g k h l -/ exact p.sum_nonneg _ (fun p : (ℕ × ℕ) × ℕ × ℕ => TT p.1 p.2) id
theorem P2_add : P2 (fun g k => X g k + Y g k) = P2 X + P2 Y := by simp only [P2, mul_add, sum_add_distrib]
theorem P2_mul {c : ℝ} : P2 (fun g k => c * X g k) = c * P2 X := by simp only [P2, mul_sum, mul_left_comm c]
theorem sum_dlt {g : ℕ × ℕ} (h : g.1 < 23) (f : ℕ × ℕ → ℝ) : ∑ k ∈ IG, dlt g k * f k = ∑ c ∈ range uD, f (g.1, c) := by
  rw [IG, sum_product_right]; /-> ⊢ ∑ y ∈ range uD, ∑ x ∈ range 23, dlt g (x, y) * f (x, y) = ∑ c ∈ range uD, f (g.1, c) -/ simp [dlt, h]
theorem P2_dlt : P2 (fun g k => dlt g k * X g k) = ∑ i ∈ range 23, ∑ a ∈ range uD, ∑ c ∈ range uD, uP i a i c * X (i, a) (i, c) := by
  refine (sum_product _ _ _).trans (rsum_congr fun i hi => rsum_congr fun a _ => ?_)
  --> i : ℕ;  hi : i < 23;  a : ℕ;  x✝ : a < uD
  --> ⊢ ∑ k ∈ IG, uP (i, a).1 (i, a).2 k.1 k.2 * (fun g k => dlt g k * X g k) (i, a) k = …
  simp only [mul_left_comm _ (dlt _ _)]; /-> ⊢ ∑ x ∈ IG, dlt (i, a) x * (uP i a x.1 x.2 * X (i, a) x) = ∑ c ∈ range uD, uP i a i c * X (i, a) (i, c) -/ exact sum_dlt (g := (i, a)) hi _
end
variable (N : Nuc.Facts) (B : UB.Facts) (K : UK.Facts) (H : Upper.Facts)

include B in
theorem mom_lc (r u v) : ∑ m ∈ range uN, u m * ∑ n ∈ range uN, v n * uMom r m n = mom r (lc uN u ub * lc uN v ub) := by
  rw [← mulB_apply, lc_lc]; /-> ⊢ … = ∑ i ∈ range uN, u i * ∑ j ∈ range uN, v j * ((mulB (mom r)) (ub i)) (ub j) -/ exact dot_congr fun m hm => dot_congr fun n hn => uMom_eq B hm hn r
include B in
theorem uMa_eq (r i a k c) : uMa r i a k c = mom r (uv (i, a) * uv (k, c)) := mom_lc B r _ _
include B in
theorem uMa_zero (i a k c) : uMa 0 i a k c = SS (i, a) (k, c) := by rw [uMa_eq B, mom_zero]; /-> ⊢ (ip (uv (i, a))) (uv (k, c)) = SS (i, a) (k, c) -/ rfl
include B in
theorem lc_wall (u) : lc uN u ub ∈ inWall := Submodule.sum_mem _ fun m _ => Submodule.smul_mem _ _ fun _ h => ub_wall B m h
include B H in
theorem onb_uo : Onb 23 uo := by
  have := orbitals_of_gramSchmidt (n := 23) (M := uN) (b := fun m => (ub m).f) (U := uU) (fun _ _ => TF.t _) (uMom 0) uC uW
    (fun p hp q hq => by rw [uMom_eq B hp hq, mom_zero]; rfl) (fun j _ i _ => by rw [uW]; rfl) (fun i p => by rw [uU]) fun i hi => (H.1 i hi).1
  --> this : Orbitals 23 (combine uN (fun m => (ub m).f) uU)
  exact ⟨fun _ _ => lc_wall B _, fun i hi j hj => by rw [← this.overlap i hi j hj]; /-> i : ℕ;  hi : i < 23;  j : ℕ;  hj : j < 23  ⊢ (ip (uo i)) (uo j) = ∫ (y : Space), combine uN (fun m => (ub m).f) uU i y * combine uN (fun m => (ub m).f) uU j y -/ simp only [ip_apply, uo, lc_apply, combine]⟩
include B H in
theorem uo_uv (g) {m} (hm : m < 23) : ip (uo m) (uv g) = 0 := by
  have : uv g = lc uN (uV g.1 g.2) ub - lc 23 (uVo g.1 g.2) uo := by
    simp only [uv, uo, lc, uX, sub_smul, sum_sub_distrib, sum_smul, smul_sum, mul_smul]; /-> ⊢ ∑ x ∈ range uN, uV g.1 g.2 x • ub x - ∑ x ∈ range uN, ∑ x_1 ∈ range 23, uVo g.1 g.2 x_1 • uU x_1 x • ub x = ∑ i ∈ range uN, uV g.1 g.2 i • ub i - ∑ i ∈ range 23, ∑ x ∈ range uN, uVo g.1 g.2 i • uU i x • ub x -/ rw [sum_comm]
  rw [this, map_sub, (onb_uo B H).coef hm, ip_comm, ← mom_zero, sub_eq_zero]; /-> ⊢ (mom 0) (lc uN (uV g.1 g.2) ub * uo m) = uVo g.1 g.2 m -/ exact (mom_lc B 0 _ _).symm
include B in
theorem Q4_S (W : ℕ × ℕ → ℕ × ℕ → ℕ → ℕ → ℝ) : Q4 (fun g k h l => SS h l * W g k h.1 l.1) =
    ∑ g ∈ IG, ∑ l ∈ IG, ∑ j ∈ range 23, uTS g.1 g.2 j l.1 l.2 * ∑ k ∈ IG, TT k l * W g k j l.1 := by
  rw [Q4, sum_product]; refine sum_congr rfl fun g _ => ?_
  --> g : ℕ × ℕ;  x✝ : g ∈ IG
  --> ⊢ ∑ y ∈ IG, ∑ q ∈ IG ×ˢ IG, TT (g, y).1 (g, y).2 * (SS (g, y).2 q.2 * W (g, y).1 q.1 (g, y).2.1 q.2.1) * TT q.1 q.2 = …
  rw [sum_comm (s := IG) (t := IG ×ˢ IG), sum_product_right IG IG]; refine sum_congr rfl fun l _ => sum_comm.trans <| (sum_product _ _ _).trans (rsum_congr fun j _ => ?_)
  --> l : ℕ × ℕ;  x✝¹ : l ∈ IG;  j : ℕ;  x✝ : j < 23
  --> ⊢ ∑ y ∈ range uD, ∑ x ∈ IG, TT (g, j, y).1 (g, j, y).2 * (SS (g, j, y).2 (x, l).2 * W (g, j, y).1 (x, l).1 (g, j, y).2.1 (x, l).2.1) * TT (x, l).1 (x, l).2 = …
  rw [uTS, sum_mul_sum]; /-> ⊢ … = ∑ i ∈ range uD, ∑ j_1 ∈ IG, uam g.1 g.2 j i * uMa 0 j i l.1 l.2 * (TT j_1 l * W g j_1 j l.1) -/ exact rsum_congr fun b _ => sum_congr rfl fun k _ => by simp only [uMa_zero B, TT]; /-> b : ℕ;  x✝¹ : b < uD;  k : ℕ × ℕ;  x✝ : k ∈ IG  ⊢ uam g.1 g.2 j b * (SS (j, b) l * W g k j l.1) * uam k.1 k.2 l.1 l.2 = uam g.1 g.2 j b * SS (j, b) (l.1, l.2) * (uam k.1 k.2 l.1 l.2 * W g k j l.1) -/ ring
include B in
theorem Q4_P (X) : Q4 (fun g k h l => SS h l * (dlt h l * X g k)) = P2 X := by
  refine (Q4_S B fun g k j l => (if j = l then 1 else 0) * X g k).trans (sum_congr rfl fun g _ => ?_)
  --> g : ℕ × ℕ;  x✝ : g ∈ IG
  --> ⊢ ∑ l ∈ IG, ∑ j ∈ range 23, uTS g.1 g.2 j l.1 l.2 * ∑ k ∈ IG, TT k l * ((if j = l.1 then 1 else 0) * X g k) = ∑ k ∈ IG, uP g.1 g.2 k.1 k.2 * X g k
  have e (k : ℕ × ℕ) : uP g.1 g.2 k.1 k.2 = ∑ l ∈ IG, uTS g.1 g.2 l.1 l.1 l.2 * TT k l := by rw [IG, sum_product]; /-> ⊢ uP g.1 g.2 k.1 k.2 = ∑ x ∈ range 23, ∑ y ∈ range uD, uTS g.1 g.2 (x, y).1 (x, y).1 (x, y).2 * TT k (x, y) -/ rfl
  simp only [e, sum_mul]; rw [sum_comm (s := IG) (t := IG)]
  --> ⊢ … = ∑ y ∈ IG, ∑ x ∈ IG, uTS g.1 g.2 y.1 y.1 y.2 * TT x y * X g x
  exact sum_congr rfl fun l hl => by simp [IG_lt hl, mul_sum, mul_assoc]
include B in
theorem P2_S (X : ℕ → ℕ → ℝ) : P2 (fun g k => SS g k * X g.1 k.1) = ∑ i ∈ range 23, ∑ k ∈ range 23, uH i k * X i k := by
  simp only [P2, IG, sum_product, uH, sum_mul, uMa_zero B, mul_assoc]; /-> ⊢ ∑ x ∈ range 23, ∑ x_1 ∈ range uD, ∑ x_2 ∈ range 23, ∑ x_3 ∈ range uD, uP x x_1 x_2 x_3 * (SS (x, x_1) (x_2, x_3) * X x x_2) = ∑ x ∈ range 23, ∑ x_1 ∈ range 23, ∑ x_2 ∈ range uD, ∑ x_3 ∈ range uD, uP x x_2 x_1 x_3 * (SS (x, x_2) (x_1, x_3) * X x x_1) -/ exact rsum_congr fun _ _ => sum_comm

include B in
theorem uBs_eq {m n} (hm : m < uN) (hn : n < uN) (A) : uBs m n A = UC (ub m * ub n) (ua A) := by
  rw [uBs, uBh, if_pos min_le_max]
  --> ⊢ uB3 (max m n) (min m n) A = (UC (ub m * ub n)) (ua A)
  rcases le_total m n with h | h
  --> h : m ≤ n
  · rw [max_eq_right h, min_eq_left h, uB3_eq B hn hm, TF.mul_comm]
  --> h : n ≤ m
  · rw [max_eq_left h, min_eq_right h, uB3_eq B hm hn]
include B H in
theorem df_le {d : ℕ} {C : ℕ → ℕ → ℕ → ℕ → ℝ} (p : psd (23 * d) fun p q => C (p / d) (p % d) (q / d) (q % d)) (u v : ℕ → ℕ → ℕ → ℝ) (Y : ℕ → ℕ → ℕ → ℝ)
    (hY : ∀ i a j, Y i a j = ∑ A ∈ range (j + 1), uL j A * ∑ m ∈ range uN, u i a m * ∑ n ∈ range uN, v i a n * uBs m n A) :
    ∑ i ∈ range 23, ∑ a ∈ range d, ∑ k ∈ range 23, ∑ c ∈ range d, C i a k c * ∑ j ∈ range uA, Y i a j * Y k c j ≤
    ∑ i ∈ range 23, ∑ a ∈ range d, ∑ k ∈ range 23, ∑ c ∈ range d, C i a k c * UC (lc uN (u i a) ub * lc uN (v i a) ub) (lc uN (u k c) ub * lc uN (v k c) ub) := by
  obtain ⟨η, hη⟩ : ∃ η : ℕ → Fn, ∀ j, η j = lc (j + 1) (uL j) ua := ⟨_, fun _ => rfl⟩
  have e (i a j) : Y i a j = UC (η j) (lc uN (u i a) ub * lc uN (v i a) ub) := by
    rw [hY, hη, lc_left]; refine dot_congr fun A _ => ?_
    --> A : ℕ;  x✝ : A < j + 1
    --> ⊢ ∑ m ∈ range uN, u i a m * ∑ n ∈ range uN, v i a n * uBs m n A = (UC (ua A)) …
    rw [← mulB_apply, lc_lc]; /-> ⊢ … = ∑ i_1 ∈ range uN, u i a i_1 * ∑ j ∈ range uN, v i a j * ((mulB (UC (ua A))) (ub i_1)) (ub j) -/ exact dot_congr fun m hm => dot_congr fun n hn => (uBs_eq B hm hn A).trans (pos_UC.symm _ _)
  obtain ⟨R, hR⟩ : ∃ R : BF Fn, ∀ f g, R f g = UC f g - ∑ j ∈ range uA, UC (η j) f * UC (η j) g :=
    ⟨UC - ∑ j ∈ range uA, (LinearMap.mul ℝ ℝ).compl₁₂ (UC (η j)) (UC (η j)), by simp⟩
  have P : Pos R := ⟨fun f g => by simp only [hR, pos_UC.symm f g, mul_comm], fun f => by
    --> f : Fn  ⊢ 0 ≤ (R f) f
    have a := quad_le H.2.1 fun j => UC (η j) f
    --> a : (quad uA (fun i j => ∑ A ∈ range (i + 1), uL i A * uLG j A) fun j => (UC (η j)) f) ≤ quad uA (fun i j => if i = j then 1 else 0) fun j => (UC (η j)) f
    rw [quad_diagonal, quad_congr (B := fun i j => UC (η i) (η j)) fun i _ j _ => by simp only [hη, lc_lc, uLG, uGs, uG2_eq], ← lc_quad] at a
    --> a : (UC (lc uA (fun j => (UC (η j)) f) η)) (lc uA (fun j => (UC (η j)) f) η) ≤ ∑ i ∈ range uA, 1 * (UC (η i)) f ^ 2
    have b := pos_UC.amgm (lc uA (fun j => UC (η j) f) η) (-f) one_pos
    --> b : -(2 * (UC (lc uA (fun j => (UC (η j)) f) η)) (-f)) ≤ (UC (lc uA (fun j => (UC (η j)) f) η)) (lc uA (fun j => (UC (η j)) f) η) / 1 + 1 * (UC (-f)) (-f)
    simp only [map_neg, LinearMap.neg_apply, lc_left UC _ _ _ f] at b
    --> b : -(2 * -∑ i ∈ range uA, (UC (η i)) f * (UC (η i)) f) ≤ … + 1 * - -(UC f) f
    simp only [one_mul, sq] at a; rw [hR]; /-> a : … ≤ ∑ x ∈ range uA, (UC (η x)) f * (UC (η x)) f  ⊢ 0 ≤ (UC f) f - ∑ j ∈ range uA, (UC (η j)) f * (UC (η j)) f -/ linarith⟩
  have := P.trace p fun p => lc uN (u (p / d) (p % d)) ub * lc uN (v (p / d) (p % d)) ub
  --> this : 0 ≤ ∑ i ∈ range (23 * d), ∑ j ∈ range (23 * d), C (i / d) (i % d) (j / d) (j % d) * (R (lc uN (u (i / d) (i % d)) ub * lc uN (v (i / d) (i % d)) ub)) (lc uN (u (j / d) (j % d)) ub * lc uN (v (j / d) (j % d)) ub)
  simp only [← sum_range_div_mod 23 d, e]
  simpa only [hR, mul_sub, sum_sub_distrib, sub_nonneg] using this

def dtr (L : BF Fn) (M : ℕ → ℕ → ℝ) : ℝ := ∑ m ∈ range uN, ∑ n ∈ range uN, M m n * L (ub m) (ub n)
include B in
theorem dtr_eq (L) : dtr L uDm = uNrm * ∑ i ∈ range 23, L (uo i) (uo i) + P2 (fun g k => dlt g k * L (uv g) (uv k)) - P2 fun g k => SS g k * L (uo g.1) (uo k.1) := by
  have a (M K : ℕ → ℕ → ℝ) : dtr L (fun x y => M x y + K x y) = dtr L M + dtr L K := by simp only [dtr, add_mul, sum_add_distrib]
  have b (M K : ℕ → ℕ → ℝ) : dtr L (fun x y => M x y - K x y) = dtr L M - dtr L K := by simp only [dtr, sub_mul, sum_sub_distrib]
  have c (c) (M : ℕ → ℕ → ℝ) : dtr L (fun x y => c * M x y) = c * dtr L M := by simp only [dtr, mul_sum, mul_assoc]
  have d (n) (M : ℕ → ℕ → ℕ → ℝ) : dtr L (fun x y => ∑ i ∈ range n, M i x y) = ∑ i ∈ range n, dtr L (M i) := by simp only [dtr, sum_mul, sum_comm (t := range n)]
  have e (u v : ℕ → ℝ) : dtr L (fun x y => u x * v y) = L (lc uN u ub) (lc uN v ub) := by rw [lc_lc]; /-> ⊢ (dtr L fun x y => u x * v y) = ∑ i ∈ range uN, u i * ∑ j ∈ range uN, v j * (L (ub i)) (ub j) -/ simp only [dtr, mul_sum, mul_assoc]
  have f (w n) (u : ℕ → ℝ) (M : ℕ → ℕ → ℝ) : L w (lc uN (fun x => ∑ i ∈ range n, u i * M i x) ub) = ∑ i ∈ range n, u i * L w (lc uN (M i) ub) := by
    simp only [lc_right, sum_mul, mul_sum, mul_assoc]; /-> ⊢ ∑ x ∈ range uN, ∑ x_1 ∈ range n, u x_1 * (M x_1 x * (L w) (ub x)) = ∑ x ∈ range n, ∑ i ∈ range uN, u x * (M x i * (L w) (ub i)) -/ exact sum_comm
  rw [P2_dlt, P2_S B fun i k => L (uo i) (uo k)]; unfold uDm uPX; simp only [a, b, c, d, e, f]; /-> ⊢ uNrm * ∑ x ∈ range 23, (L (lc uN (uU x) ub)) (lc uN (uU x) ub) + ∑ x ∈ range 23, ∑ x_1 ∈ range uD, ∑ i ∈ range uD, uP x x_1 x i * (L (lc uN (uX x x_1) ub)) (lc uN (uX x i) ub) - ∑ x ∈ range 23, ∑ i ∈ range 23, uH x i * (L (lc uN (uU x) ub)) (lc uN (uU i) ub) = … + ∑ i ∈ range 23, ∑ a ∈ range uD, ∑ c ∈ range uD, uP i a i c * (L (uv (i, a))) (uv (i, c)) - ∑ i ∈ range 23, ∑ k ∈ range 23, uH i k * (L (uo i)) (uo k) -/ rfl
def rrw (m : ℕ) : Fn := lc (m + 1) (uDl m) fun n => ub m * ub n
def rhoT : Fn := ∑ m ∈ range uN, rrw m
theorem rhoT_eq (L : Fn →ₗ[ℝ] ℝ) : L rhoT = dtr (mulB L) uDm := by
  rw [dtr, sum_symm (G := fun m n => (uDm m n + uDm n m) / 2 * L (ub m * ub n)) fun m _ n _ => by simp only [mulB_apply, TF.mul_comm (ub n)]; /-> m : ℕ;  x✝¹ : m < uN;  n : ℕ;  x✝ : n < uN  ⊢ uDm m n * L (ub m * ub n) + uDm n m * L (ub m * ub n) = (uDm m n + uDm n m) / 2 * L (ub m * ub n) + (uDm n m + uDm m n) / 2 * L (ub m * ub n) -/ ring,
    sum_tri _ _ fun m n => by rw [add_comm, TF.mul_comm], rhoT, map_sum]
  --> ⊢ ∑ x ∈ range uN, L (rrw x) = ∑ i ∈ range uN, ((uDm i i + uDm i i) / 2 * L (ub i * ub i) + 2 * ∑ j ∈ range i, (uDm i j + uDm j i) / 2 * L (ub i * ub j))
  refine rsum_congr fun m _ => ?_
  --> m : ℕ;  x✝ : m < uN
  --> ⊢ L (rrw m) = (uDm m m + uDm m m) / 2 * L (ub m * ub m) + 2 * ∑ j ∈ range m, (uDm m j + uDm j m) / 2 * L (ub m * ub j)
  rw [rrw, lc_right, sum_range_succ, add_comm, mul_sum]; congr 1
  --> ⊢ uDl m m * L (ub m * ub m) = (uDm m m + uDm m m) / 2 * L (ub m * ub m)
  · rw [uDl, if_pos rfl]; /-> ⊢ uDm m m * L (ub m * ub m) = (uDm m m + uDm m m) / 2 * L (ub m * ub m) -/ ring
  --> ⊢ ∑ x ∈ range m, uDl m x * L (ub m * ub x) = ∑ i ∈ range m, 2 * ((uDm m i + uDm i m) / 2 * L (ub m * ub i))
  · exact rsum_congr fun n hn => by rw [uDl, if_neg hn.ne']; /-> n : ℕ;  hn : n < m  ⊢ (uDm m n + uDm n m) * L (ub m * ub n) = 2 * ((uDm m n + uDm n m) / 2 * L (ub m * ub n)) -/ ring
include B H in
theorem uEj_ge : UC rhoT rhoT ≤ uEj := by
  have r (Q : BF Fn) (n c) (X : ℕ → ℕ → ℕ → ℝ) (h : ∀ m < uN, ∀ n < uN, ∀ A, X m n A = Q (ub m * ub n) (ua A)) :
      ∑ m ∈ range uN, ∑ k ∈ range (m + 1), uDl m k * ∑ A ∈ range n, c A * X m k A = Q rhoT (lc n c ua) := by
    rw [rhoT, LinearMap.map_sum₂]; refine rsum_congr fun m hm => ?_
    --> m : ℕ;  hm : m < uN
    --> ⊢ ∑ k ∈ range (m + 1), uDl m k * ∑ A ∈ range n, c A * X m k A = (Q (rrw m)) (lc n c ua)
    rw [rrw, lc_lc]; /-> ⊢ … = ∑ i ∈ range (m + 1), uDl m i * ∑ j ∈ range n, c j * (Q (ub m * ub i)) (ua j) -/ exact dot_congr fun k hk => dot_congr fun A _ => h m hm k (by omega) A
  have w {m l} (hm : m < uN) (hl : l < uN) : urow m l = ip (rrw m) (rrw l) := by
    rw [rrw, rrw, lc_lc]; /-> ⊢ urow m l = ∑ i ∈ range (m + 1), uDl m i * ∑ j ∈ range (l + 1), uDl l j * (ip (ub m * ub i)) (ub l * ub j) -/ exact dot_congr fun n hn => dot_congr fun s hs => uF4_eq B hm (by omega) hl (by omega)
  have e1 : ures = ip rhoT rhoT - 2 * ip rhoT (lc uAb ufb ua) + ip (lc uAb ufb ua) (lc uAb ufb ua) := by
    rw [ures, ← r ip _ _ _ fun m hm n hn => uO3_eq B hm hn, lc_lc]; simp only [uS2_eq]; congr 2
    --> ⊢ ∑ m ∈ range uN, (urow m m + 2 * ∑ l ∈ range m, urow m l) = (ip rhoT) rhoT
    rw [rhoT, LinearMap.map_sum₂]; simp only [map_sum]; rw [sum_tri _ _ fun _ _ => ip_comm _ _]
    --> ⊢ … = ∑ i ∈ range uN, ((ip (rrw i)) (rrw i) + 2 * ∑ j ∈ range i, (ip (rrw i)) (rrw j))
    exact rsum_congr fun m hm => by rw [w hm hm, rsum_congr fun l hl => w hm (hl.trans hm)]
  have e2 : uEj = 2 * UC rhoT (lc uA ufs ua) - UC (lc uA ufs ua) (lc uA ufs ua) + 2 * UC (lc uAb ufx ua) (lc uAb ufx ua) + 2 * ((∑ t ∈ range uT, ukc t) * ures) := by
    rw [uEj, ← r UC _ _ _ fun m hm n hn => uBs_eq B hm hn]; /-> ⊢ 2 * ∑ m ∈ range uN, ∑ n ∈ range (m + 1), uDl m n * ∑ A ∈ range uA, ufs A * uBs m n A - ∑ A ∈ range uA, ufs A * ∑ B ∈ range uA, ufs B * uGs A B + 2 * ∑ A ∈ range uAb, ufx A * ∑ B ∈ range uAb, ufx B * uG2 A B + … = 2 * ∑ m ∈ range uN, ∑ k ∈ range (m + 1), uDl m k * ∑ A ∈ range uA, ufs A * uBs m k A - (UC (lc uA ufs ua)) (lc uA ufs ua) + 2 * (UC (lc uAb ufx ua)) (lc uAb ufx ua) + 2 * ((∑ t ∈ range uT, ukc t) * ures) -/ simp only [lc_lc, uGs, uG2_eq]
  have e3 : lc uAb ufx ua = lc uAb ufb ua - lc uA ufs ua := by
    simp only [lc, ufx, sub_smul, sum_sub_distrib, ite_smul, zero_smul, ← sum_filter]; congr 2; ext; have := H.2.2.2.1.1; simp; /-> a✝ : ℕ;  this : uA ≤ uAb  ⊢ a✝ < uA → a✝ < uAb -/ omega
  rw [e2, e1, e3]; generalize lc uAb ufb ua = b; generalize lc uA ufs ua = s; generalize rhoT = ρ
  --> b s ρ : Fn
  --> ⊢ (UC ρ) ρ ≤ 2 * (UC ρ) s - (UC s) s + 2 * (UC (b - s)) (b - s) + 2 * ((∑ t ∈ range uT, ukc t) * ((ip ρ) ρ - 2 * (ip ρ) b + (ip b) b))
  have p := UC_le (ρ - b); have q := pos_UC.nonneg (ρ - b - (b - s))
  --> p : (UC (ρ - b)) (ρ - b) ≤ (∑ t ∈ range uT, ukc t) * (ip (ρ - b)) (ρ - b)
  --> q : 0 ≤ (UC (ρ - b - (b - s))) (ρ - b - (b - s))
  simp only [map_sub, LinearMap.sub_apply, pos_UC.symm b ρ, pos_UC.symm s ρ, pos_UC.symm s b, ip_comm b ρ] at p q ⊢; /-> p : (UC ρ) ρ - (UC ρ) b - ((UC ρ) b - (UC b) b) ≤ (∑ t ∈ range uT, ukc t) * ((ip ρ) ρ - (ip ρ) b - ((ip ρ) b - (ip b) b));  q : 0 ≤ (UC ρ) ρ - (UC ρ) b - ((UC ρ) b - (UC ρ) s) - ((UC ρ) b - (UC b) b - ((UC b) b - (UC b) s)) - ((UC ρ) b - (UC b) b - ((UC b) b - (UC b) s) - ((UC ρ) s - (UC b) s - ((UC b) s - (UC s) s)))  ⊢ (UC ρ) ρ ≤ 2 * (UC ρ) s - (UC s) s + 2 * ((UC b) b - (UC b) s - ((UC b) s - (UC s) s)) + … -/ linarith

theorem pos_dlt : PosKernel dlt := ⟨fun g h => by simp only [dlt, eq_comm], fun n c x => by
  --> ⊢ 0 ≤ ∑ i, ∑ j, c i * dlt (x i) (x j) * c j
  refine ((PosKernel.sum (s := univ.image fun i => (x i).1) fun m _ => posKernel_rank_one fun g : ℕ × ℕ => if g.1 = m then 1 else 0).nonneg n c x).trans_eq ?_
  --> ⊢ ∑ i, ∑ j, (c i * ∑ a ∈ image (fun i => (x i).1) univ, (if (x i).1 = a then 1 else 0) * if (x j).1 = a then 1 else 0) * c j = …
  refine sum_congr rfl fun i _ => sum_congr rfl fun j _ => ?_
  --> i : Fin n;  x✝¹ : i ∈ univ;  j : Fin n;  x✝ : j ∈ univ  ⊢ … = c i * dlt (x i) (x j) * c j
  rw [sum_eq_single_of_mem (x j).1 (by simp) fun m _ h => by simp [h.symm]]; /-> ⊢ c i * ((if (x i).1 = (x j).1 then 1 else 0) * if (x j).1 = (x j).1 then 1 else 0) * c j = c i * dlt (x i) (x j) * c j -/ simp [dlt]⟩
def HH (c : ℝ) (h C : BF Fn) (g k a l : ℕ × ℕ) : ℝ := ip (uo g.1) (uo k.1) * SS g k * (ip (uo a.1) (uo l.1) * SS a l) * EHF c h C uo +
  ip (uo a.1) (uo l.1) * SS a l * hA h C uo (uv g) (uo g.1) (uv k) (uo k.1) + ip (uo g.1) (uo k.1) * SS g k * hA h C uo (uv a) (uo a.1) (uv l) (uo l.1) +
  C (hD (uv g) (uo g.1) (uv k) (uo k.1)) (hD (uv a) (uo a.1) (uv l) (uo l.1))
include B in
theorem uNrm_eq : P2 (fun g k => dlt g k * SS g k) = uNrm - 1 := by rw [P2_dlt, uNrm]; simp only [uH, uMa_zero B]; /-> ⊢ ∑ i ∈ range 23, ∑ a ∈ range uD, ∑ c ∈ range uD, uP i a i c * SS (i, a) (i, c) = 1 + ∑ i ∈ range 23, ∑ a ∈ range uD, ∑ c ∈ range uD, uP i a i c * SS (i, a) (i, c) - 1 -/ ring

include N B K H in
theorem cid_le : EHF ucon hU UC uo + 2 * ∑ p ∈ IG ×ˢ IG, TT p.1 p.2 * UC (uv p.1 * uo p.1.1) (uv p.2 * uo p.2.1) + Q4 (HH ucon hU UC) ≤
    uNrm * ucon + 2 * uE1 + 2 * uEj / uNrm - uEo - 2 * uEv - 2 * uph1 - 2 * uph2 + upp := by
  have sU (f g) : hU f g = hU g f := by rw [hU_apply, hU_apply, kin_comm, TF.mul_comm]
  have bm (g k : ℕ × ℕ) (j l) : Bm (uv g * uv k) (uo j * uo l) = ∑ r ∈ range 6, uMa (ur1 r) g.1 g.2 k.1 k.2 * uNu r j l := by
    simp only [Bm, uMa_eq B, uNu, uUM, mom_lc B]; /-> ⊢ ∑ r ∈ range 6, (mom (ur1 r)) (uv g * uv k) * (ucf r * (mom (ur2 r)) (uo j * uo l)) = ∑ x ∈ range 6, (mom (ur1 x)) (uv (g.1, g.2) * uv (k.1, k.2)) * (ucf x * (mom (ur2 x)) (lc uN (uU j) ub * lc uN (uU l) ub)) -/ rfl
  have split : Q4 (HH ucon hU UC) = P2 (fun g k => EHF ucon hU UC uo * (dlt g k * SS g k) +
      2 * (dlt g k * hU (uv g) (uv k)) + -2 * (SS g k * hU (uo g.1) (uo k.1)) +
      4 * (dlt g k * UC (rho0 uo) (uv g * uv k)) + -4 * (SS g k * UC (rho0 uo) (uo g.1 * uo k.1)) +
      -2 * (dlt g k * ∑ m ∈ range 23, UC (uv g * uo m) (uv k * uo m)) + 2 * (SS g k * ∑ m ∈ range 23, UC (uo g.1 * uo m) (uo k.1 * uo m)) +
      2 * UC (uv g * uo g.1) (uv k * uo k.1) + -2 * UC (uv g * uv k) (uo g.1 * uo k.1)) +
      Q4 (fun g k h l => dlt g k * dlt h l * UC (uv g * uv k) (uv h * uv l)) +
      Q4 (fun g k h l => SS h l * (SS g k * UC (uo g.1 * uo k.1) (uo h.1 * uo l.1))) -
      Q4 (fun g k h l => SS h l * (dlt g k * UC (uv g * uv k) (uo h.1 * uo l.1))) - Q4 (fun g k h l => SS h l * (dlt g k * UC (uv g * uv k) (uo h.1 * uo l.1))) := by
    rw [← Q4_P B, ← Q4_add, ← Q4_add, ← Q4_sub, ← Q4_sub]
    --> ⊢ Q4 (HH ucon hU UC) = Q4 fun g k h l => SS h l * (dlt h l * (… + …)) + … + … - … - …
    refine Q4_congr fun g k h l hg hk hh hl => ?_
    --> g k h l : ℕ × ℕ;  hg : g.1 < 23;  hk : k.1 < 23;  hh : h.1 < 23;  hl : l.1 < 23  ⊢ (long)
    have e1 : ip (uo g.1) (uo k.1) = dlt g k := (onb_uo B H).on _ hg _ hk
    have e2 : ip (uo h.1) (uo l.1) = dlt h l := (onb_uo B H).on _ hh _ hl
    simp only [HH, hA, hD, fock, e1, e2, SS, map_sub, map_smul, LinearMap.sub_apply, LinearMap.smul_apply, smul_eq_mul, sU (uo k.1) (uo g.1), sU (uo l.1) (uo h.1),
      TF.mul_comm (uo k.1) (uo g.1), TF.mul_comm (uo l.1) (uo h.1), TF.mul_comm (uo _) (uv _), pos_UC.symm (uo _ * uo _) (uv _ * uv _),
      pos_UC.symm (uo k.1 * _) (uo g.1 * _), pos_UC.symm (uo l.1 * _) (uo h.1 * _)]
    ring
  have pS : PosKernel SS := pos_ip.kernel uv
  have le2 {X Y} (p : PosKernel fun g k => Y g k - X g k) : P2 X ≤ P2 Y := by
    rw [← Q4_P B, ← Q4_P B]; /-> ⊢ (Q4 fun g k h l => SS h l * (dlt h l * X g k)) ≤ Q4 fun g k h l => SS h l * (dlt h l * Y g k) -/ exact Q4_le ((((pS.mul pos_dlt).comp Prod.snd).mul (p.comp Prod.fst)).congr fun _ _ => by ring)
  have h1 : 0 ≤ P2 fun g k => dlt g k * ∑ m ∈ range 23, UC (uv g * uo m) (uv k * uo m) :=
    le_of_eq_of_le (by simp [P2]) (le2 (X := fun _ _ => 0) ((pos_dlt.mul (.sum (s := range 23) fun m _ => pos_UC.kernel fun g => uv g * uo m)).congr fun _ _ => (sub_zero _).symm))
  have h2 : uph1 ≤ P2 fun g k => UC (uv g * uv k) (uo g.1 * uo k.1) :=
    le_of_eq_of_le (by simp only [P2, IG, sum_product, bm, uph1]) (le2 (X := fun g k => Bm (uv g * uv k) (uo g.1 * uo k.1)) (ph_kernel.comp fun g => (uv g, uo g.1)))
  have h3 : uph2 ≤ Q4 fun g k h l => SS h l * (dlt g k * UC (uv g * uv k) (uo h.1 * uo l.1)) := by
    refine le_of_eq_of_le ?_ (Q4_le (K := fun g k h l => SS h l * (dlt g k * Bm (uv g * uv k) (uo h.1 * uo l.1)))
      ((((pS.comp Prod.snd).mul (pos_dlt.comp Prod.fst)).mul (ph_kernel.comp fun p : (ℕ × ℕ) × ℕ × ℕ => (uv p.1, uo p.2.1))).congr fun _ _ => by ring))
    --> ⊢ uph2 = Q4 fun g k h l => SS h l * (dlt g k * Bm (uv g * uv k) (uo h.1 * uo l.1))
    rw [Q4_S B fun g k j l => dlt g k * Bm (uv g * uv k) (uo j * uo l)]
    --> ⊢ uph2 = ∑ g ∈ IG, ∑ l ∈ IG, ∑ j ∈ range 23, uTS g.1 g.2 j l.1 l.2 * ∑ k ∈ IG, TT k l * (dlt g k * Bm (uv g * uv k) (uo j * uo l.1))
    refine ((sum_product _ _ _).trans (rsum_congr fun i hi => rsum_congr fun a _ => (sum_product _ _ _).trans
      (rsum_congr fun l _ => rsum_congr fun d _ => dot_congr fun j _ => ?_))).symm
    --> i : ℕ;  hi : i < 23;  a : ℕ;  x✝³ : a < uD;  l : ℕ;  x✝² : l < 23;  d : ℕ;  x✝¹ : d < uD;  j : ℕ
    --> x✝ : j < 23
    --> ⊢ ∑ k ∈ IG, TT k (l, d) * (dlt (i, a) k * Bm (uv (i, a) * uv k) (uo j * uo (l, d).1)) = ∑ r ∈ range 6, uTM i a l d r * uNu r j l
    simp only [mul_left_comm _ (dlt _ _)]; rw [sum_dlt (g := (i, a)) hi]
    --> ⊢ ∑ c ∈ range uD, TT ((i, a).1, c) (l, d) * Bm (uv (i, a) * uv ((i, a).1, c)) (uo j * uo l) = …
    simp only [bm, uTM, TT, mul_sum, sum_mul, mul_assoc]; /-> ⊢ ∑ c ∈ range uD, ∑ i_1 ∈ range 6, uam i c l d * (uMa (ur1 i_1) i a i c * uNu i_1 j l) = ∑ r ∈ range 6, ∑ x ∈ range uD, uam i x l d * (uMa (ur1 r) i a i x * uNu r j l) -/ exact sum_comm
  have h4 : Q4 (fun g k h l => dlt g k * dlt h l * UC (uv g * uv k) (uv h * uv l)) ≤ upp := by
    have p := PosKernel.sum (s := range 23) fun m hm => ((posKernel_rank_one fun p : (ℕ × ℕ) × ℕ × ℕ => if p.1.1 = m then (1 : ℝ) else 0).mul (pos_dlt.comp Prod.snd)).mul
      ((pp_kernel N K (H.1 m (mem_range.1 hm)).2).comp fun p : (ℕ × ℕ) × ℕ × ℕ => (uv p.1, uv p.2))
    --> p : PosKernel fun x y => ∑ a ∈ range 23, ((if x.1.1 = a then 1 else 0) * if y.1.1 = a then 1 else 0) * dlt x.2 y.2 * (((1 / uZ a + 8 * upar 3) * (kin (uv x.1, uv x.2).1) (uv y.1, uv y.2).1 + (uZ a / 2 + 1e-3) * (ip (uv x.1, uv x.2).1) (uv y.1, uv y.2).1) * (ip (uv x.1, uv x.2).2) (uv y.1, uv y.2).2 - (UC ((uv x.1, uv x.2).1 * (uv y.1, uv y.2).1)) ((uv x.1, uv x.2).2 * (uv y.1, uv y.2).2))
    have e : upp = P2 fun g k => dlt g k * ((1 / uZ g.1 + 8 * upar 3) * kin (uv g) (uv k) + (uZ g.1 / 2 + 0.001) * SS g k) := by
      rw [P2_dlt]; refine rsum_congr fun i _ => rsum_congr fun a _ => dot_congr fun c _ => ?_
      --> i : ℕ;  x✝² : i < 23;  a : ℕ;  x✝¹ : a < uD;  c : ℕ;  x✝ : c < uD
      --> ⊢ (1 / uZ i + 8 * upar 3) * ∑ m ∈ range uN, uX i a m * uXK i c m + (uZ i / 2 + 1e-3) * uMa 0 i a i c = (1 / uZ (i, a).1 + 8 * upar 3) * (kin (uv (i, a))) (uv (i, c)) + (uZ (i, a).1 / 2 + 1e-3) * SS (i, a) (i, c)
      rw [uMa_zero B, uv, uv, lc_lc]; congr 2; /-> ⊢ … = ∑ i_1 ∈ range uN, uX (i, a).1 (i, a).2 i_1 * ∑ j ∈ range uN, uX (i, c).1 (i, c).2 j * (kin (ub i_1)) (ub j) -/ exact dot_congr fun m hm => dot_congr fun n hn => uKin_eq B hm hn
    rw [e, ← Q4_P B, ← sub_nonneg, ← Q4_sub]
    --> ⊢ 0 ≤ Q4 fun g k h l => SS h l * (dlt h l * (dlt g k * ((1 / uZ g.1 + 8 * upar 3) * (kin (uv g)) (uv k) + (uZ g.1 / 2 + 1e-3) * SS g k))) - …
    refine (p.sum_nonneg (IG ×ˢ IG) (fun p => TT p.1 p.2) id).trans_eq (sum_congr rfl fun p hp => sum_congr rfl fun q _ => ?_)
    --> p : (ℕ × ℕ) × ℕ × ℕ;  hp : p ∈ IG ×ˢ IG;  q : (ℕ × ℕ) × ℕ × ℕ;  x✝ : q ∈ IG ×ˢ IG  ⊢ (long)
    congr 2; simp only [id]
    rw [sum_eq_single_of_mem p.1.1 (mem_range.2 (IG_lt (mem_product.1 hp).1)) fun m _ h => by simp only [if_neg h.symm, zero_mul]]
    simp only [dlt, SS, if_true, eq_comm (a := q.1.1)]; ring
  have h5 : uEo ≤ uNrm * ∑ m ∈ range 23, ∑ n ∈ range 23, UC (uo m * uo n) (uo m * uo n) - 2 * P2 (fun g k => SS g k * ∑ m ∈ range 23, UC (uo g.1 * uo m) (uo k.1 * uo m)) -
      Q4 fun g k h l => SS h l * (SS g k * UC (uo g.1 * uo k.1) (uo h.1 * uo l.1)) := by
    refine (df_le B H H.2.2.1.1 (fun i _ => uU i) (fun _ k => uU k) uYo fun _ _ _ => rfl).trans_eq ?_
    --> ⊢ ∑ i ∈ range 23, ∑ a ∈ range 23, ∑ k ∈ range 23, ∑ c ∈ range 23, uCo i a k c * (UC (lc uN (uU i) ub * lc uN (uU a) ub)) (lc uN (uU k) ub * lc uN (uU c) ub) = …
    rw [P2_S B fun i k => ∑ m ∈ range 23, UC (uo i * uo m) (uo k * uo m), Q4_S B fun g k j l => SS g k * UC (uo g.1 * uo k.1) (uo j * uo l)]
    --> ⊢ … = … - 2 * ∑ i ∈ range 23, ∑ k ∈ range 23, uH i k * ∑ m ∈ range 23, (UC (uo i * uo m)) (uo k * uo m) - ∑ g ∈ IG, ∑ l ∈ IG, ∑ j ∈ range 23, uTS g.1 g.2 j l.1 l.2 * ∑ k ∈ IG, TT k l * (SS g k * (UC (uo g.1 * uo k.1)) (uo j * uo l.1))
    simp only [uCo, sub_mul _ (∑ a ∈ range uD, _), sum_sub_distrib]; congr 1
    --> ⊢ ∑ x ∈ range 23, ∑ x_1 ∈ range 23, ∑ x_2 ∈ range 23, ∑ x_3 ∈ range 23, (if x_1 = x_3 then (if x = x_2 then uNrm else 0) - 2 * uH x x_2 else 0) * (UC (lc uN (uU x) ub * lc uN (uU x_1) ub)) (lc uN (uU x_2) ub * lc uN (uU x_3) ub) = …
    · simp only [mul_sum _ _ uNrm, mul_sum _ _ (2 : ℝ), ← sum_sub_distrib (s := range 23) (f := fun i => ∑ k ∈ range 23, _)]
      --> ⊢ … = ∑ x ∈ range 23, (∑ k ∈ range 23, uNrm * (UC (uo x * uo k)) (uo x * uo k) - ∑ i ∈ range 23, 2 * (uH x i * ∑ m ∈ range 23, (UC (uo x * uo m)) (uo i * uo m)))
      refine rsum_congr fun i hi => ?_
      --> i : ℕ;  hi : i < 23
      --> ⊢ ∑ x ∈ range 23, ∑ x_1 ∈ range 23, ∑ x_2 ∈ range 23, (if x = x_2 then (if i = x_1 then uNrm else 0) - 2 * uH i x_1 else 0) * (UC (lc uN (uU i) ub * lc uN (uU x) ub)) (lc uN (uU x_1) ub * lc uN (uU x_2) ub) = ∑ k ∈ range 23, uNrm * (UC (uo i * uo k)) (uo i * uo k) - ∑ i_1 ∈ range 23, 2 * (uH i i_1 * ∑ m ∈ range 23, (UC (uo i * uo m)) (uo i_1 * uo m))
      rw [rsum_congr (g := fun k => uNrm * UC (uo i * uo k) (uo i * uo k) - ∑ j ∈ range 23, 2 * (uH i j * UC (uo i * uo k) (uo j * uo k)))
        fun k hk => by simp [hk, sub_mul, hi, uo, mul_assoc], sum_sub_distrib, sum_comm]
      --> ⊢ ∑ x ∈ range 23, uNrm * (UC (uo i * uo x)) (uo i * uo x) - ∑ y ∈ range 23, ∑ x ∈ range 23, 2 * (uH i y * (UC (uo i * uo x)) (uo y * uo x)) = …
      simp only [mul_sum]
    --> ⊢ ∑ x ∈ range 23, ∑ x_1 ∈ range 23, ∑ x_2 ∈ range 23, ∑ x_3 ∈ range 23, (∑ a ∈ range uD, ∑ d ∈ range uD, uTS x a x_2 x_3 d * uTS x_3 d x_1 x a) * (UC (lc uN (uU x) ub * lc uN (uU x_1) ub)) (lc uN (uU x_2) ub * lc uN (uU x_3) ub) = …
    have e (i a l d j) : ∑ k ∈ IG, TT k (l, d) * (SS (i, a) k * UC (uo i * uo k.1) (uo j * uo l)) = ∑ k ∈ range 23, uTS l d k i a * UC (uo i * uo k) (uo j * uo l) := by
      simp only [IG, sum_product, uTS, sum_mul, uMa_zero B, pS.symm (i, a), TT_comm _ (l, d), mul_assoc]; /-> ⊢ ∑ x ∈ range 23, ∑ x_1 ∈ range uD, TT (l, d) (x, x_1) * (SS (x, x_1) (i, a) * (UC (uo i * uo x)) (uo j * uo l)) = ∑ x ∈ range 23, ∑ x_1 ∈ range uD, uam l d x x_1 * (SS (x, x_1) (i, a) * (UC (uo i * uo x)) (uo j * uo l)) -/ rfl
    refine ((sum_product _ _ _).trans (rsum_congr fun i _ => ?_)).symm
    --> i : ℕ;  x✝ : i < 23
    --> ⊢ ∑ y ∈ range uD, ∑ l ∈ IG, ∑ j ∈ range 23, uTS (i, y).1 (i, y).2 j l.1 l.2 * ∑ k ∈ IG, TT k l * (SS (i, y) k * (UC (uo (i, y).1 * uo k.1)) (uo j * uo l.1)) = ∑ x ∈ range 23, ∑ x_1 ∈ range 23, ∑ x_2 ∈ range 23, (∑ a ∈ range uD, ∑ d ∈ range uD, uTS i a x_1 x_2 d * uTS x_2 d x i a) * (UC (lc uN (uU i) ub * lc uN (uU x) ub)) (lc uN (uU x_1) ub * lc uN (uU x_2) ub)
    refine (rsum_congr fun a _ => sum_product (range 23) (range uD) _).trans ?_
    --> ⊢ ∑ i_1 ∈ range uD, ∑ x ∈ range 23, ∑ y ∈ range uD, ∑ j ∈ range 23, uTS (i, i_1).1 (i, i_1).2 j (x, y).1 (x, y).2 * ∑ k ∈ IG, TT k (x, y) * (SS (i, i_1) k * (UC (uo (i, i_1).1 * uo k.1)) (uo j * uo (x, y).1)) = …
    simp only [e, mul_sum, sum_mul, sum_comm (s := range uD) (t := range 23)]
    --> ⊢ ∑ x ∈ range 23, ∑ x_1 ∈ range 23, ∑ y ∈ range 23, ∑ x_2 ∈ range uD, ∑ x_3 ∈ range uD, uTS i x_2 x_1 x x_3 * (uTS x x_3 y i x_2 * (UC (uo i * uo y)) (uo x_1 * uo x)) = ∑ x ∈ range 23, ∑ x_1 ∈ range 23, ∑ x_2 ∈ range 23, ∑ x_3 ∈ range uD, ∑ i_1 ∈ range uD, uTS i x_3 x_1 x_2 i_1 * uTS x_2 i_1 x i x_3 * …
    rw [sum_comm, rsum_congr fun _ _ => sum_comm, sum_comm]; simp only [mul_assoc]; /-> ⊢ ∑ y ∈ range 23, ∑ x ∈ range 23, ∑ x_1 ∈ range 23, ∑ x_2 ∈ range uD, ∑ x_3 ∈ range uD, uTS i x_2 x x_1 x_3 * (uTS x_1 x_3 y i x_2 * (UC (uo i * uo y)) (uo x * uo x_1)) = ∑ x ∈ range 23, ∑ x_1 ∈ range 23, ∑ x_2 ∈ range 23, ∑ x_3 ∈ range uD, ∑ x_4 ∈ range uD, uTS i x_3 x_1 x_2 x_4 * (uTS x_2 x_4 x i x_3 * …) -/ rfl
  have h6 : uEv ≤ -(∑ p ∈ IG ×ˢ IG, TT p.1 p.2 * UC (uv p.1 * uo p.1.1) (uv p.2 * uo p.2.1) + P2 fun g k => UC (uv g * uo g.1) (uv k * uo k.1)) := by
    refine (df_le B H H.2.2.1.2 uX (fun i _ => uU i) uYv fun _ _ _ => rfl).trans_eq ?_
    --> ⊢ ∑ i ∈ range 23, ∑ a ∈ range uD, ∑ k ∈ range 23, ∑ c ∈ range uD, uCv i a k c * (UC (lc uN (uX i a) ub * lc uN (uU i) ub)) (lc uN (uX k c) ub * lc uN (uU k) ub) = …
    simp only [P2, IG, sum_product, uCv, neg_mul, add_mul, sum_neg_distrib, sum_add_distrib]; rfl
  have h7 : uE1 = dtr hU uDm := rsum_congr fun m hm => dot_congr fun n hn => by rw [uKin_eq B hm hn, uNuc_eq B hm hn, one_div]; /-> m : ℕ;  hm : m < uN;  n : ℕ;  hn : n < uN  ⊢ (kin (ub m)) (ub n) - ulam⁻¹ * (ip (ub m * ub n)) Vlow = (hU (ub m)) (ub n) -/ rfl
  have h8 := rhoT_eq (UC (rho0 uo))
  --> h8 : (UC (rho0 uo)) rhoT = dtr (mulB (UC (rho0 uo))) uDm
  rw [dtr_eq B] at h7 h8; simp only [mulB_apply, ← map_sum (UC (rho0 uo))] at h8; rw [← rho0] at h8
  --> h7 : uE1 = (uNrm * ∑ i ∈ range 23, (hU (uo i)) (uo i) + P2 fun g k => dlt g k * (hU (uv g)) (uv k)) - P2 fun g k => SS g k * (hU (uo g.1)) (uo k.1)
  --> h8 : (UC (rho0 uo)) rhoT = (uNrm * (UC (rho0 uo)) (rho0 uo) + P2 fun g k => dlt g k * (UC (rho0 uo)) (uv g * uv k)) - P2 fun g k => SS g k * (UC (rho0 uo)) (uo g.1 * uo k.1)
  have np := H.2.2.2.1.2
  --> np : 0 < uNrm
  have h9 := pos_UC.amgm rhoT (-rho0 uo) np
  --> h9 : -(2 * (UC rhoT) (-rho0 uo)) ≤ (UC rhoT) rhoT / uNrm + uNrm * (UC (-rho0 uo)) (-rho0 uo)
  simp only [map_neg, LinearMap.neg_apply, neg_neg, pos_UC.symm rhoT (rho0 uo)] at h9
  --> h9 : -(2 * -(UC (rho0 uo)) rhoT) ≤ (UC rhoT) rhoT / uNrm + uNrm * (UC (rho0 uo)) (rho0 uo)
  have h10 := div_le_div_of_nonneg_right (uEj_ge B H) np.le
  --> h10 : (UC rhoT) rhoT / uNrm ≤ uEj / uNrm
  rw [split]; simp only [P2_add, P2_mul, uNrm_eq B]; rw [EHF, mul_div_assoc]; linarith

include N B K H in
theorem upper_state : ∃ ψ : Config 46 → ℝ, Trial ψ ∧ Pauli 23 ψ ∧ (∀ x, ψ x ≠ 0 → ∀ i, x i ∈ region) ∧ 0 < ∫ x, ψ x ^ 2 ∧
    (molecule 46 23 nuclei).energy ψ ≤ Eup * ∫ x, ψ x ^ 2 := by
  obtain ⟨ψ, t, p, w, e⟩ := exists_cid (onb_uo B H) (IG ×ˢ IG) (fun p => TT p.1 p.2) (fun p => uv p.1) (fun p => uv p.2) (fun p => p.1.1) (fun p => p.2.1)
    (fun _ => lc_wall B _) (fun _ => lc_wall B _) (fun p hp => ⟨IG_lt (mem_product.1 hp).1, IG_lt (mem_product.1 hp).2⟩) fun p m hm => ⟨uo_uv B H _ hm, uo_uv B H _ hm⟩
  --> ψ : Config 46 → ℝ;  t : Trial ψ;  p : Pauli 23 ψ
  --> w : ∀ (x : Config 46), ψ x ≠ 0 → ∀ (i : Fin 46), x i ∈ region
  have n : ∫ x, ψ x ^ 2 = uNrm := by
    have z : EHF 1 0 0 uo = 1 := by simp [EHF]
    have q : Q4 (HH 1 0 0) = uNrm - 1 := by
      rw [← uNrm_eq B, ← Q4_P B]; refine Q4_congr fun g k h l hg hk hh hl => ?_
      --> g k h l : ℕ × ℕ;  hg : g.1 < 23;  hk : k.1 < 23;  hh : h.1 < 23;  hl : l.1 < 23
      --> ⊢ HH 1 0 0 g k h l + HH 1 0 0 h l g k = SS h l * (dlt h l * (dlt g k * SS g k)) + SS g k * (dlt g k * (dlt h l * SS h l))
      have e1 : ip (uo g.1) (uo k.1) = dlt g k := (onb_uo B H).on _ hg _ hk
      have e2 : ip (uo h.1) (uo l.1) = dlt h l := (onb_uo B H).on _ hh _ hl
      simp only [HH, hA, fock, z, e1, e2, LinearMap.zero_apply, sum_const_zero]; ring
    simp only [sq]
    --> ⊢ ∫ (x : Config 46), ψ x * ψ x = uNrm
    refine (e _ _ _ _ 0 0 elements_overlap (fun _ _ => rfl) (fun _ _ => rfl) (fun _ _ => rfl) fun u v => by simp only [mul_comm]).trans ?_
    change _ + Q4 (HH 1 0 0) = _
    --> ⊢ EHF 1 0 0 uo + 2 * ∑ g ∈ IG ×ˢ IG, TT g.1 g.2 * (0 (uv g.1 * uo g.1.1)) (uv g.2 * uo g.2.1) + Q4 (HH 1 0 0) = uNrm
    rw [q, z]; /-> ⊢ 1 + 2 * ∑ g ∈ IG ×ˢ IG, TT g.1 g.2 * (0 (uv g.1 * uo g.1.1)) (uv g.2 * uo g.2.1) + (uNrm - 1) = uNrm -/ simp
  obtain ⟨Q, h', g', El, eh, eB, sQ, le⟩ := exists_model N B K
  --> Q : (Config 46 → ℝ) → (Config 46 → ℝ) → ℝ;  h' g' : Orbital → Orbital → ℝ;  El : Elements Q ucon h' g'
  --> eh : ∀ (f g : Fn), h' f.f g.f = (hU f) g;  eB : ∀ (f g : Fn), g' f.f g.f = (UC f) g
  --> sQ : ∀ (u v : Config 46 → ℝ), Q u v = Q v u
  --> le : ∀ (ψ : (Fin 46 → Space) → ℝ), Trial ψ → (molecule 46 23 nuclei).energy ψ ≤ ulam * Q ψ ψ
  have np := H.2.2.2.1.2
  --> np : 0 < uNrm
  refine ⟨ψ, t, p, w, n ▸ np, (le ψ t).trans ?_⟩
  --> ⊢ ulam * Q ψ ψ ≤ Eup * ∫ (x : Config 46), ψ x ^ 2
  rw [n, Eup, div_mul_cancel₀ _ np.ne', e Q _ _ _ hU UC El eh eB pos_UC.symm sQ]
  exact mul_le_mul_of_nonneg_left (cid_le N B K H) (by have := K.1.1; unfold ulam; /-> this : 0 < ueps  ⊢ 0 ≤ 1 + 360 * ueps -/ positivity)
end PA
end
end

-- Module AO
def AO.Facts : Prop :=
  (∀ «m» : ℕ, «m» < Numerics.«nF» → (∀ «n» : ℕ, «n» < Numerics.«nF» → (∀ «k» : ℕ, «k» < (3 : ℕ) → (((Numerics.«pax» (Numerics.«pq» «k» «m» «n»)) = «k») ∧ ((((Numerics.«pc1» (Numerics.«pq» «k» «m» «n»)) = (Numerics.«aix» «k» «m»)) ∧ ((Numerics.«pc2» (Numerics.«pq» «k» «m» … (the rest restates the numerics in Lean)
section
noncomputable section
namespace PA
open QM Finset Real Numerics

theorem sha_ge (s) : 0.1 ≤ sha s := le_add_of_nonneg_right (abs_nonneg _)
theorem sha_pos (s) : 0 < sha s := by linarith [sha_ge s]
theorem cll_le (i) : cll i ≤ 4 := min_le_right _ _
theorem wgt_pos (k) : 0 < wgt k := by unfold wgt; /-> ⊢ 0 < 1e-3 + min |rpar k| 0.19 -/ positivity
theorem wgt_lt (k) : wgt k < 0.2 := by unfold wgt; /-> ⊢ 1e-3 + min |rpar k| 0.19 < 0.2 -/ linarith [min_le_right |rpar k| 0.19]
theorem kap_pos : 0 < kap := by unfold kap; positivity
theorem ltF {p} (h : p < nS) : p < nF := Nat.lt_add_right _ h
def f1 (i : ℕ) : TF ℝ := cnr i • ⟨_, trial_ln (sha_pos (csh i)) (shA (csh i)) (cll i)⟩
theorem f1_apply (i x) : f1 i x = cnr i * ln (sha (csh i)) (shA (csh i)) (cll i) x := rfl
def ao (m : ℕ) : Fn := ten fun k => f1 (aix k m)
def wq (x : Space) : ℝ := wgt 0 * x 0 ^ 2 + wgt 1 * x 1 ^ 2 + wgt 2 * x 2 ^ 2
theorem trial_ft (i k) : Trial fun x => f1 i x * exp (wgt k * x ^ 2 / 2) := by
  have p : 0 < sha (csh i) - wgt k / 2 := by linarith [sha_ge (csh i), wgt_lt k]
  simp only [f1_apply, ln]
  --> ⊢ Trial fun x => cnr i * ((x - shA (csh i)) ^ cll i * rexp (-sha (csh i) * (x - shA (csh i)) ^ 2)) * rexp (wgt k * x ^ 2 / 2)
  generalize sha (csh i) = a at *; generalize shA (csh i) = A
  --> a : ℝ;  p : 0 < a - wgt k / 2;  A : ℝ
  --> ⊢ Trial fun x => cnr i * ((x - A) ^ cll i * rexp (-a * (x - A) ^ 2)) * rexp (wgt k * x ^ 2 / 2)
  obtain ⟨q, rfl⟩ : ∃ q, a = q + wgt k / 2 := ⟨a - wgt k / 2, by ring⟩
  --> ⊢ Trial fun x => cnr i * ((x - A) ^ cll i * rexp (-(q + wgt k / 2) * (x - A) ^ 2)) * rexp (wgt k * x ^ 2 / 2)
  have p : 0 < q := by linarith
  convert (trial_g1 p ((q + wgt k / 2) * A / q)).tempered_mul
    (g := fun x => cnr i * (x - A) ^ cll i * exp ((q + wgt k / 2) * A ^ 2 * wgt k / 2 / q)) (by fun_prop) using 2 with x
  --> x : ℝ
  --> ⊢ … = cnr i * (x - A) ^ cll i * rexp ((q + wgt k / 2) * A ^ 2 * wgt k / 2 / q) * rexp (-q * (x - (q + wgt k / 2) * A / q) ^ 2)
  simp only [mul_assoc, ← exp_add]; congr 3; field_simp; /-> ⊢ q * 2 * (-((q * 2 + wgt k) * (x - A) ^ 2) + wgt k * x ^ 2) = wgt k * (q * 2 + wgt k) * A ^ 2 + -(q * 2 * x - (q * 2 + wgt k) * A) ^ 2 -/ ring
def aot (m : ℕ) : Fn := ten fun k => ⟨_, trial_ft (aix k m) k⟩
theorem aot_apply (m x) : aot m x = ao m x * exp (wq x / 2) := by
  simp only [aot, ao, ten_three, wq, add_div, exp_add]; /-> ⊢ (f1 (aix 0 m)).f (x.ofLp 0) * rexp (wgt 0 * x.ofLp 0 ^ 2 / 2) * ((f1 (aix 1 m)).f (x.ofLp 1) * rexp (wgt 1 * x.ofLp 1 ^ 2 / 2)) * ((f1 (aix 2 m)).f (x.ofLp 2) * rexp (wgt 2 * x.ofLp 2 ^ 2 / 2)) = (f1 (aix 0 m)).f (x.ofLp 0) * (f1 (aix 1 m)).f (x.ofLp 1) * (f1 (aix 2 m)).f (x.ofLp 2) * (rexp (wgt 0 * x.ofLp 0 ^ 2 / 2) * rexp (wgt 1 * x.ofLp 1 ^ 2 / 2) * rexp (wgt 2 * x.ofLp 2 ^ 2 / 2)) -/ ring
def Th : Fn := ten fun k => ⟨_, trial_g1 (half_pos (wgt_pos k)) 0⟩
theorem Th_apply (x) : Th x = exp (-(wq x / 2)) := by
  simp only [Th, ten_three, wq, ← exp_add]; congr 1; /-> ⊢ -(wgt 0 / 2) * (x.ofLp 0 - 0) ^ 2 + -(wgt 1 / 2) * (x.ofLp 1 - 0) ^ 2 + -(wgt 2 / 2) * (x.ofLp 2 - 0) ^ 2 = -((wgt 0 * x.ofLp 0 ^ 2 + wgt 1 * x.ofLp 1 ^ 2 + wgt 2 * x.ofLp 2 ^ 2) / 2) -/ ring
theorem Th_aot (m x) : aot m x * Th x = ao m x := by rw [aot_apply, Th_apply, mul_assoc, ← exp_add]; /-> ⊢ (ao m).f x * rexp (wq x / 2 + -(wq x / 2)) = (ao m).f x -/ simp
theorem ip_aot (m) (e : Fn) : ip (aot m) (Th * e) = ip (ao m) e := ip_congr fun x => by rw [← Th_aot]; simp; /-> ⊢ (aot m).f x * (Th.f x * e.f x) = (aot m).f x * Th.f x * e.f x -/ ring
theorem ip_aot' (m) (v e : Fn) : ip (v * aot m) (Th * e) = ip (v * ao m) e := ip_congr fun x => by
  --> ⊢ (v * aot m).f x * (Th * e).f x = (v * ao m).f x * e.f x
  simp only [TF.mul_apply]; rw [← Th_aot]; /-> ⊢ v.f x * (aot m).f x * (Th.f x * e.f x) = v.f x * ((aot m).f x * Th.f x) * e.f x -/ ring

theorem tone_eq (p) {c : ℝ} (hc : -0.2 < c) (d e : ℝ) :
    ∫ x, f1 (pc1 p) x * f1 (pc2 p) x * exp (-(c * x ^ 2 - 2 * d * x + e)) = tone p c d e := by
  have := (tri_eq (a := sha (csh (pc1 p))) (b := sha (csh (pc2 p))) (c := c) (by linarith [sha_ge (csh (pc1 p)), sha_ge (csh (pc2 p))])
    (shA (csh (pc1 p))) (shA (csh (pc2 p))) d e (Nat.le_succ_of_le (cll_le (pc1 p))) (Nat.le_succ_of_le (cll_le (pc2 p)))).2
  --> this : ∫ (x : ℝ), ln (sha (csh (pc1 p))) (shA (csh (pc1 p))) (cll (pc1 p)) x * ln (sha (csh (pc2 p))) (shA (csh (pc2 p))) (cll (pc2 p)) x * rexp (-(c * x ^ 2 - 2 * d * x + e)) = tri (sha (csh (pc1 p))) (shA (csh (pc1 p))) (cll (pc1 p)) (sha (csh (pc2 p))) (shA (csh (pc2 p))) (cll (pc2 p)) c d e
  have k : tpost p c d = pnn p * tpoly p c d := by
    unfold tpost; split_ifs with h
    --> h : cll (pc1 p) = 0 ∧ cll (pc2 p) = 0  ⊢ pnn p = pnn p * tpoly p c d
    · simp only [tpoly, h, mk_l, he_zero, mul_one]
    --> h : ¬(cll (pc1 p) = 0 ∧ cll (pc2 p) = 0)  ⊢ pnn p * tpoly p c d = pnn p * tpoly p c d
    · rfl
  trans pnn p * tri (sha (csh (pc1 p))) (shA (csh (pc1 p))) (cll (pc1 p)) (sha (csh (pc2 p))) (shA (csh (pc2 p))) (cll (pc2 p)) c d e
  --> ⊢ … = pnn p * tri (sha (csh (pc1 p))) (shA (csh (pc1 p))) (cll (pc1 p)) (sha (csh (pc2 p))) (shA (csh (pc2 p))) (cll (pc2 p)) c d e
  · rw [← this, ← integral_const_mul]; congr 1; ext x; simp only [f1_apply, pnn]; /-> x : ℝ  ⊢ cnr (pc1 p) * ln (sha (csh (pc1 p))) (shA (csh (pc1 p))) (cll (pc1 p)) x * (cnr (pc2 p) * ln (sha (csh (pc2 p))) (shA (csh (pc2 p))) (cll (pc2 p)) x) * rexp (-(c * x ^ 2 - 2 * d * x + e)) = cnr (pc1 p) * cnr (pc2 p) * (ln (sha (csh (pc1 p))) (shA (csh (pc1 p))) (cll (pc1 p)) x * ln (sha (csh (pc2 p))) (shA (csh (pc2 p))) (cll (pc2 p)) x * rexp (-(c * x ^ 2 - 2 * d * x + e))) -/ ring
  --> ⊢ pnn p * tri (sha (csh (pc1 p))) (shA (csh (pc1 p))) (cll (pc1 p)) (sha (csh (pc2 p))) (shA (csh (pc2 p))) (cll (pc2 p)) c d e = tone p c d e
  · simp only [tone, k, tpre, tpoly, tri, mk_l, he_zero, psa, psx, pse, sub_add_eq_sub_sub]; ring

theorem pq_sym (H : AO.Facts) {m n k} (hm : m < nF) (hn : n < nF) (hk : k < 3) (F : ℕ → ℕ → ℝ) (s : ∀ i j, F i j = F j i) :
    F (aix k m) (aix k n) = F (pc1 (pq k m n)) (pc2 (pq k m n)) := by
  rcases (H.1 m hm n hn k hk).2 with h | h <;> rw [h.1, h.2]; /-> h : pc1 (pq k m n) = aix k n ∧ pc2 (pq k m n) = aix k m  ⊢ F (aix k m) (aix k n) = F (aix k n) (aix k m) -/ exact s _ _
theorem pq_ax (H : AO.Facts) {m n} (hm : m < nF) (hn : n < nF) : pax (pq 0 m n) = 0 ∧ pax (pq 1 m n) = 1 ∧ pax (pq 2 m n) = 2 :=
  ⟨(H.1 m hm n hn 0 (by omega)).1, (H.1 m hm n hn 1 (by omega)).1, (H.1 m hm n hn 2 (by omega)).1⟩
theorem pq_pre (H : AO.Facts) {m n} (hm : m < nF) (hn : n < nS) {k} (hk : k < 3) (c d e : ℕ → ℝ) :
    tpre (brep (pbs (pq k m n))) (c (pax (brep (pbs (pq k m n))))) (d (pax (brep (pbs (pq k m n))))) (e (pax (brep (pbs (pq k m n))))) *
      tpost (pq k m n) (c (pax (pq k m n))) (d (pax (pq k m n))) = tone (pq k m n) (c k) (d k) (e k) := by
  simp only [tone, tpre, psa, psx, pse, H.2.1 m hm n hn k hk, (H.1 m hm n (ltF hn) k hk).1]

def qe (c d e : ℕ → ℝ) (x : Space) : ℝ :=
  -(c 0 * x 0 ^ 2 - 2 * d 0 * x 0 + e 0) + -(c 1 * x 1 ^ 2 - 2 * d 1 * x 1 + e 1) + -(c 2 * x 2 ^ 2 - 2 * d 2 * x 2 + e 2)
theorem ip_ao (H : AO.Facts) {m n} (hm : m < nF) (hn : n < nF) {u v : Fn} (C : ℝ) (c d e : ℕ → ℝ) (hc : ∀ k, -0.2 < c k)
    (h : ∀ x, u x * v x = C * (ao m x * ao n x * exp (qe c d e x))) :
    ip u v = C * (tone (pq 0 m n) (c 0) (d 0) (e 0) * tone (pq 1 m n) (c 1) (d 1) (e 1) * tone (pq 2 m n) (c 2) (d 2) (e 2)) := by
  simp only [ip_apply, h, integral_const_mul]; congr 1
  --> ⊢ ∫ (a : Space), (ao m).f a * (ao n).f a * rexp (qe c d e a) = … * tone (pq 2 m n) (c 2) (d 2) (e 2)
  refine integral_ten _ (fun k x => f1 (aix k m) x * f1 (aix k n) x * exp (-(c k * x ^ 2 - 2 * d k * x + e k)))
    (fun k => tone (pq k m n) (c k) (d k) (e k)) (fun x => by simp only [ao, ten_three, qe, exp_add]; ring) fun k hk => ?_
  --> k : ℕ;  hk : k < 3
  --> ⊢ ∫ (t : ℝ), (f1 (aix k m)).f t * (f1 (aix k n)).f t * rexp (-(c k * t ^ 2 - 2 * d k * t + e k)) = tone (pq k m n) (c k) (d k) (e k)
  rw [← tone_eq _ (hc k)]
  --> ⊢ … = ∫ (x : ℝ), (f1 (pc1 (pq k m n))).f x * (f1 (pc2 (pq k m n))).f x * rexp (-(c k * x ^ 2 - 2 * d k * x + e k))
  exact pq_sym H hm hn hk (fun i j => ∫ x, f1 i x * f1 j x * exp (-(c k * x ^ 2 - 2 * d k * x + e k)))
    fun i j => by simp only [mul_comm (f1 i _)]
theorem matS_eq (H : AO.Facts) {m n} (hm : m < nF) (hn : n < nF) : matS m n = ip (ao m) (ao n) := by
  rw [ip_ao H hm hn 1 (fun _ => 0) (fun _ => 0) (fun _ => 0) (by norm_num) (by simp [qe]), one_mul]; /-> ⊢ matS m n = tone (pq 0 m n) 0 0 0 * tone (pq 1 m n) 0 0 0 * tone (pq 2 m n) 0 0 0 -/ rfl
theorem matW_eq (H : AO.Facts) {m n} (hm : m < nF) (hn : n < nF) : matW m n = ip (aot m) (aot n) := by
  rw [ip_ao H hm hn 1 (fun k => -wgt k) (fun _ => 0) (fun _ => 0) (fun k => neg_lt_neg (wgt_lt k))]
  --> ⊢ matW m n = 1 * (tone (pq 0 m n) (-wgt 0) 0 0 * tone (pq 1 m n) (-wgt 1) 0 0 * tone (pq 2 m n) (-wgt 2) 0 0)
  · simp only [matW, ow1, pq_ax H hm hn, one_mul]
  --> ⊢ ∀ (x : Space), (aot m).f x * (aot n).f x = 1 * ((ao m).f x * (ao n).f x * rexp (qe (fun k => -wgt k) (fun x => 0) (fun x => 0) x))
  · intro x
    --> x : Space
    rw [show qe _ _ _ x = wq x / 2 + wq x / 2 by simp only [qe, wq]; /-> ⊢ -(-wgt 0 * x.ofLp 0 ^ 2 - 2 * 0 * x.ofLp 0 + 0) + -(-wgt 1 * x.ofLp 1 ^ 2 - 2 * 0 * x.ofLp 1 + 0) + -(-wgt 2 * x.ofLp 2 ^ 2 - 2 * 0 * x.ofLp 2 + 0) = (wgt 0 * x.ofLp 0 ^ 2 + wgt 1 * x.ofLp 1 ^ 2 + wgt 2 * x.ofLp 2 ^ 2) / 2 + (wgt 0 * x.ofLp 0 ^ 2 + wgt 1 * x.ofLp 1 ^ 2 + wgt 2 * x.ofLp 2 ^ 2) / 2 -/ ring]
    --> ⊢ (aot m).f x * (aot n).f x = 1 * ((ao m).f x * (ao n).f x * rexp (wq x / 2 + wq x / 2))
    simp only [aot_apply, exp_add]; /-> ⊢ (ao m).f x * rexp (wq x / 2) * ((ao n).f x * rexp (wq x / 2)) = 1 * ((ao m).f x * (ao n).f x * (rexp (wq x / 2) * rexp (wq x / 2))) -/ ring

def df1 (i : ℕ) (x : ℝ) : ℝ := cnr i * (cll i * ln (sha (csh i)) (shA (csh i)) (cll i - 1) x -
  2 * sha (csh i) * ln (sha (csh i)) (shA (csh i)) (cll i + 1) x)
theorem kn1_eq (p) : ∫ x, df1 (pc1 p) x * df1 (pc2 p) x = kn1 p := by
  simp only [df1, kn1, pnn, slope1]
  have hi := cll_le (pc1 p); have hj := cll_le (pc2 p)
  --> hi : cll (pc1 p) ≤ 4;  hj : cll (pc2 p) ≤ 4  ⊢ (long)
  have ha := sha_pos (csh (pc1 p)); have hb := sha_pos (csh (pc2 p))
  --> ha : 0 < sha (csh (pc1 p));  hb : 0 < sha (csh (pc2 p))  ⊢ (long)
  generalize cll (pc1 p) = i at *; generalize cll (pc2 p) = j at *
  --> i : ℕ;  hi : i ≤ 4;  j : ℕ;  hj : j ≤ 4  ⊢ (long)
  generalize sha (csh (pc1 p)) = a at *; generalize sha (csh (pc2 p)) = b at *
  --> a : ℝ;  ha : 0 < a;  b : ℝ;  hb : 0 < b  ⊢ (long)
  generalize shA (csh (pc1 p)) = A; generalize shA (csh (pc2 p)) = B
  --> A B : ℝ
  --> ⊢ ∫ (x : ℝ), cnr (pc1 p) * (↑i * ln a A (i - 1) x - 2 * a * ln a A (i + 1) x) * (cnr (pc2 p) * (↑j * ln b B (j - 1) x - 2 * b * ln b B (j + 1) x)) = cnr (pc1 p) * cnr (pc2 p) * (↑i * ↑j * tri a A (i - 1) b B (j - 1) 0 0 0 - 2 * b * ↑i * tri a A (i - 1) b B (j + 1) 0 0 0 - 2 * a * ↑j * tri a A (i + 1) b B (j - 1) 0 0 0 + 4 * a * b * tri a A (i + 1) b B (j + 1) 0 0 0)
  have T {i j : ℕ} (hi : i ≤ 5) (hj : j ≤ 5) : tri a A i b B j 0 0 0 = ip (E := ℝ) ⟨_, trial_ln ha A i⟩ ⟨_, trial_ln hb B j⟩ := by
    rw [← (tri_eq (by positivity) A B 0 0 hi hj).2]; /-> ⊢ ∫ (x : ℝ), ln a A i x * ln b B j x * rexp (-(0 * x ^ 2 - 2 * 0 * x + 0)) = … -/ simp [ip_apply]
  rw [T (by omega) (by omega), T (by omega) (by omega), T (by omega) (by omega), T (by omega) (by omega)]
  --> ⊢ … = cnr (pc1 p) * cnr (pc2 p) * (↑i * ↑j * (ip { f := ln a A (i - 1), t := ⋯ }) { f := ln b B (j - 1), t := ⋯ } - 2 * b * ↑i * (ip { f := ln a A (i - 1), t := ⋯ }) { f := ln b B (j + 1), t := ⋯ } - 2 * a * ↑j * (ip { f := ln a A (i + 1), t := ⋯ }) { f := ln b B (j - 1), t := ⋯ } + 4 * a * b * (ip { f := ln a A (i + 1), t := ⋯ }) { f := ln b B (j + 1), t := ⋯ })
  change ip (E := ℝ) (cnr (pc1 p) • ((i : ℝ) • ⟨_, trial_ln ha A (i - 1)⟩ - (2 * a) • ⟨_, trial_ln ha A (i + 1)⟩))
    (cnr (pc2 p) • ((j : ℝ) • ⟨_, trial_ln hb B (j - 1)⟩ - (2 * b) • ⟨_, trial_ln hb B (j + 1)⟩)) = _
  --> ⊢ (ip (cnr (pc1 p) • (↑i • { f := ln a A (i - 1), t := ⋯ } - (2 * a) • { f := ln a A (i + 1), t := ⋯ }))) (cnr (pc2 p) • (↑j • { f := ln b B (j - 1), t := ⋯ } - (2 * b) • { f := ln b B (j + 1), t := ⋯ })) = …
  simp only [map_sub, map_smul, LinearMap.sub_apply, LinearMap.smul_apply, smul_eq_mul]; ring
theorem matK_eq (H : AO.Facts) {m n} (hm : m < nF) (hn : n < nF) : matK m n = kin (ao m) (ao n) := by
  have D (m k x) : pd (unit k) (ao m).f x = _ := HermiteGaussian.pd_prod_coord (f := fun k => (f1 (aix k m)).f) (f' := fun k => df1 (aix k m))
    (fun j x => (hasDeriv_ln _ _ _ x).const_mul _) k x
  --> D : ∀ (m : ℕ) (k : Fin 3) (x : Space), pd (unit k) (ao m).f x = ∏ j, if j = k then df1 (aix (↑j) m) (x.ofLp j) else (f1 (aix (↑j) m)).f (x.ofLp j)
  have I (k : Fin 3) := integral_ten (fun x => pd (unit k) (ao m).f x * pd (unit k) (ao n).f x)
    (fun j x => if j = k.val then df1 (aix j m) x * df1 (aix j n) x else f1 (aix j m) x * f1 (aix j n) x)
    (fun j => if j = k.val then kn1 (pq j m n) else ov1 (pq j m n))
    (fun x => by simp only [D, Fin.prod_univ_three]; fin_cases k <;> simp <;> ring) fun j hj => by
      --> k : Fin 3;  j : ℕ;  hj : j < 3
      --> ⊢ (∫ (t : ℝ), if j = ↑k then df1 (aix j m) t * df1 (aix j n) t else (f1 (aix j m)).f t * (f1 (aix j n)).f t) = if j = ↑k then kn1 (pq j m n) else ov1 (pq j m n)
      split_ifs
      --> h✝ : j = ↑k  ⊢ ∫ (t : ℝ), df1 (aix j m) t * df1 (aix j n) t = kn1 (pq j m n)
      · rw [← kn1_eq]; /-> ⊢ ∫ (t : ℝ), df1 (aix j m) t * df1 (aix j n) t = ∫ (x : ℝ), df1 (pc1 (pq j m n)) x * df1 (pc2 (pq j m n)) x -/ exact pq_sym H hm hn hj (fun i j => ∫ x, df1 i x * df1 j x) fun i j => by simp only [mul_comm]
      --> h✝ : ¬j = ↑k  ⊢ ∫ (t : ℝ), (f1 (aix j m)).f t * (f1 (aix j n)).f t = ov1 (pq j m n)
      · rw [ov1, ← tone_eq _ (by norm_num)]
        --> ⊢ … = ∫ (x : ℝ), (f1 (pc1 (pq j m n))).f x * (f1 (pc2 (pq j m n))).f x * rexp (-(0 * x ^ 2 - 2 * 0 * x + 0))
        simpa using pq_sym H hm hn hj (fun i j => ∫ x, f1 i x * f1 j x) fun i j => by simp only [mul_comm]
  --> I : ∀ (k : Fin 3), ∫ (x : Space), pd (unit k) (ao m).f x * pd (unit k) (ao n).f x = ((if 0 = ↑k then kn1 (pq 0 m n) else ov1 (pq 0 m n)) * if 1 = ↑k then kn1 (pq 1 m n) else ov1 (pq 1 m n)) * if 2 = ↑k then kn1 (pq 2 m n) else ov1 (pq 2 m n)
  simp [kin_apply, I, Fin.sum_univ_three, matK]; /-> ⊢ (kn1 (pq 0 m n) * ov1 (pq 1 m n) * ov1 (pq 2 m n) + ov1 (pq 0 m n) * kn1 (pq 1 m n) * ov1 (pq 2 m n) + ov1 (pq 0 m n) * ov1 (pq 1 m n) * kn1 (pq 2 m n)) / 2 = kn1 (pq 0 m n) * ov1 (pq 1 m n) * ov1 (pq 2 m n) / 2 + ov1 (pq 0 m n) * kn1 (pq 1 m n) * ov1 (pq 2 m n) / 2 + ov1 (pq 0 m n) * ov1 (pq 1 m n) * kn1 (pq 2 m n) / 2 -/ ring
def Tk : BF Fn := kin + kap • ip
theorem Tk_apply (u v) : Tk u v = kin u v + kap * ip u v := rfl
theorem pos_Tk : Pos Tk := ⟨fun u v => by rw [Tk_apply, Tk_apply, kin_comm, ip_comm],
  fun u => add_nonneg (kin_nonneg u) (mul_nonneg kap_pos.le (ip_nonneg u))⟩
theorem matT_eq (H : AO.Facts) {m n} (hm : m < nS) (hn : n < nS) : matT m n = Tk (ao m) (ao n) := by
  rw [matT, matK_eq H (ltF hm) (ltF hn), matS_eq H (ltF hm) (ltF hn)]; /-> ⊢ (kin (ao m)) (ao n) + kap * (ip (ao m)) (ao n) = (Tk (ao m)) (ao n) -/ rfl

/-- The resolvent bound for a function orthogonal to the basis. -/
theorem res_bound (H : AO.Facts) {b : ℕ} (hb : b < 2) (N : ℕ) {f : ℕ → Space → ℝ} (hf : ∀ i, Rapid (f i)) (e v : Fn) (o : Tk v e = 0) (y : ℕ → ℝ) :
    2 * dot N y (fun i => ∫ x, f i x * e x) + 2 * dot N y (fun i => ∫ x, f i x * v x) ≤ Tk e e + Tk v v +
      quad N (fun i k => hk0 b * (∫ x, f i x * f k x) + ∑ j ∈ range (hkn b), hkc b j * heat (hkt b j) (f i) (f k)) y := by
  obtain ⟨h1, h2, h3, h4, h5, h6⟩ := H.2.2.1 b hb
  --> h1 : ∀ j < hkn b, 0 ≤ hkc b j ∧ 0 < hkt b j;  h2 : 0 ≤ hk0 b;  h3 : hkg b 0 = 0;  h4 : 0 ≤ hkg b 800
  --> h5 : 2 ≤ hk0 b * hkg b 800 ^ 2
  --> h6 : ∀ i < 800, 1 ≤ hkP b (hkg b i) (hkg b (i + 1)) 0 + ∑ k ∈ range 8, min 0 (hkP b (hkg b i) (hkg b (i + 1)) (k + 1))
  have := resolvent_fam (N := N) kap_pos h2 h1 (fun k hk => by
    --> k : ℝ;  hk : 0 ≤ k
    --> ⊢ 1 ≤ (k ^ 2 / 2 + kap) * (hk0 b + ∑ j ∈ range (hkn b), hkc b j * rexp (-(1 / (4 * hkt b j)) * k ^ 2))
    refine le_of_pos (f := fun k => (k ^ 2 / 2 + kap) * (hk0 b + ∑ j ∈ range (hkn b), hkc b j * exp (-(1 / (4 * hkt b j)) * k ^ 2)))
      (by fun_prop) (fun k hk => ?_) hk
    --> hk✝ : 0 ≤ k✝;  hk : 0 < k
    have S : 0 ≤ ∑ j ∈ range (hkn b), hkc b j * exp (-(1 / (4 * hkt b j)) * k ^ 2) :=
      sum_nonneg fun j hj => mul_nonneg (h1 j (mem_range.1 hj)).1 (exp_pos _).le
    have kp := kap_pos
    --> kp : 0 < kap
    rcases le_total k (hkg b 800) with l | l
    --> l : k ≤ hkg b 800
    · have := Minorant.le (g := hkg b) (n := 8) (m := 800) (.sum (J := hkn b) fun j hj =>
        (minorant_gaussian (a := 1 / (4 * hkt b j)) (kap * hkc b j) (by have := (h1 j hj).2; positivity)).add
        (minorant_shell (a := 1 / (4 * hkt b j)) (hkc b j / 2) (by have := (h1 j hj).2; positivity))) h6 (by omega) h3.ge hk (h3.trans_le hk.le) (.inr l)
      --> this : 1 ≤ ∑ j ∈ range (hkn b), (kap * hkc b j * rexp (-(1 / (4 * hkt b j)) * k ^ 2) + hkc b j / 2 * k ^ 2 * rexp (-(1 / (4 * hkt b j)) * k ^ 2))
      rw [mul_add, mul_sum]
      --> ⊢ 1 ≤ (k ^ 2 / 2 + kap) * hk0 b + ∑ i ∈ range (hkn b), (k ^ 2 / 2 + kap) * (hkc b i * rexp (-(1 / (4 * hkt b i)) * k ^ 2))
      exact le_add_of_nonneg_of_le (by positivity) (this.trans_eq (rsum_congr fun _ _ => by ring))
    --> l : hkg b 800 ≤ k
    · have : hk0 b * hkg b 800 ^ 2 ≤ hk0 b * k ^ 2 := by gcongr
      nlinarith [mul_nonneg S (sq_nonneg k), mul_nonneg S kp.le, mul_nonneg h2 kp.le]) hf (e + v) y
  --> this : 2 * ∑ i ∈ range N, y i * ∫ (x : Space), f i x * (e + v).f x ≤ (kin (e + v)) (e + v) + kap * (ip (e + v)) (e + v) + quad N (fun a b_1 => (hk0 b * ∫ (x : Space), f a x * f b_1 x) + ∑ j ∈ range (hkn b), hkc b j * heat (hkt b j) (f a) (f b_1)) y
  have s (i) : ∫ x, f i x * (e + v) x = (∫ x, f i x * e x) + ∫ x, f i x * v x := map_add (wint (f i) (by fun_prop)) e v
  rw [← Tk_apply] at this
  --> this : … ≤ (Tk (e + v)) (e + v) + …
  simp only [s, map_add, LinearMap.add_apply, pos_Tk.symm e v, o, mul_add, sum_add_distrib] at this
  --> this : (2 * ∑ x ∈ range N, y x * ∫ (x_1 : Space), f x x_1 * e.f x_1) + 2 * ∑ x ∈ range N, y x * ∫ (x_1 : Space), f x x_1 * v.f x_1 ≤ (Tk e) e + 0 + (0 + (Tk v) v) + …
  unfold dot; /-> ⊢ 2 * ∑ i ∈ range N, y i * (fun i => ∫ (x : Space), f i x * e.f x) i + 2 * ∑ i ∈ range N, y i * (fun i => ∫ (x : Space), f i x * v.f x) i ≤ … -/ linarith

theorem Pos.project {V : Type*} [AddCommGroup V] [Module ℝ V] {B : BF V} (h : Pos B) (f : ℕ → V) (n : ℕ) (u : V) :
    ∃ c, ∀ p < n, B (f p) (u - lc n c f) = 0 := by
  induction n generalizing u with
  --> ⊢ ∃ c, ∀ p < 0, (B (f p)) (u - lc 0 c f) = 0
  | zero => exact ⟨0, by simp⟩
  | succ n ih =>
    --> ih : ∀ (u : V), ∃ c, ∀ p < n, (B (f p)) (u - lc n c f) = 0
    --> ⊢ ∃ c, ∀ p < n + 1, (B (f p)) (u - lc (n + 1) c f) = 0
    obtain ⟨c, hc⟩ := ih u
    --> c : ℕ → ℝ;  hc : ∀ p < n, (B (f p)) (u - lc n c f) = 0
    obtain ⟨d, hd⟩ := ih (f n)
    --> d : ℕ → ℝ;  hd : ∀ p < n, (B (f p)) (f n - lc n d f) = 0
    obtain ⟨t, ht⟩ : ∃ t, B (f n - lc n d f) (u - lc n c f) = t * B (f n - lc n d f) (f n - lc n d f) := by
      generalize f n - lc n d f = w; generalize u - lc n c f = v
      --> w v : V  ⊢ ∃ t, (B w) v = t * (B w) w
      by_cases z : B w w = 0
      --> z : (B w) w = 0
      · refine ⟨0, ?_⟩
        --> ⊢ (B w) v = 0 * (B w) w
        by_contra ne; rw [zero_mul] at ne
        --> ne : ¬(B w) v = 0  ⊢ False
        have := h.nonneg (v - ((B v v + 1) / B w v) • w)
        --> this : 0 ≤ (B (v - (((B v) v + 1) / (B w) v) • w)) (v - (((B v) v + 1) / (B w) v) • w)
        simp only [map_sub, map_smul, LinearMap.sub_apply, LinearMap.smul_apply, smul_eq_mul, z, h.symm v w, mul_zero, sub_zero,
          div_mul_cancel₀ _ ne] at this
        --> this : 0 ≤ (B v) v - ((B v) v + 1) - ((B v) v + 1)
        linarith [h.nonneg v]
      --> z : ¬(B w) w = 0
      · exact ⟨_, (div_mul_cancel₀ _ z).symm⟩
    refine ⟨fun i => if i = n then t else c i - t * d i, ?_⟩
    --> ⊢ ∀ p < n + 1, (B (f p)) (u - lc (n + 1) (fun i => if i = n then t else c i - t * d i) f) = 0
    have e : u - lc (n + 1) (fun i => if i = n then t else c i - t * d i) f = (u - lc n c f) - t • (f n - lc n d f) := by
      rw [lc, sum_range_succ, if_pos rfl, rsum_congr (g := fun i => c i • f i - t • d i • f i) fun i hi => by rw [if_neg hi.ne]; /-> i : ℕ;  hi : i < n  ⊢ (c i - t * d i) • f i = c i • f i - t • d i • f i -/ module,
        sum_sub_distrib, ← smul_sum, lc, lc]
      --> ⊢ u - (∑ x ∈ range n, c x • f x - t • ∑ x ∈ range n, d x • f x + t • f n) = u - ∑ i ∈ range n, c i • f i - t • (f n - ∑ i ∈ range n, d i • f i)
      module
    have o (p) (hp : p < n) : B (f p) ((u - lc n c f) - t • (f n - lc n d f)) = 0 := by
      rw [map_sub, map_smul, hc p hp, hd p hp]; /-> ⊢ 0 - t • 0 = 0 -/ simp
    rw [e]; intro p hp
    --> p : ℕ;  hp : p < n + 1  ⊢ (B (f p)) (u - lc n c f - t • (f n - lc n d f)) = 0
    rcases Nat.lt_succ_iff_lt_or_eq.1 hp with hp | rfl
    --> hp : p < n
    · exact o p hp
    --> ih : ∀ (u : V), ∃ c, ∀ p_1 < p, (B (f p_1)) (u - lc p c f) = 0
    --> hc : ∀ p_1 < p, (B (f p_1)) (u - lc p c f) = 0;  hd : ∀ p_1 < p, (B (f p_1)) (f p - lc p d f) = 0
    --> ht : (B (f p - lc p d f)) (u - lc p c f) = t * (B (f p - lc p d f)) (f p - lc p d f)
    --> e : u - lc (p + 1) (fun i => if i = p then t else c i - t * d i) f = u - lc p c f - t • (f p - lc p d f)
    --> o : ∀ p_1 < p, (B (f p_1)) (u - lc p c f - t • (f p - lc p d f)) = 0;  hp : p < p + 1
    --> ⊢ (B (f p)) (u - lc p c f - t • (f p - lc p d f)) = 0
    · have a : B (f p - lc p d f) ((u - lc p c f) - t • (f p - lc p d f)) = 0 := by
        rw [(B _).map_sub, (B _).map_smul, ht]; /-> ⊢ t * (B (f p - lc p d f)) (f p - lc p d f) - t • (B (f p - lc p d f)) (f p - lc p d f) = 0 -/ exact sub_self _
      rw [LinearMap.map_sub₂, lc_left, dot_congr o] at a
      --> a : (B (f p)) (u - lc p c f - t • (f p - lc p d f)) - ∑ i ∈ range p, d i * 0 = 0
      simpa only [mul_zero, sum_const_zero, sub_zero] using a
end PA
end
end

-- Module Res
section
noncomputable section
namespace PA
open QM Finset Real Numerics

def heatL (t : ℝ) {f : Space → ℝ} (hf : Integrable f) : Fn →ₗ[ℝ] ℝ := if h : 0 < t then
  { toFun v := heat t f v.f
    map_add' u v := by
      --> ⊢ heat t f (u + v).f = heat t f u.f + heat t f v.f
      simp only [heat, TF.add_apply, mul_add, add_mul]; /-> ⊢ ∫ (p : Space × Space), f p.1 * u.f p.2 * hk t (p.1 - p.2) + f p.1 * v.f p.2 * hk t (p.1 - p.2) = (∫ (p : Space × Space), f p.1 * u.f p.2 * hk t (p.1 - p.2)) + ∫ (p : Space × Space), f p.1 * v.f p.2 * hk t (p.1 - p.2) -/ exact integral_add (integrable_heat hf u.t.integrable h) (integrable_heat hf v.t.integrable h)
    map_smul' c u := by simp [heat, mul_assoc, mul_left_comm _ c, integral_const_mul] } else 0
def Gam (b : ℕ) (f g : Space → ℝ) : ℝ := hk0 b * (∫ x, f x * g x) + ∑ j ∈ range (hkn b), hkc b j * heat (hkt b j) f g
theorem Gam_comm (b f g) : Gam b f g = Gam b g f := by simp only [Gam, heat_comm _ f, mul_comm (f _)]
variable (A : AO.Facts) {b : ℕ} (hb : b < 2)
include A hb
theorem Gam_lin {f : Space → ℝ} (hf : Rapid f) : IsLinearMap ℝ fun v : Fn => Gam b f v.f := by
  convert (hk0 b • wint f (by fun_prop) + ∑ j ∈ range (hkn b), hkc b j • heatL (hkt b j) hf.integrable).isLinear with v
  --> v : Fn  ⊢ Gam b f v.f = (hk0 b • wint f ⋯ + ∑ j ∈ range (hkn b), hkc b j • heatL (hkt b j) ⋯) v
  simp only [LinearMap.add_apply, LinearMap.sum_apply, LinearMap.smul_apply, smul_eq_mul, Gam]; congr 1
  --> ⊢ ∑ j ∈ range (hkn b), hkc b j * heat (hkt b j) f v.f = ∑ x ∈ range (hkn b), hkc b x * (heatL (hkt b x) ⋯) v
  exact dot_congr fun j hj => by rw [heatL, dif_pos ((A.2.2.1 b hb).1 j hj).2]; /-> j : ℕ;  hj : j < hkn b  ⊢ heat (hkt b j) f v.f = { toFun := fun v => heat (hkt b j) f v.f, map_add' := ⋯, map_smul' := ⋯ } v -/ rfl
def LG {f : Space → ℝ} (hf : Rapid f) : Fn →ₗ[ℝ] ℝ := wint f (by fun_prop) + kdl • (Gam_lin A hb hf).mk'
theorem LG_apply {f} (hf : Rapid f) (v) : LG A hb hf v = (∫ x, f x * v x) + kdl * Gam b f v.f := rfl
def TG : BF Fn := Tk + (2 * kdl) • ip + (kdl ^ 2) • LinearMap.mk₂ ℝ (fun u v : Fn => Gam b u.f v.f)
  (fun u v w => by simp only [Gam_comm b _ w.f]; /-> ⊢ Gam b w.f (u + v).f = Gam b w.f u.f + Gam b w.f v.f -/ exact (Gam_lin A hb w.t.rapid).1 u v)
  (fun c u w => by simp only [Gam_comm b _ w.f]; /-> ⊢ Gam b w.f (c • u).f = c • Gam b w.f u.f -/ exact (Gam_lin A hb w.t.rapid).2 c u)
  (fun w => (Gam_lin A hb w.t.rapid).1) fun c w => (Gam_lin A hb w.t.rapid).2 c
theorem TG_apply (u v) : TG A hb u v = Tk u v + 2 * kdl * ip u v + kdl ^ 2 * Gam b u.f v.f := rfl
omit A hb in
def Tr : BF Fn := Tk + kdl • ip
omit A hb in
theorem Tr_apply (u v) : Tr u v = Tk u v + kdl * ip u v := rfl
theorem res_bound' (N : ℕ) {f : ℕ → Space → ℝ} (hf : ∀ i, Rapid (f i)) (e v : Fn) (o : Tr v e = 0) (y : ℕ → ℝ) :
    2 * dot N y (fun i => ∫ x, f i x * e x) + 2 * dot N y (fun i => LG A hb (hf i) v) ≤ Tk e e + TG A hb v v + quad N (fun i k => Gam b (f i) (f k)) y := by
  have := res_bound A hb (N + 1) (f := fun i => if i < N then f i else v.f) (fun i => by split_ifs; exacts [hf i, v.t.rapid]) (e + v) 0 (by simp)
    fun i => if i < N then y i else -kdl
  have d (F : (Space → ℝ) → ℝ) : dot (N + 1) (fun i => if i < N then y i else -kdl) (fun i => F (if i < N then f i else v.f)) = dot N y (fun i => F (f i)) + -kdl * F v.f := by
    rw [dot, sum_range_succ]; congr 1; /-> ⊢ ∑ x ∈ range N, (if x < N then y x else -kdl) * F (if x < N then f x else v.f) = dot N y fun i => F (f i) -/ exacts [rsum_congr fun i hi => by simp only [if_pos hi], by simp]
  change 2 * dot _ _ (fun i => (fun g : Space → ℝ => ∫ x, g x * (e + v) x) _) + _ ≤ _ + quad _ (fun i k => Gam b _ _) _ at this
  simp only [quad_dot, d (Gam b _)] at this
  rw [d fun g => ∫ x, g x * (e + v) x, d fun g => dot N y (fun i => Gam b g (f i)) + -kdl * Gam b g v.f, ← ip_apply] at this
  --> this : (2 * ((dot N y fun i => ∫ (x : Space), f i x * (e + v).f x) + -kdl * (ip v) (e + v)) + 2 * dot (N + 1) (fun i => if i < N then y i else -kdl) fun i => ∫ (x : Space), (if i < N then f i else v.f) x * TF.f 0 x) ≤ (Tk (e + v)) (e + v) + (Tk 0) 0 + ((dot N y fun i => (dot N y fun i_1 => Gam b (f i) (f i_1)) + -kdl * Gam b (f i) v.f) + -kdl * ((dot N y fun i => Gam b v.f (f i)) + -kdl * Gam b v.f v.f))
  have s (i) : ∫ x, f i x * (e + v) x = (∫ x, f i x * e x) + ∫ x, f i x * v x := map_add (wint (f i) (by fun_prop)) e v
  have z (n x) : dot n x (fun _ => 0) = 0 := by simp [dot]
  --> z : ∀ (n : ℕ) (x : ℕ → ℝ), (dot n x fun x => 0) = 0
  simp only [s, TF.zero_apply, mul_zero, integral_zero, z, map_zero, map_add, LinearMap.add_apply, pos_Tk.symm e v, Gam_comm b v.f (f _), dot_add, dot_mul] at this
  --> this : 2 * (((dot N y fun i => ∫ (x : Space), f i x * e.f x) + dot N y fun i => ∫ (x : Space), f i x * v.f x) + -kdl * ((ip v) e + (ip v) v)) + 0 ≤ (Tk e) e + (Tk v) e + ((Tk v) e + (Tk v) v) + 0 + (((dot N y fun i => dot N y fun i_1 => Gam b (f i) (f i_1)) + -kdl * dot N y fun i => Gam b (f i) v.f) + -kdl * ((dot N y fun i => Gam b (f i) v.f) + -kdl * Gam b v.f v.f))
  rw [Tr_apply] at o; simp only [LG_apply, TG_apply, quad_dot, dot_add, dot_mul]; /-> o : (Tk v) e + kdl * (ip v) e = 0  ⊢ … + 2 * ((dot N y fun i => ∫ (x : Space), f i x * v.f x) + kdl * dot N y fun i => Gam b (f i) v.f) ≤ (Tk e) e + ((Tk v) v + 2 * kdl * (ip v) v + kdl ^ 2 * Gam b v.f v.f) + dot N y fun i => dot N y fun j => Gam b (f i) (f j) -/ linarith

theorem Gam_ao {m n} (hm : m < nF) (hn : n < nF) : Gam b (ao m).f (ao n).f =
    hk0 b * matS m n + ∑ j ∈ range (hkn b), hkc b j * (hone b (pq 0 m n) j * hone b (pq 1 m n) j * hone b (pq 2 m n) j) := by
  rw [matS_eq A hm hn, Gam]; congr 1; refine dot_congr fun j hj => ?_
  --> j : ℕ;  hj : j < hkn b
  --> ⊢ heat (hkt b j) (ao m).f (ao n).f = hone b (pq 0 m n) j * hone b (pq 1 m n) j * hone b (pq 2 m n) j
  have t := ((A.2.2.1 b hb).1 j hj).2
  --> t : 0 < hkt b j
  have (k) (hk : k < 3) : heat1 (hkt b j) (f1 (aix k m)).f (f1 (aix k n)).f = hone b (pq k m n) j := by
    rw [pq_sym A hm hn hk fun a c => heat1 (hkt b j) (f1 a).f (f1 c).f]
    --> ⊢ heat1 (hkt b j) (f1 (pc1 (pq k m n))).f (f1 (pc2 (pq k m n))).f = hone b (pq k m n) j
    · rw [hone, ← two_eq (sha_pos _) (sha_pos _) t _ _ (Nat.le_succ_of_le (cll_le _)) (Nat.le_succ_of_le (cll_le _)), ← integral_const_mul]
      --> ⊢ … = ∫ (a : ℝ), pnn (pq k m n) * √(hkt b j / cpi) * ∫ (y : ℝ), ln (sha (csh (pc1 (pq k m n)))) (shA (csh (pc1 (pq k m n)))) (cll (pc1 (pq k m n))) a * ln (sha (csh (pc2 (pq k m n)))) (shA (csh (pc2 (pq k m n)))) (cll (pc2 (pq k m n))) y * rexp (-hkt b j * (a - y) ^ 2)
      unfold heat1; congr 1; ext x; rw [← integral_const_mul]; congr 1; ext y; simp only [f1_apply, pnn, cpi]; /-> x y : ℝ  ⊢ (long) -/ ring
    --> ⊢ ∀ (i j_1 : ℕ), heat1 (hkt b j) (f1 i).f (f1 j_1).f = heat1 (hkt b j) (f1 j_1).f (f1 i).f
    intro a c; unfold heat1
    --> a c : ℕ
    --> ⊢ ∫ (x : ℝ) (y : ℝ), (f1 a).f x * (f1 c).f y * (√(hkt b j / π) * rexp (-hkt b j * (x - y) ^ 2)) = ∫ (x : ℝ) (y : ℝ), (f1 c).f x * (f1 a).f y * (√(hkt b j / π) * rexp (-hkt b j * (x - y) ^ 2))
    rw [integral_integral_swap]
    --> ⊢ ∫ (y : ℝ) (x : ℝ), … = …
    · congr 1; ext x; congr 1; ext y; rw [← neg_sub x y, neg_sq]; /-> x y : ℝ  ⊢ (f1 a).f y * (f1 c).f x * … = … -/ ring
    --> ⊢ Integrable (Function.uncurry fun x y => …) (volume.prod volume)
    refine ((f1 a).t.integrable.mul_prod (f1 c).t.integrable).mul_bdd (c := √(hkt b j / π)) (by fun_prop) (.of_forall fun p => ?_)
    --> p : ℝ × ℝ  ⊢ ‖√(hkt b j / π) * rexp (-hkt b j * (p.1 - p.2) ^ 2)‖ ≤ √(hkt b j / π)
    rw [norm_of_nonneg (by positivity)]
    --> ⊢ √(hkt b j / π) * rexp (-hkt b j * (p.1 - p.2) ^ 2) ≤ √(hkt b j / π)
    exact mul_le_of_le_one_right (by positivity) (exp_le_one_iff.2 (by rw [neg_mul, neg_nonpos]; /-> ⊢ 0 ≤ hkt b j * (p.1 - p.2) ^ 2 -/ positivity))
  rw [heat_ten (ao m).t.integrable (ao n).t.integrable t (fun k => (f1 (aix k m)).f) (fun k => (f1 (aix k n)).f) (ten_three _) (ten_three _),
    this 0 (by omega), this 1 (by omega), this 2 (by omega)]
omit hb in
theorem matT0_eq {m n} (hm : m < nS) (hn : n < nS) : matT0 m n = TG A two_pos (ao m) (ao n) := by
  rw [TG_apply, Gam_ao A two_pos (ltF hm) (ltF hn), ← matT_eq A hm hn, ← matS_eq A (ltF hm) (ltF hn)]; /-> ⊢ matT0 m n = matT m n + 2 * kdl * matS m n + kdl ^ 2 * (hk0 0 * matS m n + ∑ j ∈ range (hkn 0), hkc 0 j * (hone 0 (pq 0 m n) j * hone 0 (pq 1 m n) j * hone 0 (pq 2 m n) j)) -/ rfl
omit hb in
theorem matT1_eq {m n} (hm : m < nS) (hn : n < nS) : matT1 m n = TG A one_lt_two (ao m) (ao n) := by
  rw [TG_apply, Gam_ao A one_lt_two (ltF hm) (ltF hn), ← matT_eq A hm hn, ← matS_eq A (ltF hm) (ltF hn)]; /-> ⊢ matT1 m n = matT m n + 2 * kdl * matS m n + kdl ^ 2 * (hk0 1 * matS m n + ∑ j ∈ range (hkn 1), hkc 1 j * (hone 1 (pq 0 m n) j * hone 1 (pq 1 m n) j * hone 1 (pq 2 m n) j)) -/ rfl
omit A hb in
theorem heat1_ind_ln {lo hi a t : ℝ} (h : lo ≤ hi) (ha : 0 < a) (ht : 0 < t) (A : ℝ) {l} (hl : l ≤ 4) :
    heat1 t (ind lo hi) (ln a A l) = santi l a t (hi - A) - santi l a t (lo - A) := by
  let f (x : ℝ) := √(t / π) * √(π * (1 / (a + t))) * (he l (t / (a + t) * (x - A)) (1 / (a + t) * 0.5) * exp (-(a * (t / (a + t))) * (x - A) ^ 2))
  have e (x) : ∫ y, ind lo hi x * ln a A l y * (√(t / π) * exp (-t * (x - y) ^ 2)) = ind lo hi x * f x := by
    trans ind lo hi x * √(t / π) * tri a A l t x 0 0 0 0
    --> ⊢ … = ind lo hi x * √(t / π) * tri a A l t x 0 0 0 0
    · rw [← (tri_eq (by positivity) A x 0 0 (by omega) (by omega)).2, ← integral_const_mul]; congr 1; ext y
      --> y : ℝ  ⊢ … = ind lo hi x * √(t / π) * (ln a A l y * ln t x 0 y * rexp (-(0 * y ^ 2 - 2 * 0 * y + 0)))
      rw [← neg_sub y x, neg_sq]; simp [ln]; /-> ⊢ ind lo hi x * ((y - A) ^ l * rexp (-(a * (y - A) ^ 2))) * (√(t / π) * rexp (-(t * (y - x) ^ 2))) = ind lo hi x * √(t / π) * ((y - A) ^ l * rexp (-(a * (y - A) ^ 2)) * rexp (-(t * (y - x) ^ 2))) -/ ring
    --> ⊢ ind lo hi x * √(t / π) * tri a A l t x 0 0 0 0 = ind lo hi x * f x
    simp only [tri, mk_r, f, cpi, add_zero]
    --> ⊢ ind lo hi x * √(t / π) * (rexp ((a * A + t * x) * ((a * A + t * x) * (1 / (a + t))) - a * A * A - t * x * x - 0) * √(π * (1 / (a + t))) * he l ((a * A + t * x) * (1 / (a + t)) - A) (1 / (a + t) * 0.5)) = ind lo hi x * (√(t / π) * √(π * (1 / (a + t))) * (he l (t / (a + t) * (x - A)) (1 / (a + t) * 0.5) * rexp (-(a * (t / (a + t))) * (x - A) ^ 2)))
    rw [show (a * A + t * x) * (1 / (a + t)) - A = t / (a + t) * (x - A) by field_simp; /-> ⊢ a * A + t * x - A * (a + t) = t * (x - A) -/ ring,
      show (a * A + t * x) * ((a * A + t * x) * (1 / (a + t))) - a * A * A - t * x * x - 0 = -(a * (t / (a + t))) * (x - A) ^ 2 by field_simp; /-> ⊢ (a * A + t * x) ^ 2 - a * A ^ 2 * (a + t) - t * x ^ 2 * (a + t) - (a + t) * 0 = -(a * t * (x - A) ^ 2) -/ ring]
    --> ⊢ ind lo hi x * √(t / π) * (… * √(π * (1 / (a + t))) * he l (t / (a + t) * (x - A)) (1 / (a + t) * 0.5)) = ind lo hi x * (√(t / π) * √(π * (1 / (a + t))) * (he l (t / (a + t) * (x - A)) (1 / (a + t) * 0.5) * rexp (-(a * (t / (a + t))) * (x - A) ^ 2)))
    ring
  have D (n x) := (hasDeriv_anti (show 0 < a * (t / (a + t)) by positivity) n (x - A)).comp_sub_const x A
  --> D : ∀ (n : ℕ) (x : ℝ), HasDerivAt (fun x => anti n (a * (t / (a + t))) (x - A)) (ln (a * (t / (a + t))) 0 n (x - A)) x
  have I (p : Prop) [Decidable p] (c n x) : HasDerivAt (fun x => if p then 0 else c * anti n (a * (t / (a + t))) (x - A))
      (if p then 0 else c * ln (a * (t / (a + t))) 0 n (x - A)) x := by split_ifs; /-> h✝ : p  ⊢ HasDerivAt (fun x => 0) 0 x -/ exacts [hasDerivAt_const _ _, (D n x).const_mul c]
  simp only [heat1, e]
  --> ⊢ ∫ (x : ℝ), ind lo hi x * f x = santi l a t (hi - A) - santi l a t (lo - A)
  refine int_ind h (F := fun x => santi l a t (x - A)) (fun x => (((((D l x).const_mul _).fun_add (I _ _ _ x)).fun_add (I _ _ _ x)).const_mul _).congr_deriv ?_) ?_
  --> x : ℝ
  --> ⊢ √(t / cpi) * √(cpi * (1 / (a + t))) * (((t / (a + t)) ^ l * ln (a * (t / (a + t))) 0 l (x - A) + if l < 2 then 0 else ↑(l * (l - 1) / 2) * (1 / (a + t) * 0.5) * (t / (a + t)) ^ (l - 2) * ln (a * (t / (a + t))) 0 (l - 2) (x - A)) + if l < 4 then 0 else 3 * (1 / (a + t) * 0.5) ^ 2 * ln (a * (t / (a + t))) 0 0 (x - A)) = f x
  · simp only [f, cpi, ln, sub_zero]; congr 1; clear e D I f
    --> ⊢ (((t / (a + t)) ^ l * ((x - A) ^ l * rexp (-(a * (t / (a + t))) * (x - A) ^ 2)) + if l < 2 then 0 else … * ((x - A) ^ (l - 2) * rexp (-(a * (t / (a + t))) * (x - A) ^ 2))) + if l < 4 then 0 else 3 * (1 / (a + t) * 0.5) ^ 2 * ((x - A) ^ 0 * rexp (-(a * (t / (a + t))) * (x - A) ^ 2))) = he l (t / (a + t) * (x - A)) (1 / (a + t) * 0.5) * rexp (-(a * (t / (a + t))) * (x - A) ^ 2)
    generalize t / (a + t) = s; generalize 1 / (a + t) * 0.5 = g
    --> s g : ℝ
    --> ⊢ ((s ^ l * ((x - A) ^ l * rexp (-(a * s) * (x - A) ^ 2)) + if l < 2 then 0 else ↑(l * (l - 1) / 2) * g * s ^ (l - 2) * ((x - A) ^ (l - 2) * rexp (-(a * s) * (x - A) ^ 2))) + if l < 4 then 0 else 3 * g ^ 2 * ((x - A) ^ 0 * rexp (-(a * s) * (x - A) ^ 2))) = he l (s * (x - A)) g * rexp (-(a * s) * (x - A) ^ 2)
    interval_cases l <;> simp [he_succ, he_zero] <;> ring
  --> ⊢ Continuous f
  · simp only [f]; clear e D I f; /-> ⊢ Continuous fun x => √(t / π) * √(π * (1 / (a + t))) * (he l (t / (a + t) * (x - A)) (1 / (a + t) * 0.5) * rexp (-(a * (t / (a + t))) * (x - A) ^ 2)) -/ interval_cases l <;> simp only [he_succ, he_zero, Nat.reduceSub] <;> fun_prop
end PA
end
end

-- Module Ker
section
noncomputable section
namespace PA
open QM Finset Real Numerics Filter Topology

def kd0 (w r : ℝ) : ℝ := softCoulomb (1 / √w) r
theorem kd0_deriv {w : ℝ} (h : 0 < w) (r : ℝ) : HasDerivAt (kd0 · r) (kd1 w (r ^ 2)) w := by
  simp only [kd0, one_div]
  --> ⊢ HasDerivAt (fun x => softCoulomb (√x)⁻¹ r) (kd1 w (r ^ 2)) w
  refine ((Kernel.hasDerivAt_soft _ r).comp w (((hasDerivAt_id' w).sqrt h.ne').fun_inv (by positivity))).congr_deriv ?_
  --> ⊢ 2 / √π * rexp (-(√w)⁻¹ ^ 2 * r ^ 2) * (-(1 / (2 * √w)) / √w ^ 2) = kd1 w (r ^ 2)
  rw [show -(√w)⁻¹ ^ 2 * r ^ 2 = -r ^ 2 / w by rw [inv_pow, sq_sqrt h.le]; ring, kd1]
  --> ⊢ 2 / √π * rexp (-r ^ 2 / w) * (-(1 / (2 * √w)) / √w ^ 2) = -(1 / √π * (rexp (-r ^ 2 / w) / √w ^ 3))
  field_simp
theorem kd1_deriv {w : ℝ} (h : 0 < w) (d : ℝ) : HasDerivAt (kd1 · d) (kd2 w d) w := by
  refine ((((hasDerivAt_const w (-d)).fun_div (hasDerivAt_id' w) h.ne').exp.fun_div
    (((hasDerivAt_id' w).sqrt h.ne').fun_pow 3) (by positivity)).const_mul (1 / √π)).fun_neg.congr_deriv ?_
  --> ⊢ -(1 / √π * ((rexp (-d / w) * ((0 * w - -d * 1) / w ^ 2) * √w ^ 3 - rexp (-d / w) * (↑3 * √w ^ (3 - 1) * (1 / (2 * √w)))) / (√w ^ 3) ^ 2)) = kd2 w d
  simp only [kd2, kd1]
  --> ⊢ … = -(1 / √π * (rexp (-d / w) / √w ^ 3)) * (d / w ^ 2 - 3 / (2 * w))
  generalize exp (-d / w) = E
  --> E : ℝ
  --> ⊢ -(1 / √π * ((E * ((0 * w - -d * 1) / w ^ 2) * √w ^ 3 - E * …) / (√w ^ 3) ^ 2)) = -(1 / √π * (E / √w ^ 3)) * (d / w ^ 2 - 3 / (2 * w))
  obtain ⟨s, hs, rfl⟩ : ∃ s, 0 < s ∧ w = s ^ 2 := ⟨√w, sqrt_pos.2 h, (sq_sqrt h.le).symm⟩
  --> ⊢ -(1 / √π * ((E * ((0 * s ^ 2 - -d * 1) / (s ^ 2) ^ 2) * √(s ^ 2) ^ 3 - E * (↑3 * √(s ^ 2) ^ (3 - 1) * (1 / (2 * √(s ^ 2))))) / (√(s ^ 2) ^ 3) ^ 2)) = -(1 / √π * (E / √(s ^ 2) ^ 3)) * (d / (s ^ 2) ^ 2 - 3 / (2 * s ^ 2))
  rw [sqrt_sq hs.le]; norm_num; /-> ⊢ (√π)⁻¹ * ((E * (d / (s ^ 2) ^ 2) * s ^ 3 - E * (3 * s ^ 2 * (s⁻¹ * (1 / 2)))) / (s ^ 3) ^ 2) = (√π)⁻¹ * (E / s ^ 3) * (d / (s ^ 2) ^ 2 - 3 / (2 * s ^ 2)) -/ field_simp

/-- Clouds, and their derivatives in the width. -/
theorem posKernel_jet {X : Type} (p : X → Space) (s α β : X → ℝ) (hs : ∀ x, 0 < s x) :
    PosKernel fun x y => α x * α y * kd0 (s x + s y) ‖p x - p y‖ + (α x * β y + β x * α y) * kd1 (s x + s y) (‖p x - p y‖ ^ 2) +
      β x * β y * kd2 (s x + s y) (‖p x - p y‖ ^ 2) := by
  have l1 {w : ℝ} (h : 0 < w) (r) : Tendsto (fun t => t⁻¹ * (kd0 (w + t) r - kd0 w r)) (𝓝[>] 0) (𝓝 (kd1 w (r ^ 2))) :=
    (kd0_deriv h r).tendsto_slope_zero_right
  have l2 {w : ℝ} (h : 0 < w) (r) : Tendsto (fun t => (kd0 (w + 2 * t) r - 2 * kd0 (w + 1 * t) r + kd0 w r) / t ^ 2) (𝓝[>] 0) (𝓝 (kd2 w (r ^ 2))) := by
    have ch (c t : ℝ) : HasDerivAt (fun t => w + c * t) c t := by simpa using ((hasDerivAt_id' t).const_mul c).const_add w
    have d0 {t : ℝ} (ht : 0 ≤ t) : HasDerivAt (fun t => kd0 (w + 2 * t) r - 2 * kd0 (w + 1 * t) r + kd0 w r)
        (2 * (kd1 (w + 2 * t) (r ^ 2) - kd1 (w + 1 * t) (r ^ 2))) t :=
      ((((kd0_deriv (by positivity) r).comp t (ch 2 t)).fun_sub
        (((kd0_deriv (by positivity) r).comp t (ch 1 t)).const_mul 2)).add_const _).congr_deriv (by ring)
    have d1 : HasDerivAt (fun t => kd1 (w + 2 * t) (r ^ 2) - kd1 (w + 1 * t) (r ^ 2)) (kd2 w (r ^ 2)) 0 :=
      (((kd1_deriv (by positivity) _).comp 0 (ch 2 0)).fun_sub ((kd1_deriv (by positivity) _).comp 0 (ch 1 0))).congr_deriv (by simp; /-> ⊢ kd2 w (r ^ 2) * 2 - kd2 w (r ^ 2) = kd2 w (r ^ 2) -/ ring)
    refine HasDerivAt.lhopital_zero_nhdsGT (g' := fun t => 2 * t) (eventually_nhdsWithin_of_forall fun t ht => d0 (le_of_lt ht))
      (.of_forall fun t => by simpa using hasDerivAt_pow 2 t) (eventually_nhdsWithin_of_forall fun t (ht : 0 < t) => by positivity)
      (tendsto_nhdsWithin_of_tendsto_nhds ?_) (tendsto_nhdsWithin_of_tendsto_nhds ?_) (d1.tendsto_slope_zero_right.congr fun t => ?_)
    --> ⊢ Tendsto (fun t => kd0 (w + 2 * t) r - 2 * kd0 (w + 1 * t) r + kd0 w r) (𝓝 0) (𝓝 0)
    · convert (d0 le_rfl).continuousAt.tendsto using 2; simp; /-> ⊢ 0 = kd0 w r - 2 * kd0 w r + kd0 w r -/ ring
    --> ⊢ Tendsto (fun t => t ^ 2) (𝓝 0) (𝓝 0)
    · simpa using (continuous_pow 2).tendsto (0 : ℝ)
    --> t : ℝ
    --> ⊢ t⁻¹ • (kd1 (w + 2 * (0 + t)) (r ^ 2) - kd1 (w + 1 * (0 + t)) (r ^ 2) - (kd1 (w + 2 * 0) (r ^ 2) - kd1 (w + 1 * 0) (r ^ 2))) = 2 * (kd1 (w + 2 * t) (r ^ 2) - kd1 (w + 1 * t) (r ^ 2)) / (2 * t)
    · simp; /-> ⊢ t⁻¹ * (kd1 (w + 2 * t) (r ^ 2) - kd1 (w + t) (r ^ 2)) = 2 * (kd1 (w + 2 * t) (r ^ 2) - kd1 (w + t) (r ^ 2)) / (2 * t) -/ ring
  refine ⟨fun x y => by rw [add_comm (s x), norm_sub_rev]; ring, fun n c x => ?_⟩
  --> n : ℕ;  c : Fin n → ℝ;  x : Fin n → X
  --> ⊢ 0 ≤ ∑ i, ∑ j, c i * (α (x i) * α (x j) * kd0 (s (x i) + s (x j)) ‖p (x i) - p (x j)‖ + (α (x i) * β (x j) + β (x i) * α (x j)) * kd1 (s (x i) + s (x j)) (‖p (x i) - p (x j)‖ ^ 2) + β (x i) * β (x j) * kd2 (s (x i) + s (x j)) (‖p (x i) - p (x j)‖ ^ 2)) * c j
  refine ge_of_tendsto (tendsto_finsetSum _ fun i _ => tendsto_finsetSum _ fun j _ =>
    ((((l1 (add_pos (hs (x i)) (hs (x j))) _).const_mul _ |>.const_add _).add
      ((l2 (add_pos (hs (x i)) (hs (x j))) _).const_mul _)).const_mul _).mul_const _) ?_
  filter_upwards [self_mem_nhdsWithin] with t (ht : 0 < t)
  --> t : ℝ;  ht : 0 < t  ⊢ (long)
  have := (posKernel_cloud_coulomb (fun q : Fin n × Bool => p (x q.1)) (s := fun q => s (x q.1) + if q.2 then t else 0)
    fun q => by have := hs (x q.1); positivity).sum_nonneg univ (fun q => c q.1 * if q.2 then β (x q.1) / t else α (x q.1) - β (x q.1) / t) id
  --> this : 0 ≤ ∑ i, ∑ j, (c i.1 * if i.2 = true then β (x i.1) / t else α (x i.1) - β (x i.1) / t) * softCoulomb (1 / √((s (x (id i).1) + if (id i).2 = true then t else 0) + (s (x (id j).1) + if (id j).2 = true then t else 0))) ‖p (x (id i).1) - p (x (id j).1)‖ * (c j.1 * if j.2 = true then β (x j.1) / t else α (x j.1) - β (x j.1) / t)
  --> ⊢ (long)
  refine this.trans_eq ?_
  simp only [Fintype.sum_prod_type, Fintype.sum_bool, ← sum_add_distrib, id, if_true, Bool.false_eq_true, if_false, add_zero]
  refine sum_congr rfl fun i _ => sum_congr rfl fun j _ => ?_
  --> i : Fin n;  x✝¹ : i ∈ univ;  j : Fin n;  x✝ : j ∈ univ  ⊢ (long)
  rw [show s (x i) + t + (s (x j) + t) = s (x i) + s (x j) + 2 * t by ring, add_right_comm (s (x i)) t, ← add_assoc (s (x i))]
  simp only [kd0, one_mul]; ring

theorem g3_eq {a b c : ℝ} (h : 0 < a + b + c) (P Q R : Space) :
    Integrable (fun z => exp (-a * ‖z - P‖ ^ 2) * exp (-b * ‖z - Q‖ ^ 2) * exp (-c * ‖z - R‖ ^ 2)) ∧
    ∫ z, exp (-a * ‖z - P‖ ^ 2) * exp (-b * ‖z - Q‖ ^ 2) * exp (-c * ‖z - R‖ ^ 2) = g3 a b c (‖P - Q‖ ^ 2) (‖P - R‖ ^ 2) (‖Q - R‖ ^ 2) := by
  have e (z) : exp (-a * ‖z - P‖ ^ 2) * exp (-b * ‖z - Q‖ ^ 2) * exp (-c * ‖z - R‖ ^ 2) =
      exp (-(a + b + c) * ‖z - (a + b + c)⁻¹ • (a • P + b • Q + c • R)‖ ^ 2) *
      exp (-(a * b * ‖P - Q‖ ^ 2 + a * c * ‖P - R‖ ^ 2 + b * c * ‖Q - R‖ ^ 2) / (a + b + c)) := by
    simp only [← exp_add, norm_sq3, PiLp.sub_apply, PiLp.add_apply, PiLp.smul_apply, smul_eq_mul]
    congr 1; field_simp; ring
  simp only [e]
  --> ⊢ Integrable (fun z => rexp (-(a + b + c) * ‖z - (a + b + c)⁻¹ • (a • P + b • Q + c • R)‖ ^ 2) * rexp (-(a * b * ‖P - Q‖ ^ 2 + a * c * ‖P - R‖ ^ 2 + b * c * ‖Q - R‖ ^ 2) / (a + b + c))) volume ∧ ∫ (z : Space), rexp (-(a + b + c) * ‖z - (a + b + c)⁻¹ • (a • P + b • Q + c • R)‖ ^ 2) * rexp (-(a * b * ‖P - Q‖ ^ 2 + a * c * ‖P - R‖ ^ 2 + b * c * ‖Q - R‖ ^ 2) / (a + b + c)) = …
  refine ⟨((integrable_gauss3 h).comp_sub_right _).mul_const _, ?_⟩
  --> ⊢ ∫ (z : Space), rexp (-(a + b + c) * ‖z - (a + b + c)⁻¹ • (a • P + b • Q + c • R)‖ ^ 2) * rexp (-(a * b * ‖P - Q‖ ^ 2 + a * c * ‖P - R‖ ^ 2 + b * c * ‖Q - R‖ ^ 2) / (a + b + c)) = g3 a b c (‖P - Q‖ ^ 2) (‖P - R‖ ^ 2) (‖Q - R‖ ^ 2)
  rw [integral_mul_const, integral_sub_right_eq_self fun z : Space => exp (-(a + b + c) * ‖z‖ ^ 2), int_gauss3 h]; /-> ⊢ √(π / (a + b + c)) ^ 3 * … = … -/ rfl

def rad (n : ℕ) (c a : ℕ → ℝ) (r : ℝ) : ℝ := ∑ j ∈ range n, c j * exp (-a j * r ^ 2)
def g3s (n : ℕ) (c e : ℕ → ℝ) (a b : ℝ) (P Q R : Space) : ℝ := ∑ j ∈ range n, c j * g3 a b (e j) (‖P - Q‖ ^ 2) (‖P - R‖ ^ 2) (‖Q - R‖ ^ 2)
theorem g3s_eq {n} (c : ℕ → ℝ) {e : ℕ → ℝ} {a b : ℝ} (h : ∀ j < n, 0 < a + b + e j) (P Q R : Space) :
    Integrable (fun z => exp (-a * ‖z - P‖ ^ 2) * exp (-b * ‖z - Q‖ ^ 2) * rad n c e ‖z - R‖) ∧
    ∫ z, exp (-a * ‖z - P‖ ^ 2) * exp (-b * ‖z - Q‖ ^ 2) * rad n c e ‖z - R‖ = g3s n c e a b P Q R := by
  have I (j) (hj : j ∈ range n) := g3_eq (h j (mem_range.1 hj)) P Q R
  --> I : ∀ j ∈ range n, Integrable (fun z => rexp (-a * ‖z - P‖ ^ 2) * rexp (-b * ‖z - Q‖ ^ 2) * rexp (-e j * ‖z - R‖ ^ 2)) volume ∧ ∫ (z : Space), rexp (-a * ‖z - P‖ ^ 2) * rexp (-b * ‖z - Q‖ ^ 2) * rexp (-e j * ‖z - R‖ ^ 2) = g3 a b (e j) (‖P - Q‖ ^ 2) (‖P - R‖ ^ 2) (‖Q - R‖ ^ 2)
  simp only [rad, mul_sum, mul_left_comm _ (c _)]
  --> ⊢ Integrable (fun z => ∑ x ∈ range n, c x * (… * rexp (-e x * ‖z - R‖ ^ 2))) volume ∧ ∫ (z : Space), ∑ x ∈ range n, c x * (… * rexp (-e x * ‖z - R‖ ^ 2)) = g3s n c e a b P Q R
  refine ⟨integrable_finsetSum _ fun j hj => (I j hj).1.const_mul _, ?_⟩
  --> ⊢ ∫ (z : Space), ∑ x ∈ range n, c x * (rexp (-a * ‖z - P‖ ^ 2) * rexp (-b * ‖z - Q‖ ^ 2) * rexp (-e x * ‖z - R‖ ^ 2)) = g3s n c e a b P Q R
  rw [integral_finsetSum _ fun j hj => (I j hj).1.const_mul _]
  --> ⊢ ∑ i ∈ range n, ∫ (a_1 : Space), c i * (rexp (-a * ‖a_1 - P‖ ^ 2) * rexp (-b * ‖a_1 - Q‖ ^ 2) * rexp (-e i * ‖a_1 - R‖ ^ 2)) = g3s n c e a b P Q R
  exact sum_congr rfl fun j hj => by rw [integral_const_mul, (I j hj).2]

/-- A band of the kernel, inside an envelope. -/
theorem posKernel_blob {X : Type} (p : X → Space) (s α β : X → ℝ) (R : Space) {n m : ℕ} {c e d f : ℕ → ℝ} (hs : ∀ x, 0 < s x)
    (he : ∀ j < n, 0 ≤ e j) (hf : ∀ x, ∀ j < m, 0 < 2 * s x + f j) (h : ∀ r, 0 ≤ r → 0 ≤ rad m d f r ∧ 1 ≤ rad n c e r * rad m d f r) :
    PosKernel fun x y => α x * α y * g3s n c e (s x) (s y) (p x) (p y) R +
      (α x * β y + β x * α y) * g3s 1 (fun _ => 1) (fun _ => 0) (s x) (s y) (p x) (p y) R + β x * β y * g3s m d f (s x) (s y) (p x) (p y) R := by
  have a (x y) := g3s_eq (n := n) c (e := e) (a := s x) (b := s y) (fun j hj => by linarith [hs x, hs y, he j hj]) (p x) (p y) R
  --> a : ∀ (x y : X), Integrable (fun z => rexp (-s x * ‖z - p x‖ ^ 2) * rexp (-s y * ‖z - p y‖ ^ 2) * rad n c e ‖z - R‖) volume ∧ ∫ (z : Space), rexp (-s x * ‖z - p x‖ ^ 2) * rexp (-s y * ‖z - p y‖ ^ 2) * rad n c e ‖z - R‖ = g3s n c e (s x) (s y) (p x) (p y) R
  have b (x y) := g3s_eq (n := 1) (fun _ => 1) (e := fun _ => 0) (a := s x) (b := s y) (fun j hj => by linarith [hs x, hs y]) (p x) (p y) R
  --> b : ∀ (x y : X), Integrable (fun z => rexp (-s x * ‖z - p x‖ ^ 2) * rexp (-s y * ‖z - p y‖ ^ 2) * rad 1 (fun x => 1) (fun x => 0) ‖z - R‖) volume ∧ ∫ (z : Space), rexp (-s x * ‖z - p x‖ ^ 2) * rexp (-s y * ‖z - p y‖ ^ 2) * rad 1 (fun x => 1) (fun x => 0) ‖z - R‖ = g3s 1 (fun x => 1) (fun x => 0) (s x) (s y) (p x) (p y) R
  have k (x y) := g3s_eq (n := m) d (e := f) (a := s x) (b := s y) (fun j hj => by linarith [hf x j hj, hf y j hj]) (p x) (p y) R
  --> k : ∀ (x y : X), Integrable (fun z => rexp (-s x * ‖z - p x‖ ^ 2) * rexp (-s y * ‖z - p y‖ ^ 2) * rad m d f ‖z - R‖) volume ∧ ∫ (z : Space), rexp (-s x * ‖z - p x‖ ^ 2) * rexp (-s y * ‖z - p y‖ ^ 2) * rad m d f ‖z - R‖ = g3s m d f (s x) (s y) (p x) (p y) R
  have I (x y) := ((a x y).1.const_mul (α x * α y)).fun_add ((b x y).1.const_mul (α x * β y + β x * α y))
  --> I : ∀ (x y : X), Integrable (fun i => α x * α y * (rexp (-s x * ‖i - p x‖ ^ 2) * rexp (-s y * ‖i - p y‖ ^ 2) * rad n c e ‖i - R‖) + (α x * β y + β x * α y) * (rexp (-s x * ‖i - p x‖ ^ 2) * rexp (-s y * ‖i - p y‖ ^ 2) * rad 1 (fun x => 1) (fun x => 0) ‖i - R‖)) volume
  refine (PosKernel.integral (m := volume) (.of_forall fun z => ?_) fun x y => (I x y).fun_add ((k x y).1.const_mul (β x * β y))).congr fun x y => ?_
  --> z : Space
  --> ⊢ PosKernel fun x y => α x * α y * (rexp (-s x * ‖z - p x‖ ^ 2) * rexp (-s y * ‖z - p y‖ ^ 2) * rad n c e ‖z - R‖) + (α x * β y + β x * α y) * (rexp (-s x * ‖z - p x‖ ^ 2) * rexp (-s y * ‖z - p y‖ ^ 2) * rad 1 (fun x => 1) (fun x => 0) ‖z - R‖) + β x * β y * (rexp (-s x * ‖z - p x‖ ^ 2) * rexp (-s y * ‖z - p y‖ ^ 2) * rad m d f ‖z - R‖)
  · obtain ⟨h1, h2⟩ := h ‖z - R‖ (norm_nonneg _)
    --> h1 : 0 ≤ rad m d f ‖z - R‖;  h2 : 1 ≤ rad n c e ‖z - R‖ * rad m d f ‖z - R‖
    have o : rad 1 (fun _ => 1) (fun _ => 0) ‖z - R‖ = 1 := by simp [rad]
    --> o : rad 1 (fun x => 1) (fun x => 0) ‖z - R‖ = 1
    rw [o]
    --> ⊢ PosKernel fun x y => … + (α x * β y + β x * α y) * (… * 1) + …
    generalize rad n c e ‖z - R‖ = θ at *; generalize rad m d f ‖z - R‖ = P at *
    --> θ P : ℝ;  h1 : 0 ≤ P;  h2 : 1 ≤ θ * P
    --> ⊢ PosKernel fun x y => α x * α y * (… * θ) + … + β x * β y * (… * P)
    have t : 0 < θ := by by_contra! t; /-> t : θ ≤ 0  ⊢ False -/ nlinarith
    refine (((posKernel_rank_one fun x => exp (-s x * ‖z - p x‖ ^ 2) * (α x + β x / θ)).const_mul t.le).add
      ((posKernel_rank_one fun x => exp (-s x * ‖z - p x‖ ^ 2) * β x).const_mul (div_nonneg (sub_nonneg.2 h2) t.le))).congr fun x y => ?_
    --> x y : X
    --> ⊢ θ * (rexp (-s x * ‖z - p x‖ ^ 2) * (α x + β x / θ) * (rexp (-s y * ‖z - p y‖ ^ 2) * (α y + β y / θ))) + (θ * P - 1) / θ * (rexp (-s x * ‖z - p x‖ ^ 2) * β x * (rexp (-s y * ‖z - p y‖ ^ 2) * β y)) = …
    field_simp; /-> ⊢ (θ * α x + β x) * (θ * α y + β y) + β x * β y * (θ * P - 1) = θ * (θ * α x * α y + (α x * β y + β x * α y) + β x * β y * P) -/ ring
  --> x y : X
  --> ⊢ ∫ (t : Space), α x * α y * (rexp (-s x * ‖t - p x‖ ^ 2) * rexp (-s y * ‖t - p y‖ ^ 2) * rad n c e ‖t - R‖) + (α x * β y + β x * α y) * (rexp (-s x * ‖t - p x‖ ^ 2) * rexp (-s y * ‖t - p y‖ ^ 2) * rad 1 (fun x => 1) (fun x => 0) ‖t - R‖) + β x * β y * (rexp (-s x * ‖t - p x‖ ^ 2) * rexp (-s y * ‖t - p y‖ ^ 2) * rad m d f ‖t - R‖) = …
  · rw [integral_add (I x y) ((k x y).1.const_mul _), integral_add ((a x y).1.const_mul _) ((b x y).1.const_mul _),
      integral_const_mul, integral_const_mul, integral_const_mul, (a x y).2, (b x y).2, (k x y).2]

def kform {X : Type} (K : X → X → ℝ) : BF (X →₀ ℝ) :=
  Finsupp.linearCombination ℝ fun x => Finsupp.linearCombination ℝ (K x)
def dl {X : Type} (x : X) : X →₀ ℝ := Finsupp.single x 1
theorem kform_dl {X : Type} (K : X → X → ℝ) (x y) : kform K (dl x) (dl y) = K x y := by simp [kform, dl]
theorem pos_kform {X : Type} {K : X → X → ℝ} (h : PosKernel K) : Pos (kform K) := by
  have e (u v : X →₀ ℝ) : kform K u v = ∑ i ∈ u.support, ∑ j ∈ v.support, u i * K i j * v j := by
    simp only [kform, Finsupp.linearCombination_apply, Finsupp.sum, LinearMap.sum_apply, LinearMap.smul_apply, smul_eq_mul, mul_sum]
    --> ⊢ ∑ x ∈ u.support, ∑ i ∈ v.support, u x * (v i * K x i) = ∑ i ∈ u.support, ∑ j ∈ v.support, u i * K i j * v j
    exact sum_congr rfl fun _ _ => sum_congr rfl fun _ _ => by ring
  refine ⟨fun u v => ?_, fun u => by rw [e]; /-> u : X →₀ ℝ  ⊢ 0 ≤ ∑ i ∈ u.support, ∑ j ∈ u.support, u i * K i j * u j -/ exact h.sum_nonneg _ _ id⟩
  --> u v : X →₀ ℝ  ⊢ ((kform K) u) v = ((kform K) v) u
  rw [e, e, sum_comm]; /-> ⊢ ∑ y ∈ v.support, ∑ x ∈ u.support, u x * K x y * v y = ∑ i ∈ v.support, ∑ j ∈ u.support, v i * K i j * u j -/ exact sum_congr rfl fun i _ => sum_congr rfl fun j _ => by rw [h.symm]; /-> i : X;  x✝¹ : i ∈ v.support;  j : X;  x✝ : j ∈ u.support  ⊢ u j * K i j * v i = v i * K i j * u j -/ ring
end PA
end
end

-- Module Pool
def Pool.Facts : Prop :=
  (∀ «a» : ℕ, «a» < (10 : ℕ) → (((0 : ℝ) < (Numerics.«nce» «a»)) ∧ ((∀ «j» : ℕ, «j» < (Numerics.«ncn» «a») → (((Numerics.«nci» «a» «j») < Numerics.«nP») ∧ ((Numerics.«pcn» (Numerics.«nci» «a» «j»)) = «a»))) ∧ (∀ «i» : ℕ, «i» < Numerics.«nMsh» → ((-Numerics.«kdel») ≤ … (the rest restates the numerics in Lean)
section
noncomputable section
namespace PA
open QM Finset Real Numerics

theorem kw0_pos : 0 < kw0 := by unfold kw0; /-> ⊢ 0 < 1e-2 + |kpar 0| -/ positivity
theorem kwr_pos : 0 < kwr := by unfold kwr; /-> ⊢ 0 < 1e-2 + |kpar 1| -/ positivity
theorem kba_pos : 0 < kba := by unfold kba; /-> ⊢ 0 < 1e-2 + |kpar 2| -/ positivity
theorem kbs_pos : 0 < kbs := by unfold kbs; /-> ⊢ 0 < 1e-2 + |kpar 3| -/ positivity
theorem kmu_pos : 0 < kmu := by have := kw0_pos; unfold kmu; /-> this : 0 < kw0  ⊢ 0 < 1 / √(kw0 + kw0) -/ positivity
theorem kbc_pos : 0 < kbc := by have := kba_pos; have := kbs_pos; unfold kbc; /-> this✝ : 0 < kba;  this : 0 < kbs  ⊢ 0 < kbs * kbs * √(π / (kba + kba)) ^ 3 -/ positivity
theorem pa_pos (k) : 0 < pa k := by unfold pa; /-> ⊢ 0 < 1e-2 + |pa0 k| -/ positivity
def CP (c : ℕ) : Space := pt (cen c)
theorem CP_nuc {a} (h : a < 10) : CP a = pt (NX a) := by simp only [CP, pt, cen, if_pos h]
theorem cd2_eq (a b) : ‖CP a - CP b‖ ^ 2 = cd2 a b := norm_pt_pt _ _
def pg (k : ℕ) : Fn := sg (pa k) (CP (pcn k))
theorem pg_apply (k x) : pg k x = exp (-pa k * ‖x - CP (pcn k)‖ ^ 2) := sg_apply (pa_pos k) _ _
def Vp : Fn := lc nP pcf pg
def theta (q : ℕ) := rad (thn q) (thc q) (thb q)
variable (N : Nuc.Facts) (H : Pool.Facts)

theorem kok_iff {n a} : kok n a = 1 ↔ 0 < a ∧ n < nQ + 1 ∧ if n = 0 then kw0 < 1 / a else a < kba ∧ thb (n - 1) 0 < 2 * kbv a := by
  unfold kok; /-> ⊢ (if … then 1 else 0) = 1 ↔ 0 < a ∧ n < nQ + 1 ∧ if n = 0 then kw0 < 1 / a else a < kba ∧ thb (n - 1) 0 < 2 * kbv a -/ exact ite_eq_left_iff.trans (by simp only [zero_ne_one, imp_false, not_not])
include H in
theorem thb_pos {q j} (hq : q < nQ) (hj : j < thn q) : 0 < thb q j := by
  have := sub_pos.2 ((H.2.1 q hq).2.1 j hj).2.2.1
  --> this : 0 < kba + kba - pa (thi q j)
  have := pa_pos (thi q j); have := kba_pos
  --> this✝ : 0 < pa (thi q j);  this : 0 < kba
  unfold thb; /-> ⊢ 0 < pa (thi q j) * (kba + kba) / (kba + kba - pa (thi q j)) -/ positivity
theorem minorant_gbel {r₀ a : ℝ} (c : ℝ) (ha : 0 ≤ a) : Minorant r₀ 6 (fun x => c * exp (-a * x ^ 2)) (gbel c a) := by
  unfold gbel; by_cases h : a = 0
  · intro r R x _ _ _ _ _; simp only [if_pos h]; rw [sum_range_succ']; simp [h]
  · simp only [if_neg h]; exact minorant_gaussian c ha
include N H in
theorem theta_inv {q} (hq : q < nQ) (r) (hr : 0 ≤ r) : 0 ≤ rad 7 (ivc q) (ivf q) r ∧ 1 ≤ theta q r * rad 7 (ivc q) (ivf q) r := by
  obtain ⟨-, h1, h2, h3⟩ := H.2.1 q hq
  --> h1 : ∀ j < thn q, thi q j < nP ∧ pcn (thi q j) = bcn q ∧ pa (thi q j) < kba + kba ∧ 0 ≤ thd q j
  --> h2 : ∀ i < nMsh, 0 ≤ ivP q (msh i) (msh (i + 1)) 0 + ∑ k ∈ range 6, min 0 (ivP q (msh i) (msh (i + 1)) (k + 1))
  --> h3 : ∀ i < nMsh, 1 ≤ ivQ q (msh i) (msh (i + 1)) 0 + ∑ k ∈ range 6, min 0 (ivQ q (msh i) (msh (i + 1)) (k + 1))
  constructor
  --> ⊢ 0 ≤ rad 7 (ivc q) (ivf q) r
  · have := le_of_pos (by fun_prop) (fun x => mesh_le N (.sum fun j _ => minorant_gbel (ivc q j) (abs_nonneg (ive q j))) h2) hr
    --> this : 0 ≤ ∑ j ∈ range 7, ivc q j * rexp (-|ive q j| * r ^ 2)
    refine (mul_nonneg this (exp_pos (thb q 0 * r ^ 2)).le).trans_eq ?_
    --> ⊢ (∑ j ∈ range 7, ivc q j * rexp (-|ive q j| * r ^ 2)) * rexp (thb q 0 * r ^ 2) = rad 7 (ivc q) (ivf q) r
    rw [sum_mul]; /-> ⊢ ∑ i ∈ range 7, ivc q i * rexp (-|ive q i| * r ^ 2) * rexp (thb q 0 * r ^ 2) = rad 7 (ivc q) (ivf q) r -/ exact rsum_congr fun j _ => by rw [mul_assoc, ← exp_add, ivf]; congr 2; /-> j : ℕ;  x✝ : j < 7  ⊢ -|ive q j| * r ^ 2 + thb q 0 * r ^ 2 = -(|ive q j| - thb q 0) * r ^ 2 -/ ring
  --> ⊢ 1 ≤ theta q r * rad 7 (ivc q) (ivf q) r
  · have := le_of_pos (by fun_prop) (fun x => mesh_le N (.sum fun i hi => .sum fun j _ =>
      minorant_gbel (thc q i * ivc q j) (add_nonneg (h1 i hi).2.2.2 (abs_nonneg (ive q j)))) h3) hr
    --> this : 1 ≤ ∑ j ∈ range (thn q), ∑ j_1 ∈ range 7, thc q j * ivc q j_1 * rexp (-(thd q j + |ive q j_1|) * r ^ 2)
    refine this.trans_eq ?_
    --> ⊢ ∑ j ∈ range (thn q), ∑ j_1 ∈ range 7, thc q j * ivc q j_1 * rexp (-(thd q j + |ive q j_1|) * r ^ 2) = theta q r * rad 7 (ivc q) (ivf q) r
    rw [theta, rad, rad, sum_mul_sum]
    --> ⊢ … = ∑ i ∈ range (thn q), ∑ j ∈ range 7, thc q i * rexp (-thb q i * r ^ 2) * (ivc q j * rexp (-ivf q j * r ^ 2))
    refine rsum_congr fun i _ => rsum_congr fun j _ => ?_
    --> i : ℕ;  x✝¹ : i < thn q;  j : ℕ;  x✝ : j < 7
    --> ⊢ thc q i * ivc q j * rexp (-(thd q i + |ive q j|) * r ^ 2) = …
    have : thd q i = thb q i - thb q 0 := by unfold thd; /-> ⊢ (if i = 0 then 0 else thb q i - thb q 0) = thb q i - thb q 0 -/ split_ifs with h <;> simp [h]
    rw [mul_mul_mul_comm, ← exp_add, this, ivf]; congr 2; /-> ⊢ -(thb q i - thb q 0 + |ive q j|) * r ^ 2 = -thb q i * r ^ 2 + -(|ive q j| - thb q 0) * r ^ 2 -/ ring
include H in
theorem theta_le {q j : ℕ} (hq : q < nQ) (hj : j ≤ 1000) {r : ℝ} (h0 : 0 < r) (hr : (j : ℝ) ≤ 200 * r) : theta q r ≤ thU q j := by
  obtain ⟨h1, h2⟩ := (H.2.2.1.1 q hq).1 (min 1000 ⌊200 * r⌋₊) (by omega)
  --> h1 : -thU q (min 1000 ⌊200 * r⌋₊) ≤ thP q (↑(min 1000 ⌊200 * r⌋₊) / 200) (thR (min 1000 ⌊200 * r⌋₊)) 0 + ∑ k ∈ range 3, min 0 (thP q (↑(min 1000 ⌊200 * r⌋₊) / 200) (thR (min 1000 ⌊200 * r⌋₊)) (k + 1))
  --> h2 : ∀ j < min 1000 ⌊200 * r⌋₊ + 1, thU q (min 1000 ⌊200 * r⌋₊) ≤ thU q j
  have f1 := Nat.floor_le (show 0 ≤ 200 * r by positivity)
  --> f1 : ↑⌊200 * r⌋₊ ≤ 200 * r
  have f2 := Nat.lt_floor_add_one (200 * r)
  --> f2 : 200 * r < ↑⌊200 * r⌋₊ + 1
  have f3 := Nat.le_floor hr
  --> f3 : j ≤ ⌊200 * r⌋₊
  generalize ⌊200 * r⌋₊ = n at *
  --> n : ℕ
  --> h1 : -thU q (min 1000 n) ≤ thP q (↑(min 1000 n) / 200) (thR (min 1000 n)) 0 + ∑ k ∈ range 3, min 0 (thP q (↑(min 1000 n) / 200) (thR (min 1000 n)) (k + 1))
  --> h2 : ∀ j < min 1000 n + 1, thU q (min 1000 n) ≤ thU q j;  f1 : ↑n ≤ 200 * r;  f2 : 200 * r < ↑n + 1
  --> f3 : j ≤ n
  have l : ((min 1000 n : ℕ) : ℝ) ≤ n := Nat.cast_le.2 (min_le_right _ _)
  have := h1.trans (Minorant.le_on_cell (r₀ := 0) (x := r) (.sum fun j hj => minorant_gaussian (-thc q j) (thb_pos H hq hj).le) le_rfl (by positivity) h0
    (by linarith) (by
      --> ⊢ ↑(min 1000 n) / 200 < thR (min 1000 n) → r ≤ thR (min 1000 n)
      unfold thR; split_ifs with h
      --> h : min 1000 n = 1000  ⊢ ↑(min 1000 n) / 200 < 0 → r ≤ 0
      · intro h; /-> h : ↑(min 1000 n) / 200 < 0 -/ exact absurd h (not_lt.2 (by positivity))
      --> h : ¬min 1000 n = 1000
      --> ⊢ ↑(min 1000 n) / 200 < (↑(min 1000 n) + 1) / 200 → r ≤ (↑(min 1000 n) + 1) / 200
      · rw [show min 1000 n = n by omega]; intro _; /-> a✝ : ↑n / 200 < (↑n + 1) / 200  ⊢ r ≤ (↑n + 1) / 200 -/ linarith))
  --> this : -thU q (min 1000 n) ≤ ∑ j ∈ range (thn q), -thc q j * rexp (-thb q j * r ^ 2)
  simp only [neg_mul (thc q _), sum_neg_distrib, neg_le_neg_iff] at this
  --> this : ∑ x ∈ range (thn q), thc q x * rexp (-thb q x * r ^ 2) ≤ thU q (min 1000 n)
  exact this.trans (h2 j (by omega))
include H in
theorem theta_sum (z : Space) (hz : ∀ q, z ≠ CP (bcn q)) : ∑ q ∈ range nQ, theta q ‖z - CP (bcn q)‖ ≤ 1 := by
  have g (y : ℝ) : ∃ a < 3001, ∀ (c : ℕ) (x : ℝ), c ≤ 1000 * x + 7500.5 ∧ 1000 * x + 7499.5 ≤ c ∧ c < 15000 → (thG a c : ℝ) ^ 2 ≤ 1000000 * (y - x) ^ 2 := by
    have f1 : ⌊200 * y + 1500.1⌋₊ = 0 ∨ (⌊200 * y + 1500.1⌋₊ : ℝ) ≤ 200 * y + 1500.1 := (le_total _ 0).imp Nat.floor_of_nonpos Nat.floor_le
    have f2 := Nat.lt_floor_add_one (200 * y + 1500.1)
    --> f2 : 200 * y + 1500.1 < ↑⌊200 * y + 1500.1⌋₊ + 1
    generalize ⌊200 * y + 1500.1⌋₊ = n at *
    --> n : ℕ;  f1 : n = 0 ∨ ↑n ≤ 200 * y + 1500.1;  f2 : 200 * y + 1500.1 < ↑n + 1
    refine ⟨min 3000 n, by omega, fun c x ⟨h1, h2, h3⟩ => ?_⟩
    --> c : ℕ;  x : ℝ;  x✝ : ↑c ≤ 1000 * x + 7500.5 ∧ 1000 * x + 7499.5 ≤ ↑c ∧ c < 15000
    --> h1 : ↑c ≤ 1000 * x + 7500.5;  h2 : 1000 * x + 7499.5 ≤ ↑c;  h3 : c < 15000
    --> ⊢ ↑(thG (min 3000 n) c) ^ 2 ≤ 1000000 * (y - x) ^ 2
    generalize hk : thG (min 3000 n) c = k
    --> k : ℕ;  hk : thG (min 3000 n) c = k  ⊢ ↑k ^ 2 ≤ 1000000 * (y - x) ^ 2
    unfold thG at hk
    --> hk : 5 * min 3000 n - (c + 1) + (c - (5 * min 3000 n + 5)) = k
    have k0 : (0 : ℝ) ≤ k := k.cast_nonneg
    rcases (by omega : k = 0 ∨ k + c + 1 ≤ 5 * n ∨ k + 5 * n + 5 ≤ c) with h | h | h
    --> h : k = 0
    · rw [h]; norm_num; /-> ⊢ 0 ≤ (y - x) ^ 2 -/ positivity
    --> h : k + c + 1 ≤ 5 * n
    · have f1 := f1.resolve_left (by omega)
      --> f1 : ↑n ≤ 200 * y + 1500.1
      have : (k : ℝ) + c + 1 ≤ 5 * n := by exact_mod_cast h
      have := pow_le_pow_left₀ k0 (show (k : ℝ) ≤ 1000 * (y - x) by linarith) 2
      --> this : ↑k ^ 2 ≤ (1000 * (y - x)) ^ 2
      linarith
    --> h : k + 5 * n + 5 ≤ c
    · have : (k : ℝ) + 5 * n + 5 ≤ c := by exact_mod_cast h
      have := pow_le_pow_left₀ k0 (show (k : ℝ) ≤ 1000 * (x - y) by linarith) 2
      --> this : ↑k ^ 2 ≤ (1000 * (x - y)) ^ 2
      linarith
  obtain ⟨a, ha, ga⟩ := g (z 1)
  --> a : ℕ;  ha : a < 3001
  --> ga : ∀ (c : ℕ) (x : ℝ), ↑c ≤ 1000 * x + 7500.5 ∧ 1000 * x + 7499.5 ≤ ↑c ∧ c < 15000 → ↑(thG a c) ^ 2 ≤ 1000000 * (z.ofLp 1 - x) ^ 2
  obtain ⟨b, hb, gb⟩ := g (z 2)
  --> b : ℕ;  hb : b < 3001
  --> gb : ∀ (c : ℕ) (x : ℝ), ↑c ≤ 1000 * x + 7500.5 ∧ 1000 * x + 7499.5 ≤ ↑c ∧ c < 15000 → ↑(thG b c) ^ 2 ≤ 1000000 * (z.ofLp 2 - x) ^ 2
  have J (n) : thJ n ≤ 1000 ∧ 25 * thJ n * thJ n ≤ n := by
    unfold thJ; dsimp only; split_ifs with h
    --> h : thI n ≤ 1000 ∧ 25 * thI n * thI n ≤ n  ⊢ thI n ≤ 1000 ∧ 25 * thI n * thI n ≤ n
    exacts [h, by simp]
  refine le_trans (rsum_le fun p hp => ?_) (H.2.2.1.2 a ha b hb)
  --> p : ℕ;  hp : p < nQ
  --> ⊢ theta p ‖z - CP (bcn p)‖ ≤ thU p (thJ (thG a (thD p 1) ^ 2 + thG b (thD p 2) ^ 2))
  refine theta_le H hp (J _).1 (norm_pos_iff.2 (sub_ne_zero.2 (hz p))) (abs_le_of_sq_le_sq' ?_ (by positivity)).2
  --> ⊢ ↑(thJ (thG a (thD p 1) ^ 2 + thG b (thD p 2) ^ 2)) ^ 2 ≤ (200 * ‖z - CP (bcn p)‖) ^ 2
  have h1 := ga _ _ ((H.2.2.1.1 p hp).2 1 (by omega))
  --> h1 : ↑(thG a (thD p 1)) ^ 2 ≤ 1000000 * (z.ofLp 1 - cen (bcn p) 1) ^ 2
  have h2 := gb _ _ ((H.2.2.1.1 p hp).2 2 (by omega))
  --> h2 : ↑(thG b (thD p 2)) ^ 2 ≤ 1000000 * (z.ofLp 2 - cen (bcn p) 2) ^ 2
  have h3 := (Nat.cast_le (α := ℝ)).2 (J (thG a (thD p 1) ^ 2 + thG b (thD p 2) ^ 2)).2
  --> h3 : ↑(25 * thJ (thG a (thD p 1) ^ 2 + thG b (thD p 2) ^ 2) * thJ (thG a (thD p 1) ^ 2 + thG b (thD p 2) ^ 2)) ≤ ↑(thG a (thD p 1) ^ 2 + thG b (thD p 2) ^ 2)
  have h4 : ‖z - CP (bcn p)‖ ^ 2 = (z 0 - cen (bcn p) 0) ^ 2 + (z 1 - cen (bcn p) 1) ^ 2 + (z 2 - cen (bcn p) 2) ^ 2 := by
    rw [EuclideanSpace.norm_sq_eq]; /-> ⊢ ∑ i, ‖(z - CP (bcn p)).ofLp i‖ ^ 2 = … -/ simp [Fin.sum_univ_three, CP, pt]
  push_cast at h3
  --> h3 : 25 * ↑(thJ …) * ↑(thJ …) ≤ ↑(thG a (thD p 1)) ^ 2 + ↑(thG b (thD p 2)) ^ 2
  linarith [sq_nonneg (z 0 - cen (bcn p) 0)]

/-- Electrons, nuclear clouds and Gaussian potentials. -/
inductive Ft | el (x : Space) | nu (x : Space) | ga (n : ℕ) (a : ℝ) (x : Space)
namespace Ft
def p : Ft → Space | el x => x | nu x => x | ga _ _ x => x
def s0 : Ft → ℝ | el _ => kw0 | nu _ => kwr | ga n a _ => if n = 0 ∧ kok n a = 1 then 1 / a - kw0 else 1
def a0 : Ft → ℝ | el _ => 1 | nu _ => 1 | ga _ _ _ => 0
def b0 : Ft → ℝ | el _ => 0 | nu _ => 0 | ga n a _ => if n = 0 then kb0 a else 0
def s1 (q : ℕ) : Ft → ℝ | el _ => kba | nu _ => kba | ga n a _ => if n = q + 1 ∧ kok n a = 1 then kbv a else kba
def a1 : Ft → ℝ | el _ => kbs | nu _ => 0 | ga _ _ _ => 0
def b1 (q : ℕ) : Ft → ℝ | el _ => 0 | nu _ => 0 | ga n a _ => if n = q + 1 then kb1 a else 0
end Ft
open Ft
def KK (x y : Ft) : ℝ :=
  (a0 x * a0 y * kd0 (s0 x + s0 y) ‖p x - p y‖ + (a0 x * b0 y + b0 x * a0 y) * kd1 (s0 x + s0 y) (‖p x - p y‖ ^ 2) +
      b0 x * b0 y * kd2 (s0 x + s0 y) (‖p x - p y‖ ^ 2)) + ∑ q ∈ range nQ,
    (a1 x * a1 y * g3s (thn q) (thc q) (thb q) (s1 q x) (s1 q y) (p x) (p y) (CP (bcn q)) +
      (a1 x * b1 q y + b1 q x * a1 y) * g3s 1 (fun _ => 1) (fun _ => 0) (s1 q x) (s1 q y) (p x) (p y) (CP (bcn q)) +
      b1 q x * b1 q y * g3s 7 (ivc q) (ivf q) (s1 q x) (s1 q y) (p x) (p y) (CP (bcn q)))
include N H in
theorem pos_KK : PosKernel KK := by
  refine (posKernel_jet p s0 a0 b0 ?_).add (.sum fun q hq => ?_)
  --> ⊢ ∀ (x : Ft), 0 < x.s0
  · rintro (x | x | ⟨n, a, x⟩)
    --> x : Space  ⊢ 0 < (el x).s0
    · exact kw0_pos
    --> x : Space  ⊢ 0 < (nu x).s0
    · exact kwr_pos
    --> n : ℕ;  a : ℝ;  x : Space  ⊢ 0 < (ga n a x).s0
    · simp only [s0]; split_ifs with h
      --> h : n = 0 ∧ kok n a = 1  ⊢ 0 < 1 / a - kw0
      · have := (kok_iff.1 h.2).2.2; rw [if_pos h.1] at this; /-> this : kw0 < 1 / a -/ linarith
      --> h : ¬(n = 0 ∧ kok n a = 1)  ⊢ 0 < 1
      · exact one_pos
  --> q : ℕ;  hq : q ∈ range nQ
  --> ⊢ PosKernel fun x y => x.a1 * y.a1 * g3s (thn q) (thc q) (thb q) (s1 q x) (s1 q y) x.p y.p (CP (bcn q)) + (x.a1 * b1 q y + b1 q x * y.a1) * g3s 1 (fun x => 1) (fun x => 0) (s1 q x) (s1 q y) x.p y.p (CP (bcn q)) + b1 q x * b1 q y * g3s 7 (ivc q) (ivf q) (s1 q x) (s1 q y) x.p y.p (CP (bcn q))
  rw [mem_range] at hq
  --> hq : q < nQ
  have k (x) : 0 < s1 q x ∧ thb q 0 < 2 * s1 q x := by
    have d := And.intro kba_pos (H.2.1 q hq).1
    --> d : 0 < kba ∧ thb q 0 < 2 * kba
    rcases x with x | x | ⟨n, a, x⟩
    --> x : Space  ⊢ 0 < s1 q (el x) ∧ thb q 0 < 2 * s1 q (el x)
    · exact d
    --> x : Space  ⊢ 0 < s1 q (nu x) ∧ thb q 0 < 2 * s1 q (nu x)
    · exact d
    --> n : ℕ;  a : ℝ;  x : Space  ⊢ 0 < s1 q (ga n a x) ∧ thb q 0 < 2 * s1 q (ga n a x)
    · simp only [s1]; split_ifs with h
      --> h : n = q + 1 ∧ kok n a = 1  ⊢ 0 < kbv a ∧ thb q 0 < 2 * kbv a
      · obtain ⟨rfl, h⟩ := h
        --> h : kok (q + 1) a = 1
        obtain ⟨h1, -, h2⟩ := kok_iff.1 h
        --> h1 : 0 < a;  h2 : if q + 1 = 0 then kw0 < 1 / a else a < kba ∧ thb (q + 1 - 1) 0 < 2 * kbv a
        rw [if_neg (by omega)] at h2
        --> h2 : a < kba ∧ thb (q + 1 - 1) 0 < 2 * kbv a
        exact ⟨div_pos (mul_pos h1 d.1) (sub_pos.2 h2.1), h2.2⟩
      --> h : ¬(n = q + 1 ∧ kok n a = 1)  ⊢ 0 < kba ∧ thb q 0 < 2 * kba
      · exact d
  exact posKernel_blob p (s1 q) a1 (b1 q) _ (fun x => (k x).1) (fun j hj => (thb_pos H hq hj).le)
    (fun x j _ => by unfold ivf; linarith [(k x).2, abs_nonneg (ive q j)]) (theta_inv N H hq)
theorem KK_eg {n a} (h : kok n a = 1) (x P) : KK (el x) (ga n a P) = exp (-a * ‖x - P‖ ^ 2) := by
  obtain ⟨h1, h2, h3⟩ := kok_iff.1 h
  --> h1 : 0 < a;  h2 : n < nQ + 1;  h3 : if n = 0 then kw0 < 1 / a else a < kba ∧ thb (n - 1) 0 < 2 * kbv a
  rcases n with _ | q
  --> h : kok 0 a = 1;  h2 : 0 < nQ + 1
  --> h3 : if 0 = 0 then kw0 < 1 / a else a < kba ∧ thb (0 - 1) 0 < 2 * kbv a
  --> ⊢ KK (el x) (ga 0 a P) = rexp (-a * ‖x - P‖ ^ 2)
  · simp [KK, a0, b0, a1, b1, s0, p, h, kb0, kd1]
    --> ⊢ √π * (√a ^ 3)⁻¹ * ((√π)⁻¹ * (rexp (-(‖x - P‖ ^ 2 * a)) * √a ^ 3)) = rexp (-(a * ‖x - P‖ ^ 2))
    field_simp
  --> q : ℕ;  h : kok (q + 1) a = 1;  h2 : q + 1 < nQ + 1
  --> h3 : if q + 1 = 0 then kw0 < 1 / a else a < kba ∧ thb (q + 1 - 1) 0 < 2 * kbv a
  --> ⊢ KK (el x) (ga (q + 1) a P) = rexp (-a * ‖x - P‖ ^ 2)
  · rw [if_neg (by omega)] at h3
    --> h3 : a < kba ∧ thb (q + 1 - 1) 0 < 2 * kbv a
    have h2 : q < nQ := by omega
    have h4 := sub_pos.2 h3.1; have := kba_pos; have := kbs_pos
    --> h4 : 0 < kba - a;  this✝ : 0 < kba;  this : 0 < kbs
    have : 0 < kbv a := by unfold kbv; /-> ⊢ 0 < a * kba / (kba - a) -/ positivity
    have e : -(kba * kbv a * ‖x - P‖ ^ 2) / (kba + kbv a) = -(a * ‖x - P‖ ^ 2) := by unfold kbv; field_simp; /-> ⊢ -(kba * ‖x - P‖ ^ 2) = -(‖x - P‖ ^ 2 * (kba - a + a)) -/ ring
    simp only [KK, a0, b0, a1, b1, s1, p, h, mul_zero, zero_mul, add_zero, zero_add, mul_ite, ite_mul, Nat.add_right_cancel_iff, ite_self,
      sum_ite_eq, mem_range, h2, if_true, Nat.add_one_ne_zero, if_false, and_self, g3s, sum_range_one, g3, e, kb1, neg_mul]
    --> ⊢ kbs * (1 / (kbs * √(π / (kba + kbv a)) ^ 3)) * (1 * (√(π / (kba + kbv a)) ^ 3 * rexp (-(a * ‖x - P‖ ^ 2)))) = rexp (-(a * ‖x - P‖ ^ 2))
    field_simp
theorem KK_gg {n m a b} (h : kok n a = 1) (k : kok m b = 1) (P Q) : KK (ga n a P) (ga m b Q) =
    if n = m then rk n a b (‖P - Q‖ ^ 2) (‖P - CP (bcn (n - 1))‖ ^ 2) (‖Q - CP (bcn (n - 1))‖ ^ 2) else 0 := by
  have h2 := (kok_iff.1 k).2.1
  --> h2 : m < nQ + 1
  split_ifs with e
  --> e : n = m
  --> ⊢ KK (ga n a P) (ga m b Q) = rk n a b (‖P - Q‖ ^ 2) (‖P - CP (bcn (n - 1))‖ ^ 2) (‖Q - CP (bcn (n - 1))‖ ^ 2)
  · subst e
    --> k : kok n b = 1;  h2 : n < nQ + 1
    --> ⊢ KK (ga n a P) (ga n b Q) = rk n a b (‖P - Q‖ ^ 2) (‖P - CP (bcn (n - 1))‖ ^ 2) (‖Q - CP (bcn (n - 1))‖ ^ 2)
    rcases n with _ | q
    --> h : kok 0 a = 1;  k : kok 0 b = 1;  h2 : 0 < nQ + 1
    --> ⊢ KK (ga 0 a P) (ga 0 b Q) = rk 0 a b (‖P - Q‖ ^ 2) (‖P - CP (bcn (0 - 1))‖ ^ 2) (‖Q - CP (bcn (0 - 1))‖ ^ 2)
    · simp [KK, a0, b0, a1, b1, s0, p, h, k, rk]
    --> q : ℕ;  h : kok (q + 1) a = 1;  k : kok (q + 1) b = 1;  h2 : q + 1 < nQ + 1
    --> ⊢ KK (ga (q + 1) a P) (ga (q + 1) b Q) = rk (q + 1) a b (‖P - Q‖ ^ 2) (‖P - CP (bcn (q + 1 - 1))‖ ^ 2) (‖Q - CP (bcn (q + 1 - 1))‖ ^ 2)
    · have h2 : q < nQ := by omega
      simp [KK, a0, b0, a1, b1, s1, p, h, k, rk, h2, g3s]
  --> e : ¬n = m  ⊢ KK (ga n a P) (ga m b Q) = 0
  · rcases m with _ | q
    --> k : kok 0 b = 1;  h2 : 0 < nQ + 1;  e : ¬n = 0  ⊢ KK (ga n a P) (ga 0 b Q) = 0
    · simp [KK, a0, b0, a1, b1, e]
    --> q : ℕ;  k : kok (q + 1) b = 1;  h2 : q + 1 < nQ + 1;  e : ¬n = q + 1
    --> ⊢ KK (ga n a P) (ga (q + 1) b Q) = 0
    · simp [KK, a0, b0, a1, b1, e]
theorem KK_en (x P) : KK (el x) (nu P) = softCoulomb (1 / √(kw0 + kwr)) ‖x - P‖ := by simp [KK, a0, b0, a1, b1, s0, p, kd0]
theorem KK_nn (x P) : KK (nu x) (nu P) = softCoulomb kmr ‖x - P‖ := by simp [KK, a0, b0, a1, b1, s0, p, kd0, kmr]
theorem KK_ng {n a} (h : kok n a = 1) (x P) : KK (nu x) (ga n a P) =
    if n = 0 then kb0 a * kd1 (kwr + (1 / a - kw0)) (‖x - P‖ ^ 2) else 0 := by
  rcases n with _ | q <;> simp [KK, a0, b0, a1, b1, s0, p, h]
theorem KK_ee (x y) : KK (el x) (el y) = softCoulomb kmu ‖x - y‖ +
    kbs * kbs * ∑ q ∈ range nQ, g3s (thn q) (thc q) (thb q) kba kba x y (CP (bcn q)) := by
  simp [KK, a0, b0, a1, b1, s0, s1, p, kd0, kmu, mul_sum]
include H in
theorem KK_le (x y) : KK (el x) (el y) ≤ softCoulomb kmu ‖x - y‖ + kbc * exp (-(kba / 2) * ‖x - y‖ ^ 2) := by
  have kp := kba_pos
  --> kp : 0 < kba
  have I (q) (hq : q ∈ range nQ) := g3s_eq (n := thn q) (thc q) (e := thb q) (a := kba) (b := kba)
    (fun j hj => by linarith [thb_pos H (mem_range.1 hq) hj]) x y (CP (bcn q))
  --> I : ∀ q ∈ range nQ, Integrable (fun z => rexp (-kba * ‖z - x‖ ^ 2) * rexp (-kba * ‖z - y‖ ^ 2) * rad (thn q) (thc q) (thb q) ‖z - CP (bcn q)‖) volume ∧ ∫ (z : Space), rexp (-kba * ‖z - x‖ ^ 2) * rexp (-kba * ‖z - y‖ ^ 2) * rad (thn q) (thc q) (thb q) ‖z - CP (bcn q)‖ = g3s (thn q) (thc q) (thb q) kba kba x y (CP (bcn q))
  have J := g3_eq (a := kba) (b := kba) (c := 0) (by positivity) x y 0
  --> J : Integrable (fun z => rexp (-kba * ‖z - x‖ ^ 2) * rexp (-kba * ‖z - y‖ ^ 2) * rexp (-0 * ‖z - 0‖ ^ 2)) volume ∧ ∫ (z : Space), rexp (-kba * ‖z - x‖ ^ 2) * rexp (-kba * ‖z - y‖ ^ 2) * rexp (-0 * ‖z - 0‖ ^ 2) = g3 kba kba 0 (‖x - y‖ ^ 2) (‖x - 0‖ ^ 2) (‖y - 0‖ ^ 2)
  have := integral_mono_ae (integrable_finsetSum _ fun q hq => (I q hq).1) J.1 (by
    --> ⊢ (fun a => ∑ i ∈ range nQ, rexp (-kba * ‖a - x‖ ^ 2) * rexp (-kba * ‖a - y‖ ^ 2) * rad (thn i) (thc i) (thb i) ‖a - CP (bcn i)‖) ≤ᵐ[volume] fun z => rexp (-kba * ‖z - x‖ ^ 2) * rexp (-kba * ‖z - y‖ ^ 2) * rexp (-0 * ‖z - 0‖ ^ 2)
    filter_upwards [ae_all_iff.2 fun q => volume.ae_ne (CP (bcn q))] with z hz
    --> z : Space;  hz : ∀ (i : ℕ), z ≠ CP (bcn i)
    --> ⊢ ∑ i ∈ range nQ, … * rad (thn i) (thc i) (thb i) ‖z - CP (bcn i)‖ ≤ rexp (-kba * ‖z - x‖ ^ 2) * rexp (-kba * ‖z - y‖ ^ 2) * rexp (-0 * ‖z - 0‖ ^ 2)
    rw [← mul_sum]; /-> ⊢ … * ∑ i ∈ range nQ, … ≤ … -/ exact mul_le_mul_of_nonneg_left ((theta_sum H z hz).trans (by simp)) (by positivity))
  --> this : ∫ (x_1 : Space), ∑ i ∈ range nQ, rexp (-kba * ‖x_1 - x‖ ^ 2) * rexp (-kba * ‖x_1 - y‖ ^ 2) * rad (thn i) (thc i) (thb i) ‖x_1 - CP (bcn i)‖ ≤ ∫ (x_1 : Space), rexp (-kba * ‖x_1 - x‖ ^ 2) * rexp (-kba * ‖x_1 - y‖ ^ 2) * rexp (-0 * ‖x_1 - 0‖ ^ 2)
  rw [integral_finsetSum _ fun q hq => (I q hq).1, sum_congr rfl fun q hq => (I q hq).2, J.2] at this
  --> this : ∑ q ∈ range nQ, g3s (thn q) (thc q) (thb q) kba kba x y (CP (bcn q)) ≤ g3 kba kba 0 (‖x - y‖ ^ 2) (‖x - 0‖ ^ 2) (‖y - 0‖ ^ 2)
  rw [KK_ee]; gcongr _ + ?_
  --> ⊢ kbs * kbs * ∑ q ∈ range nQ, g3s (thn q) (thc q) (thb q) kba kba x y (CP (bcn q)) ≤ …
  refine (mul_le_mul_of_nonneg_left this (mul_self_nonneg _)).trans_eq ?_
  --> ⊢ kbs * kbs * g3 kba kba 0 (‖x - y‖ ^ 2) (‖x - 0‖ ^ 2) (‖y - 0‖ ^ 2) = kbc * rexp (-(kba / 2) * ‖x - y‖ ^ 2)
  simp only [g3, kbc, add_zero, mul_zero, zero_mul, mul_assoc]; congr 4; field_simp; /-> ⊢ -(‖x - y‖ ^ 2 * 2) = -(‖x - y‖ ^ 2 * (1 + 1)) -/ ring
include H in
theorem KK_self (x) : KK (el x) (el x) = 2 * kmu / √π + ∑ q ∈ range nQ, ∑ j ∈ range (thn q), thse q j * pg (thi q j) x := by
  simp only [KK_ee, sub_self, norm_zero, softCoulomb_zero, g3s, mul_sum]; congr 1
  --> ⊢ ∑ x_1 ∈ range nQ, ∑ i ∈ range (thn x_1), kbs * kbs * (thc x_1 i * g3 kba kba (thb x_1 i) (0 ^ 2) (‖x - CP (bcn x_1)‖ ^ 2) (‖x - CP (bcn x_1)‖ ^ 2)) = …
  refine rsum_congr fun q hq => rsum_congr fun j hj => ?_
  --> q : ℕ;  hq : q < nQ;  j : ℕ;  hj : j < thn q
  --> ⊢ kbs * kbs * (thc q j * g3 kba kba (thb q j) (0 ^ 2) (‖x - CP (bcn q)‖ ^ 2) (‖x - CP (bcn q)‖ ^ 2)) = thse q j * (pg (thi q j)).f x
  obtain ⟨-, h1, h2, -⟩ := (H.2.1 q hq).2.1 j hj
  --> h1 : pcn (thi q j) = bcn q;  h2 : pa (thi q j) < kba + kba
  have h2 := sub_pos.2 h2; have := kba_pos; have := pa_pos (thi q j)
  --> h2 : 0 < kba + kba - pa (thi q j);  this✝ : 0 < kba;  this : 0 < pa (thi q j)
  simp only [g3, thse, pg_apply, h1, mul_assoc]; congr 5
  --> ⊢ -(kba * (kba * 0 ^ 2) + kba * (thb q j * ‖x - CP (bcn q)‖ ^ 2) + kba * (thb q j * ‖x - CP (bcn q)‖ ^ 2)) / (kba + kba + thb q j) = -pa (thi q j) * ‖x - CP (bcn q)‖ ^ 2
  unfold thb; rw [div_eq_iff (by positivity)]
  --> ⊢ -(kba * (kba * 0 ^ 2) + kba * (pa (thi q j) * (kba + kba) / (kba + kba - pa (thi q j)) * ‖x - CP (bcn q)‖ ^ 2) + kba * (pa (thi q j) * (kba + kba) / (kba + kba - pa (thi q j)) * ‖x - CP (bcn q)‖ ^ 2)) = … * (kba + kba + pa (thi q j) * (kba + kba) / (kba + kba - pa (thi q j)))
  generalize hD : kba + kba - pa (thi q j) = D at *
  --> D : ℝ;  hD : kba + kba - pa (thi q j) = D;  h2 : 0 < D
  --> ⊢ -(kba * (kba * 0 ^ 2) + kba * (pa (thi q j) * (kba + kba) / D * ‖x - CP (bcn q)‖ ^ 2) + kba * (pa (thi q j) * (kba + kba) / D * ‖x - CP (bcn q)‖ ^ 2)) = … * (kba + kba + pa (thi q j) * (kba + kba) / D)
  field_simp; rw [← hD]; /-> ⊢ -(kba * (0 ^ 2 * (kba + kba - pa (thi q j)) + pa (thi q j) * (1 + 1) * ‖x - CP (bcn q)‖ ^ 2 + pa (thi q j) * (1 + 1) * ‖x - CP (bcn q)‖ ^ 2)) = -(pa (thi q j) * (1 + 1) * ‖x - CP (bcn q)‖ ^ 2 * (kba + kba - pa (thi q j) + pa (thi q j))) -/ ring

def KB := kform KK
def rvec : Ft →₀ ℝ := lc 10 NZ (fun a => dl (nu (CP a))) +
  ∑ n ∈ range (nQ + 1), lc (hfn n) (hfc n) fun j => dl (ga n (pa (hfi n j)) (CP (pcn (hfi n j))))
include N H in
theorem pos_KB : Pos KB := pos_kform (pos_KK N H)
theorem KB_dl (x y) : KB (dl x) (dl y) = KK x y := kform_dl _ _ _
include N H in
theorem KB_rr : KB rvec rvec = Eref := by
  have ok {n j} (hn : n < nQ + 1) (hj : j < hfn n) := (H.2.2.2.1 n hn j hj).2
  --> ok : ∀ {n j : ℕ}, n < nQ + 1 → j < hfn n → kok n (pa (hfi n j)) = 1
  have sq (u v) : KB (u + v) (u + v) = KB u u + 2 * KB u v + KB v v := by
    simp only [map_add, LinearMap.add_apply, (pos_KB N H).symm v u]; /-> ⊢ (KB u) u + (KB u) v + ((KB u) v + (KB v) v) = (KB u) u + 2 * (KB u) v + (KB v) v -/ ring
  rw [rvec, sq, Eref]; congr 1; congr 1
  --> ⊢ (KB (lc 10 NZ fun a => dl (nu (CP a)))) (lc 10 NZ fun a => dl (nu (CP a))) = ∑ a ∈ range 10, NZ a * ∑ b ∈ range 10, NZ b * (2 * kmr / √π * boys 0 (kmr ^ 2 * cd2 a b))
  · simp only [lc_lc, KB_dl, KK_nn, softCoulomb_eq_boys, cd2_eq]
  --> ⊢ 2 * (KB (lc 10 NZ fun a => dl (nu (CP a)))) (∑ n ∈ range (nQ + 1), lc (hfn n) (hfc n) fun j => dl (ga n (pa (hfi n j)) (CP (pcn (hfi n j))))) = 2 * ∑ a ∈ range 10, NZ a * ∑ j ∈ range (hfn 0), hfc 0 j * (kb0 (pa (hfi 0 j)) * kd1 (kwr + (1 / pa (hfi 0 j) - kw0)) (cd2 a (pcn (hfi 0 j))))
  · rw [map_sum, sum_eq_single_of_mem 0 (by simp), lc_lc]
    --> ⊢ 2 * ∑ i ∈ range 10, NZ i * ∑ j ∈ range (hfn 0), hfc 0 j * (KB (dl (nu (CP i)))) (dl (ga 0 (pa (hfi 0 j)) (CP (pcn (hfi 0 j))))) = …
    · congr 1; /-> ⊢ ∑ i ∈ range 10, NZ i * ∑ j ∈ range (hfn 0), hfc 0 j * (KB (dl (nu (CP i)))) (dl (ga 0 (pa (hfi 0 j)) (CP (pcn (hfi 0 j))))) = ∑ a ∈ range 10, NZ a * ∑ j ∈ range (hfn 0), hfc 0 j * (kb0 (pa (hfi 0 j)) * kd1 (kwr + (1 / pa (hfi 0 j) - kw0)) (cd2 a (pcn (hfi 0 j)))) -/ exact dot_congr fun a _ => dot_congr fun j hj => by rw [KB_dl, KK_ng (ok (by omega) hj), if_pos rfl, cd2_eq]
    --> ⊢ ∀ b ∈ range (nQ + 1), b ≠ 0 → … (lc (hfn b) (hfc b) fun j => dl (ga b (pa (hfi b j)) (CP (pcn (hfi b j))))) = 0
    · intro n hn ne
      --> n : ℕ;  hn : n ∈ range (nQ + 1);  ne : n ≠ 0
      --> ⊢ … (lc (hfn n) (hfc n) fun j => dl (ga n (pa (hfi n j)) (CP (pcn (hfi n j))))) = 0
      rw [lc_lc, dot_congr fun a _ => dot_congr (g := fun _ => 0) fun j hj => by rw [KB_dl, KK_ng (ok (mem_range.1 hn) hj), if_neg ne]]; /-> ⊢ ∑ i ∈ range 10, NZ i * ∑ i ∈ range (hfn n), hfc n i * 0 = 0 -/ simp
  · rw [LinearMap.map_sum₂]
    refine rsum_congr fun n hn => ?_
    --> n : ℕ;  hn : n < nQ + 1
    --> ⊢ (KB (lc (hfn n) (hfc n) fun j => dl (ga n (pa (hfi n j)) (CP (pcn (hfi n j)))))) (∑ n ∈ range (nQ + 1), lc (hfn n) (hfc n) fun j => dl (ga n (pa (hfi n j)) (CP (pcn (hfi n j))))) = ∑ i ∈ range (hfn n), hfc n i * ∑ j ∈ range (hfn n), hfc n j * rk n (pa (hfi n i)) (pa (hfi n j)) (cd2 (pcn (hfi n i)) (pcn (hfi n j))) (cd2 (pcn (hfi n i)) (bcn (n - 1))) (cd2 (pcn (hfi n j)) (bcn (n - 1)))
    rw [map_sum, sum_eq_single_of_mem n (mem_range.2 hn), lc_lc]
    --> ⊢ ∑ i ∈ range (hfn n), hfc n i * ∑ j ∈ range (hfn n), hfc n j * (KB (dl (ga n (pa (hfi n i)) (CP (pcn (hfi n i)))))) (dl …) = …
    · exact dot_congr fun i hi => dot_congr fun j hj => by rw [KB_dl, KK_gg (ok hn hi) (ok hn hj), if_pos rfl, cd2_eq, cd2_eq, cd2_eq]
    --> ⊢ ∀ b ∈ range (nQ + 1), b ≠ n → … (lc (hfn b) (hfc b) fun j => dl (ga b (pa (hfi b j)) (CP (pcn (hfi b j))))) = 0
    · intro m hm ne
      --> m : ℕ;  hm : m ∈ range (nQ + 1);  ne : m ≠ n
      --> ⊢ … (lc (hfn m) (hfc m) fun j => dl (ga m (pa (hfi m j)) (CP (pcn (hfi m j))))) = 0
      rw [lc_lc, dot_congr fun i hi => dot_congr (g := fun _ => 0) fun j hj => by
        --> i : ℕ;  hi : i < hfn n;  j : ℕ;  hj : j < hfn m
        --> ⊢ (KB (dl (ga n (pa (hfi n i)) (CP (pcn (hfi n i)))))) (dl (ga m (pa (hfi m j)) (CP (pcn (hfi m j))))) = 0
        rw [KB_dl, KK_gg (ok hn hi) (ok (mem_range.1 hm) hj), if_neg ne.symm]]; /-> ⊢ ∑ i ∈ range (hfn n), hfc n i * ∑ i ∈ range (hfn m), hfc m i * 0 = 0 -/ simp
include N H in
/-- The local potential. -/
theorem Vp_le (x : Space) (hx : ∀ a, x ≠ CP a) : Vp x - ∑ a ∈ range 10, NZ a * nce a * (1 / ‖x - CP a‖ ^ 2) - kcon ≤
    KB (dl (el x)) rvec - KK (el x) (el x) / 2 - (nuclei.map fun n => n.1 / ‖x - n.2‖).sum := by
  have e1 : Vp x = ∑ n ∈ range (nQ + 1), ∑ j ∈ range (hfn n), hfc n j * pg (hfi n j) x -
      (∑ q ∈ range nQ, ∑ j ∈ range (thn q), thse q j * pg (thi q j) x) / 2 - ∑ a ∈ range 10, NZ a * ∑ j ∈ range (ncn a), ncc a j * pg (nci a j) x := by
    refine (lc_apply _ _ _ x).trans ((dot_comm (x := pcf) (y := fun k => pg k x)).trans ?_)
    --> ⊢ dot nP (fun k => (pg k).f x) pcf = …
    unfold pcf
    --> ⊢ (dot nP (fun k => (pg k).f x) fun k => (∑ n ∈ range (nQ + 1), ∑ j ∈ range (hfn n), if hfi n j = k then hfc n j else 0) - (∑ q ∈ range nQ, ∑ j ∈ range (thn q), if thi q j = k then thse q j else 0) / 2 - ∑ a ∈ range 10, NZ a * ∑ j ∈ range (ncn a), if nci a j = k then ncc a j else 0) = …
    rw [dot_sub, dot_sub, dot_div, dot_sum, dot_sum, dot_sum]
    --> ⊢ ((∑ k ∈ range (nQ + 1), dot nP (fun k => (pg k).f x) fun x => ∑ j ∈ range (hfn k), if hfi k j = x then hfc k j else 0) - (∑ k ∈ range nQ, dot nP (fun k => (pg k).f x) fun x => ∑ j ∈ range (thn k), if thi k j = x then thse k j else 0) / 2 - ∑ k ∈ range 10, dot nP (fun k => (pg k).f x) fun x => NZ k * ∑ j ∈ range (ncn k), if nci k j = x then ncc k j else 0) = …
    congr 1; congr 1
    --> ⊢ (∑ k ∈ range (nQ + 1), dot nP (fun k => (pg k).f x) fun x => ∑ j ∈ range (hfn k), if hfi k j = x then hfc k j else 0) = ∑ n ∈ range (nQ + 1), ∑ j ∈ range (hfn n), hfc n j * (pg (hfi n j)).f x
    · exact rsum_congr fun n hn => dot_scatter (fun j hj => (H.2.2.2.1 n hn j hj).1) _
    --> ⊢ (∑ k ∈ range nQ, dot nP (fun k => (pg k).f x) fun x => ∑ j ∈ range (thn k), if thi k j = x then thse k j else 0) / 2 = (∑ q ∈ range nQ, ∑ j ∈ range (thn q), thse q j * (pg (thi q j)).f x) / 2
    · congr 1; /-> ⊢ … = ∑ q ∈ range nQ, … -/ exact rsum_congr fun q hq => dot_scatter (fun j hj => ((H.2.1 q hq).2.1 j hj).1) _
    --> ⊢ (∑ k ∈ range 10, …) = …
    · exact rsum_congr fun a ha => by rw [dot_mul, dot_scatter fun j hj => ((H.1 a ha).2.1 j hj).1]
  have e2 : KB (dl (el x)) rvec = ∑ a ∈ range 10, NZ a * softCoulomb (1 / √(kw0 + kwr)) ‖x - CP a‖ +
      ∑ n ∈ range (nQ + 1), ∑ j ∈ range (hfn n), hfc n j * pg (hfi n j) x := by
    simp only [rvec, map_add, map_sum, lc_right, KB_dl, KK_en]; congr 1
    --> ⊢ ∑ x_1 ∈ range (nQ + 1), ∑ x_2 ∈ range (hfn x_1), hfc x_1 x_2 * KK (el x) (ga x_1 (pa (hfi x_1 x_2)) (CP (pcn (hfi x_1 x_2)))) = …
    exact rsum_congr fun n hn => dot_congr fun j hj => by rw [KK_eg (H.2.2.2.1 n hn j hj).2, pg_apply]
  have e3 : ∑ a ∈ range 10, NZ a / ‖x - pt (NX a)‖ ≤ ∑ a ∈ range 10, (NZ a * nce a * (1 / ‖x - CP a‖ ^ 2) + kdel * NZ a +
      NZ a * softCoulomb (1 / √(kw0 + kwr)) ‖x - CP a‖ + NZ a * ∑ j ∈ range (ncn a), ncc a j * pg (nci a j) x) := rsum_le fun a ha => by
    --> a : ℕ;  ha : a < 10
    --> ⊢ NZ a / ‖x - pt (NX a)‖ ≤ NZ a * nce a * (1 / ‖x - CP a‖ ^ 2) + kdel * NZ a + NZ a * softCoulomb (1 / √(kw0 + kwr)) ‖x - CP a‖ + NZ a * ∑ j ∈ range (ncn a), ncc a j * (pg (nci a j)).f x
    obtain ⟨h1, h2, h3⟩ := H.1 a ha
    --> h1 : 0 < nce a;  h2 : ∀ j < ncn a, nci a j < nP ∧ pcn (nci a j) = a
    --> h3 : ∀ i < nMsh, -kdel ≤ ncP a (msh i) (msh (i + 1)) 0 + ∑ k ∈ range 6, min 0 (ncP a (msh i) (msh (i + 1)) (k + 1))
    have := mesh_le N (((minorant_poles (nce a) (-1) (.inl h1)).add (minorant_soft 1 (1 / √(kw0 + kwr)))).add
      (.sum fun j _ => minorant_gaussian (ncc a j) (pa_pos (nci a j)).le)) h3 (norm_pos_iff.2 (sub_ne_zero.2 (hx a)))
    --> this : -kdel ≤ nce a / ‖x - CP a‖ ^ 2 + -1 / ‖x - CP a‖ + 1 * softCoulomb (1 / √(kw0 + kwr)) ‖x - CP a‖ + ∑ j ∈ range (ncn a), ncc a j * rexp (-pa (nci a j) * ‖x - CP a‖ ^ 2)
    rw [← CP_nuc ha, dot_congr (f := fun j => pg (nci a j) x) fun j hj => by rw [pg_apply, (h2 j hj).2]]
    --> ⊢ NZ a / ‖x - CP a‖ ≤ … + NZ a * ∑ i ∈ range (ncn a), ncc a i * rexp (-pa (nci a i) * ‖x - CP a‖ ^ 2)
    have := mul_le_mul_of_nonneg_left this (NZ_nonneg a)
    --> this : NZ a * -kdel ≤ NZ a * (… + …)
    simp only [div_eq_mul_inv _ ‖_‖, div_eq_mul_inv _ (_ ^ 2 : ℝ)] at this ⊢
    --> this : NZ a * -kdel ≤ NZ a * (nce a * (‖x - CP a‖ ^ 2)⁻¹ + -1 * ‖x - CP a‖⁻¹ + … + …)
    --> ⊢ NZ a * ‖x - CP a‖⁻¹ ≤ NZ a * nce a * (1 * (‖x - CP a‖ ^ 2)⁻¹) + kdel * NZ a + … + …
    linarith
  simp only [sum_add_distrib, ← mul_sum] at e3
  --> e3 : … ≤ ∑ x_1 ∈ range 10, NZ x_1 * nce x_1 * (1 / ‖x - CP x_1‖ ^ 2) + kdel * ∑ i ∈ range 10, NZ i + ∑ x_1 ∈ range 10, NZ x_1 * softCoulomb (1 / √(kw0 + kwr)) ‖x - CP x_1‖ + ∑ x_1 ∈ range 10, NZ x_1 * ∑ j ∈ range (ncn x_1), ncc x_1 j * (pg (nci x_1 j)).f x
  rw [e1, e2, KK_self H, vnuc_eq, kcon, mul_div_assoc]; linarith
include N H in
theorem KB_point (x : Space) (v) : KB (dl (el x)) v ^ 2 ≤ kmax * KB v v := by
  have k : KK (el x) (el x) ≤ kmax := by simpa [softCoulomb_zero, kmax] using KK_le H x x
  have p : 0 < kmax := by have := kmu_pos; have := kbc_pos; unfold kmax; /-> this✝ : 0 < kmu;  this : 0 < kbc  ⊢ 0 < 2 * kmu / √π + kbc -/ positivity
  have := (pos_KB N H).nonneg (KB (dl (el x)) v • dl (el x) - kmax • v)
  --> this : 0 ≤ (KB ((KB (dl (el x))) v • dl (el x) - kmax • v)) ((KB (dl (el x))) v • dl (el x) - kmax • v)
  simp only [map_sub, map_smul, LinearMap.sub_apply, LinearMap.smul_apply, smul_eq_mul, (pos_KB N H).symm v (dl _), KB_dl] at this
  --> this : 0 ≤ (KB (dl (el x))) v * ((KB (dl (el x))) v * KK (el x) (el x) - kmax * (KB (dl (el x))) v) - kmax * ((KB (dl (el x))) v * (KB (dl (el x))) v - kmax * (KB v) v)
  apply le_of_mul_le_mul_left _ p
  --> ⊢ kmax * (KB (dl (el x))) v ^ 2 ≤ kmax * (kmax * (KB v) v)
  nlinarith [mul_le_mul_of_nonneg_left k (sq_nonneg (KB (dl (el x)) v))]
end PA
end
end

-- Module Cell
def Cell.Facts : Prop :=
  ((Numerics.«nLf» = (Numerics.«nIn» + (1 : ℕ))) ∧ (∀ «i» : ℕ, «i» < ((2 : ℕ) * Numerics.«nIn») → (((Numerics.«cch» «i») < ((2 : ℕ) * Numerics.«nIn»)) ∧ (((Numerics.«cpo» «i») < ((2 : ℕ) * Numerics.«nIn»)) ∧ (((Numerics.«cpo» (Numerics.«cch» «i»)) = «i») ∧ ((Numerics.«cch» … (the rest restates the numerics in Lean)
section
noncomputable section
namespace PA
open QM Finset Real Numerics

def cbox (n : ℕ) : Set Space := cuboid (fun k => clo n k) fun k => chi n k
def ci (n : ℕ) (x : Space) : ℝ := ind (clo n 0) (chi n 0) (x 0) * ind (clo n 1) (chi n 1) (x 1) * ind (clo n 2) (chi n 2) (x 2)
theorem ci_eq (n x) : ci n x = (cbox n).indicator 1 x := by
  have : x ∈ cbox n ↔ x 0 ∈ Set.Ico (clo n 0) (chi n 0) ∧ x 1 ∈ Set.Ico (clo n 1) (chi n 1) ∧ x 2 ∈ Set.Ico (clo n 2) (chi n 2) :=
    ⟨fun h => ⟨h 0, h 1, h 2⟩, fun h k => by fin_cases k; /-> h : x.ofLp 0 ∈ Set.Ico (clo n 0) (chi n 0) ∧ x.ofLp 1 ∈ Set.Ico (clo n 1) (chi n 1) ∧ x.ofLp 2 ∈ Set.Ico (clo n 2) (chi n 2)  ⊢ x.ofLp ((fun i => i) ⟨0, ⋯⟩) ∈ Set.Ico ((fun k => clo n ↑k) ((fun i => i) ⟨0, ⋯⟩)) ((fun k => chi n ↑k) ((fun i => i) ⟨0, ⋯⟩)) -/ exacts [h.1, h.2.1, h.2.2]⟩
  simp only [ci, ind, Set.indicator, this, Pi.one_apply]
  --> ⊢ (((if x.ofLp 0 ∈ Set.Ico (clo n 0) (chi n 0) then 1 else 0) * if x.ofLp 1 ∈ Set.Ico (clo n 1) (chi n 1) then 1 else 0) * if x.ofLp 2 ∈ Set.Ico (clo n 2) (chi n 2) then 1 else 0) = if x.ofLp 0 ∈ Set.Ico (clo n 0) (chi n 0) ∧ x.ofLp 1 ∈ Set.Ico (clo n 1) (chi n 1) ∧ x.ofLp 2 ∈ Set.Ico (clo n 2) (chi n 2) then 1 else 0
  split_ifs <;> simp_all
theorem ci_nonneg (n x) : 0 ≤ ci n x := by rw [ci_eq]; /-> ⊢ 0 ≤ (cbox n).indicator 1 x -/ exact Set.indicator_nonneg (fun _ _ => zero_le_one) _
theorem ci_le (n x) : ci n x ≤ 1 := by rw [ci_eq, Set.indicator]; /-> ⊢ (if x ∈ cbox n then 1 x else 0) ≤ 1 -/ split_ifs <;> simp
@[fun_prop] theorem ci_rapid (n) : Rapid (ci n) := by
  rw [funext (ci_eq n)]
  --> ⊢ Rapid ((cbox n).indicator 1)
  refine ⟨measurable_const.indicator measurableSet_cuboid, fun m => ⟨(1 + √(∑ k : Fin 3, (clo n k ^ 2 + chi n k ^ 2))) ^ m, fun x => ?_⟩⟩
  --> m : ℕ;  x : Space
  --> ⊢ (1 + ‖x‖) ^ m * |(cbox n).indicator 1 x| ≤ (1 + √(∑ k, (clo n ↑k ^ 2 + chi n ↑k ^ 2))) ^ m
  by_cases h : x ∈ cbox n
  --> h : x ∈ cbox n
  · simp only [Set.indicator_of_mem h, Pi.one_apply, abs_one, mul_one, EuclideanSpace.norm_eq, norm_eq_abs, sq_abs]
    --> ⊢ (1 + √(∑ x_1, x.ofLp x_1 ^ 2)) ^ m ≤ (1 + √(∑ k, (clo n ↑k ^ 2 + chi n ↑k ^ 2))) ^ m
    gcongr (1 + √(∑ k, ?_)) ^ m with k
    --> k : Fin 3;  a✝ : k ∈ univ  ⊢ x.ofLp k ^ 2 ≤ clo n ↑k ^ 2 + chi n ↑k ^ 2
    obtain ⟨a, b⟩ := h k
    --> a : (fun k => clo n ↑k) k ≤ x.ofLp k;  b : x.ofLp k < (fun k => chi n ↑k) k
    rcases le_total 0 (x k) with c | c <;> nlinarith [sq_nonneg (clo n k), sq_nonneg (chi n k)]
  --> h : x ∉ cbox n
  · simp only [Set.indicator_of_notMem h, abs_zero, mul_zero]; /-> ⊢ 0 ≤ (1 + √(∑ k, (clo n ↑k ^ 2 + chi n ↑k ^ 2))) ^ m -/ positivity
theorem int_ci (n) (f : Space → ℝ) : ∫ x in cbox n, f x = ∫ x, ci n x * f x := by
  rw [← integral_indicator (show MeasurableSet (cbox n) from measurableSet_cuboid)]; congr 1; ext x; /-> x : Space  ⊢ (cbox n).indicator f x = ci n x * f x -/ simp [ci_eq, Set.indicator]
theorem ind_split {a b c : ℝ} (h : a < b) (k : b < c) (x) : ind a c x = ind a b x + ind b c x := by
  simp only [ind, Set.indicator, Set.mem_Ico, Pi.one_apply]; /-> ⊢ (if a ≤ x ∧ x < c then 1 else 0) = (if a ≤ x ∧ x < b then 1 else 0) + if b ≤ x ∧ x < c then 1 else 0 -/ grind
variable (N : Nuc.Facts) (A : AO.Facts) (P : Pool.Facts) (H : Cell.Facts)

include H in
theorem ci_sum (x) : ∑ n ∈ range nLf, ci n x = ci (2 * nIn) x := by
  obtain ⟨⟨e, p⟩, o, s, -⟩ := H
  --> e : nLf = nIn + 1
  --> p : ∀ i < 2 * nIn, cch i < 2 * nIn ∧ cpo i < 2 * nIn ∧ cpo (cch i) = i ∧ cch (cpo i) = i
  --> o : ∀ n < nLf + nIn, ∀ k < 3, clo n k < chi n k
  --> s : ∀ j < nIn, csp j < 3 ∧ ∀ k < 3, clo (cch (2 * j)) k = clo (nLf + j) k ∧ chi (cch (2 * j + 1)) k = chi (nLf + j) k ∧ if k = csp j then chi (cch (2 * j)) k = clo (cch (2 * j + 1)) k else chi (cch (2 * j)) k = chi (nLf + j) k ∧ clo (cch (2 * j + 1)) k = clo (nLf + j) k
  have h1 : ∑ i ∈ range (2 * nIn), ci (cch i) x = ∑ i ∈ range (2 * nIn), ci i x :=
    sum_nbij' cch cpo (fun i hi => mem_range.2 (p i (mem_range.1 hi)).1) (fun i hi => mem_range.2 (p i (mem_range.1 hi)).2.1)
      (fun i hi => (p i (mem_range.1 hi)).2.2.1) (fun i hi => (p i (mem_range.1 hi)).2.2.2) fun _ _ => rfl
  have h2 (m) : ∑ i ∈ range (2 * m), ci (cch i) x = ∑ j ∈ range m, (ci (cch (2 * j)) x + ci (cch (2 * j + 1)) x) := by
    induction m with
    --> ⊢ ∑ i ∈ range (2 * 0), ci (cch i) x = ∑ j ∈ range 0, (ci (cch (2 * j)) x + ci (cch (2 * j + 1)) x)
    | zero => simp
    --> ih : ∑ i ∈ range (2 * m), ci (cch i) x = ∑ j ∈ range m, (ci (cch (2 * j)) x + ci (cch (2 * j + 1)) x)
    --> ⊢ ∑ i ∈ range (2 * (m + 1)), ci (cch i) x = ∑ j ∈ range (m + 1), (ci (cch (2 * j)) x + ci (cch (2 * j + 1)) x)
    | succ m ih => rw [Nat.mul_succ, sum_range_succ, sum_range_succ, sum_range_succ, ih, add_assoc]
  have h3 : ∑ j ∈ range nIn, (ci (cch (2 * j)) x + ci (cch (2 * j + 1)) x) = ∑ j ∈ range nIn, ci (nLf + j) x := rsum_congr fun j hj => by
    --> j : ℕ;  hj : j < nIn  ⊢ ci (cch (2 * j)) x + ci (cch (2 * j + 1)) x = ci (nLf + j) x
    obtain ⟨l, s⟩ := s j hj
    --> l : csp j < 3
    --> s : ∀ k < 3, clo (cch (2 * j)) k = clo (nLf + j) k ∧ chi (cch (2 * j + 1)) k = chi (nLf + j) k ∧ if k = csp j then chi (cch (2 * j)) k = clo (cch (2 * j + 1)) k else chi (cch (2 * j)) k = chi (nLf + j) k ∧ clo (cch (2 * j + 1)) k = clo (nLf + j) k
    have o1 := o (cch (2 * j)) (by have := (p (2 * j) (by omega)).1; omega) _ l
    --> o1 : clo (cch (2 * j)) (csp j) < chi (cch (2 * j)) (csp j)
    have o2 := o (cch (2 * j + 1)) (by have := (p (2 * j + 1) (by omega)).1; omega) _ l
    --> o2 : clo (cch (2 * j + 1)) (csp j) < chi (cch (2 * j + 1)) (csp j)
    have s0 := s 0 (by omega); have s1 := s 1 (by omega); have s2 := s 2 (by omega)
    --> s0 : clo (cch (2 * j)) 0 = clo (nLf + j) 0 ∧ chi (cch (2 * j + 1)) 0 = chi (nLf + j) 0 ∧ if 0 = csp j then chi (cch (2 * j)) 0 = clo (cch (2 * j + 1)) 0 else chi (cch (2 * j)) 0 = chi (nLf + j) 0 ∧ clo (cch (2 * j + 1)) 0 = clo (nLf + j) 0
    --> s1 : clo (cch (2 * j)) 1 = clo (nLf + j) 1 ∧ chi (cch (2 * j + 1)) 1 = chi (nLf + j) 1 ∧ if 1 = csp j then chi (cch (2 * j)) 1 = clo (cch (2 * j + 1)) 1 else chi (cch (2 * j)) 1 = chi (nLf + j) 1 ∧ clo (cch (2 * j + 1)) 1 = clo (nLf + j) 1
    --> s2 : clo (cch (2 * j)) 2 = clo (nLf + j) 2 ∧ chi (cch (2 * j + 1)) 2 = chi (nLf + j) 2 ∧ if 2 = csp j then chi (cch (2 * j)) 2 = clo (cch (2 * j + 1)) 2 else chi (cch (2 * j)) 2 = chi (nLf + j) 2 ∧ clo (cch (2 * j + 1)) 2 = clo (nLf + j) 2
    clear s o p h1 h2
    --> s : ∀ j < nIn, csp j < 3 ∧ …
    generalize csp j = k at *
    --> k : ℕ;  l : k < 3;  o1 : clo (cch (2 * j)) k < chi (cch (2 * j)) k
    --> o2 : clo (cch (2 * j + 1)) k < chi (cch (2 * j + 1)) k;  s0 : … ∧ … ∧ if 0 = k then … else …
    --> s1 : … ∧ … ∧ if 1 = k then … else …;  s2 : … ∧ … ∧ if 2 = k then … else …
    interval_cases k <;> norm_num at s0 s1 s2 <;> simp only [ci, s0, s1, s2] at o1 o2 ⊢ <;> rw [ind_split o1 o2] <;> ring
  have h4 := sum_range_add (ci · x) nLf nIn
  --> h4 : ∑ x_1 ∈ range (nLf + nIn), ci x_1 x = ∑ x_1 ∈ range nLf, ci x_1 x + ∑ x_1 ∈ range nIn, ci (nLf + x_1) x
  rw [show nLf + nIn = 2 * nIn + 1 by omega, sum_range_succ] at h4
  --> h4 : ∑ x_1 ∈ range (2 * nIn), ci x_1 x + ci (2 * nIn) x = …
  linarith [h2 nIn]

theorem dnear_le {l h x : ℝ} (m : x ∈ Set.Icc l h) (c) : dnear l h c ≤ (x - c) ^ 2 := by
  rw [dnear, ← sq_abs (x - c)]
  exact pow_le_pow_left₀ (le_max_left _ _) (max_le (abs_nonneg _) (max_le (by linarith [m.1, le_abs_self (x - c)]) (by linarith [m.2, neg_abs_le (x - c)]))) 2
theorem le_dfar {l h x : ℝ} (m : x ∈ Set.Icc l h) (c) : (x - c) ^ 2 ≤ dfar l h c :=
  sq_le_sq' (by linarith [m.1, le_max_left (c - l) (h - c)]) (by linarith [m.2, le_max_right (c - l) (h - c)])
include N P H in
theorem W_le (x : Space) : cmu + keta * kap + com * Th x ^ 2 - Vp x ≤ ∑ n ∈ range nA, cW n * ci n x := by
  have S := ci_sum H x
  --> S : ∑ n ∈ range nLf, ci n x = ci (2 * nIn) x
  obtain ⟨-, -, -, r, w, b, o, -⟩ := H
  --> r : ∀ a < 10, ∀ i < nMsh, -cdel ≤ nsP a (msh i) (msh (i + 1)) 0 + ∑ k ∈ range 6, min 0 (nsP a (msh i) (msh (i + 1)) (k + 1))
  --> w : ∀ n < nLf, ∀ x < 4, ∀ y < 4, ∀ z < 4, wcon + com * (otab 0 (cbx n 0) x * otab 1 (cbx n 1) y * otab 2 (cbx n 2) z) + ∑ j ∈ range nP, wcf j * (wtab 0 (cbx n 0) x j * wtab 1 (cbx n 1) y j * wtab 2 (cbx n 2) z j) ≤ if n < nA then cW n else 0
  --> b : ∀ k < 3, clo (2 * nIn) k ≤ -24 ∧ 24 ≤ chi (2 * nIn) k ∧ 3e-2 ≤ wgt k ∧ ∀ j < nP, |cen (pcn j) k| ≤ 6
  --> o : wcon + com * rexp (-17) + ∑ j ∈ range nP, |wcf j| * rexp (-pa j * 324) ≤ 0
  have e1 : cmu + keta * kap - Vp x ≤ wcon + ∑ j ∈ range nP, wcf j * pg j x := by
    have : ∑ j ∈ range nP, wcf j * pg j x = ∑ a ∈ range 10, ∑ j ∈ range (ncn a), nsc a j * pg (nci a j) x - Vp x := by
      refine (dot_comm (x := wcf) (y := fun k => pg k x)).trans ?_
      --> ⊢ dot nP (fun k => (pg k).f x) wcf = ∑ a ∈ range 10, ∑ j ∈ range (ncn a), nsc a j * (pg (nci a j)).f x - Vp.f x
      unfold wcf; rw [dot_sub, dot_sum, Vp, lc_apply]; congr 1
      --> ⊢ (∑ k ∈ range 10, dot nP (fun k => (pg k).f x) fun x => ∑ j ∈ range (ncn k), if nci k j = x then nsc k j else 0) = …
      exacts [rsum_congr fun a ha => dot_scatter (fun j hj => ((P.1 a ha).2.1 j hj).1) _, dot_comm]
    have k : ∑ a ∈ range 10, -cdel ≤ ∑ a ∈ range 10, ∑ j ∈ range (ncn a), nsc a j * pg (nci a j) x := rsum_le fun a ha => by
      --> a : ℕ;  ha : a < 10  ⊢ -cdel ≤ ∑ j ∈ range (ncn a), nsc a j * (pg (nci a j)).f x
      rw [dot_congr (f := fun j => pg (nci a j) x) fun j hj => by rw [pg_apply, ((P.1 a ha).2.1 j hj).2]]
      --> ⊢ -cdel ≤ ∑ i ∈ range (ncn a), nsc a i * rexp (-pa (nci a i) * ‖x - CP a‖ ^ 2)
      exact le_of_pos (by fun_prop) (fun x => mesh_le N (.sum fun j _ => minorant_gaussian (nsc a j) (pa_pos (nci a j)).le) (r a ha)) (norm_nonneg (x - CP a))
    rw [sum_const, card_range, nsmul_eq_mul] at k
    --> k : ↑10 * -cdel ≤ ∑ a ∈ range 10, ∑ j ∈ range (ncn a), nsc a j * (pg (nci a j)).f x
    rw [this, wcon]; push_cast at k; /-> k : 10 * -cdel ≤ ∑ a ∈ range 10, ∑ j ∈ range (ncn a), nsc a j * (pg (nci a j)).f x  ⊢ cmu + keta * kap - Vp.f x ≤ cmu + keta * kap + 10 * cdel + (∑ a ∈ range 10, ∑ j ∈ range (ncn a), nsc a j * (pg (nci a j)).f x - Vp.f x) -/ linarith
  have e2 : Th x ^ 2 = exp (-wgt 0 * (x 0 - 0) ^ 2) * exp (-wgt 1 * (x 1 - 0) ^ 2) * exp (-wgt 2 * (x 2 - 0) ^ 2) := by
    rw [sq, Th_apply]; simp only [← exp_add, wq]; congr 1; /-> ⊢ -((wgt 0 * x.ofLp 0 ^ 2 + wgt 1 * x.ofLp 1 ^ 2 + wgt 2 * x.ofLp 2 ^ 2) / 2) + -((wgt 0 * x.ofLp 0 ^ 2 + wgt 1 * x.ofLp 1 ^ 2 + wgt 2 * x.ofLp 2 ^ 2) / 2) = -wgt 0 * (x.ofLp 0 - 0) ^ 2 + -wgt 1 * (x.ofLp 1 - 0) ^ 2 + -wgt 2 * (x.ofLp 2 - 0) ^ 2 -/ ring
  have om : 0 ≤ com := abs_nonneg _
  obtain ⟨W, hW⟩ : ∃ W, W = wcon + com * Th x ^ 2 + ∑ j ∈ range nP, wcf j * pg j x := ⟨_, rfl⟩
  have e3 : W ≤ W * ci (2 * nIn) x := by
    by_cases h : x ∈ cbox (2 * nIn)
    --> h : x ∈ cbox (2 * nIn)
    · simp [ci_eq, h]
    --> h : x ∉ cbox (2 * nIn)
    rw [ci_eq, Set.indicator_of_notMem h, mul_zero, hW]
    --> ⊢ wcon + com * Th.f x ^ 2 + ∑ j ∈ range nP, wcf j * (pg j).f x ≤ 0
    obtain ⟨k, hk⟩ := not_forall.1 h
    --> k : Fin 3;  hk : x.ofLp k ∉ Set.Ico ((fun k => clo (2 * nIn) ↑k) k) ((fun k => chi (2 * nIn) ↑k) k)
    obtain ⟨b1, b2, b3, b4⟩ := b k k.2
    --> b1 : clo (2 * nIn) ↑k ≤ -24;  b2 : 24 ≤ chi (2 * nIn) ↑k;  b3 : 3e-2 ≤ wgt ↑k
    --> b4 : ∀ j < nP, |cen (pcn j) ↑k| ≤ 6
    have far : x k ≤ -24 ∨ 24 ≤ x k := by by_contra! c; /-> c : -24 < x.ofLp k ∧ x.ofLp k < 24  ⊢ False -/ exact hk ⟨by linarith [c.1], by linarith [c.2]⟩
    refine le_trans (add_le_add (add_le_add le_rfl (mul_le_mul_of_nonneg_left ?_ om)) (rsum_le fun j hj =>
      mul_le_mul (le_abs_self _) ?_ (by rw [pg_apply]; positivity) (abs_nonneg _))) o
    --> ⊢ Th.f x ^ 2 ≤ rexp (-17)
    · have : wgt k * x k ^ 2 ≤ ∑ i : Fin 3, wgt i * x i ^ 2 :=
        single_le_sum (f := fun i : Fin 3 => wgt i * x i ^ 2) (fun i _ => mul_nonneg (wgt_pos _).le (sq_nonneg _)) (mem_univ k)
      have t : ∑ i : Fin 3, wgt i * x i ^ 2 = wq x := Fin.sum_univ_three _
      have u : 576 ≤ x k ^ 2 := by rcases far with f | f <;> nlinarith
      rw [sq, Th_apply, ← exp_add, exp_le_exp]
      --> ⊢ -(wq x / 2) + -(wq x / 2) ≤ -17
      linarith [mul_le_mul b3 u (by norm_num) (wgt_pos _).le]
    --> j : ℕ;  hj : j < nP  ⊢ (pg j).f x ≤ rexp (-pa j * 324)
    · have : (x k - cen (pcn j) k) ^ 2 ≤ ∑ i : Fin 3, (x i - cen (pcn j) i) ^ 2 :=
        single_le_sum (f := fun i : Fin 3 => (x i - cen (pcn j) i) ^ 2) (fun i _ => sq_nonneg _) (mem_univ k)
      have t : ∑ i : Fin 3, (x i - cen (pcn j) i) ^ 2 = ‖x - CP (pcn j)‖ ^ 2 := (Fin.sum_univ_three _).trans (norm_pt _ _).symm
      have c := abs_le.1 (b4 j hj)
      --> c : -6 ≤ cen (pcn j) ↑k ∧ cen (pcn j) ↑k ≤ 6
      have u : 324 ≤ (x k - cen (pcn j) k) ^ 2 := by clear this t; rcases far with f | f <;> nlinarith [c.1, c.2]
      rw [pg_apply, exp_le_exp]
      --> ⊢ -pa j * ‖x - CP (pcn j)‖ ^ 2 ≤ -pa j * 324
      exact mul_le_mul_of_nonpos_left (by linarith) (neg_nonpos.2 (pa_pos j).le)
  have e4 : ∑ n ∈ range nLf, W * ci n x ≤ ∑ n ∈ range nLf, (if n < nA then cW n else 0) * ci n x := rsum_le fun n hn => by
    --> n : ℕ;  hn : n < nLf  ⊢ W * ci n x ≤ (if n < nA then cW n else 0) * ci n x
    by_cases h : x ∈ cbox n
    swap; /-> h : x ∉ cbox n -/ · simp [ci_eq, h]
    --> h : x ∈ cbox n
    refine mul_le_mul_of_nonneg_right ?_ (ci_nonneg _ _)
    --> ⊢ W ≤ if n < nA then cW n else 0
    have m (k : Fin 3) := exists_mesh_cell (m := 4) (x := x k) (vsub k (cbx n k)) (by omega)
      ⟨le_of_eq_of_le (by simp [Numerics.vsub, clo]) (h k).1, (h k).2.le.trans_eq (by simp [Numerics.vsub, chi])⟩
    --> m : ∀ (k : Fin 3), ∃ i < 4, x.ofLp k ∈ Set.Icc (vsub (↑k) (cbx n ↑k) i) (vsub (↑k) (cbx n ↑k) (i + 1))
    obtain ⟨s0, l0, m0⟩ := m 0; obtain ⟨s1, l1, m1⟩ := m 1; obtain ⟨s2, l2, m2⟩ := m 2
    --> s0 : ℕ;  l0 : s0 < 4
    --> m0 : x.ofLp 0 ∈ Set.Icc (vsub (↑0) (cbx n ↑0) s0) (vsub (↑0) (cbx n ↑0) (s0 + 1));  s1 : ℕ
    --> l1 : s1 < 4;  m1 : x.ofLp 1 ∈ Set.Icc (vsub (↑1) (cbx n ↑1) s1) (vsub (↑1) (cbx n ↑1) (s1 + 1))
    --> s2 : ℕ;  l2 : s2 < 4
    --> m2 : x.ofLp 2 ∈ Set.Icc (vsub (↑2) (cbx n ↑2) s2) (vsub (↑2) (cbx n ↑2) (s2 + 1))
    have mono {a u v : ℝ} (ha : 0 < a) (h : u ≤ v) : exp (-a * v) ≤ exp (-a * u) := exp_le_exp.2 (mul_le_mul_of_nonpos_left h (neg_nonpos.2 ha.le))
    have three {a b c a' b' c' : ℝ} (h : exp a ≤ exp a') (k : exp b ≤ exp b') (l : exp c ≤ exp c') : exp a * exp b * exp c ≤ exp a' * exp b' * exp c' :=
      mul_le_mul (mul_le_mul h k (by positivity) (by positivity)) l (by positivity) (by positivity)
    rw [hW]
    --> ⊢ wcon + com * Th.f x ^ 2 + ∑ j ∈ range nP, wcf j * (pg j).f x ≤ if n < nA then cW n else 0
    refine le_trans (add_le_add (add_le_add le_rfl (mul_le_mul_of_nonneg_left ?_ om)) (rsum_le fun j hj => ?_)) (w n hn s0 l0 s1 l1 s2 l2)
    --> ⊢ Th.f x ^ 2 ≤ otab 0 (cbx n 0) s0 * otab 1 (cbx n 1) s1 * otab 2 (cbx n 2) s2
    · rw [e2]; /-> ⊢ rexp (-wgt 0 * (x.ofLp 0 - 0) ^ 2) * rexp (-wgt 1 * (x.ofLp 1 - 0) ^ 2) * rexp (-wgt 2 * (x.ofLp 2 - 0) ^ 2) ≤ … -/ exact three (mono (wgt_pos _) (dnear_le m0 _)) (mono (wgt_pos _) (dnear_le m1 _)) (mono (wgt_pos _) (dnear_le m2 _))
    --> j : ℕ;  hj : j < nP
    --> ⊢ wcf j * (pg j).f x ≤ wcf j * (wtab 0 (cbx n 0) s0 j * wtab 1 (cbx n 1) s1 j * wtab 2 (cbx n 2) s2 j)
    · rw [pg_apply, CP, norm_pt, mul_add, mul_add, exp_add, exp_add]
      --> ⊢ wcf j * (rexp (-pa j * (x.ofLp 0 - cen (pcn j) 0) ^ 2) * rexp (-pa j * (x.ofLp 1 - cen (pcn j) 1) ^ 2) * rexp (-pa j * (x.ofLp 2 - cen (pcn j) 2) ^ 2)) ≤ …
      unfold wtab; split_ifs with c
      --> c : 0 ≤ wcf j
      --> ⊢ … ≤ wcf j * (rexp (-pa j * dnear (vsub 0 (cbx n 0) s0) (vsub 0 (cbx n 0) (s0 + 1)) (cen (pcn j) 0)) * rexp (-pa j * dnear (vsub 1 (cbx n 1) s1) (vsub 1 (cbx n 1) (s1 + 1)) (cen (pcn j) 1)) * rexp (-pa j * dnear (vsub 2 (cbx n 2) s2) (vsub 2 (cbx n 2) (s2 + 1)) (cen (pcn j) 2)))
      · exact mul_le_mul_of_nonneg_left (three (mono (pa_pos _) (dnear_le m0 _)) (mono (pa_pos _) (dnear_le m1 _)) (mono (pa_pos _) (dnear_le m2 _))) c
      --> c : ¬0 ≤ wcf j
      --> ⊢ … ≤ wcf j * (rexp (-pa j * dfar (vsub 0 (cbx n 0) s0) (vsub 0 (cbx n 0) (s0 + 1)) (cen (pcn j) 0)) * rexp (-pa j * dfar (vsub 1 (cbx n 1) s1) (vsub 1 (cbx n 1) (s1 + 1)) (cen (pcn j) 1)) * rexp (-pa j * dfar (vsub 2 (cbx n 2) s2) (vsub 2 (cbx n 2) (s2 + 1)) (cen (pcn j) 2)))
      · exact mul_le_mul_of_nonpos_left (three (mono (pa_pos _) (le_dfar m0 _)) (mono (pa_pos _) (le_dfar m1 _)) (mono (pa_pos _) (le_dfar m2 _))) (not_le.1 c).le
  rw [← mul_sum, S, nLf, sum_range_add, rsum_congr (n := nA) (g := fun n => cW n * ci n x) fun n hn => by rw [if_pos hn]] at e4
  --> e4 : W * ci (2 * nIn) x ≤ ∑ i ∈ range nA, cW i * ci i x + ∑ x_1 ∈ range (csz 1), (if nA + x_1 < nA then cW (nA + x_1) else 0) * ci (nA + x_1) x
  simp only [add_lt_iff_neg_left, Nat.not_lt_zero, if_false, zero_mul, sum_const_zero, add_zero] at e4
  --> e4 : W * ci (2 * nIn) x ≤ ∑ i ∈ range nA, cW i * ci i x
  linarith

theorem ceps_pos : 0 < ceps := by unfold ceps; /-> ⊢ 0 < 1e-3 + |cpar 2| -/ positivity
theorem cbet_pos : 0 < cbet := by unfold cbet; /-> ⊢ 0 < 1e-3 + |cpar 3| -/ positivity
include H in
theorem clo_lt {n} (hn : n < nA) (k) (hk : k < 3) : clo n k < chi n k := H.2.1 n (by unfold nLf; omega) k hk
include H in
theorem cvol_pos {n} (hn : n < nA) : 0 < cvol n :=
  mul_pos (mul_pos (sub_pos.2 (clo_lt H hn 0 (by omega))) (sub_pos.2 (clo_lt H hn 1 (by omega)))) (sub_pos.2 (clo_lt H hn 2 (by omega)))
include H in
theorem cell_poincare {n} (hn : n < nA) {g : Space → ℝ} (hg : Test g) :
    cW n / ceps * (∫ x, ci n x * g x ^ 2) - cW n / ceps / cvol n * (∫ x, ci n x * g x) ^ 2 ≤ (∫ x, ci n x * gradSq g x) / 2 := by
  have o (k : Fin 3) := clo_lt H hn k k.2
  --> o : ∀ (k : Fin 3), clo n ↑k < chi n ↑k
  have := (expands_cosine_box o hg).le (E := 2 * cW n / ceps) {0} fun m hm => by
    --> m : Fin 3 → ℕ;  hm : m ∉ {0}  ⊢ 2 * cW n / ceps ≤ ∑ k, (↑(m k) * π / (chi n ↑k - clo n ↑k)) ^ 2
    obtain ⟨k, hk⟩ := Function.ne_iff.1 (notMem_singleton.1 hm)
    --> k : Fin 3;  hk : m k ≠ 0 k
    refine (((H.2.2.2.2.2.2.2.1 n hn).2 k k.2).trans ?_).trans (single_le_sum (fun _ _ => sq_nonneg _) (mem_univ k))
    --> ⊢ (π / (chi n ↑k - clo n ↑k)) ^ 2 ≤ (↑(m k) * π / (chi n ↑k - clo n ↑k)) ^ 2
    have := sub_pos.2 (o k)
    --> this : 0 < chi n ↑k - clo n ↑k
    gcongr
    --> ⊢ π ≤ ↑(m k) * π
    exact le_mul_of_one_le_left pi_pos.le (Nat.one_le_cast.2 (Nat.pos_of_ne_zero hk))
  --> this : (2 * cW n / ceps * ∫ (x : Space) in cuboid (fun k => clo n ↑k) fun k => chi n ↑k, g x ^ 2) - ∑ m ∈ {0}, (2 * cW n / ceps - ∑ k, (↑(m k) * π / (chi n ↑k - clo n ↑k)) ^ 2) * (∫ (x : Space) in cuboid (fun k => clo n ↑k) fun k => chi n ↑k, (∏ k, cosineMode (clo n ↑k) (chi n ↑k) (m k) (x.ofLp k)) * g x) ^ 2 ≤ ∫ (x : Space) in cuboid (fun k => clo n ↑k) fun k => chi n ↑k, gradSq g x
  simp only [sum_singleton, Pi.zero_apply, Nat.cast_zero, zero_mul, zero_div, cosineMode, if_true, cos_zero, mul_one, integral_const_mul,
    mul_pow, ← prod_pow, div_pow, sq_sqrt (sub_pos.2 (o _)).le] at this
  --> this : … - (2 * cW n / ceps - ∑ x, 0 ^ 2 * π ^ 2 / (chi n ↑x - clo n ↑x) ^ 2) * ((∏ x, 1 ^ 2 / (chi n ↑x - clo n ↑x)) * (∫ (a : Space) in …, g a) ^ 2) ≤ …
  simp only [← int_ci, cbox]
  --> ⊢ (cW n / ceps * ∫ (x : Space) in cuboid (fun k => clo n ↑k) fun k => chi n ↑k, g x ^ 2) - cW n / ceps / cvol n * (∫ (x : Space) in cuboid (fun k => clo n ↑k) fun k => chi n ↑k, g x) ^ 2 ≤ (∫ (x : Space) in cuboid (fun k => clo n ↑k) fun k => chi n ↑k, gradSq g x) / 2
  have v : ∏ k : Fin 3, 1 ^ 2 / (chi n k - clo n k) = 1 / cvol n := by
    rw [prod_div_distrib, Fin.prod_univ_three (fun k => chi n k - clo n k)]; /-> ⊢ (∏ x, 1 ^ 2) / ((chi n ↑0 - clo n ↑0) * (chi n ↑1 - clo n ↑1) * (chi n ↑2 - clo n ↑2)) = 1 / cvol n -/ simp [cvol]
  rw [v] at this
  --> this : … - … * (1 / cvol n * …) ≤ …
  refine le_of_eq_of_le ?_ (div_le_div_of_nonneg_right this zero_le_two)
  --> ⊢ … = ((2 * cW n / ceps * ∫ (x : Space) in …, g x ^ 2) - (2 * cW n / ceps - ∑ x, 0 ^ 2 * π ^ 2 / (chi n ↑x - clo n ↑x) ^ 2) * (1 / cvol n * (∫ (a : Space) in cuboid (fun k => clo n ↑k) fun k => chi n ↑k, g a) ^ 2)) / 2
  simp; /-> ⊢ … = (… - 2 * cW n / ceps * ((cvol n)⁻¹ * (∫ (x : Space) in …, g x) ^ 2)) / 2 -/ ring

include A H in
theorem cell_means (e : Fn) (o : ∀ p < nS, Tr (ao p) e = 0) :
    ∑ n ∈ range nA, cW n / cvol n * (∫ x, ci n x * e x) ^ 2 ≤ cbet * Tk e e := by
  have lt := @clo_lt H; have vp := @cvol_pos H
  --> lt : ∀ {n : ℕ}, n < nA → ∀ k < 3, clo n k < chi n k;  vp : ∀ {n : ℕ}, n < nA → 0 < cvol n
  obtain ⟨-, -, -, -, -, -, -, w, p1, ax, p2, -⟩ := H
  --> w : ∀ n < nA, 0 < cW n ∧ ∀ k < 3, 2 * cW n / ceps ≤ (π / (chi n k - clo n k)) ^ 2
  --> p1 : psd nRk fun i j => (if i = j then 1 else 0) - ∑ p ∈ range nS, credo i p * creT j p
  --> ax : 0 ≤ kdl ∧ ∀ k < 3, ∀ p < nS, cax (aix k p) = k
  --> p2 : psd nA fun i j => if i < j then 0 else if i = j then cmat i j else 2 * cmat i j
  have hG {m n} (hm : m < nA) (hn : n < nA) : cgram m n =
      hk0 1 * (∫ x, ci m x * ci n x) + ∑ j ∈ range (hkn 1), hkc 1 j * heat (hkt 1 j) (ci m) (ci n) := by
    rw [cgram, integral_ten _ (fun k x => ind (clo m k) (chi m k) x * ind (clo n k) (chi n k) x) (oiv m n) (fun x => by simp only [ci]; /-> x : Space  ⊢ (long) -/ ring)
      fun k _ => int_ind_ind ..]
    --> ⊢ hk0 1 * (oiv m n 0 * oiv m n 1 * oiv m n 2) + ∑ j ∈ range (hkn 1), hkc 1 j * (hiv 0 (cbx m 0) (cbx n 0) j * hiv 1 (cbx m 1) (cbx n 1) j * hiv 2 (cbx m 2) (cbx n 2) j) = hk0 1 * (oiv m n 0 * oiv m n 1 * oiv m n 2) + …
    congr 1; refine dot_congr fun j hj => ?_
    --> j : ℕ;  hj : j < hkn 1  ⊢ … * hiv 2 (cbx m 2) (cbx n 2) j = heat (hkt 1 j) (ci m) (ci n)
    have t := ((A.2.2.1 1 (by omega)).1 j hj).2
    --> t : 0 < hkt 1 j
    have (k) (hk : k < 3) : hiv k (cbx m k) (cbx n k) j = heat1 (hkt 1 j) (ind (clo m k) (chi m k)) (ind (clo n k) (chi n k)) := by
      rw [heat1_ind (lt hm k hk).le (lt hn k hk).le t]; simp only [hiv, hnod, clo, chi, vlo, vhi]; ring
    rw [heat_ten (ci_rapid m).integrable (ci_rapid n).integrable t (fun k => ind (clo m k) (chi m k)) (fun k => ind (clo n k) (chi n k))
      (fun _ => rfl) fun _ => rfl, this 0 (by omega), this 1 (by omega), this 2 (by omega)]
  have hP (m n) : bprod m n = ∑ j ∈ range nRk, bqv m j * bqv n j := by
    simp only [bprod, bqs, Nat.cast_sum, Nat.cast_mul, ← sum_sub_distrib]; rw [mul_sum]
    --> ⊢ ∑ i ∈ range nRk, bsc m * bsc n * (↑(bqn m i) * ↑(bqn n i) - 33554432 * (↑(bqn m i) - 16777216) - 33554432 * (↑(bqn n i) - 16777216)) = ∑ j ∈ range nRk, bqv m j * bqv n j
    exact rsum_congr fun j _ => by simp only [bqv]; /-> j : ℕ;  x✝ : j < nRk  ⊢ bsc m * bsc n * (↑(bqn m j) * ↑(bqn n j) - 33554432 * (↑(bqn m j) - 16777216) - 33554432 * (↑(bqn n j) - 16777216)) = bsc m * (↑(bqn m j) - 33554432) * (bsc n * (↑(bqn n j) - 33554432)) -/ ring
  obtain ⟨y, hy⟩ : ∃ y : ℕ → ℝ, y = fun n => cW n / cvol n * (∫ x, ci n x * e x) / cbet := ⟨_, rfl⟩
  let φ (j) := lc nS (credo j) ao
  let z (j) := dot nA y (bcell · j)
  have r := res_bound' A one_lt_two nA ci_rapid e (lc nRk z φ) (by simp only [φ, lc_left, dot_congr o]; simp) y
  --> r : ((2 * dot nA y fun i => ∫ (x : Space), ci i x * e.f x) + 2 * dot nA y fun i => (LG A ⋯ ⋯) (lc nRk z φ)) ≤ (Tk e) e + ((TG A ⋯) (lc nRk z φ)) (lc nRk z φ) + quad nA (fun i k => Gam 1 (ci i) (ci k)) y
  unfold Gam at r
  --> r : … ≤ … + quad nA (fun i k => (hk0 1 * ∫ (x : Space), ci i x * ci k x) + ∑ j ∈ range (hkn 1), hkc 1 j * heat (hkt 1 j) (ci i) (ci k)) y
  have t : TG A one_lt_two (lc nRk z φ) (lc nRk z φ) ≤ ∑ j ∈ range nRk, z j ^ 2 := by
    have := quad_le p1 z
    --> this : quad nRk (fun i j => ∑ p ∈ range nS, credo i p * creT j p) z ≤ quad nRk (fun i j => if i = j then 1 else 0) z
    simp only [quad_diagonal, one_mul] at this
    --> this : quad nRk (fun i j => ∑ p ∈ range nS, credo i p * creT j p) z ≤ ∑ x ∈ range nRk, z x ^ 2
    refine le_of_eq_of_le ?_ this
    --> ⊢ ((TG A ⋯) (lc nRk z φ)) (lc nRk z φ) = quad nRk (fun i j => ∑ p ∈ range nS, credo i p * creT j p) z
    rw [lc_quad]; refine quad_congr (fun i _ j _ => ?_) _
    --> i : ℕ;  x✝¹ : i < nRk;  j : ℕ;  x✝ : j < nRk
    --> ⊢ ((TG A ⋯) (φ i)) (φ j) = ∑ p ∈ range nS, credo i p * creT j p
    simp only [φ, lc_lc]; /-> ⊢ ∑ i_1 ∈ range nS, credo i i_1 * ∑ j_1 ∈ range nS, credo j j_1 * ((TG A ⋯) (ao i_1)) (ao j_1) = … -/ exact dot_congr fun p hp => dot_congr fun q hq => (matT1_eq A hp hq).symm
  have b : dot nA y (fun i => LG A one_lt_two (ci_rapid i) (lc nRk z φ)) = ∑ j ∈ range nRk, z j ^ 2 := by
    rw [dot_eq (g := fun i => dot nRk z (bcell i)), dot_swap]
    --> ⊢ (dot nRk z fun j => dot nA y fun x => bcell x j) = ∑ j ∈ range nRk, z j ^ 2
    · simp only [sq]; /-> ⊢ (dot nRk z fun j => dot nA y fun x => bcell x j) = ∑ x ∈ range nRk, z x * z x -/ rfl
    --> ⊢ ∀ i < nA, (LG A ⋯ ⋯) (lc nRk z φ) = dot nRk z (bcell i)
    intro n hn
    --> n : ℕ;  hn : n < nA  ⊢ (LG A ⋯ ⋯) (lc nRk z φ) = dot nRk z (bcell n)
    simp only [φ, lc_right]
    --> ⊢ ∑ x ∈ range nRk, z x * ∑ i ∈ range nS, credo x i * (LG A ⋯ ⋯) (ao i) = dot nRk z (bcell n)
    refine dot_congr fun j _ => dot_congr fun p hp => ?_
    --> j : ℕ;  x✝ : j < nRk;  p : ℕ;  hp : p < nS  ⊢ (LG A ⋯ ⋯) (ao p) = acell n p
    rw [LG_apply, Gam, integral_ten _ (fun k x => ind (clo n k) (chi n k) x * f1 (aix k p) x) (fun k => aiv k (cbx n k) p)
      (fun x => by simp only [ci, ao, ten_three]; ring) fun k hk => by
        --> k : ℕ;  hk : k < 3  ⊢ ∫ (t : ℝ), ind (clo n k) (chi n k) t * (f1 (aix k p)).f t = aiv k (cbx n k) p
        simp only [f1_apply, mul_left_comm _ (cnr _), integral_const_mul, int_ind_ln (lt hn k hk).le (sha_pos _)]
        --> ⊢ cnr (aix k p) * (anti (cll (aix k p)) (sha (csh (aix k p))) (chi n k - shA (csh (aix k p))) - anti (cll (aix k p)) (sha (csh (aix k p))) (clo n k - shA (csh (aix k p)))) = aiv k (cbx n k) p
        exact mul_sub _ _ _]
    --> ⊢ aiv 0 (cbx n 0) p * aiv 1 (cbx n 1) p * aiv 2 (cbx n 2) p + kdl * (hk0 1 * (aiv 0 (cbx n 0) p * aiv 1 (cbx n 1) p * aiv 2 (cbx n 2) p) + ∑ j ∈ range (hkn 1), hkc 1 j * heat (hkt 1 j) (ci n) (ao p).f) = acell n p
    simp only [acell]; congr 3; refine dot_congr fun j hj => ?_
    --> x✝ : j✝ < nRk;  hj : j < hkn 1
    --> ⊢ heat (hkt 1 j) (ci n) (ao p).f = (sant (aix 0 p) (ivh 0 (cbx n 0)) j - sant (aix 0 p) (ivl 0 (cbx n 0)) j) * (sant (aix 1 p) (ivh 1 (cbx n 1)) j - sant (aix 1 p) (ivl 1 (cbx n 1)) j) * (sant (aix 2 p) (ivh 2 (cbx n 2)) j - sant (aix 2 p) (ivl 2 (cbx n 2)) j)
    have t := ((A.2.2.1 1 (by omega)).1 j hj).2
    --> t : 0 < hkt 1 j
    have (k) (hk : k < 3) : heat1 (hkt 1 j) (ind (clo n k) (chi n k)) (f1 (aix k p)).f = sant (aix k p) (ivh k (cbx n k)) j - sant (aix k p) (ivl k (cbx n k)) j := by
      rw [sant, sant, ax.2 k hk p hp, ← mul_sub]
      --> ⊢ … = cnr (aix k p) * (santi (cll (aix k p)) (sha (csh (aix k p))) (hkt 1 j) (ndx k (ivh k (cbx n k)) - shA (csh (aix k p))) - santi (cll (aix k p)) (sha (csh (aix k p))) (hkt 1 j) (ndx k (ivl k (cbx n k)) - shA (csh (aix k p))))
      refine Eq.trans ?_ (congrArg _ (heat1_ind_ln (lt hn k hk).le (sha_pos _) t _ (cll_le _)))
      --> ⊢ … = cnr (aix k p) * heat1 (hkt 1 j) (ind (clo n k) (chi n k)) (ln (sha (csh (aix k p))) (shA (csh (aix k p))) (cll (aix k p)))
      simp only [heat1, f1_apply, mul_left_comm _ (cnr _), mul_assoc (cnr _), integral_const_mul]
    rw [heat_ten (ci_rapid n).integrable (ao p).t.integrable t (fun k => ind (clo n k) (chi n k)) (fun k => (f1 (aix k p)).f)
      (fun _ => rfl) (ten_three _), this 0 (by omega), this 1 (by omega), this 2 (by omega)]
  have q : 0 ≤ quad nA cmat y := (p2 y).trans_eq (quad_lower (A := cmat) fun i hi j hj => by
    --> i : ℕ;  hi : i < nA;  j : ℕ;  hj : j < nA  ⊢ cmat i j = cmat j i
    simp only [cmat, hG hi hj, hG hj hi, hP, heat_comm _ (ci i), mul_comm (ci i _), mul_comm (bqv i _)]
    --> ⊢ (if i = j then cdiag i else 0) - ((hk0 1 * ∫ (x : Space), ci j x * ci i x) + ∑ x ∈ range (hkn 1), hkc 1 x * heat (hkt 1 x) (ci j) (ci i)) + 0.9999 * ∑ x ∈ range nRk, bqv j x * bqv i x = (if j = i then cdiag j else 0) - ((hk0 1 * ∫ (x : Space), ci j x * ci i x) + ∑ x ∈ range (hkn 1), hkc 1 x * heat (hkt 1 x) (ci j) (ci i)) + 0.9999 * ∑ j_1 ∈ range nRk, bqv j j_1 * bqv i j_1
    congr 2; /-> ⊢ (if i = j then cdiag i else 0) = if j = i then cdiag j else 0 -/ split_ifs <;> grind)
  unfold cmat at q
  --> q : 0 ≤ quad nA (fun m n => (if m = n then cdiag m else 0) - cgram m n + 0.9999 * bprod m n) y
  rw [quad_add, quad_sub, quad_mul, quad_diagonal, quad_congr (A := cgram) fun i hi j hj => hG hi hj,
    quad_congr (A := bprod) fun i _ j _ => hP i j, quad_sum] at q
  --> q : 0 ≤ ∑ i ∈ range nA, cdiag i * y i ^ 2 - quad nA (fun i j => (hk0 1 * ∫ (x : Space), ci i x * ci j x) + ∑ j_1 ∈ range (hkn 1), hkc 1 j_1 * heat (hkt 1 j_1) (ci i) (ci j)) y + 0.9999 * ∑ a ∈ range nRk, quad nA (fun i j => bqv i a * bqv j a) y
  have k : ∑ j ∈ range nRk, 0.9999 * quad nA (fun m n => bqv m j * bqv n j) y ≤
      ∑ j ∈ range nRk, (z j ^ 2 + 9999 * (nA * ∑ n ∈ range nA, (y n * (bcell n j - bqv n j)) ^ 2)) := rsum_le fun j _ => by
    --> j : ℕ;  x✝ : j < nRk
    --> ⊢ 0.9999 * quad nA (fun m n => bqv m j * bqv n j) y ≤ z j ^ 2 + 9999 * (↑nA * ∑ n ∈ range nA, (y n * (bcell n j - bqv n j)) ^ 2)
    have c := sq_sum_le_card_mul_sum_sq (s := range nA) (f := fun n => y n * (bcell n j - bqv n j))
    --> c : (∑ i ∈ range nA, y i * (bcell i j - bqv i j)) ^ 2 ≤ ↑(#(range nA)) * ∑ i ∈ range nA, (y i * (bcell i j - bqv i j)) ^ 2
    have d : ∑ n ∈ range nA, y n * (bcell n j - bqv n j) = z j - ∑ n ∈ range nA, bqv n j * y n := by
      simp only [z, dot, ← sum_sub_distrib]; /-> ⊢ ∑ n ∈ range nA, y n * (bcell n j - bqv n j) = ∑ x ∈ range nA, (y x * bcell x j - bqv x j * y x) -/ exact rsum_congr fun _ _ => by ring
    rw [d, card_range] at c
    --> c : (z j - ∑ n ∈ range nA, bqv n j * y n) ^ 2 ≤ ↑nA * ∑ i ∈ range nA, (y i * (bcell i j - bqv i j)) ^ 2
    rw [quad_outer]; /-> ⊢ 0.9999 * ((∑ i ∈ range nA, bqv i j * y i) * ∑ i ∈ range nA, bqv i j * y i) ≤ … -/ linarith [sq_nonneg (10000 * z j - 9999 * ∑ n ∈ range nA, bqv n j * y n)]
  have d : ∑ n ∈ range nA, cdiag n * y n ^ 2 + ∑ j ∈ range nRk, 9999 * (nA * ∑ n ∈ range nA, (y n * (bcell n j - bqv n j)) ^ 2) =
      dot nA y fun n => ∫ x, ci n x * e x := by
    simp only [mul_sum]; rw [sum_comm, ← sum_add_distrib]
    --> ⊢ ∑ x ∈ range nA, (cdiag x * y x ^ 2 + ∑ x_1 ∈ range nRk, 9999 * (↑nA * (y x * (bcell x x_1 - bqv x x_1)) ^ 2)) = …
    refine rsum_congr fun n hn => ?_
    --> n : ℕ;  hn : n < nA
    --> ⊢ cdiag n * y n ^ 2 + ∑ x ∈ range nRk, 9999 * (↑nA * (y n * (bcell n x - bqv n x)) ^ 2) = y n * (fun n => ∫ (x : Space), ci n x * e.f x) n
    have := (w n hn).1; have := vp hn; have := cbet_pos
    --> this✝¹ : 0 < cW n;  this✝ : 0 < cvol n;  this : 0 < cbet
    simp only [mul_pow, ← mul_sum, cdiag]; simp only [hy]; field_simp; /-> ⊢ (∫ (x : Space), ci n x * e.f x) ^ 2 * (cbet * cvol n - cW n * 9999 * ↑nA * ∑ x ∈ range nRk, (bcell n x - bqv n x) ^ 2 + cW n * 9999 * ↑nA * ∑ x ∈ range nRk, (bcell n x - bqv n x) ^ 2) = cbet * cvol n * (∫ (x : Space), ci n x * e.f x) ^ 2 -/ ring
  have f : ∑ n ∈ range nA, cW n / cvol n * (∫ x, ci n x * e x) ^ 2 = cbet * dot nA y fun n => ∫ x, ci n x * e x := by
    rw [dot, mul_sum]; /-> ⊢ … = ∑ i ∈ range nA, cbet * (y i * ∫ (x : Space), ci i x * e.f x) -/ exact rsum_congr fun n _ => by have := cbet_pos; simp only [hy]; /-> n : ℕ;  x✝ : n < nA;  this : 0 < cbet  ⊢ … = cbet * ((cW n / cvol n * ∫ (x : Space), ci n x * e.f x) / cbet * ∫ (x : Space), ci n x * e.f x) -/ field_simp
  rw [← mul_sum, sum_add_distrib] at k
  --> k : 0.9999 * ∑ i ∈ range nRk, quad nA (fun m n => bqv m i * bqv n i) y ≤ ∑ x ∈ range nRk, z x ^ 2 + ∑ x ∈ range nRk, 9999 * (↑nA * ∑ n ∈ range nA, (y n * (bcell n x - bqv n x)) ^ 2)
  rw [f]; /-> ⊢ (cbet * dot nA y fun n => ∫ (x : Space), ci n x * e.f x) ≤ cbet * (Tk e) e -/ exact mul_le_mul_of_nonneg_left (by linarith) cbet_pos.le

include N A P H in
/-- The one-body form is coercive on the complement of the basis. -/
theorem coercive (e : Fn) (o : ∀ p < nS, Tr (ao p) e = 0) :
    cthe * Tk e e + com * ip (Th * e) (Th * e) ≤ keta * kin e e + ip (Vp * e) e - cmu * ip e e := by
  have he := e.t; have ep := ceps_pos
  --> he : Trial e.f;  ep : 0 < ceps
  have hv : Weight fun x => -∑ n ∈ range nA, cW n / ceps * ci n x := by fun_prop
  have ex {g : Space → ℝ} (hg : Trial g) : form₁ (fun x => -∑ n ∈ range nA, cW n / ceps * ci n x) g g =
      (∫ x, gradSq g x) / 2 - ∑ n ∈ range nA, cW n / ceps * ∫ x, ci n x * g x ^ 2 := by
    rw [form₁_self hv hg]; simp only [neg_mul, integral_neg]
    --> ⊢ (∫ (x : Space), gradSq g x) / 2 + -∫ (a : Space), (∑ n ∈ range nA, cW n / ceps * ci n a) * g a ^ 2 = …
    rw [Calculus.integral_sum_mul _ _ fun n _ => by fun_prop]; /-> ⊢ (∫ (x : Space), gradSq g x) / 2 + -∑ i ∈ range nA, cW i / ceps * ∫ (x : Space), ci i x * g x ^ 2 = … -/ ring
  have p := he.le_form₁ (s := range nA) (u := ci) (c := fun n => cW n / ceps / cvol n) (e := 0) hv (fun _ _ => by fun_prop) fun g hg => by
    --> g : Space → ℝ;  hg : Test g
    --> ⊢ (0 * ∫ (x : Space), g x ^ 2) - ∑ a ∈ range nA, cW a / ceps / cvol a * (∫ (x : Space), ci a x * g x) ^ 2 ≤ form₁ (fun x => -∑ n ∈ range nA, cW n / ceps * ci n x) g g
    have a := rsum_le fun n hn => cell_poincare H hn hg
    --> a : ∑ i ∈ range nA, ((cW i / ceps * ∫ (x : Space), ci i x * g x ^ 2) - cW i / ceps / cvol i * (∫ (x : Space), ci i x * g x) ^ 2) ≤ ∑ i ∈ range nA, (∫ (x : Space), ci i x * gradSq g x) / 2
    have b : ∑ n ∈ range nA, ∫ x, ci n x * gradSq g x ≤ ∫ x, gradSq g x := by
      rw [← integral_finsetSum _ fun n _ => by fun_prop]
      --> ⊢ ∫ (a : Space), ∑ i ∈ range nA, ci i a * gradSq g a ≤ ∫ (x : Space), gradSq g x
      refine integral_mono (by fun_prop) (by fun_prop) fun x => ?_
      --> x : Space  ⊢ ∑ i ∈ range nA, ci i x * gradSq g x ≤ gradSq g x
      simp only [← sum_mul]
      --> ⊢ (∑ i ∈ range nA, ci i x) * gradSq g x ≤ gradSq g x
      refine mul_le_of_le_one_left (gradSq_nonneg _ _) (le_trans ?_ ((ci_sum H x).trans_le (ci_le _ _)))
      --> ⊢ ∑ i ∈ range nA, ci i x ≤ ∑ n ∈ range nLf, ci n x
      exact sum_le_sum_of_subset_of_nonneg (range_subset_range.2 (Nat.le_add_right _ _)) fun _ _ _ => ci_nonneg _ _
    rw [sum_sub_distrib, ← sum_div] at a
    --> a : (∑ x ∈ range nA, cW x / ceps * ∫ (x_1 : Space), ci x x_1 * g x_1 ^ 2) - ∑ x ∈ range nA, cW x / ceps / cvol x * (∫ (x_1 : Space), ci x x_1 * g x_1) ^ 2 ≤ (∑ i ∈ range nA, ∫ (x : Space), ci i x * gradSq g x) / 2
    rw [ex hg.trial]; /-> ⊢ … ≤ (∫ (x : Space), gradSq g x) / 2 - ∑ n ∈ range nA, cW n / ceps * ∫ (x : Space), ci n x * g x ^ 2 -/ linarith
  --> p : (0 * ∫ (x : Space), e.f x ^ 2) - ∑ a ∈ range nA, cW a / ceps / cvol a * (∫ (x : Space), ci a x * e.f x) ^ 2 ≤ form₁ (fun x => -∑ n ∈ range nA, cW n / ceps * ci n x) e.f e.f
  rw [ex he, ← kin_self] at p
  --> p : … ≤ (kin e) e - ∑ n ∈ range nA, cW n / ceps * ∫ (x : Space), ci n x * e.f x ^ 2
  have dc (n) : cW n / ceps / cvol n = (cW n * (cvol n)⁻¹) / ceps := by ring
  simp only [dc, div_mul_eq_mul_div _ ceps, ← sum_div] at p
  --> p : (0 * ∫ (x : Space), e.f x ^ 2) - (∑ i ∈ range nA, cW i * (cvol i)⁻¹ * (∫ (x : Space), ci i x * e.f x) ^ 2) / ceps ≤ (kin e) e - (∑ i ∈ range nA, cW i * ∫ (x : Space), ci i x * e.f x ^ 2) / ceps
  have p' := mul_le_mul_of_nonneg_right p ep.le
  --> p' : ((0 * ∫ (x : Space), e.f x ^ 2) - (∑ i ∈ range nA, cW i * (cvol i)⁻¹ * (∫ (x : Space), ci i x * e.f x) ^ 2) / ceps) * ceps ≤ ((kin e) e - (∑ i ∈ range nA, cW i * ∫ (x : Space), ci i x * e.f x ^ 2) / ceps) * ceps
  simp only [sub_mul, div_mul_cancel₀ _ ep.ne', zero_mul] at p'
  --> p' : 0 - ∑ i ∈ range nA, … ≤ (kin e) e * ceps - ∑ i ∈ range nA, …
  have w : ip ((cmu + keta * kap) • e + com • (Th * (Th * e)) - Vp * e) e ≤ ∑ n ∈ range nA, cW n * ∫ x, ci n x * e x ^ 2 := by
    rw [← Calculus.integral_sum_mul _ _ fun n _ => by fun_prop, ip_apply]
    --> ⊢ ∫ (x : Space), ….f x * e.f x ≤ ∫ (x : Space), (∑ i ∈ range nA, cW i * ci i x) * e.f x ^ 2
    refine integral_mono (TF.t (_ * e)).integrable (by fun_prop) fun x => ?_
    --> x : Space
    --> ⊢ ((cmu + keta * kap) • e + com • (Th * (Th * e)) - Vp * e).f x * e.f x ≤ (∑ i ∈ range nA, cW i * ci i x) * e.f x ^ 2
    refine le_of_eq_of_le ?_ (mul_le_mul_of_nonneg_right (W_le N P H x) (sq_nonneg _))
    --> ⊢ … = (cmu + keta * kap + com * Th.f x ^ 2 - Vp.f x) * e.f x ^ 2
    simp only [TF.sub_apply, TF.add_apply, TF.smul_apply, TF.mul_apply]; /-> ⊢ ((cmu + keta * kap) * e.f x + com * (Th.f x * (Th.f x * e.f x)) - Vp.f x * e.f x) * e.f x = … -/ ring
  have t : ip (Th * (Th * e)) e = ip (Th * e) (Th * e) := ip_congr fun x => by simp only [TF.mul_apply]; /-> x : Space  ⊢ Th.f x * (Th.f x * e.f x) * e.f x = Th.f x * e.f x * (Th.f x * e.f x) -/ ring
  simp only [map_sub, map_add, map_smul, LinearMap.sub_apply, LinearMap.add_apply, LinearMap.smul_apply, smul_eq_mul, t] at w
  --> w : (cmu + keta * kap) * (ip e) e + com * (ip (Th * e)) (Th * e) - (ip (Vp * e)) e ≤ …
  have m := cell_means A H e o
  --> m : ∑ n ∈ range nA, cW n / cvol n * (∫ (x : Space), ci n x * e.f x) ^ 2 ≤ cbet * (Tk e) e
  simp only [div_eq_mul_inv] at m
  --> m : ∑ x ∈ range nA, cW x * (cvol x)⁻¹ * (∫ (x_1 : Space), ci x x_1 * e.f x_1) ^ 2 ≤ cbet * (Tk e) e
  rw [cthe]; rw [Tk_apply] at m ⊢; /-> m : … ≤ cbet * ((kin e) e + kap * (ip e) e)  ⊢ (keta - ceps - cbet) * ((kin e) e + kap * (ip e) e) + com * (ip (Th * e)) (Th * e) ≤ … -/ linarith [mul_nonneg (mul_pos ep kap_pos).le (ip_nonneg e)]
end PA
end
end

-- Module One
def One.Facts : Prop :=
  ((∀ «t» : ℕ, «t» < Numerics.«nT» → (((Numerics.«tk1» «t») < Numerics.«nP») ∧ ((Numerics.«tk2» «t») < Numerics.«nP»))) ∧ (∀ «g» : ℕ, «g» < (2 : ℕ) → (∀ «j» : ℕ, «j» < (Numerics.«rfn» «g») → ((Numerics.«rfi» «g» «j») < Numerics.«nF»)))) ∧
  (Numerics.psd Numerics.«nF» fun «i» «j» : ℕ => ((if («i» = «j») then ((1 : ℝ)) else (0 : ℝ)) - (if («i» < «j») then (0 : ℝ) else (if («i» = «j») then (Numerics.«green3» «i» «j») else ((2 : ℝ) * (Numerics.«green3» «i» «j»)))))) ∧
  ((0 : ℝ) ≤ Numerics.«cthe») ∧
  (∀ «g» : ℕ, «g» < (2 : ℕ) → (∀ «j» : ℕ, «j» < (Numerics.«rfn» «g») → ((Numerics.«rfp» «g» (Numerics.«rfi» «g» «j»)) = «j»))) ∧
  True
section
noncomputable section
namespace PA
open QM Finset Real Numerics

theorem sh1_pos (g) : 0 < sh1 g := by unfold sh1; /-> ⊢ 0 < 1e-4 + |opar g| -/ positivity
def Vg (g : ℕ) : Fn := lc nP (pcg g) pg
theorem Vg_sum : Vp = ∑ g ∈ range 2, Vg g := by
  simp only [Vp, Vg, lc]; rw [sum_comm]; refine rsum_congr fun k _ => ?_
  --> k : ℕ;  x✝ : k < nP  ⊢ pcf k • pg k = ∑ x ∈ range 2, pcg x k • pg k
  simp [pcg]; /-> ⊢ 1 < pgr k % 2 → pcf k = 0 ∨ pg k = 0 -/ omega
theorem lc_mul (n c f) (v : Fn) : lc n c f * v = lc n c fun i => f i * v := by simp only [lc, TF.sum_mul, TF.smul_mul]
theorem mul_lc (n c f) (v : Fn) : v * lc n c f = lc n c fun i => v * f i := by simp only [lc, TF.mul_sum, TF.mul_smul]
theorem ip_mul_comm (w u v : Fn) : ip (w * u) v = ip (w * v) u := ip_congr fun x => by simp only [TF.mul_apply]; /-> ⊢ w.f x * u.f x * v.f x = w.f x * v.f x * u.f x -/ ring
variable (N : Nuc.Facts) (A : AO.Facts) (P : Pool.Facts) (C : Cell.Facts) (H : One.Facts)
def W2 : Fn := lc nT twt fun t => pg (tk1 t) * pg (tk2 t)

include A in
theorem sqV_eq {m n} (hm : m < nF) (hn : n < nS) : sqV m n = ip (W2 * aot m) (aot n) := by
  have e (p t) : tb1 p t = tbn p * tb3 (tbz p) p (pbs p) t := by
    by_cases h : cll (pc1 p) = 0 ∧ cll (pc2 p) = 0
    --> h : cll (pc1 p) = 0 ∧ cll (pc2 p) = 0
    · simp only [tbn, tb3, tbz, tb1, tpost, if_pos h, if_true, mul_comm]
    --> h : ¬(cll (pc1 p) = 0 ∧ cll (pc2 p) = 0)
    · simp only [tbn, tb3, tbz, tb2, if_neg h, zero_ne_one, if_false, one_mul]
  have e : sqV m n = ∑ t ∈ range nT, twt t * (tb1 (pq 0 m n) t * tb1 (pq 1 m n) t * tb1 (pq 2 m n) t) := by
    simp only [sqV, sqW, e, mul_sum]; exact rsum_congr fun t _ => by ring
  rw [e, W2, lc_mul, lc_left]; refine dot_congr fun t _ => ?_
  --> t : ℕ;  x✝ : t < nT
  --> ⊢ tb1 (pq 0 m n) t * tb1 (pq 1 m n) t * tb1 (pq 2 m n) t = (ip (pg (tk1 t) * pg (tk2 t) * aot m)) (aot n)
  rw [ip_ao A hm (ltF hn) 1 (tqc t) (tqd t) (tqe t) fun k => by unfold tqc; /-> k : ℕ  ⊢ -0.2 < pa (tk1 t) + pa (tk2 t) - wgt k -/ linarith [pa_pos (tk1 t), pa_pos (tk2 t), wgt_lt k]]
  --> ⊢ … = 1 * (tone (pq 0 m n) (tqc t 0) (tqd t 0) (tqe t 0) * tone (pq 1 m n) (tqc t 1) (tqd t 1) (tqe t 1) * tone (pq 2 m n) (tqc t 2) (tqd t 2) (tqe t 2))
  · simp (disch := omega) only [tb1, tb0, pq_pre A hm hn _ (tqc t) (tqd t) (tqe t), one_mul]
  --> ⊢ ∀ (x : Space), (pg (tk1 t) * pg (tk2 t) * aot m).f x * (aot n).f x = 1 * ((ao m).f x * (ao n).f x * rexp (qe (tqc t) (tqd t) (tqe t) x))
  intro x
  --> x : Space
  trans ao m x * ao n x * (pg (tk1 t) x * pg (tk2 t) x * exp (wq x / 2) * exp (wq x / 2))
  --> ⊢ … = (ao m).f x * (ao n).f x * ((pg (tk1 t)).f x * (pg (tk2 t)).f x * rexp (wq x / 2) * rexp (wq x / 2))
  · simp only [TF.mul_apply, aot_apply]; /-> ⊢ (pg (tk1 t)).f x * (pg (tk2 t)).f x * ((ao m).f x * rexp (wq x / 2)) * ((ao n).f x * rexp (wq x / 2)) = … -/ ring
  --> ⊢ (ao m).f x * (ao n).f x * ((pg (tk1 t)).f x * (pg (tk2 t)).f x * rexp (wq x / 2) * rexp (wq x / 2)) = …
  simp only [pg_apply, ← exp_add, one_mul, CP, norm_pt]; congr 2; simp only [qe, tqc, tqd, tqe, wq]; ring
include A in
theorem wtV_eq (g) {m n} (hm : m < nF) (hn : n < nS) : wtV g m n = ip (aot m) (Vg g * aot n) := by
  rw [Vg, lc_mul, lc_right]; refine rsum_congr fun t _ => ?_
  --> t : ℕ;  x✝ : t < nP
  --> ⊢ (if pgr t % 2 = g then pcf t * (ub1 (pq 0 m n) t * ub1 (pq 1 m n) t * ub1 (pq 2 m n) t) else 0) = pcg g t * (ip (aot m)) (pg t * aot n)
  rw [ip_ao A hm (ltF hn) 1 (uqc t) (uqd t) (uqe t) fun k => by unfold uqc; /-> k : ℕ  ⊢ -0.2 < pa t - wgt k -/ linarith [pa_pos t, wgt_lt k]]
  --> ⊢ … = pcg g t * (1 * (tone (pq 0 m n) (uqc t 0) (uqd t 0) (uqe t 0) * tone (pq 1 m n) (uqc t 1) (uqd t 1) (uqe t 1) * tone (pq 2 m n) (uqc t 2) (uqd t 2) (uqe t 2)))
  · simp (disch := omega) only [ub1, ub0, pq_pre A hm hn _ (uqc t) (uqd t) (uqe t), one_mul, pcg, ite_mul, zero_mul]
  --> ⊢ ∀ (x : Space), (aot m).f x * (pg t * aot n).f x = 1 * ((ao m).f x * (ao n).f x * rexp (qe (uqc t) (uqd t) (uqe t) x))
  intro x
  --> x : Space
  trans ao m x * ao n x * (pg t x * exp (wq x / 2) * exp (wq x / 2))
  --> ⊢ (aot m).f x * (pg t * aot n).f x = (ao m).f x * (ao n).f x * ((pg t).f x * rexp (wq x / 2) * rexp (wq x / 2))
  · simp only [TF.mul_apply, aot_apply]; /-> ⊢ (ao m).f x * rexp (wq x / 2) * ((pg t).f x * ((ao n).f x * rexp (wq x / 2))) = … -/ ring
  --> ⊢ (ao m).f x * (ao n).f x * ((pg t).f x * rexp (wq x / 2) * rexp (wq x / 2)) = …
  simp only [pg_apply, ← exp_add, one_mul, CP, norm_pt]; congr 2; simp only [qe, uqc, uqd, uqe, wq]; ring
include A in
theorem matV_eq {m n} (hm : m < nF) (hn : n < nF) : matV m n = ip (Vp * ao m) (ao n) := by
  rw [Vp, lc_mul, lc_left]; refine dot_congr fun t _ => ?_
  --> t : ℕ;  x✝ : t < nP
  --> ⊢ vb1 (pq 0 m n) t * vb1 (pq 1 m n) t * vb1 (pq 2 m n) t = (ip (pg t * ao m)) (ao n)
  rw [ip_ao A hm hn 1 (fun _ => pa t) (uqd t) (uqe t) fun k => by linarith [pa_pos t]]
  --> ⊢ … = 1 * (tone (pq 0 m n) (pa t) (uqd t 0) (uqe t 0) * tone (pq 1 m n) (pa t) (uqd t 1) (uqe t 1) * tone (pq 2 m n) (pa t) (uqd t 2) (uqe t 2))
  · simp only [vb1, pq_ax A hm hn, one_mul]
  --> ⊢ ∀ (x : Space), (pg t * ao m).f x * (ao n).f x = 1 * ((ao m).f x * (ao n).f x * rexp (qe (fun x => pa t) (uqd t) (uqe t) x))
  intro x
  --> x : Space
  trans ao m x * ao n x * pg t x
  --> ⊢ (pg t * ao m).f x * (ao n).f x = (ao m).f x * (ao n).f x * (pg t).f x
  · simp only [TF.mul_apply]; /-> ⊢ (pg t).f x * (ao m).f x * (ao n).f x = (ao m).f x * (ao n).f x * (pg t).f x -/ ring
  --> ⊢ (ao m).f x * (ao n).f x * (pg t).f x = …
  simp only [pg_apply, one_mul, CP, norm_pt]; congr 2; simp only [qe, uqd, uqe]; /-> ⊢ -pa t * ((x.ofLp 0 - cen (pcn t) 0) ^ 2 + (x.ofLp 1 - cen (pcn t) 1) ^ 2 + (x.ofLp 2 - cen (pcn t) 2) ^ 2) = -(pa t * x.ofLp 0 ^ 2 - 2 * (pa t * cen (pcn t) 0) * x.ofLp 0 + pa t * cen (pcn t) 0 ^ 2) + -(pa t * x.ofLp 1 ^ 2 - 2 * (pa t * cen (pcn t) 1) * x.ofLp 1 + pa t * cen (pcn t) 1 ^ 2) + -(pa t * x.ofLp 2 ^ 2 - 2 * (pa t * cen (pcn t) 2) * x.ofLp 2 + pa t * cen (pcn t) 2 ^ 2) -/ ring
include H in
theorem W2_ge (x) : ∑ g ∈ range 2, Vg g x ^ 2 / sh1 g ≤ W2 x + veps := by
  have e1 : ∑ g ∈ range 2, Vg g x ^ 2 / sh1 g = quad nP vcc (pg · x) := by
    simp only [quad_dot, vcc, dot_sum, dot_div, dot_mul, dot_mul']
    --> ⊢ … = ∑ x_1 ∈ range 2, dot nP (fun x_2 => (pg x_2).f x) (pcg x_1) * dot nP (fun x_2 => (pg x_2).f x) (pcg x_1) / sh1 x_1
    exact rsum_congr fun g _ => by rw [sq, dot_comm, Vg, lc_apply]; /-> g : ℕ;  x✝ : g < 2  ⊢ ((∑ i ∈ range nP, pcg g i * (pg i).f x) * ∑ i ∈ range nP, pcg g i * (pg i).f x) / sh1 g = ((dot nP (pcg g) fun x_1 => (pg x_1).f x) * dot nP (pcg g) fun x_1 => (pg x_1).f x) / sh1 g -/ rfl
  have e2 : W2 x = quad nP tcn (pg · x) := by
    simp only [quad_dot, tcn, dot_sum, W2, lc_apply]
    --> ⊢ ∑ i ∈ range nT, twt i * (pg (tk1 i) * pg (tk2 i)).f x = ∑ k ∈ range nT, dot nP (fun x_1 => (pg x_1).f x) fun x_1 => dot nP (fun x_2 => (pg x_2).f x) fun x => if tk2 k = x then if tk1 k = x_1 then twt k else 0 else 0
    refine rsum_congr fun t ht => ?_
    --> t : ℕ;  ht : t < nT
    --> ⊢ twt t * (pg (tk1 t) * pg (tk2 t)).f x = dot nP (fun x_1 => (pg x_1).f x) fun x_1 => dot nP (fun x_2 => (pg x_2).f x) fun x => if tk2 t = x then if tk1 t = x_1 then twt t else 0 else 0
    simp [dot, H.1.1 t ht]; /-> ⊢ twt t * ((pg (tk1 t)).f x * (pg (tk2 t)).f x) = (pg (tk1 t)).f x * ((pg (tk2 t)).f x * twt t) -/ ring
  have e3 : quad nP (fun k l => vcc k l - 1 / 2 * (tcn k l + tcn l k)) (pg · x) ≤ veps := by
    refine rsum_le fun k _ => rsum_le fun l _ => ?_
    --> k : ℕ;  x✝¹ : k < nP;  l : ℕ;  x✝ : l < nP
    --> ⊢ (fun x_1 => (pg x_1).f x) k * … k l * (fun x_1 => (pg x_1).f x) l ≤ |vcc k l - (tcn k l + tcn l k) / 2| * rexp (-(pa k * pa l / (pa k + pa l)) * cd2 (pcn k) (pcn l))
    simp only [one_div_mul_eq_div]
    --> ⊢ (pg k).f x * (vcc k l - (tcn k l + tcn l k) / 2) * (pg l).f x ≤ …
    rw [mul_comm (pg k x), mul_assoc, pg_apply, pg_apply, ← exp_add]
    --> ⊢ (vcc k l - (tcn k l + tcn l k) / 2) * rexp (-pa k * ‖x - CP (pcn k)‖ ^ 2 + -pa l * ‖x - CP (pcn l)‖ ^ 2) ≤ …
    refine mul_le_mul (le_abs_self _) (exp_le_exp.2 ?_) (exp_pos _).le (abs_nonneg _)
    --> ⊢ -pa k * ‖x - CP (pcn k)‖ ^ 2 + -pa l * ‖x - CP (pcn l)‖ ^ 2 ≤ -(pa k * pa l / (pa k + pa l)) * cd2 (pcn k) (pcn l)
    have := pa_pos k; have := pa_pos l
    --> this✝ : 0 < pa k;  this : 0 < pa l
    have h : 0 ≤ ‖pa k • (x - CP (pcn k)) + pa l • (x - CP (pcn l))‖ ^ 2 / (pa k + pa l) := by positivity
    rw [← sub_nonneg]; refine h.trans_eq ?_
    --> ⊢ ‖pa k • (x - CP (pcn k)) + pa l • (x - CP (pcn l))‖ ^ 2 / (pa k + pa l) = … - (-pa k * ‖x - CP (pcn k)‖ ^ 2 + -pa l * ‖x - CP (pcn l)‖ ^ 2)
    simp only [← cd2_eq, norm_sq3, PiLp.sub_apply, PiLp.add_apply, PiLp.smul_apply, smul_eq_mul]; field_simp; ring
  rw [quad_sub, quad_mul, quad_add, quad_transpose (A := tcn)] at e3
  --> e3 : (quad nP vcc fun x_1 => (pg x_1).f x) - 1 / 2 * ((quad nP tcn fun x_1 => (pg x_1).f x) + quad nP tcn fun x_1 => (pg x_1).f x) ≤ veps
  linarith

def Qf (u : Fn) : ℝ := keta * kin u u + ip (Vp * u) u - cmu * ip u u
include N A P C H in
theorem Qf_ge (c : ℕ → ℝ) (e : Fn) (o : ∀ p < nS, Tr (ao p) e = 0) :
    quad nS matH c + dot nS c (fun p => dot nF (fun m => ip (ao m) e) (matR p)) + cthe * Tk e e +
      (com - sh1 0 - sh1 1) * ip (Th * e) (Th * e) ≤ Qf (lc nS c ao + e) := by
  obtain ⟨R, hR⟩ : ∃ R : (ℕ → Fn) → ℕ → Fn, ∀ χ g, R χ g = lc nS c fun p => lc (rfn g) (rfc g p) fun j => χ (rfi g j) := ⟨_, fun _ _ => rfl⟩
  have s {p q} (hp : p < nS) (hq : q < nS) : symH p q = keta * kin (ao p) (ao q) + ip (Vp * ao p) (ao q) - cmu * ip (ao p) (ao q) -
      (ip (W2 * aot p) (aot q) + veps * ip (aot p) (aot q)) := by
    rw [symH, matK_eq A (ltF hp) (ltF hq), matV_eq A (ltF hp) (ltF hq), matS_eq A (ltF hp) (ltF hq), matW_eq A (ltF hp) (ltF hq), sqV_eq A (ltF hp) hq]
  have r {g} (hg : g < 2) : quad nS (fun p q => (∑ j ∈ range (rfn g), rfc g p j * rfW g q j) / sh1 g) c =
      (ip (R aot g) (R aot g) - 2 * ip (R aot g) (Vg g * lc nS c aot)) / sh1 g := by
    simp only [div_eq_inv_mul _ (sh1 g), quad_mul]; congr 1
    --> ⊢ quad nS (fun i j => ∑ j_1 ∈ range (rfn g), rfc g i j_1 * rfW g j j_1) c = (ip (R aot g)) (R aot g) - …
    rw [hR, mul_lc, lc_quad, lc_quad, ← quad_mul, ← quad_sub]
    --> ⊢ … = quad nS (fun i j => (ip (lc (rfn g) (rfc g i) fun j => aot (rfi g j))) (lc (rfn g) (rfc g j) fun j => aot (rfi g j)) - 2 * (ip (lc (rfn g) (rfc g i) fun j => aot (rfi g j))) (Vg g * aot j)) c
    refine quad_congr (fun p _ q hq => ?_) _
    --> p : ℕ;  x✝ : p < nS;  q : ℕ;  hq : q < nS
    --> ⊢ ∑ j ∈ range (rfn g), rfc g p j * rfW g q j = (ip (lc (rfn g) (rfc g p) fun j => aot (rfi g j))) (lc (rfn g) (rfc g q) fun j => aot (rfi g j)) - 2 * (ip (lc (rfn g) (rfc g p) fun j => aot (rfi g j))) (Vg g * aot q)
    rw [lc_left, lc_left, mul_sum, ← sum_sub_distrib]
    --> ⊢ … = ∑ x ∈ range (rfn g), (rfc g p x * (ip (aot (rfi g x))) … - 2 * (rfc g p x * (ip (aot (rfi g x))) (Vg g * aot q)))
    refine rsum_congr fun j hj => ?_
    --> j : ℕ;  hj : j < rfn g
    --> ⊢ rfc g p j * rfW g q j = rfc g p j * (ip (aot (rfi g j))) … - 2 * (rfc g p j * (ip (aot (rfi g j))) (Vg g * aot q))
    simp only [rfW, if_pos hj, lc_right]
    --> ⊢ rfc g p j * (∑ l ∈ range (rfn g), rfc g q l * matW (rfi g j) (rfi g l) - 2 * wtV g (rfi g j) q) = rfc g p j * ∑ i ∈ range (rfn g), rfc g q i * (ip (aot (rfi g j))) (aot (rfi g i)) - …
    rw [wtV_eq A g (H.1.2 g hg j hj) hq, dot_congr fun l hl => matW_eq A (H.1.2 g hg j hj) (H.1.2 g hg l hl)]; /-> ⊢ rfc g p j * (… - 2 * (ip (aot (rfi g j))) (Vg g * aot q)) = rfc g p j * ∑ i ∈ range (rfn g), rfc g q i * (ip (aot (rfi g j))) (aot (rfi g i)) - … -/ ring
  have e1 : quad nS matH c = keta * kin (lc nS c ao) (lc nS c ao) + ip (Vp * lc nS c ao) (lc nS c ao) - cmu * ip (lc nS c ao) (lc nS c ao) -
      (ip (W2 * lc nS c aot) (lc nS c aot) + veps * ip (lc nS c aot) (lc nS c aot)) -
      ∑ g ∈ range 2, (ip (R aot g) (R aot g) - 2 * ip (R aot g) (Vg g * lc nS c aot)) / sh1 g := by
    unfold matH
    --> ⊢ quad nS (fun p q => (if p < q then 0 else if p = q then symH p q else 2 * symH p q) - ∑ g ∈ range 2, (∑ j ∈ range (rfn g), rfc g p j * rfW g q j) / sh1 g) c = …
    rw [quad_sub, quad_sum, rsum_congr fun g hg => r hg, quad_lower (A := symH) fun p hp q hq => by
      --> p : ℕ;  hp : p < nS;  q : ℕ;  hq : q < nS  ⊢ symH p q = symH q p
      rw [s hp hq, s hq hp, kin_comm, ip_mul_comm Vp, ip_mul_comm W2, ip_comm (ao p), ip_comm (aot p)], quad_congr fun p hp q hq => s hp hq]
    --> ⊢ quad nS (fun p q => keta * (kin (ao p)) (ao q) + (ip (Vp * ao p)) (ao q) - cmu * (ip (ao p)) (ao q) - ((ip (W2 * aot p)) (aot q) + veps * (ip (aot p)) (aot q))) c - ∑ i ∈ range 2, ((ip (R aot i)) (R aot i) - 2 * (ip (R aot i)) (Vg i * lc nS c aot)) / sh1 i = …
    congr 1; /-> ⊢ quad nS (fun p q => keta * (kin (ao p)) (ao q) + (ip (Vp * ao p)) (ao q) - cmu * (ip (ao p)) (ao q) - ((ip (W2 * aot p)) (aot q) + veps * (ip (aot p)) (aot q))) c = keta * (kin (lc nS c ao)) (lc nS c ao) + (ip (Vp * lc nS c ao)) (lc nS c ao) - cmu * (ip (lc nS c ao)) (lc nS c ao) - ((ip (W2 * lc nS c aot)) (lc nS c aot) + veps * (ip (lc nS c aot)) (lc nS c aot)) -/ simp only [quad_sub, quad_add, quad_mul, mul_lc, lc_quad]
  have e2 : dot nS c (fun p => dot nF (fun m => ip (ao m) e) (matR p)) = 2 * (∑ g ∈ range 2, ip (R ao g) e - (cmu + keta * (kap + kdl)) * ip (lc nS c ao) e) := by
    rw [dot_eq (g := fun p => 2 * (∑ g ∈ range 2, ip (lc (rfn g) (rfc g p) fun j => ao (rfi g j)) e - (cmu + keta * (kap + kdl)) * ip (ao p) e))]
    --> ⊢ (dot nS c fun p => 2 * (∑ g ∈ range 2, (ip (lc (rfn g) (rfc g p) fun j => ao (rfi g j))) e - (cmu + keta * (kap + kdl)) * (ip (ao p)) e)) = …
    · rw [dot_mul, dot_sub, dot_sum, dot_mul]; /-> ⊢ 2 * ((∑ k ∈ range 2, dot nS c fun x => (ip (lc (rfn k) (rfc k x) fun j => ao (rfi k j))) e) - (cmu + keta * (kap + kdl)) * dot nS c fun p => (ip (ao p)) e) = … -/ simp only [hR, lc_dot]
    --> ⊢ ∀ i < nS, dot nF (fun m => (ip (ao m)) e) (matR i) = 2 * (∑ g ∈ range 2, (ip (lc (rfn g) (rfc g i) fun j => ao (rfi g j))) e - (cmu + keta * (kap + kdl)) * (ip (ao i)) e)
    intro p hp; unfold matR; rw [dot_mul, dot_sub, dot_sum]; congr 2
    --> p : ℕ;  hp : p < nS
    --> ⊢ (∑ k ∈ range 2, dot nF (fun m => (ip (ao m)) e) fun x => if rfp k x < rfn k ∧ rfi k (rfp k x) = x then rfc k p (rfp k x) else 0) = ∑ g ∈ range 2, (ip (lc (rfn g) (rfc g p) fun j => ao (rfi g j))) e
    · exact rsum_congr fun g hg => by
        --> g : ℕ;  hg : g < 2
        --> ⊢ (dot nF (fun m => (ip (ao m)) e) fun x => if rfp g x < rfn g ∧ rfi g (rfp g x) = x then rfc g p (rfp g x) else 0) = …
        rw [lc_left]; refine (dot_eq fun m _ => ?_).trans (dot_scatter (H.1.2 g hg) _)
        --> m : ℕ;  x✝ : m < nF
        --> ⊢ (if rfp g m < rfn g ∧ rfi g (rfp g m) = m then rfc g p (rfp g m) else 0) = ∑ j ∈ range (rfn g), if rfi g j = m then rfc g p j else 0
        have u := H.2.2.2.1 g hg
        --> u : ∀ j < rfn g, rfp g (rfi g j) = j
        symm; split_ifs with h
        --> h : rfp g m < rfn g ∧ rfi g (rfp g m) = m
        --> ⊢ (∑ j ∈ range (rfn g), if rfi g j = m then rfc g p j else 0) = rfc g p (rfp g m)
        · rw [sum_eq_single_of_mem _ (mem_range.2 h.1) fun j hj n => if_neg fun e => n (by rw [← e, u j (mem_range.1 hj)]), if_pos h.2]
        --> h : ¬(rfp g m < rfn g ∧ rfi g (rfp g m) = m)
        --> ⊢ (∑ j ∈ range (rfn g), if rfi g j = m then rfc g p j else 0) = 0
        · exact sum_eq_zero fun j hj => if_neg fun e => h (by rw [← e, u j (mem_range.1 hj)]; /-> o : ∀ p < nS, (Tr (ao p)) e✝ = 0;  j : ℕ;  hj : j ∈ range (rfn g);  e : rfi g j = m  ⊢ j < rfn g ∧ rfi g j = rfi g j -/ exact ⟨mem_range.1 hj, rfl⟩)
    --> p : ℕ;  hp : p < nS
    --> ⊢ (dot nF (fun m => (ip (ao m)) e) fun m => if p = m then cmu + keta * (kap + kdl) else 0) = (cmu + keta * (kap + kdl)) * (ip (ao p)) e
    · simp [dot, ltF hp, mul_comm]
  have e3 (v : Fn) : ∑ g ∈ range 2, ip (Vg g * v) (Vg g * v) / sh1 g ≤ ip (W2 * v) v + veps * ip v v := by
    have : 0 ≤ ip (W2 * v + veps • v - lc 2 (fun g => (sh1 g)⁻¹) fun g => Vg g * (Vg g * v)) v := integral_nonneg fun x => by
      --> x : Space
      --> ⊢ 0 x ≤ (W2 * v + veps • v - lc 2 (fun g => (sh1 g)⁻¹) fun g => Vg g * (Vg g * v)).f x * v.f x
      refine (mul_nonneg (sub_nonneg.2 (W2_ge H x)) (sq_nonneg (v x))).trans_eq ?_
      --> ⊢ (W2.f x + veps - ∑ g ∈ range 2, (Vg g).f x ^ 2 / sh1 g) * v.f x ^ 2 = …
      simp only [TF.sub_apply, TF.add_apply, lc_apply, TF.mul_apply, TF.smul_apply, sum_range_succ, sum_range_zero]; /-> ⊢ (W2.f x + veps - (0 + (Vg 0).f x ^ 2 / sh1 0 + (Vg 1).f x ^ 2 / sh1 1)) * v.f x ^ 2 = (W2.f x * v.f x + veps * v.f x - (0 + (sh1 0)⁻¹ * ((Vg 0).f x * ((Vg 0).f x * v.f x)) + (sh1 1)⁻¹ * ((Vg 1).f x * ((Vg 1).f x * v.f x)))) * v.f x -/ ring
    simp only [LinearMap.map_sub₂, LinearMap.map_add₂, LinearMap.map_smul₂, lc_left, ip_mul_comm (Vg _) (Vg _ * v) v, smul_eq_mul, inv_mul_eq_div] at this
    --> this : 0 ≤ (ip (W2 * v)) v + veps * (ip v) v - ∑ x ∈ range 2, (ip (Vg x * v)) (Vg x * v) / sh1 x
    linarith
  have e4 (g) : -(2 * (ip (Vg g * lc nS c ao) e - ip (R ao g) e)) ≤ ip (Vg g * lc nS c aot) (Vg g * lc nS c aot) / sh1 g +
      (ip (R aot g) (R aot g) - 2 * ip (R aot g) (Vg g * lc nS c aot)) / sh1 g + sh1 g * ip (Th * e) (Th * e) := by
    refine le_of_eq_of_le ?_ ((pos_ip.amgm (Vg g * lc nS c aot - R aot g) (Th * e) (sh1_pos g)).trans_eq ?_)
    --> ⊢ -(2 * ((ip (Vg g * lc nS c ao)) e - (ip (R ao g)) e)) = -(2 * (ip (Vg g * lc nS c aot - R aot g)) (Th * e))
    · simp only [LinearMap.map_sub₂, hR, mul_lc, lc_left, ip_aot, ip_aot']
    --> ⊢ (ip (Vg g * lc nS c aot - R aot g)) (Vg g * lc nS c aot - R aot g) / sh1 g + sh1 g * (ip (Th * e)) (Th * e) = …
    · simp only [map_sub, LinearMap.sub_apply, ip_comm (Vg g * _) (R aot g)]; /-> ⊢ (… - (ip (R aot g)) (Vg g * lc nS c aot) - ((ip (R aot g)) (Vg g * lc nS c aot) - (ip (R aot g)) (R aot g))) / sh1 g + sh1 g * (ip (Th * e)) (Th * e) = (ip (Vg g * lc nS c aot)) (Vg g * lc nS c aot) / sh1 g + … + sh1 g * (ip (Th * e)) (Th * e) -/ ring
  have e5 : Tr (lc nS c ao) e = 0 := by rw [lc_left, dot_congr o]; /-> ⊢ ∑ i ∈ range nS, c i * 0 = 0 -/ simp
  have e6 : ip (Vp * lc nS c ao) e = ∑ g ∈ range 2, ip (Vg g * lc nS c ao) e := by rw [Vg_sum, TF.sum_mul, LinearMap.map_sum₂]
  have e7 (v : Fn) : Qf (v + e) = Qf v + 2 * (keta * Tr v e + ip (Vp * v) e - (cmu + keta * (kap + kdl)) * ip v e) + Qf e := by
    have : Vp * (v + e) = Vp * v + Vp * e := by ext; /-> x✝ : Space  ⊢ (Vp * (v + e)).f x✝ = (Vp * v + Vp * e).f x✝ -/ simp [mul_add]
    simp only [Qf, this, Tr_apply, Tk_apply, map_add, LinearMap.add_apply, kin_comm e v, ip_comm e v, ip_mul_comm Vp e v]; /-> ⊢ keta * ((kin v) v + (kin v) e + ((kin v) e + (kin e) e)) + ((ip (Vp * v)) v + (ip (Vp * v)) e + ((ip (Vp * v)) e + (ip (Vp * e)) e)) - cmu * ((ip v) v + (ip v) e + ((ip v) e + (ip e) e)) = keta * (kin v) v + (ip (Vp * v)) v - cmu * (ip v) v + 2 * (keta * ((kin v) e + kap * (ip v) e + kdl * (ip v) e) + (ip (Vp * v)) e - …) + (keta * (kin e) e + (ip (Vp * e)) e - cmu * (ip e) e) -/ ring
  have e8 := e3 (lc nS c aot)
  --> e8 : ∑ g ∈ range 2, (ip (Vg g * lc nS c aot)) (Vg g * lc nS c aot) / sh1 g ≤ (ip (W2 * lc nS c aot)) (lc nS c aot) + veps * (ip (lc nS c aot)) (lc nS c aot)
  rw [e1, e2, e7, e5, e6, Qf, Qf]; simp only [sum_range_succ, sum_range_zero] at e8 ⊢
  --> e8 : 0 + (ip (Vg 0 * lc nS c aot)) (Vg 0 * lc nS c aot) / sh1 0 + (ip (Vg 1 * lc nS c aot)) (Vg 1 * lc nS c aot) / sh1 1 ≤ …
  --> ⊢ (long)
  linarith [e4 0, e4 1, coercive N A P C e o]

theorem quad_sym (n) (M : ℕ → ℕ → ℝ) (x) : quad n (fun i j => (M i j + M j i) / 2) x = quad n M x := by
  simp only [div_eq_inv_mul _ (2 : ℝ)]; rw [quad_mul, quad_add, quad_transpose (A := M)]; ring
theorem matY_eq (m n) : matY m n = ∑ j ∈ range nF, lcz m j * lcz n j := rsum_congr fun j _ => by
  --> ⊢ (if m ≤ j then lcz m j * lcz n j else 0) = lcz m j * lcz n j
  split_ifs with h
  --> h : m ≤ j  ⊢ lcz m j * lcz n j = lcz m j * lcz n j
  · rfl
  --> h : ¬m ≤ j  ⊢ 0 = lcz m j * lcz n j
  · simp [lcz, h]
include A H in
theorem Tk_ge (e : Fn) (o : ∀ p < nS, Tr (ao p) e = 0) : quad nF matY (fun m => ip (ao m) e) ≤ Tk e e := by
  obtain ⟨ξ, hξ⟩ : ∃ ξ : ℕ → ℝ, ∀ j, dot nF (fun m => ip (ao m) e) (lcz · j) = ξ j := ⟨_, fun _ => rfl⟩
  let y (m) := dot nF ξ (lcz m)
  have hy (f : ℕ → ℝ) : dot nF y f = dot nF ξ fun j => dot nF (lcz · j) f := by rw [dot_comm, dot_swap]; /-> ⊢ (dot nF ξ fun j => dot nF f fun x => lcz x j) = dot nF ξ fun j => dot nF (fun x => lcz x j) f -/ exact dot_eq fun _ _ => dot_comm
  have tr {j} (hj : j < nF) (f : ℕ → ℝ) : ∑ m ∈ range (j + 1), lch j m * f m = dot nF (lcz · j) f := by
    simp only [dot, lcz, ite_mul, zero_mul, ← sum_filter]; congr 1; ext; simp; /-> ⊢ a✝ ≤ j → a✝ < nF -/ omega
  have g3 {i j} (hi : i < nF) (hj : j < nF) : green3 i j = dot nF (lcz · j) fun m => dot nF (lcz · i) (green1 m) := by
    simp only [green3, green2, tr hi, tr hj]
  have p := quad_le H.2.1 ξ
  --> p : quad nF (fun i j => if i < j then 0 else if i = j then green3 i j else 2 * green3 i j) ξ ≤ quad nF (fun i j => if i = j then 1 else 0) ξ
  rw [quad_lower (A := green3) fun i hi j hj => by rw [g3 hi hj, g3 hj hi, dot_swap]; unfold green1; /-> i : ℕ;  hi : i < nF;  j : ℕ;  hj : j < nF  ⊢ (dot nF (fun x => lcz x i) fun j_1 => dot nF (fun x => lcz x j) fun x => (green0 x j_1 + green0 j_1 x) / 2) = dot nF (fun x => lcz x i) fun m => dot nF (fun x => lcz x j) fun n => (green0 m n + green0 n m) / 2 -/ simp only [add_comm],
    quad_congr fun i hi j hj => g3 hi hj, ← quad_transpose] at p
  --> p : quad nF (fun i j => dot nF (fun x => lcz x i) fun m => dot nF (fun x => lcz x j) (green1 m)) ξ ≤ …
  have q : quad nF green0 y ≤ dot nF ξ ξ := by
    refine le_of_eq_of_le ?_ (p.trans_eq (by simp only [quad_diagonal, one_mul, sq, dot]))
    --> ⊢ quad nF green0 y = quad nF (fun i j => dot nF (fun x => lcz x i) fun m => dot nF (fun x => lcz x j) (green1 m)) ξ
    rw [← quad_sym, quad_dot, quad_dot, hy]; refine dot_eq fun j _ => ?_
    --> j : ℕ;  x✝ : j < nF
    --> ⊢ (dot nF (fun x => lcz x j) fun i => dot nF y fun j => (green0 i j + green0 j i) / 2) = dot nF ξ fun j_1 => dot nF (fun x => lcz x j) fun m => dot nF (fun x => lcz x j_1) (green1 m)
    simp only [hy]; /-> ⊢ (dot nF (fun x => lcz x j) fun i => dot nF ξ fun j => dot nF (fun x => lcz x j) …) = … -/ exact dot_swap
  let z (m) := lc nS (rtz m) ao
  have r := res_bound' A two_pos nF (fun m => (ao m).t.rapid) e (lc nF y z) (by simp only [z, lc_left, dot_congr o]; simp) y
  --> r : ((2 * dot nF y fun i => ∫ (x : Space), (ao i).f x * e.f x) + 2 * dot nF y fun i => (LG A ⋯ ⋯) (lc nF y z)) ≤ (Tk e) e + ((TG A ⋯) (lc nF y z)) (lc nF y z) + quad nF (fun i k => Gam 0 (ao i).f (ao k).f) y
  have g0 {m n} (hm : m < nF) (hn : n < nF) : matG0 m n = Gam 0 (ao m).f (ao n).f := (Gam_ao A two_pos hm hn).symm
  rw [quad_congr (B := fun m n => Gam 0 (ao m).f (ao n).f + (TG A two_pos (z m) (z n) - 2 * LG A two_pos (ao n).t.rapid (z m))) fun m hm n hn => by
      --> m : ℕ;  hm : m < nF;  n : ℕ;  hn : n < nF
      --> ⊢ green0 m n = Gam 0 (ao m).f (ao n).f + (((TG A ⋯) (z m)) (z n) - 2 * (LG A ⋯ ⋯) (z m))
      rw [green0, g0 hm hn]; congr 1
      --> ⊢ ∑ p ∈ range nS, rtz m p * rtT n p = ((TG A ⋯) (z m)) (z n) - 2 * (LG A ⋯ ⋯) (z m)
      simp only [z]; rw [lc_lc, lc_right, mul_sum, ← sum_sub_distrib]
      --> ⊢ ∑ p ∈ range nS, rtz m p * rtT n p = ∑ x ∈ range nS, (rtz m x * ∑ j ∈ range nS, rtz n j * ((TG A ⋯) (ao x)) (ao j) - 2 * (rtz m x * (LG A ⋯ ⋯) (ao x)))
      exact rsum_congr fun p hp => by
        --> p : ℕ;  hp : p < nS
        --> ⊢ rtz m p * rtT n p = rtz m p * ∑ j ∈ range nS, rtz n j * ((TG A ⋯) (ao p)) (ao j) - 2 * (rtz m p * (LG A ⋯ ⋯) (ao p))
        rw [rtT, dot_congr fun q hq => matT0_eq A hp hq, matS_eq A hn (ltF hp), g0 hn (ltF hp), LG_apply, ip_apply]; /-> ⊢ rtz m p * (∑ i ∈ range nS, rtz n i * ((TG A ⋯) (ao p)) (ao i) - 2 * ((∫ (x : Space), (ao n).f x * (ao p).f x) + kdl * Gam 0 (ao n).f (ao p).f)) = … - 2 * (rtz m p * ((∫ (x : Space), (ao n).f x * (ao p).f x) + kdl * Gam 0 (ao n).f (ao p).f)) -/ ring,
    quad_add, quad_sub, quad_mul, ← lc_quad, quad_transpose (A := fun n m => LG A two_pos (ao n).t.rapid (z m)),
    quad_dot (A := fun n m => LG A two_pos (ao n).t.rapid (z m))] at q
  --> q : quad nF (fun m n => Gam 0 (ao m).f (ao n).f) y + (((TG A ⋯) (lc nF y z)) (lc nF y z) - 2 * dot nF y fun i => dot nF y fun j => (LG A ⋯ ⋯) (z j)) ≤ dot nF ξ ξ
  simp only [← lc_dot'] at q
  --> q : … + (((TG A ⋯) (lc nF y z)) (lc nF y z) - 2 * dot nF y fun i => (LG A ⋯ ⋯) (lc nF y z)) ≤ dot nF ξ ξ
  simp only [← ip_apply] at r
  --> r : ((2 * dot nF y fun i => (ip (ao i)) e) + …) ≤ …
  have d : dot nF y (fun m => ip (ao m) e) = dot nF ξ ξ := by rw [dot_comm, dot_swap]; /-> ⊢ (dot nF ξ fun j => dot nF (fun m => (ip (ao m)) e) fun x => lcz x j) = dot nF ξ ξ -/ simp only [hξ]
  have f : quad nF matY (fun m => ip (ao m) e) = dot nF ξ ξ := by simp only [quad_dot, matY_eq, dot_sum, dot_mul, dot_mul', hξ]; /-> ⊢ ∑ x ∈ range nF, ξ x * ξ x = dot nF ξ ξ -/ rfl
  linarith

include A in
theorem wall_le (u : Fn) (w : ∀ y, u y ≠ 0 → y ∈ region) : ∑ m ∈ range nF, |wpen m| * ip (ao m) u ^ 2 ≤ wleak * ip u u := by
  rw [wleak, sum_mul]; refine rsum_le fun m hm => ?_
  --> m : ℕ;  hm : m < nF
  --> ⊢ |wpen m| * (ip (ao m)) u ^ 2 ≤ |wpen m| * (tone (pq 0 m m) 0 (wdir m) (-(6 * |wdir m|)) * tone (pq 1 m m) 0 0 0 * tone (pq 2 m m) 0 0 0) * (ip u) u
  rw [mul_assoc]; refine mul_le_mul_of_nonneg_left ?_ (abs_nonneg _)
  --> ⊢ (ip (ao m)) u ^ 2 ≤ … * tone (pq 2 m m) 0 0 0 * (ip u) u
  have T (i) (d : ℝ) : Trial fun x => f1 i x * exp (d * x + 3 * |d|) := by
    have p := sha_pos (csh i)
    --> p : 0 < sha (csh i)
    simp only [f1_apply, ln]
    --> ⊢ Trial fun x => cnr i * ((x - shA (csh i)) ^ cll i * rexp (-sha (csh i) * (x - shA (csh i)) ^ 2)) * rexp (d * x + 3 * |d|)
    generalize sha (csh i) = a at *; generalize shA (csh i) = A
    --> a : ℝ;  p : 0 < a;  A : ℝ
    --> ⊢ Trial fun x => cnr i * ((x - A) ^ cll i * rexp (-a * (x - A) ^ 2)) * rexp (d * x + 3 * |d|)
    convert (trial_g1 p (A + d / (2 * a))).tempered_mul (g := fun x => cnr i * (x - A) ^ cll i * exp (d * A + d ^ 2 / (4 * a) + 3 * |d|)) (by fun_prop) using 2 with x
    --> x : ℝ
    --> ⊢ … = cnr i * (x - A) ^ cll i * rexp (d * A + d ^ 2 / (4 * a) + 3 * |d|) * rexp (-a * (x - (A + d / (2 * a))) ^ 2)
    simp only [mul_assoc, ← exp_add]; congr 3; field_simp; /-> ⊢ a * (-(a * (x - A) ^ 2) + (x * d + 3 * |d|)) * 4 * 2 ^ 2 = (d * (a * A * 4 + d) + a * 3 * |d| * 4) * 2 ^ 2 + -(4 * (a * x * 2 - (a * A * 2 + d)) ^ 2) -/ ring
  let d (k : ℕ) := if k = 0 then wdir m else 0
  obtain ⟨v, hv⟩ : ∃ v : Fn, ∀ x, v x = ao m x * exp (wdir m * x 0 + 3 * |wdir m|) :=
    ⟨ten fun k => ⟨_, T (aix k m) (d k)⟩, fun x => by simp [ao, ten_three, d]; /-> x : Space  ⊢ (f1 (aix 0 m)).f (x.ofLp 0) * rexp (wdir m * x.ofLp 0 + 3 * |wdir m|) * (f1 (aix 1 m)).f (x.ofLp 1) * (f1 (aix 2 m)).f (x.ofLp 2) = (f1 (aix 0 m)).f (x.ofLp 0) * (f1 (aix 1 m)).f (x.ofLp 1) * (f1 (aix 2 m)).f (x.ofLp 2) * rexp (wdir m * x.ofLp 0 + 3 * |wdir m|) -/ ring⟩
  have e := ip_ao A hm hm (u := v) (v := v) 1 (fun _ => 0) d (fun k => -(6 * |d k|)) (by norm_num) fun x => by
    --> x : Space
    --> ⊢ v.f x * v.f x = 1 * ((ao m).f x * (ao m).f x * rexp (qe (fun x => 0) d (fun k => -(6 * |d k|)) x))
    rw [hv, mul_mul_mul_comm, ← exp_add, one_mul]; congr 2; simp [qe, d]; /-> ⊢ wdir m * x.ofLp 0 + 3 * |wdir m| + (wdir m * x.ofLp 0 + 3 * |wdir m|) = 6 * |wdir m| + 2 * wdir m * x.ofLp 0 -/ ring
  --> e : (ip v) v = 1 * (tone (pq 0 m m) 0 (d 0) (-(6 * |d 0|)) * tone (pq 1 m m) 0 (d 1) (-(6 * |d 1|)) * tone (pq 2 m m) 0 (d 2) (-(6 * |d 2|)))
  simp only [d, if_true, one_ne_zero, OfNat.ofNat_ne_zero, if_false, abs_zero, mul_zero, neg_zero, one_mul] at e
  --> e : (ip v) v = tone (pq 0 m m) 0 (wdir m) (-(6 * |wdir m|)) * tone (pq 1 m m) 0 0 0 * tone (pq 2 m m) 0 0 0
  have c := cauchy_schwarz (μ := volume) (f := fun x => |v x|) (g := fun x => |u x|) v.t.memLp.abs u.t.memLp.abs
  --> c : (∫ (x : Space), |v.f x| * |u.f x|) ^ 2 ≤ (∫ (x : Space), |v.f x| ^ 2) * ∫ (x : Space), |u.f x| ^ 2
  simp only [sq_abs] at c; simp only [sq (v _), sq (u _)] at c
  --> c : (∫ (x : Space), |v.f x| * |u.f x|) ^ 2 ≤ (∫ (x : Space), v.f x * v.f x) * ∫ (x : Space), u.f x * u.f x
  rw [← e]; refine le_trans ?_ c
  --> ⊢ (ip (ao m)) u ^ 2 ≤ (∫ (x : Space), |v.f x| * |u.f x|) ^ 2
  rw [← sq_abs]; refine pow_le_pow_left₀ (abs_nonneg _) (abs_integral_le_integral_abs.trans ?_) 2
  --> ⊢ ∫ (a : Space), |(ao m).f a * u.f a| ≤ ∫ (x : Space), |v.f x| * |u.f x|
  simp only [← abs_mul]
  --> ⊢ ∫ (a : Space), |(ao m).f a * u.f a| ≤ ∫ (x : Space), |v.f x * u.f x|
  refine integral_mono (ao m * u).t.integrable.abs (v * u).t.integrable.abs fun x => ?_
  --> x : Space  ⊢ |(ao m).f x * u.f x| ≤ |v.f x * u.f x|
  by_cases z : u x = 0
  --> z : u.f x = 0
  · simp [z]
  --> z : ¬u.f x = 0
  have l : |x 0| < 3 := w x z
  simp only [hv, abs_mul, abs_exp]
  --> ⊢ |(ao m).f x| * |u.f x| ≤ |(ao m).f x| * rexp (wdir m * x.ofLp 0 + 3 * |wdir m|) * |u.f x|
  refine mul_le_mul_of_nonneg_right (le_mul_of_one_le_right (abs_nonneg _) (one_le_exp ?_)) (abs_nonneg _)
  --> ⊢ 0 ≤ wdir m * x.ofLp 0 + 3 * |wdir m|
  have := neg_abs_le (wdir m * x 0); rw [abs_mul] at this
  --> this : -(|wdir m| * |x.ofLp 0|) ≤ wdir m * x.ofLp 0
  linarith [mul_le_mul_of_nonneg_left l.le (abs_nonneg (wdir m))]
end PA
end
end

-- Module Rpa
def Rpa.Facts : Prop :=
  (∀ «g» : ℕ, «g» < Numerics.«nG» → (((Numerics.«gblk» «g») < Numerics.«nB») ∧ (∀ «i» : ℕ, «i» < Numerics.«nB» → (if ((Numerics.«gblk» «g») = «i») then (((Numerics.«boff» «i») ≤ «g») ∧ («g» < ((Numerics.«boff» «i») + (Numerics.«bdim» «i»)))) else ((«g» < (Numerics.«boff» … (the rest restates the numerics in Lean)
section
noncomputable section
namespace PA
open QM Finset Real Numerics

section
variable {V W : Type*} [AddCommGroup V] [Module ℝ V] [AddCommGroup W] [Module ℝ W]
def s3 (d : ℕ → ℕ) (f : ℕ → ℕ → ℕ → V) : V := ∑ x ∈ range (d 0), ∑ y ∈ range (d 1), ∑ z ∈ range (d 2), f x y z
theorem s3_congr {d} {f g : ℕ → ℕ → ℕ → V} (h : ∀ x y z, x < d 0 ∧ y < d 1 ∧ z < d 2 → f x y z = g x y z) : s3 d f = s3 d g :=
  rsum_congr fun x a => rsum_congr fun y b => rsum_congr fun z c => h x y z ⟨a, b, c⟩
theorem map_s3 (L : V →ₗ[ℝ] W) (d f) : L (s3 d f) = s3 d fun x y z => L (f x y z) := by simp only [s3, map_sum]
theorem s3_left (B : BF V) (d f v) : B (s3 d f) v = s3 d fun x y z => B (f x y z) v := map_s3 (B.flip v) d f
theorem s3_sum (d n) (f : ℕ → ℕ → ℕ → ℕ → V) : s3 d (fun x y z => ∑ i ∈ range n, f i x y z) = ∑ i ∈ range n, s3 d (f i) := by
  simp only [s3, sum_comm (t := range n)]
theorem s3_sep (d) (X Y Z : ℕ → ℝ) (c : ℕ → ℕ → ℕ → ℝ) : s3 d (fun x y z => c x y z * (X x * Y y * Z z)) =
    ∑ x ∈ range (d 0), X x * ∑ y ∈ range (d 1), Y y * ∑ z ∈ range (d 2), Z z * c x y z := by
  simp only [mul_sum]; /-> ⊢ … = ∑ x ∈ range (d 0), ∑ x_1 ∈ range (d 1), ∑ i ∈ range (d 2), X x * (Y x_1 * (Z i * c x x_1 i)) -/ exact s3_congr fun _ _ _ _ => by ring
theorem Pos.weighted {B : BF V} (h : Pos B) (n : ℕ) {w : ℕ → ℝ} (hw : ∀ i, 0 < w i) (f : ℕ → V) :
    B (∑ i ∈ range n, f i) (∑ i ∈ range n, f i) ≤ (∑ i ∈ range n, w i) * ∑ i ∈ range n, B (f i) (f i) / w i := by
  rw [sum_mul_sum, LinearMap.map_sum₂]; simp only [map_sum]
  --> ⊢ ∑ x ∈ range n, ∑ x_1 ∈ range n, (B (f x)) (f x_1) ≤ ∑ i ∈ range n, ∑ j ∈ range n, w i * ((B (f j)) (f j) / w j)
  rw [sum_symm (F := fun i j => w i * (B (f j) (f j) / w j)) (G := fun i j => (w i * (B (f j) (f j) / w j) + w j * (B (f i) (f i) / w i)) / 2)
    fun _ _ _ _ => by ring]
  --> ⊢ … ≤ ∑ i ∈ range n, ∑ j ∈ range n, (w i * ((B (f j)) (f j) / w j) + w j * ((B (f i)) (f i) / w i)) / 2
  refine rsum_le fun i _ => rsum_le fun j _ => ?_
  --> i : ℕ;  x✝¹ : i < n;  j : ℕ;  x✝ : j < n
  --> ⊢ (B (f i)) (f j) ≤ (w i * ((B (f j)) (f j) / w j) + w j * ((B (f i)) (f i) / w i)) / 2
  have := h.amgm (f i) (-f j) (div_pos (hw i) (hw j))
  --> this : -(2 * (B (f i)) (-f j)) ≤ (B (f i)) (f i) / (w i / w j) + w i / w j * (B (-f j)) (-f j)
  simp only [map_neg, LinearMap.neg_apply, div_div_eq_mul_div] at this
  --> this : -(2 * -(B (f i)) (f j)) ≤ (B (f i)) (f i) * w j / w i + w i / w j * - -(B (f j)) (f j)
  simp only [div_eq_mul_inv _ (w _)] at this ⊢; /-> this : -(2 * -(B (f i)) (f j)) ≤ (B (f i)) (f i) * w j * (w i)⁻¹ + w i * (w j)⁻¹ * - -(B (f j)) (f j)  ⊢ (B (f i)) (f j) ≤ (w i * ((B (f j)) (f j) * (w j)⁻¹) + w j * ((B (f i)) (f i) * (w i)⁻¹)) / 2 -/ linarith
theorem Pos.amgm4 {B : BF V} (h : Pos B) (u v : V) {s : ℝ} (hs : 0 < s) : -B u v ≤ B u u / (4 * s) + s * B v v := by
  have := h.amgm u v (s := 2 * s) (by positivity)
  --> this : -(2 * (B u) v) ≤ (B u) u / (2 * s) + 2 * s * (B v) v
  rw [show B u u / (4 * s) = B u u / (2 * s) / 2 by ring]; /-> ⊢ -(B u) v ≤ (B u) u / (2 * s) / 2 + s * (B v) v -/ linarith
end
theorem s3_apply (d) (f : ℕ → ℕ → ℕ → Fn) (p) : s3 d f p = s3 d fun x y z => f x y z p := by simp only [s3, TF.sum_apply]

def LP (i s x y z : ℕ) : Space := !₂[lpos (pkn i s) 0 (por i s 0 + x), lpos (pkn i s) 1 (por i s 1 + y), lpos (pkn i s) 2 (por i s 2 + z)]
def lg (i s x y z : ℕ) : Fn := sg (lva (pkn i s)) (LP i s x y z)
def lft (i s x y z : ℕ) : Ft →₀ ℝ := dl (.ga (pkn i s) (lva (pkn i s)) (LP i s x y z))
def Fg (g : ℕ) : Fn := ∑ s ∈ range nPt, s3 (pdm (gblk g) s) fun x y z => fco g s x y z • lg (gblk g) s x y z
def fvec (g : ℕ) : Ft →₀ ℝ := ∑ s ∈ range nPt, s3 (pdm (gblk g) s) fun x y z => fco g s x y z • lft (gblk g) s x y z
def lf (χ : ℕ → Fn) (i : ℕ) : Fn := lc (bnl i) (lco i) fun v => χ (bidx i v)
def mf (g : ℕ) : Fn := lc (bloc (gblk g)) (mco g) fun v => ao (bidx (gblk g) v)
def rv (χ : ℕ → Fn) (i s v : ℕ) : Fn := s3 (pdm i s) fun x y z => vco i s v x y z • (lg i s x y z * χ (bidx i v))
def rf (χ : ℕ → Fn) (i s : ℕ) : Fn := ∑ v ∈ range (bloc i), rv χ i s v
def ra (χ : ℕ → Fn) (i s : ℕ) : Fn := lc (bnr i) (rco i s) fun v => χ (bidx i v)
def rr (i : ℕ) : Fn := ∑ s ∈ range nPt, (rf aot i s - ra aot i s)
variable (N : Nuc.Facts) (A : AO.Facts) (P : Pool.Facts) (H : Rpa.Facts)

include H
theorem blk_lt {g} (h : g < nG) : gblk g < nB := (H.1 g h).1
theorem idx_r {i v} (hi : i < nB) (h : v < bnr i) : bidx i v < nF := (H.2.1 i hi).2.2.2.1 v h
theorem idx_l {i v} (hi : i < nB) (h : v < bnl i) : bidx i v < nF := idx_r H hi (h.trans_le (H.2.1 i hi).2.1)
theorem idx_m {i v} (hi : i < nB) (h : v < bloc i) : bidx i v < nF := idx_r H hi (h.trans_le (H.2.1 i hi).2.2.1)
theorem sum_blk (f : ℕ → ℕ → ℝ) : ∑ g ∈ range nG, f (gblk g) g = ∑ i ∈ range nB, ∑ a ∈ range (bdim i), f i (boff i + a) := by
  rw [← sum_fiberwise_of_maps_to (g := gblk) (t := range nB) fun g hg => mem_range.2 (blk_lt H (mem_range.1 hg))]
  --> ⊢ ∑ j ∈ range nB, ∑ i ∈ range nG with gblk i = j, f (gblk i) i = …
  refine rsum_congr fun i hi => ?_
  --> i : ℕ;  hi : i < nB
  --> ⊢ ∑ i ∈ range nG with gblk i = i, f (gblk i) i = ∑ a ∈ range (bdim i), f i (boff i + a)
  have : {g ∈ range nG | gblk g = i} = Ico (boff i) (boff i + bdim i) := by
    ext g; have a := (H.2.1 i hi).1; have b := fun h => (H.1 g h).2 i hi
    --> g : ℕ;  a : boff i + bdim i ≤ nG
    --> b : g < nG → if gblk g = i then boff i ≤ g ∧ g < boff i + bdim i else g < boff i ∨ boff i + bdim i ≤ g
    --> ⊢ g ∈ {g ∈ range nG | gblk g = i} ↔ g ∈ Ico (boff i) (boff i + bdim i)
    simp only [mem_filter, mem_range, mem_Ico]; /-> ⊢ g < nG ∧ gblk g = i ↔ boff i ≤ g ∧ g < boff i + bdim i -/ split_ifs at b <;> omega
  rw [sum_congr rfl (g := f i) fun g hg => by rw [(mem_filter.1 hg).2], this, sum_Ico_eq_sum_range, Nat.add_sub_cancel_left]
theorem part_ok {i s} (hi : i < nB) (hs : s < nPt) : kok (pkn i s) (lva (pkn i s)) = 1 := (H.2.2.1 i hi s hs).1
theorem lva_pos {i s} (hi : i < nB) (hs : s < nPt) : 0 < lva (pkn i s) := (kok_iff.1 (part_ok H hi hs)).1
theorem part_in {i s x y z} (hi : i < nB) (hs : s < nPt) (h : x < pdm i s 0 ∧ y < pdm i s 1 ∧ z < pdm i s 2) :
    por i s 0 + x < kdm (pkn i s) 0 ∧ por i s 1 + y < kdm (pkn i s) 1 ∧ por i s 2 + z < kdm (pkn i s) 2 := by
  have k := (H.2.2.1 i hi s hs).2
  --> k : ∀ k < 3, por i s k + pdm i s k ≤ kdm (pkn i s) k
  have := k 0 (by omega); have := k 1 (by omega); have := k 2 (by omega); /-> this✝¹ : por i s 0 + pdm i s 0 ≤ kdm (pkn i s) 0;  this✝ : por i s 1 + pdm i s 1 ≤ kdm (pkn i s) 1;  this : por i s 2 + pdm i s 2 ≤ kdm (pkn i s) 2 -/ omega
theorem lg_apply {i s} (hi : i < nB) (hs : s < nPt) (x y z) (p : Space) : lg i s x y z p = exp (-lva (pkn i s) *
    ((p 0 - lpos (pkn i s) 0 (por i s 0 + x)) ^ 2 + (p 1 - lpos (pkn i s) 1 (por i s 1 + y)) ^ 2 + (p 2 - lpos (pkn i s) 2 (por i s 2 + z)) ^ 2)) := by
  rw [lg, sg_apply (lva_pos H hi hs), norm_sq3]; /-> ⊢ rexp (-lva (pkn i s) * ((p - LP i s x y z).ofLp 0 ^ 2 + (p - LP i s x y z).ofLp 1 ^ 2 + (p - LP i s x y z).ofLp 2 ^ 2)) = … -/ simp [LP]
theorem KB_ef {g} (hg : g < nG) (p) : KB (dl (.el p)) (fvec g) = Fg g p := by
  simp only [fvec, Fg, map_sum, TF.sum_apply, map_s3, s3_apply, map_smul, TF.smul_apply, smul_eq_mul, lft, KB_dl]
  --> ⊢ (∑ x ∈ range nPt, s3 (pdm (gblk g) x) fun x_1 y z => fco g x x_1 y z * KK (Ft.el p) (Ft.ga (pkn (gblk g) x) (lva (pkn (gblk g) x)) (LP (gblk g) x x_1 y z))) = ∑ x ∈ range nPt, s3 (pdm (gblk g) x) fun x_1 y z => fco g x x_1 y z * (lg (gblk g) x x_1 y z).f p
  exact rsum_congr fun s hs => by simp only [KK_eg (part_ok H (blk_lt H hg) hs), lg, sg_apply (lva_pos H (blk_lt H hg) hs)]
include N P in
theorem matG_eq {g h} (hg : g < nG) (hh : h < nG) : matG g h = KB (fvec g) (fvec h) := by
  suffices k : ∀ g < nG, ∀ h < nG, h ≤ g → halfG g h = KB (fvec g) (fvec h) by
    --> k : ∀ g < nG, ∀ h < nG, h ≤ g → halfG g h = (KB (fvec g)) (fvec h)
    unfold matG; split_ifs with c
    --> c : h ≤ g  ⊢ halfG g h = (KB (fvec g)) (fvec h)
    exacts [k g hg h hh c, (k h hh g hg (by omega)).trans ((pos_KB N P).symm _ _)]
  intro g hg h hh c
  --> hg✝ : g✝ < nG;  hh✝ : h✝ < nG;  c : h ≤ g
  rw [halfG, if_pos c, fvec, LinearMap.map_sum₂]
  --> ⊢ ∑ s ∈ range nPt, ∑ t ∈ range nPt, partG g s h t = ∑ i ∈ range nPt, (KB (s3 (pdm (gblk g) i) fun x y z => fco g i x y z • lft (gblk g) i x y z)) (fvec h)
  refine rsum_congr fun s hs => ?_
  --> s : ℕ;  hs : s < nPt
  --> ⊢ ∑ t ∈ range nPt, partG g s h t = (KB (s3 (pdm (gblk g) s) fun x y z => fco g s x y z • lft (gblk g) s x y z)) (fvec h)
  rw [fvec, map_sum]
  --> ⊢ ∑ t ∈ range nPt, partG g s h t = ∑ x ∈ range nPt, … (s3 (pdm (gblk h) x) fun x_1 y z => fco h x x_1 y z • lft (gblk h) x x_1 y z)
  refine rsum_congr fun t ht => ?_
  --> t : ℕ;  ht : t < nPt
  --> ⊢ partG g s h t = … (s3 (pdm (gblk h) t) fun x y z => fco h t x y z • lft (gblk h) t x y z)
  rw [s3_left]
  --> ⊢ partG g s h t = s3 (pdm (gblk g) s) fun x y z => (KB (fco g s x y z • lft (gblk g) s x y z)) …
  simp only [map_s3, map_smul, LinearMap.smul_apply, smul_eq_mul, lft, KB_dl, KK_gg (part_ok H (blk_lt H hg) hs) (part_ok H (blk_lt H hh) ht), partG]
  split_ifs with e
  swap; /-> e : ¬pkn (gblk g) s = pkn (gblk h) t  ⊢ 0 = s3 (pdm (gblk g) s) fun x y z => fco g s x y z * s3 (pdm (gblk h) t) fun x y z => fco h t x y z * 0 -/ · simp [s3]
  --> e : pkn (gblk g) s = pkn (gblk h) t  ⊢ (long)
  refine s3_congr fun x y z k => ?_
  --> x y z : ℕ;  k : x < pdm (gblk g) s 0 ∧ y < pdm (gblk g) s 1 ∧ z < pdm (gblk g) s 2
  --> ⊢ fco g s x y z * latF h t (por (gblk g) s 0 + x) (por (gblk g) s 1 + y) (por (gblk g) s 2 + z) = fco g s x y z * s3 (pdm (gblk h) t) fun x_1 y_1 z_1 => fco h t x_1 y_1 z_1 * rk (pkn (gblk g) s) (lva (pkn (gblk g) s)) (lva (pkn (gblk h) t)) (‖LP (gblk g) s x y z - LP (gblk h) t x_1 y_1 z_1‖ ^ 2) (‖LP (gblk g) s x y z - CP (bcn (pkn (gblk g) s - 1))‖ ^ 2) (‖LP (gblk h) t x_1 y_1 z_1 - CP (bcn (pkn (gblk g) s - 1))‖ ^ 2)
  have k := part_in H (blk_lt H hg) hs k
  --> k : por (gblk g) s 0 + x < kdm (pkn (gblk g) s) 0 ∧ por (gblk g) s 1 + y < kdm (pkn (gblk g) s) 1 ∧ por (gblk g) s 2 + z < kdm (pkn (gblk g) s) 2
  rw [e] at k
  --> k : por (gblk g) s 0 + x < kdm (pkn (gblk h) t) 0 ∧ por (gblk g) s 1 + y < kdm (pkn (gblk h) t) 1 ∧ por (gblk g) s 2 + z < kdm (pkn (gblk h) t) 2
  simp only [latF, if_pos k, mul_sum, s3]
  refine s3_congr (V := ℝ) fun a b c l => ?_
  --> a b c : ℕ;  l : a < pdm (gblk h) t 0 ∧ b < pdm (gblk h) t 1 ∧ c < pdm (gblk h) t 2
  --> ⊢ fco g s x y z * (fco h t a b c * latG (pkn (gblk h) t) (por (gblk g) s 0 + x) (por (gblk g) s 1 + y) (por (gblk g) s 2 + z) (por (gblk h) t 0 + a) (por (gblk h) t 1 + b) (por (gblk h) t 2 + c)) = fco g s x y z * (fco h t a b c * rk (pkn (gblk g) s) (lva (pkn (gblk g) s)) (lva (pkn (gblk h) t)) (‖LP (gblk g) s x y z - LP (gblk h) t a b c‖ ^ 2) … (‖LP (gblk h) t a b c - CP (bcn (pkn (gblk g) s - 1))‖ ^ 2))
  rw [latG, if_pos ⟨k, part_in H (blk_lt H hh) ht l⟩]
  simp [norm_sq3, LP, e, ldis, CP, pt, mul_left_comm (fco h t a b c)]

include A in
theorem lat_int {i s x y z m n} (hi : i < nB) (hs : s < nPt) (h : x < pdm i s 0 ∧ y < pdm i s 1 ∧ z < pdm i s 2) (hm : m < nF) (hn : n < nF)
    {w : ℕ} {χ} (hw : w = 0 ∧ χ = ao ∨ w = 1 ∧ χ = aot) : ip (χ m) (lg i s x y z * χ n) =
      latT w (pkn i s) (pq 0 m n) (por i s 0 + x) * latT w (pkn i s) (pq 1 m n) (por i s 1 + y) * latT w (pkn i s) (pq 2 m n) (por i s 2 + z) := by
  let q (k : ℕ) := lpos (pkn i s) k (por i s k + if k = 0 then x else if k = 1 then y else z)
  have lp := lva_pos H hi hs
  --> lp : 0 < lva (pkn i s)
  rw [ip_ao A hm hn 1 (fun k => lva (pkn i s) - w * wgt k) (fun k => lva (pkn i s) * q k) (fun k => lva (pkn i s) * q k ^ 2)]
  --> ⊢ 1 * (tone (pq 0 m n) (lva (pkn i s) - ↑w * wgt 0) (lva (pkn i s) * q 0) (lva (pkn i s) * q 0 ^ 2) * tone (pq 1 m n) (lva (pkn i s) - ↑w * wgt 1) (lva (pkn i s) * q 1) (lva (pkn i s) * q 1 ^ 2) * tone (pq 2 m n) (lva (pkn i s) - ↑w * wgt 2) (lva (pkn i s) * q 2) (lva (pkn i s) * q 2 ^ 2)) = …
  · simp [latT, pq_ax A hm hn, part_in H hi hs h, q]
  --> ⊢ ∀ (k : ℕ), -0.2 < lva (pkn i s) - ↑w * wgt k
  · intro k; /-> k : ℕ -/ rcases hw with ⟨rfl, -⟩ | ⟨rfl, -⟩ <;> push_cast <;> linarith [wgt_lt k]
  --> ⊢ ∀ (x_1 : Space), (χ m).f x_1 * (lg i s x y z * χ n).f x_1 = 1 * ((ao m).f x_1 * (ao n).f x_1 * rexp (qe (fun k => lva (pkn i s) - ↑w * wgt k) (fun k => lva (pkn i s) * q k) (fun k => lva (pkn i s) * q k ^ 2) x_1))
  · intro p
    --> p : Space
    --> ⊢ (χ m).f p * (lg i s x y z * χ n).f p = 1 * ((ao m).f p * (ao n).f p * rexp (qe … (fun k => lva (pkn i s) * q k) (fun k => lva (pkn i s) * q k ^ 2) p))
    have e (m) : χ m p = ao m p * exp (w * wq p / 2) := by rcases hw with ⟨rfl, rfl⟩ | ⟨rfl, rfl⟩ <;> simp [aot_apply]
    trans ao m p * ao n p * (lg i s x y z p * exp (w * wq p / 2) * exp (w * wq p / 2))
    --> ⊢ … = (ao m).f p * (ao n).f p * ((lg i s x y z).f p * rexp (↑w * wq p / 2) * rexp (↑w * wq p / 2))
    · rw [TF.mul_apply, e, e]; /-> ⊢ (ao m).f p * rexp (↑w * wq p / 2) * ((lg i s x y z).f p * ((ao n).f p * rexp (↑w * wq p / 2))) = … -/ ring
    --> ⊢ (ao m).f p * (ao n).f p * ((lg i s x y z).f p * rexp (↑w * wq p / 2) * rexp (↑w * wq p / 2)) = …
    rw [lg_apply H hi hs, ← exp_add, ← exp_add, one_mul]; congr 2; simp [qe, q, wq]; ring
include A in
theorem rovl_eq {i s m} (hi : i < nB) (hs : s < nPt) (hm : m < nF) {w : ℕ} {χ} (hw : w = 0 ∧ χ = ao ∨ w = 1 ∧ χ = aot) :
    rovl w i s m = ip (χ m) (rf χ i s) := by
  rw [rf, map_sum]; simp only [rovl]
  --> ⊢ ∑ x ∈ range (bloc i), ∑ x_1 ∈ range (pdm i s 0), latT w (pkn i s) (pq 0 m (bidx i x)) (por i s 0 + x_1) * ∑ y ∈ range (pdm i s 1), latT w (pkn i s) (pq 1 m (bidx i x)) (por i s 1 + y) * ∑ z ∈ range (pdm i s 2), latT w (pkn i s) (pq 2 m (bidx i x)) (por i s 2 + z) * vco i s x x_1 y z = ∑ x ∈ range (bloc i), (ip (χ m)) (rv χ i s x)
  refine rsum_congr fun v hv => ?_
  --> v : ℕ;  hv : v < bloc i
  --> ⊢ ∑ x ∈ range (pdm i s 0), latT w (pkn i s) (pq 0 m (bidx i v)) (por i s 0 + x) * ∑ y ∈ range (pdm i s 1), latT w (pkn i s) (pq 1 m (bidx i v)) (por i s 1 + y) * ∑ z ∈ range (pdm i s 2), latT w (pkn i s) (pq 2 m (bidx i v)) (por i s 2 + z) * vco i s v x y z = (ip (χ m)) (rv χ i s v)
  rw [← s3_sep, rv, map_s3]
  --> ⊢ (s3 (pdm i s) fun x y z => vco i s v x y z * (… * … * …)) = s3 (pdm i s) fun x y z => (ip (χ m)) (vco i s v x y z • (lg i s x y z * χ (bidx i v)))
  exact s3_congr fun x y z h => by rw [map_smul, lat_int A H hi hs h hm (idx_m H hi hv) hw]; /-> x y z : ℕ;  h : x < pdm i s 0 ∧ y < pdm i s 1 ∧ z < pdm i s 2  ⊢ … = vco i s v x y z • (latT w (pkn i s) (pq 0 m (bidx i v)) (por i s 0 + x) * latT w (pkn i s) (pq 1 m (bidx i v)) (por i s 1 + y) * latT w (pkn i s) (pq 2 m (bidx i v)) (por i s 2 + z)) -/ rfl
include A in
theorem matFl_eq {m g} (hm : m < nF) (hg : g < nG) : matFl m g = ip (ao m) (Fg g * lf ao (gblk g)) := by
  simp only [Fg, s3, TF.sum_mul, TF.smul_mul, map_sum, map_smul, smul_eq_mul, matFl]
  --> ⊢ ∑ s ∈ range nPt, ∑ x ∈ range (pdm (gblk g) s 0), ∑ y ∈ range (pdm (gblk g) s 1), ∑ z ∈ range (pdm (gblk g) s 2), fco g s x y z * lovl (gblk g) s m x y z = ∑ x ∈ range nPt, ∑ x_1 ∈ range (pdm (gblk g) x 0), ∑ x_2 ∈ range (pdm (gblk g) x 1), ∑ x_3 ∈ range (pdm (gblk g) x 2), fco g x x_1 x_2 x_3 * (ip (ao m)) (lg (gblk g) x x_1 x_2 x_3 * lf ao (gblk g))
  refine rsum_congr fun s hs => s3_congr fun x y z h => ?_
  --> s : ℕ;  hs : s < nPt;  x y z : ℕ
  --> h : x < pdm (gblk g) s 0 ∧ y < pdm (gblk g) s 1 ∧ z < pdm (gblk g) s 2
  --> ⊢ fco g s x y z * lovl (gblk g) s m x y z = fco g s x y z * (ip (ao m)) (lg (gblk g) s x y z * lf ao (gblk g))
  simp only [lovl, if_pos h, lf, lc, TF.mul_sum, TF.mul_smul, map_sum, map_smul, smul_eq_mul]; congr 1
  --> ⊢ ∑ v ∈ range (bnl (gblk g)), lco (gblk g) v * (latT 0 (pkn (gblk g) s) (lpq (gblk g) m v 0) (por (gblk g) s 0 + x) * latT 0 (pkn (gblk g) s) (lpq (gblk g) m v 1) (por (gblk g) s 1 + y) * latT 0 (pkn (gblk g) s) (lpq (gblk g) m v 2) (por (gblk g) s 2 + z)) = ∑ x_1 ∈ range (bnl (gblk g)), lco (gblk g) x_1 * (ip (ao m)) (lg (gblk g) s x y z * ao (bidx (gblk g) x_1))
  exact dot_congr fun v hv => (lat_int A H (blk_lt H hg) hs h hm (idx_l H (blk_lt H hg) hv) (.inl ⟨rfl, rfl⟩)).symm
include A in
theorem rpair_eq {i s v u} (hi : i < nB) (hs : s < nPt) (hv : v < bloc i) (hu : u < bloc i) : rpair i s v u = ip (rv aot i s v) (rv aot i s u) := by
  unfold rpair; extract_lets n d0 d1 d2 X Y Z
  --> n d0 d1 d2 : ℕ;  X Y Z : ℕ → ℕ → ℕ → ℝ
  --> ⊢ ∑ x ∈ range d0, ∑ y ∈ range d1, ∑ z ∈ range d2, vco i s v x y z * ∑ a ∈ range d0, X 0 x a * Z a y z = (ip (rv aot i s v)) (rv aot i s u)
  rw [rv, s3_left]
  --> ⊢ … = s3 (pdm i s) fun x y z => (ip (vco i s v x y z • (lg i s x y z * aot (bidx i v)))) (rv aot i s u)
  refine s3_congr fun x y z h => ?_
  --> x y z : ℕ;  h : x < pdm i s 0 ∧ y < pdm i s 1 ∧ z < pdm i s 2
  --> ⊢ vco i s v x y z * ∑ a ∈ range d0, X 0 x a * Z a y z = (ip (vco i s v x y z • (lg i s x y z * aot (bidx i v)))) (rv aot i s u)
  rw [map_smul, LinearMap.smul_apply, smul_eq_mul]; congr 1
  --> ⊢ ∑ a ∈ range d0, X 0 x a * Z a y z = (ip (lg i s x y z * aot (bidx i v))) (rv aot i s u)
  refine (s3_sep (pdm i s) (X 0 x) (X 1 y) (X 2 z) (vco i s u)).symm.trans ?_
  --> ⊢ (s3 (pdm i s) fun x_1 y_1 z_1 => vco i s u x_1 y_1 z_1 * (X 0 x x_1 * X 1 y y_1 * X 2 z z_1)) = …
  rw [rv, map_s3]
  --> ⊢ … = s3 (pdm i s) fun x_1 y_1 z_1 => … (vco i s u x_1 y_1 z_1 • (lg i s x_1 y_1 z_1 * aot (bidx i u)))
  refine s3_congr fun a b c k => ?_
  --> a b c : ℕ;  k : a < pdm i s 0 ∧ b < pdm i s 1 ∧ c < pdm i s 2
  --> ⊢ vco i s u a b c * (X 0 x a * X 1 y b * X 2 z c) = … (vco i s u a b c • (lg i s a b c * aot (bidx i u)))
  rw [map_smul, smul_eq_mul]; congr 1
  --> ⊢ X 0 x a * X 1 y b * X 2 z c = (ip (lg i s x y z * aot (bidx i v))) (lg i s a b c * aot (bidx i u))
  let q (k : ℕ) := 2 * lv0 n k + lvh n * ((por i s k + (if k = 0 then x else if k = 1 then y else z) +
    (por i s k + if k = 0 then a else if k = 1 then b else c) : ℕ) : ℝ)
  have lp : 0 < lva n := lva_pos H hi hs
  have h' := part_in H hi hs h; have k' := part_in H hi hs k
  --> h' : por i s 0 + x < kdm (pkn i s) 0 ∧ por i s 1 + y < kdm (pkn i s) 1 ∧ por i s 2 + z < kdm (pkn i s) 2
  --> k' : por i s 0 + a < kdm (pkn i s) 0 ∧ por i s 1 + b < kdm (pkn i s) 1 ∧ por i s 2 + c < kdm (pkn i s) 2
  rw [ip_ao A (idx_m H hi hv) (idx_m H hi hu) (latK n x a * latK n y b * latK n z c) (fun k => 2 * lva n - wgt k) (fun k => lva n * q k)
    (fun k => lva n * q k ^ 2 / 2) fun k => by linarith [wgt_lt k]]
  --> ⊢ X 0 x a * X 1 y b * X 2 z c = latK n x a * latK n y b * latK n z c * (tone (pq 0 (bidx i v) (bidx i u)) (2 * lva n - wgt 0) (lva n * q 0) (lva n * q 0 ^ 2 / 2) * tone (pq 1 (bidx i v) (bidx i u)) (2 * lva n - wgt 1) (lva n * q 1) (lva n * q 1 ^ 2 / 2) * tone (pq 2 (bidx i v) (bidx i u)) (2 * lva n - wgt 2) (lva n * q 2) (lva n * q 2 ^ 2 / 2))
  · simp only [X, h, k, and_self, if_true, latH, pq_ax A (idx_m H hi hv) (idx_m H hi hu), q, one_ne_zero, if_false, OfNat.ofNat_ne_zero, OfNat.ofNat_ne_one, n]
    rw [if_pos (by omega), if_pos (by omega), if_pos (by omega)]; ring
  --> ⊢ ∀ (x_1 : Space), (lg i s x y z * aot (bidx i v)).f x_1 * (lg i s a b c * aot (bidx i u)).f x_1 = latK n x a * latK n y b * latK n z c * ((ao (bidx i v)).f x_1 * (ao (bidx i u)).f x_1 * rexp (qe (fun k => 2 * lva n - wgt k) (fun k => lva n * q k) (fun k => lva n * q k ^ 2 / 2) x_1))
  · intro p
    --> p : Space
    --> ⊢ (lg i s x y z * aot (bidx i v)).f p * (lg i s a b c * aot (bidx i u)).f p = … * ((ao (bidx i v)).f p * (ao (bidx i u)).f p * rexp (qe (fun k => 2 * lva n - wgt k) (fun k => lva n * q k) (fun k => lva n * q k ^ 2 / 2) p))
    trans ao (bidx i v) p * ao (bidx i u) p * (lg i s x y z p * lg i s a b c p * exp (wq p / 2) * exp (wq p / 2))
    --> ⊢ … = … * ((lg i s x y z).f p * (lg i s a b c).f p * rexp (wq p / 2) * rexp (wq p / 2))
    · simp only [TF.mul_apply, aot_apply]; /-> ⊢ (lg i s x y z).f p * ((ao (bidx i v)).f p * rexp (wq p / 2)) * ((lg i s a b c).f p * ((ao (bidx i u)).f p * rexp (wq p / 2))) = … -/ ring
    --> ⊢ … * ((lg i s x y z).f p * (lg i s a b c).f p * rexp (wq p / 2) * rexp (wq p / 2)) = latK n x a * latK n y b * latK n z c * ((ao (bidx i v)).f p * (ao (bidx i u)).f p * …)
    rw [mul_left_comm (latK _ _ _ * _ * _)]; simp only [lg_apply H hi hs, latK, ← exp_add]; congr 2; simp [qe, q, wq, lpos, n]; ring
include A in
theorem rnorm_eq {i s} (hi : i < nB) (hs : s < nPt) : rnorm i s = ip (rf aot i s - ra aot i s) (rf aot i s - ra aot i s) := by
  trans ip (rf aot i s) (rf aot i s) - 2 * ip (ra aot i s) (rf aot i s) + ip (ra aot i s) (ra aot i s)
  swap; /-> ⊢ (ip (rf aot i s)) (rf aot i s) - 2 * (ip (ra aot i s)) (rf aot i s) + (ip (ra aot i s)) (ra aot i s) = … -/ · simp only [map_sub, LinearMap.sub_apply, ip_comm (rf aot i s)]; /-> ⊢ … = (ip (rf aot i s)) (rf aot i s) - (ip (ra aot i s)) (rf aot i s) - ((ip (ra aot i s)) (rf aot i s) - (ip (ra aot i s)) (ra aot i s)) -/ ring
  --> ⊢ rnorm i s = (ip (rf aot i s)) (rf aot i s) - 2 * (ip (ra aot i s)) (rf aot i s) + (ip (ra aot i s)) (ra aot i s)
  rw [rnorm]; congr 1; congr 1
  --> ⊢ ∑ v ∈ range (bloc i), rrow i s v = (ip (rf aot i s)) (rf aot i s)
  · rw [rf, LinearMap.map_sum₂]; simp only [map_sum]
    --> ⊢ ∑ v ∈ range (bloc i), rrow i s v = ∑ x ∈ range (bloc i), ∑ x_1 ∈ range (bloc i), (ip (rv aot i s x)) (rv aot i s x_1)
    rw [sum_tri _ _ fun _ _ => ip_comm _ _]
    --> ⊢ ∑ v ∈ range (bloc i), rrow i s v = ∑ i_1 ∈ range (bloc i), ((ip (rv aot i s i_1)) (rv aot i s i_1) + 2 * ∑ j ∈ range i_1, (ip (rv aot i s i_1)) (rv aot i s j))
    refine rsum_congr fun v hv => ?_
    --> v : ℕ;  hv : v < bloc i
    --> ⊢ rrow i s v = (ip (rv aot i s v)) (rv aot i s v) + 2 * ∑ j ∈ range v, (ip (rv aot i s v)) (rv aot i s j)
    rw [rrow, if_pos hv, rpair_eq A H hi hs hv hv, rsum_congr fun u hu => rpair_eq A H hi hs hv (hu.trans hv)]
  --> ⊢ 2 * ∑ v ∈ range (bnr i), rco i s v * rovl 1 i s (bidx i v) = 2 * (ip (ra aot i s)) (rf aot i s)
  · rw [ra, lc_left]; congr 1; /-> ⊢ … = ∑ i_1 ∈ range (bnr i), rco i s i_1 * (ip (aot (bidx i i_1))) (rf aot i s) -/ exact dot_congr fun v hv => rovl_eq A H hi hs (idx_r H hi hv) (.inr ⟨rfl, rfl⟩)
  --> ⊢ ∑ v ∈ range (bnr i), rco i s v * ∑ u ∈ range (bnr i), rco i s u * matW (bidx i v) (bidx i u) = (ip (ra aot i s)) (ra aot i s)
  · rw [ra, lc_lc]; /-> ⊢ … = ∑ i_1 ∈ range (bnr i), rco i s i_1 * ∑ j ∈ range (bnr i), rco i s j * (ip (aot (bidx i i_1))) (aot (bidx i j)) -/ exact dot_congr fun v hv => dot_congr fun u hu => matW_eq A (idx_r H hi hv) (idx_r H hi hu)

omit H in
def PhiC (γ : BF Fn) : ℝ := ∑ g ∈ range nG, (γ (Fg g * mf g) (lf ao (gblk g)) - γ (Fg g * lf ao (gblk g)) (mf g))
omit H in
def PhiQ (γ : BF Fn) : ℝ := ∑ i ∈ range nG, ∑ j ∈ range nG,
  ((matZ i j + matU i j - matP i j - matN i j) * ip (mf i) (mf j) * γ (lf ao (gblk i)) (lf ao (gblk j)) -
    (matZ i j + matU i j + matP i j + matN i j) * ip (lf ao (gblk i)) (lf ao (gblk j)) * γ (mf i) (mf j) +
    (matZ i j + matU i j - matZ j i - matU j i - 2 * (matP i j - matN i j)) * ip (lf ao (gblk i)) (mf j) * γ (mf i) (lf ao (gblk j)))
omit H in
def PhiR (γ : BF Fn) : ℝ := 1 / (4 * sh4) * ∑ i ∈ range nB, ∑ j ∈ range nB, ip (rr i) (rr j) * γ (lf ao i) (lf ao j)
omit H in
theorem sh3_pos : 0 < sh3 := by unfold sh3; /-> ⊢ 0 < 1e-4 + |gpar 0| -/ positivity
omit H in
theorem sh4_pos : 0 < sh4 := by unfold sh4; positivity
include A in
theorem ovLL_eq {i j} (hi : i < nB) (hj : j < nB) : ovLL i j = ip (lf ao i) (lf ao j) := by
  rw [lf, lf, lc_lc]; /-> ⊢ ovLL i j = ∑ i_1 ∈ range (bnl i), lco i i_1 * ∑ j_1 ∈ range (bnl j), lco j j_1 * (ip (ao (bidx i i_1))) (ao (bidx j j_1)) -/ exact dot_congr fun v hv => dot_congr fun u hu => matS_eq A (idx_l H hi hv) (idx_l H hj hu)
include A in
theorem PhiR_le {γ : BF Fn} (h : Pos ((2 : ℝ) • ip - γ)) : PhiR γ ≤ Eres := by
  obtain ⟨-, l0, p⟩ := H.2.2.2.2.2.1
  --> l0 : 0 ≤ lmax;  p : psd nB fun i j => (if i = j then lmax else 0) - ovLL i j
  have a := h.trace (pos_ip.gram nB rr) (lf ao)
  --> a : 0 ≤ ∑ i ∈ range nB, ∑ j ∈ range nB, (ip (rr i)) (rr j) * ((2 • ip - γ) (lf ao i)) (lf ao j)
  have b := pos_ip.trace p rr
  --> b : 0 ≤ ∑ i ∈ range nB, ∑ j ∈ range nB, ((if i = j then lmax else 0) - ovLL i j) * (ip (rr i)) (rr j)
  have c : ∑ i ∈ range nB, ip (rr i) (rr i) ≤ ∑ i ∈ range nB, (∑ s ∈ range nPt, pwt i s) * ∑ s ∈ range nPt, rnorm i s / pwt i s :=
    rsum_le fun i hi => (pos_ip.weighted nPt (w := pwt i) (fun s => by unfold pwt; positivity) _).trans_eq
      (by congr 1; /-> i : ℕ;  hi : i < nB  ⊢ ∑ i_1 ∈ range nPt, (ip (rf aot i i_1 - ra aot i i_1)) (rf aot i i_1 - ra aot i i_1) / pwt i i_1 = ∑ s ∈ range nPt, rnorm i s / pwt i s -/ exact rsum_congr fun s hs => by rw [rnorm_eq A H hi hs])
  have d : ∑ i ∈ range nB, ∑ j ∈ range nB, ip (rr i) (rr j) * γ (lf ao i) (lf ao j) ≤ 2 * lmax * ∑ i ∈ range nB, ip (rr i) (rr i) := by
    rw [← sub_nonneg]; refine (add_nonneg a (mul_nonneg zero_le_two b)).trans_eq ?_
    --> ⊢ ∑ i ∈ range nB, ∑ j ∈ range nB, (ip (rr i)) (rr j) * ((2 • ip - γ) (lf ao i)) (lf ao j) + 2 * ∑ i ∈ range nB, ∑ j ∈ range nB, ((if i = j then lmax else 0) - ovLL i j) * (ip (rr i)) (rr j) = … - ∑ i ∈ range nB, ∑ j ∈ range nB, (ip (rr i)) (rr j) * (γ (lf ao i)) (lf ao j)
    simp only [mul_sum, ← sum_add_distrib, ← sum_sub_distrib]
    --> ⊢ ∑ x ∈ range nB, ∑ x_1 ∈ range nB, ((ip (rr x)) (rr x_1) * ((2 • ip - γ) (lf ao x)) (lf ao x_1) + 2 * (((if x = x_1 then lmax else 0) - ovLL x x_1) * (ip (rr x)) (rr x_1))) = ∑ x ∈ range nB, (2 * lmax * (ip (rr x)) (rr x) - ∑ j ∈ range nB, (ip (rr x)) (rr j) * (γ (lf ao x)) (lf ao j))
    refine rsum_congr fun i hi => ?_
    --> i : ℕ;  hi : i < nB
    --> ⊢ ∑ x ∈ range nB, ((ip (rr i)) (rr x) * ((2 • ip - γ) (lf ao i)) (lf ao x) + 2 * (((if i = x then lmax else 0) - ovLL i x) * (ip (rr i)) (rr x))) = 2 * lmax * (ip (rr i)) (rr i) - ∑ j ∈ range nB, (ip (rr i)) (rr j) * (γ (lf ao i)) (lf ao j)
    rw [eq_sub_iff_add_eq, ← sum_add_distrib, rsum_congr (g := fun j => if i = j then 2 * lmax * ip (rr i) (rr j) else 0)]
    --> ⊢ (∑ i_1 ∈ range nB, if i = i_1 then 2 * lmax * (ip (rr i)) (rr i_1) else 0) = 2 * lmax * (ip (rr i)) (rr i)
    · simp [hi]
    --> ⊢ ∀ i_1 < nB, (ip (rr i)) (rr i_1) * ((2 • ip - γ) (lf ao i)) (lf ao i_1) + 2 * (((if i = i_1 then lmax else 0) - ovLL i i_1) * (ip (rr i)) (rr i_1)) + (ip (rr i)) (rr i_1) * (γ (lf ao i)) (lf ao i_1) = if i = i_1 then 2 * lmax * (ip (rr i)) (rr i_1) else 0
    intro j hj
    --> j : ℕ;  hj : j < nB
    --> ⊢ (ip (rr i)) (rr j) * ((2 • ip - γ) (lf ao i)) (lf ao j) + 2 * (((if i = j then lmax else 0) - ovLL i j) * (ip (rr i)) (rr j)) + (ip (rr i)) (rr j) * (γ (lf ao i)) (lf ao j) = if i = j then 2 * lmax * (ip (rr i)) (rr j) else 0
    simp only [ovLL_eq A H hi hj, LinearMap.sub_apply, LinearMap.smul_apply, smul_eq_mul]; /-> ⊢ (ip (rr i)) (rr j) * (2 * (ip (lf ao i)) (lf ao j) - (γ (lf ao i)) (lf ao j)) + 2 * (((if i = j then lmax else 0) - (ip (lf ao i)) (lf ao j)) * (ip (rr i)) (rr j)) + … = … -/ split_ifs <;> ring
  have := sh4_pos
  --> this : 0 < sh4
  refine (mul_le_mul_of_nonneg_left (d.trans (mul_le_mul_of_nonneg_left c (by positivity))) (by positivity)).trans_eq ?_
  --> ⊢ 1 / (4 * sh4) * (2 * lmax * ∑ i ∈ range nB, (∑ s ∈ range nPt, pwt i s) * ∑ s ∈ range nPt, rnorm i s / pwt i s) = Eres
  rw [Eres]; /-> ⊢ … = 2 * lmax / (4 * sh4) * ∑ i ∈ range nB, (∑ s ∈ range nPt, pwt i s) * ∑ s ∈ range nPt, rnorm i s / pwt i s -/ ring

include N P in
theorem rpa_many {ψ} (h : St ψ) {D : Config 46 → ℝ} (hI : Integrable fun x => D x * ψ x ^ 2)
    (hD : ∀ᵐ x : Config 46, KB (∑ i, dl (.el (x i)) - rvec) (∑ i, dl (.el (x i)) - rvec) ≤ D x) :
    PhiC (gam (Fock.embed 23 ψ)) + PhiQ (gam (Fock.embed 23 ψ)) ≤ (∫ x, D x * ψ x ^ 2) / 2 := by
  have a := h.onsager (pos_KB N P) (fun x => dl (.el x)) rvec nG (fun g => if g < nG then fvec g else 0) (fun g => if g < nG then Fg g else 0)
    (fun g => lf ao (gblk g)) mf (fun g x => by split_ifs with c; exacts [KB_ef H c x, by simp]) hI hD
  have b := current_bound (Fock.embed 23 ψ) (n := nG) (fun g => lf ao (gblk g)) mf (P := matP) (M := matN) (Z := matZ) (T := matU) (G := matG)
    (fun i _ j _ => by
      --> i : ℕ;  x✝¹ : i < nG;  j : ℕ;  x✝ : j < nG
      --> ⊢ matP i j = matP j i ∧ matN i j = matN j i ∧ (lf ao (gblk j) = lf ao (gblk i) ∨ matP i j = 0 ∧ matN i j = 0)
      by_cases e : gblk i = gblk j
      --> e : gblk i = gblk j
      · simp [matP, matN, e, add_comm]
      --> e : ¬gblk i = gblk j
      · simp [matP, matN, e, Ne.symm e]) H.2.2.2.1 H.2.2.2.2.1
  rw [rsum_congr (g := fun g => gam (Fock.embed 23 ψ) (Fg g * mf g) (lf ao (gblk g)) - gam (Fock.embed 23 ψ) (Fg g * lf ao (gblk g)) (mf g))
    fun g hg => by rw [if_pos hg]] at a
  have e (X : ℕ → ℕ → ℝ) : ∑ i ∈ range nG, ∑ j ∈ range nG, KB (if i < nG then fvec i else 0) (if j < nG then fvec j else 0) * X i j =
      ∑ i ∈ range nG, ∑ j ∈ range nG, matG i j * X i j :=
    rsum_congr fun i hi => rsum_congr fun j hj => by rw [if_pos hi, if_pos hj, matG_eq N P H hi hj]
  rw [e] at a
  unfold PhiC PhiQ; linarith

theorem dot_lfull {i} (hi : i < nB) (u : Fn) : dot nF (fun m => ip (ao m) u) (lfull i) = ip (lf ao i) u := by
  rw [lf, lc_left]; /-> ⊢ dot nF (fun m => (ip (ao m)) u) (lfull i) = ∑ i_1 ∈ range (bnl i), lco i i_1 * (ip (ao (bidx i i_1))) u -/ exact dot_scatter (fun v hv => idx_l H hi hv) _
theorem dot_lsum (c : ℕ → ℝ) (u : Fn) : dot nF (fun m => ip (ao m) u) (fun m => ∑ i ∈ range nB, c i * lfull i m) = ∑ i ∈ range nB, c i * ip (lf ao i) u := by
  rw [dot_sum]; /-> ⊢ (∑ k ∈ range nB, dot nF (fun m => (ip (ao m)) u) fun x => c k * lfull k x) = … -/ exact rsum_congr fun i hi => by rw [dot_mul, dot_lfull H hi]
theorem dot_msum (c : ℕ → ℝ) (u : Fn) : dot nF (fun m => ip (ao m) u) (fun m => ∑ i ∈ range nB,
    if bpos i m < bloc i then ∑ a ∈ range (bdim i), c (boff i + a) * mco (boff i + a) (bpos i m) else 0) = ∑ g ∈ range nG, c g * ip (mf g) u := by
  simp only [mf, lc_left]
  --> ⊢ … = ∑ x ∈ range nG, c x * ∑ i ∈ range (bloc (gblk x)), mco x i * (ip (ao (bidx (gblk x) i))) u
  rw [dot_sum, sum_blk H fun i g => c g * ∑ v ∈ range (bloc i), mco g v * ip (ao (bidx i v)) u]
  --> ⊢ (∑ k ∈ range nB, dot nF (fun m => (ip (ao m)) u) fun x => if bpos k x < bloc k then ∑ a ∈ range (bdim k), c (boff k + a) * mco (boff k + a) (bpos k x) else 0) = ∑ i ∈ range nB, ∑ a ∈ range (bdim i), c (boff i + a) * ∑ v ∈ range (bloc i), mco (boff i + a) v * (ip (ao (bidx i v))) u
  refine rsum_congr fun i hi => ?_
  --> i : ℕ;  hi : i < nB
  --> ⊢ (dot nF (fun m => (ip (ao m)) u) fun x => if bpos i x < bloc i then ∑ a ∈ range (bdim i), c (boff i + a) * mco (boff i + a) (bpos i x) else 0) = …
  obtain ⟨-, -, -, -, h1, h2⟩ := H.2.1 i hi
  --> h1 : ∀ v < bloc i, bpos i (bidx i v) = v;  h2 : ∀ m < nF, bloc i ≤ bpos i m ∨ bidx i (bpos i m) = m
  rw [dot_eq (g := fun m => ∑ v ∈ range (bloc i), if bidx i v = m then ∑ a ∈ range (bdim i), c (boff i + a) * mco (boff i + a) v else 0),
    dot_scatter fun v hv => idx_m H hi hv]
  --> ⊢ ∑ j ∈ range (bloc i), (∑ a ∈ range (bdim i), c (boff i + a) * mco (boff i + a) j) * (ip (ao (bidx i j))) u = …
  · simp only [sum_mul, mul_sum, mul_assoc]; /-> ⊢ ∑ x ∈ range (bloc i), ∑ x_1 ∈ range (bdim i), c (boff i + x_1) * (mco (boff i + x_1) x * (ip (ao (bidx i x))) u) = ∑ x ∈ range (bdim i), ∑ i_1 ∈ range (bloc i), c (boff i + x) * (mco (boff i + x) i_1 * (ip (ao (bidx i i_1))) u) -/ exact sum_comm
  --> ⊢ ∀ i_1 < nF, (if bpos i i_1 < bloc i then ∑ a ∈ range (bdim i), c (boff i + a) * mco (boff i + a) (bpos i i_1) else 0) = ∑ v ∈ range (bloc i), if bidx i v = i_1 then ∑ a ∈ range (bdim i), c (boff i + a) * mco (boff i + a) v else 0
  intro m hm
  --> m : ℕ;  hm : m < nF
  --> ⊢ (if bpos i m < bloc i then ∑ a ∈ range (bdim i), c (boff i + a) * mco (boff i + a) (bpos i m) else 0) = ∑ v ∈ range (bloc i), if bidx i v = m then … else 0
  rw [rsum_congr (n := bloc i) (g := fun v => if bpos i m = v then ∑ a ∈ range (bdim i), c (boff i + a) * mco (boff i + a) v else 0)]
  --> ⊢ … = ∑ i_1 ∈ range (bloc i), if bpos i m = i_1 then ∑ a ∈ range (bdim i), c (boff i + a) * mco (boff i + a) i_1 else 0
  · simp
  --> ⊢ ∀ i_1 < bloc i, (if bidx i i_1 = m then ∑ a ∈ range (bdim i), c (boff i + a) * mco (boff i + a) i_1 else 0) = if bpos i m = i_1 then ∑ a ∈ range (bdim i), c (boff i + a) * mco (boff i + a) i_1 else 0
  intro v hv; have := h1 v hv; have := h2 m hm
  --> v : ℕ;  hv : v < bloc i;  this✝ : bpos i (bidx i v) = v
  --> this : bloc i ≤ bpos i m ∨ bidx i (bpos i m) = m
  --> ⊢ (if bidx i v = m then ∑ a ∈ range (bdim i), c (boff i + a) * mco (boff i + a) v else 0) = if bpos i m = v then ∑ a ∈ range (bdim i), c (boff i + a) * mco (boff i + a) v else 0
  exact if_congr (by grind) rfl rfl

include N A P in
theorem rpa_crude (x : ℕ → ℝ) (e : Fn) : ∑ g ∈ range nG, ip (Fg g * lf ao (gblk g)) e * x g ≤
    kmax / (4 * sh3) * quad nG (fun g h => matG g h * owLL (gblk g) (gblk h)) x + sh3 * ip (Th * e) (Th * e) := by
  have a := pos_ip.amgm4 (lc nG x fun g => Fg g * lf aot (gblk g)) (-(Th * e)) sh3_pos
  --> a : -(ip (lc nG x fun g => Fg g * lf aot (gblk g))) (-(Th * e)) ≤ (ip (lc nG x fun g => Fg g * lf aot (gblk g))) (lc nG x fun g => Fg g * lf aot (gblk g)) / (4 * sh3) + sh3 * (ip (-(Th * e))) (-(Th * e))
  simp only [map_neg, LinearMap.neg_apply, neg_neg] at a
  --> a : … (Th * e) ≤ … + sh3 * (ip (Th * e)) (Th * e)
  refine le_trans (le_of_eq ?_) (a.trans (add_le_add ?_ le_rfl))
  --> ⊢ ∑ g ∈ range nG, (ip (Fg g * lf ao (gblk g))) e * x g = (ip (lc nG x fun g => Fg g * lf aot (gblk g))) (Th * e)
  · rw [lc_left]; refine rsum_congr fun g _ => ?_
    --> g : ℕ;  x✝ : g < nG
    --> ⊢ (ip (Fg g * lf ao (gblk g))) e * x g = x g * (ip (Fg g * lf aot (gblk g))) (Th * e)
    simp only [lf, lc, TF.mul_sum, TF.mul_smul, LinearMap.map_sum₂, LinearMap.map_smul₂, ip_aot', mul_comm]
  --> ⊢ (ip (lc nG x fun g => Fg g * lf aot (gblk g))) (lc nG x fun g => Fg g * lf aot (gblk g)) / (4 * sh3) ≤ …
  rw [div_mul_eq_mul_div]; refine div_le_div_of_nonneg_right ?_ (by have := sh3_pos; /-> this : 0 < sh3  ⊢ 0 ≤ 4 * sh3 -/ positivity)
  --> ⊢ … ≤ kmax * …
  have q := quad_integral (n := nG) (μ := volume) (M := fun p g h => KB (fvec g) (fvec h) * (lf aot (gblk g) p * lf aot (gblk h) p))
    (fun _ _ _ _ => by fun_prop) x
  --> q : Integrable (fun t => quad nG (fun g h => (KB (fvec g)) (fvec h) * ((lf aot (gblk g)).f t * (lf aot (gblk h)).f t)) x) volume ∧ quad nG (fun i j => ∫ (t : Space), (KB (fvec i)) (fvec j) * ((lf aot (gblk i)).f t * (lf aot (gblk j)).f t)) x = ∫ (t : Space), quad nG (fun g h => (KB (fvec g)) (fvec h) * ((lf aot (gblk g)).f t * (lf aot (gblk h)).f t)) x
  rw [quad_congr (B := fun g h => ∫ p, KB (fvec g) (fvec h) * (lf aot (gblk g) p * lf aot (gblk h) p)), q.2, ← integral_const_mul, ip_apply]
  --> ⊢ ∫ (x_1 : Space), ….f x_1 * ….f x_1 ≤ ∫ (a : Space), kmax * quad nG (fun g h => (KB (fvec g)) (fvec h) * ((lf aot (gblk g)).f a * (lf aot (gblk h)).f a)) x
  · refine integral_mono (by fun_prop) (q.1.const_mul _) fun p => ?_
    --> p : Space
    --> ⊢ … p * … p ≤ kmax * quad nG (fun g h => (KB (fvec g)) (fvec h) * ((lf aot (gblk g)).f p * (lf aot (gblk h)).f p)) x
    have := KB_point N P p (lc nG (fun g => x g * lf aot (gblk g) p) fvec)
    --> this : (KB (dl (Ft.el p))) (lc nG (fun g => x g * (lf aot (gblk g)).f p) fvec) ^ 2 ≤ kmax * (KB (lc nG (fun g => x g * (lf aot (gblk g)).f p) fvec)) (lc nG (fun g => x g * (lf aot (gblk g)).f p) fvec)
    rw [lc_quad, lc_right, dot_congr fun g hg => KB_ef H hg p, sq] at this
    --> this : (∑ i ∈ range nG, x i * (lf aot (gblk i)).f p * (Fg i).f p) * ∑ i ∈ range nG, x i * (lf aot (gblk i)).f p * (Fg i).f p ≤ kmax * quad nG (fun i j => (KB (fvec i)) (fvec j)) fun g => x g * (lf aot (gblk g)).f p
    simp only [lc_apply, TF.mul_apply]
    --> ⊢ (∑ x_1 ∈ range nG, x x_1 * ((Fg x_1).f p * (lf aot (gblk x_1)).f p)) * ∑ x_1 ∈ range nG, x x_1 * ((Fg x_1).f p * (lf aot (gblk x_1)).f p) ≤ …
    refine le_trans (le_of_eq ?_) (this.trans_eq ?_)
    --> ⊢ … = (∑ i ∈ range nG, x i * (lf aot (gblk i)).f p * (Fg i).f p) * ∑ i ∈ range nG, x i * (lf aot (gblk i)).f p * (Fg i).f p
    · congr 1 <;> exact rsum_congr fun _ _ => by ring
    --> ⊢ (kmax * quad nG (fun i j => (KB (fvec i)) (fvec j)) fun g => x g * (lf aot (gblk g)).f p) = …
    congr 1; /-> ⊢ (quad nG (fun i j => (KB (fvec i)) (fvec j)) …) = … -/ exact rsum_congr fun _ _ => rsum_congr fun _ _ => by ring
  --> ⊢ ∀ i < nG, ∀ j < nG, matG i j * owLL (gblk i) (gblk j) = ∫ (p : Space), (KB (fvec i)) (fvec j) * ((lf aot (gblk i)).f p * (lf aot (gblk j)).f p)
  intro g hg h hh
  --> g : ℕ;  hg : g < nG;  h : ℕ;  hh : h < nG
  --> ⊢ matG g h * owLL (gblk g) (gblk h) = ∫ (p : Space), (KB (fvec g)) (fvec h) * ((lf aot (gblk g)).f p * (lf aot (gblk h)).f p)
  rw [integral_const_mul, matG_eq N P H hg hh, ← ip_apply, lf, lf, lc_lc]; congr 1
  --> ⊢ owLL (gblk g) (gblk h) = ∑ i ∈ range (bnl (gblk g)), lco (gblk g) i * ∑ j ∈ range (bnl (gblk h)), lco (gblk h) j * (ip (aot (bidx (gblk g) i))) (aot (bidx (gblk h) j))
  exact dot_congr fun v hv => dot_congr fun u hu => matW_eq A (idx_l H (blk_lt H hg) hv) (idx_l H (blk_lt H hh) hu)

include N A P in
theorem rpa_one (c : ℕ → ℝ) (u e : Fn) (hu : u = lc nS c ao + e) :
    quad nF rpaM (fun m => ip (ao m) u) + dot nS c (fun p => dot nF (fun m => ip (ao m) u) (rpaA p)) ≤
      PhiC (out u) + PhiQ (out u) + PhiR (out u) + (sh3 + sh4) * ip (Th * e) (Th * e) := by
  have sm {g m} (hg : g < nG) (hm : m < nF) : ovSM g m = ip (ao m) (mf g) := by
    rw [mf, lc_right]; /-> ⊢ ovSM g m = ∑ i ∈ range (bloc (gblk g)), mco g i * (ip (ao m)) (ao (bidx (gblk g) i)) -/ exact dot_congr fun v hv => matS_eq A hm (idx_m H (blk_lt H hg) hv)
  have mm {g h} (hg : g < nG) (hh : h < nG) : ovMM g h = ip (mf g) (mf h) := by
    rw [mf, lc_left]; /-> ⊢ ovMM g h = ∑ i ∈ range (bloc (gblk g)), mco g i * (ip (ao (bidx (gblk g) i))) (mf h) -/ exact dot_congr fun v hv => sm hh (idx_m H (blk_lt H hg) hv)
  have lm {i h} (hi : i < nB) (hh : h < nG) : ovLM i h = ip (lf ao i) (mf h) := by
    rw [lf, lc_left]; /-> ⊢ ovLM i h = ∑ i_1 ∈ range (bnl i), lco i i_1 * (ip (ao (bidx i i_1))) (mf h) -/ exact dot_congr fun v hv => sm hh (idx_l H hi hv)
  have e1 : quad nF rpaM (fun m => ip (ao m) u) = ∑ i ∈ range nB, (∑ s ∈ range nPt, ip (ra ao i s) u) * ip (lf ao i) u +
      (PhiQ (out u) - kmax / (4 * sh3) * quad nG (fun g h => matG g h * owLL (gblk g) (gblk h)) fun g => ip (mf g) u) := by
    have r1 (m) : dot nF (fun m => ip (ao m) u) (rpaM m) = ∑ i ∈ range nB, rowL m i * ip (lf ao i) u + ∑ g ∈ range nG, rowM m g * ip (mf g) u := by
      unfold rpaM; /-> ⊢ (dot nF (fun m => (ip (ao m)) u) fun n => ∑ i ∈ range nB, rowL m i * lfull i n + ∑ i ∈ range nB, if bpos i n < bloc i then ∑ a ∈ range (bdim i), rowM m (boff i + a) * mco (boff i + a) (bpos i n) else 0) = … -/ rw [dot_add, dot_lsum H, dot_msum H (rowM m)]
    have r2 (g) : dot nF (fun m => ip (ao m) u) (rowM · g) = ∑ h ∈ range nG, ((matZ g h + matU g h - matZ h g - matU h g - 2 * (matP g h - matN g h)) *
        ovLM (gblk g) h * ip (lf ao (gblk h)) u - cofB g h * ip (mf h) u) := by
      unfold rowM; rw [dot_sub, dot_lsum H, dot_msum H (cofB g), sum_sub_distrib, sum_blk H fun j h =>
        (matZ g h + matU g h - matZ h g - matU h g - 2 * (matP g h - matN g h)) * ovLM (gblk g) h * ip (lf ao j) u]
      --> ⊢ ∑ i ∈ range nB, cofC g i * (ip (lf ao i)) u - ∑ g_1 ∈ range nG, cofB g g_1 * (ip (mf g_1)) u = ∑ i ∈ range nB, ∑ a ∈ range (bdim i), (matZ g (boff i + a) + matU g (boff i + a) - matZ (boff i + a) g - matU (boff i + a) g - 2 * (matP g (boff i + a) - matN g (boff i + a))) * ovLM (gblk g) (boff i + a) * (ip (lf ao i)) u - ∑ x ∈ range nG, cofB g x * (ip (mf x)) u
      simp only [cofC, sum_mul]
    have r3 : ∑ i ∈ range nB, dot nF (fun m => ip (ao m) u) (rowL · i) * ip (lf ao i) u = ∑ i ∈ range nB, (∑ s ∈ range nPt, ip (ra ao i s) u) * ip (lf ao i) u +
        ∑ g ∈ range nG, ∑ h ∈ range nG, (matZ g h + matU g h - matP g h - matN g h) * ovMM g h * ip (lf ao (gblk h)) u * ip (lf ao (gblk g)) u := by
      rw [sum_blk H fun i g => ∑ h ∈ range nG, (matZ g h + matU g h - matP g h - matN g h) * ovMM g h * ip (lf ao (gblk h)) u * ip (lf ao i) u, ← sum_add_distrib]
      --> ⊢ … = ∑ x ∈ range nB, ((∑ s ∈ range nPt, (ip (ra ao x s)) u) * (ip (lf ao x)) u + ∑ a ∈ range (bdim x), ∑ h ∈ range nG, (matZ (boff x + a) h + matU (boff x + a) h - matP (boff x + a) h - matN (boff x + a) h) * ovMM (boff x + a) h * (ip (lf ao (gblk h))) u * (ip (lf ao x)) u)
      refine rsum_congr fun i hi => ?_
      --> i : ℕ;  hi : i < nB
      --> ⊢ … = (∑ s ∈ range nPt, (ip (ra ao i s)) u) * (ip (lf ao i)) u + ∑ a ∈ range (bdim i), ∑ h ∈ range nG, (matZ (boff i + a) h + matU (boff i + a) h - matP (boff i + a) h - matN (boff i + a) h) * ovMM (boff i + a) h * (ip (lf ao (gblk h))) u * (ip (lf ao i)) u
      unfold rowL; rw [dot_add, dot_lsum H, dot_sum, add_mul]; congr 1
      --> ⊢ (∑ k ∈ range nPt, dot nF (fun m => (ip (ao m)) u) fun x => ∑ v ∈ range (bnr i), if bidx i v = x then rco i k v else 0) * (ip (lf ao i)) u = …
      · congr 1; /-> ⊢ … = ∑ s ∈ range nPt, (ip (ra ao i s)) u -/ exact rsum_congr fun s _ => by rw [ra, lc_left]; /-> s : ℕ;  x✝ : s < nPt  ⊢ (dot nF (fun m => (ip (ao m)) u) fun x => ∑ v ∈ range (bnr i), if bidx i v = x then rco i s v else 0) = ∑ i_1 ∈ range (bnr i), rco i s i_1 * (ip (ao (bidx i i_1))) u -/ exact dot_scatter (fun v hv => idx_r H hi hv) _
      --> ⊢ (∑ i_1 ∈ range nB, cofA i i_1 * (ip (lf ao i_1)) u) * (ip (lf ao i)) u = …
      rw [rsum_congr (n := bdim i) fun a _ => sum_blk H fun j h => (matZ (boff i + a) h + matU (boff i + a) h - matP (boff i + a) h - matN (boff i + a) h) *
        ovMM (boff i + a) h * ip (lf ao j) u * ip (lf ao i) u, sum_comm]
      --> ⊢ … = ∑ y ∈ range nB, ∑ x ∈ range (bdim i), ∑ a ∈ range (bdim y), (matZ (boff i + x) (boff y + a) + matU (boff i + x) (boff y + a) - matP (boff i + x) (boff y + a) - matN (boff i + x) (boff y + a)) * ovMM (boff i + x) (boff y + a) * (ip (lf ao y)) u * (ip (lf ao i)) u
      simp only [cofA, sum_mul]
    simp only [quad_dot (n := nF), r1, dot_add, dot_sum, dot_mul', r2, r3, add_assoc]; congr 1
    --> ⊢ ∑ g ∈ range nG, ∑ h ∈ range nG, (matZ g h + matU g h - matP g h - matN g h) * ovMM g h * (ip (lf ao (gblk h))) u * (ip (lf ao (gblk g))) u + ∑ x ∈ range nG, (∑ h ∈ range nG, ((matZ x h + matU x h - matZ h x - matU h x - 2 * (matP x h - matN x h)) * ovLM (gblk x) h * (ip (lf ao (gblk h))) u - cofB x h * (ip (mf h)) u)) * (ip (mf x)) u = PhiQ (out u) - …
    simp only [PhiQ, quad, mul_sum, sum_mul, ← sum_add_distrib, ← sum_sub_distrib]
    refine rsum_congr fun g hg => rsum_congr fun h hh => ?_
    --> g : ℕ;  hg : g < nG;  h : ℕ;  hh : h < nG  ⊢ (long)
    simp only [cofB, mm hg hh, lm (blk_lt H hg) hh, ovLL_eq A H (blk_lt H hg) (blk_lt H hh), out_apply]; ring
  have e2 : dot nS c (fun p => dot nF (fun m => ip (ao m) u) (rpaA p)) =
      ∑ i ∈ range nB, (∑ s ∈ range nPt, ip (rf ao i s - ra ao i s) (lc nS c ao)) * ip (lf ao i) u -
      ∑ g ∈ range nG, ip (Fg g * lf ao (gblk g)) (lc nS c ao) * ip (mf g) u := by
    have r1 (m) : dot nF (fun m => ip (ao m) u) (rpaA m) = ∑ i ∈ range nB, rowR m i * ip (lf ao i) u - ∑ g ∈ range nG, matFl m g * ip (mf g) u := by
      unfold rpaA; /-> ⊢ (dot nF (fun m => (ip (ao m)) u) fun n => ∑ i ∈ range nB, rowR m i * lfull i n - ∑ i ∈ range nB, if bpos i n < bloc i then ∑ a ∈ range (bdim i), matFl m (boff i + a) * mco (boff i + a) (bpos i n) else 0) = … -/ rw [dot_sub, dot_lsum H, dot_msum H (matFl m)]
    simp only [r1, dot_sub, dot_sum, dot_mul', ip_comm _ (lc nS c ao), lc_dot]; congr 1
    --> ⊢ ∑ x ∈ range nB, (dot nS c fun i => rowR i x) * (ip (lf ao x)) u = ∑ x ∈ range nB, (∑ x_1 ∈ range nPt, dot nS c fun i => (ip (ao i)) (rf ao x x_1 - ra ao x x_1)) * (ip (lf ao x)) u
    · refine rsum_congr fun i hi => ?_
      --> i : ℕ;  hi : i < nB
      --> ⊢ (dot nS c fun i_1 => rowR i_1 i) * (ip (lf ao i)) u = (∑ x ∈ range nPt, dot nS c fun i_1 => (ip (ao i_1)) (rf ao i x - ra ao i x)) * (ip (lf ao i)) u
      unfold rowR; rw [dot_sum]; congr 1
      --> ⊢ (∑ k ∈ range nPt, dot nS c fun x => rovl 0 i k x - ∑ v ∈ range (bnr i), rco i k v * matS x (bidx i v)) = ∑ x ∈ range nPt, …
      refine rsum_congr fun s hs => dot_eq fun m hm => ?_
      --> s : ℕ;  hs : s < nPt;  m : ℕ;  hm : m < nS
      --> ⊢ rovl 0 i s m - ∑ v ∈ range (bnr i), rco i s v * matS m (bidx i v) = (ip (ao m)) (rf ao i s - ra ao i s)
      rw [map_sub, rovl_eq A H hi hs (ltF hm) (.inl ⟨rfl, rfl⟩), ra, lc_right, dot_congr fun v hv => matS_eq A (ltF hm) (idx_r H hi hv)]
    --> ⊢ ∑ x ∈ range nG, (dot nS c fun i => matFl i x) * (ip (mf x)) u = ∑ x ∈ range nG, (dot nS c fun i => (ip (ao i)) (Fg x * lf ao (gblk x))) * (ip (mf x)) u
    · exact rsum_congr fun g hg => by rw [dot_eq fun m hm => matFl_eq A H (ltF hm) hg]
  have e3 : ∑ g ∈ range nG, ip (Fg g * mf g) u * ip (lf ao (gblk g)) u = ∑ i ∈ range nB, (∑ s ∈ range nPt, ip (rf ao i s) u) * ip (lf ao i) u := by
    simp only [Fg, mf]
    --> ⊢ ∑ g ∈ range nG, (ip ((∑ s ∈ range nPt, s3 (pdm (gblk g) s) fun x y z => fco g s x y z • lg (gblk g) s x y z) * lc (bloc (gblk g)) (mco g) fun v => ao (bidx (gblk g) v))) u * (ip (lf ao (gblk g))) u = …
    rw [sum_blk H fun i g => ip ((∑ s ∈ range nPt, s3 (pdm i s) fun x y z => fco g s x y z • lg i s x y z) * lc (bloc i) (mco g) fun v => ao (bidx i v)) u * ip (lf ao i) u]
    --> ⊢ ∑ i ∈ range nB, ∑ a ∈ range (bdim i), (ip ((∑ s ∈ range nPt, s3 (pdm i s) fun x y z => fco (boff i + a) s x y z • lg i s x y z) * lc (bloc i) (mco (boff i + a)) fun v => ao (bidx i v))) u * (ip (lf ao i)) u = …
    refine rsum_congr fun i hi => ?_
    --> i : ℕ;  hi : i < nB
    --> ⊢ ∑ a ∈ range (bdim i), (ip ((∑ s ∈ range nPt, s3 (pdm i s) fun x y z => fco (boff i + a) s x y z • lg i s x y z) * lc (bloc i) (mco (boff i + a)) fun v => ao (bidx i v))) u * (ip (lf ao i)) u = (∑ s ∈ range nPt, (ip (rf ao i s)) u) * (ip (lf ao i)) u
    rw [← sum_mul, ← LinearMap.map_sum₂, ← LinearMap.map_sum₂]; congr 3
    --> ⊢ (∑ i_1 ∈ range (bdim i), (∑ s ∈ range nPt, s3 (pdm i s) fun x y z => fco (boff i + i_1) s x y z • lg i s x y z) * lc (bloc i) (mco (boff i + i_1)) fun v => ao (bidx i v)) = ∑ i_1 ∈ range nPt, rf ao i i_1
    simp only [TF.sum_mul]; rw [sum_comm]
    --> ⊢ (∑ y ∈ range nPt, ∑ x ∈ range (bdim i), (s3 (pdm i y) fun x_1 y_1 z => fco (boff i + x) y x_1 y_1 z • lg i y x_1 y_1 z) * lc (bloc i) (mco (boff i + x)) fun v => ao (bidx i v)) = ∑ i_1 ∈ range nPt, rf ao i i_1
    refine rsum_congr fun s _ => ?_
    --> s : ℕ;  x✝ : s < nPt
    --> ⊢ (∑ x ∈ range (bdim i), (s3 (pdm i s) fun x_1 y z => fco (boff i + x) s x_1 y z • lg i s x_1 y z) * …) = rf ao i s
    simp only [lc, TF.mul_sum]; rw [sum_comm]
    --> ⊢ ∑ y ∈ range (bloc i), ∑ x ∈ range (bdim i), … * mco (boff i + x) y • ao (bidx i y) = rf ao i s
    refine rsum_congr fun v _ => ?_
    --> v : ℕ;  x✝ : v < bloc i  ⊢ ∑ x ∈ range (bdim i), … * mco (boff i + x) v • ao (bidx i v) = rv ao i s v
    trans ∑ a ∈ range (bdim i), s3 (pdm i s) fun x y z => (fco (boff i + a) s x y z * mco (boff i + a) v) • (lg i s x y z * ao (bidx i v))
    --> ⊢ … = ∑ a ∈ range (bdim i), s3 (pdm i s) fun x y z => (fco (boff i + a) s x y z * mco (boff i + a) v) • (lg i s x y z * ao (bidx i v))
    · simp only [s3, TF.sum_mul]; simp only [TF.smul_mul]; /-> ⊢ ∑ x ∈ range (bdim i), ∑ x_1 ∈ range (pdm i s 0), ∑ x_2 ∈ range (pdm i s 1), ∑ x_3 ∈ range (pdm i s 2), fco (boff i + x) s x_1 x_2 x_3 • (lg i s x_1 x_2 x_3 * mco (boff i + x) v • ao (bidx i v)) = ∑ a ∈ range (bdim i), ∑ x ∈ range (pdm i s 0), ∑ x_1 ∈ range (pdm i s 1), ∑ x_2 ∈ range (pdm i s 2), (fco (boff i + a) s x x_1 x_2 * mco (boff i + a) v) • (lg i s x x_1 x_2 * ao (bidx i v)) -/ simp only [TF.mul_smul, smul_smul]
    --> ⊢ (∑ a ∈ range (bdim i), s3 (pdm i s) fun x y z => (fco (boff i + a) s x y z * mco (boff i + a) v) • (lg i s x y z * ao (bidx i v))) = rv ao i s v
    rw [← s3_sum]
    --> ⊢ (s3 (pdm i s) fun x y z => ∑ i_1 ∈ range (bdim i), (fco (boff i + i_1) s x y z * mco (boff i + i_1) v) • (lg i s x y z * ao (bidx i v))) = rv ao i s v
    exact s3_congr fun x y z h => by rw [vco, if_pos h, sum_smul]
  have e4 (i) : ∑ s ∈ range nPt, ip (rf ao i s) u = ∑ s ∈ range nPt, ip (ra ao i s) u +
      ∑ s ∈ range nPt, ip (rf ao i s - ra ao i s) (lc nS c ao) + ip (rr i) (Th * e) := by
    rw [rr, LinearMap.map_sum₂, ← sum_add_distrib, ← sum_add_distrib]
    --> ⊢ ∑ s ∈ range nPt, (ip (rf ao i s)) u = ∑ x ∈ range nPt, ((ip (ra ao i x)) u + (ip (rf ao i x - ra ao i x)) (lc nS c ao) + (ip (rf aot i x - ra aot i x)) (Th * e))
    refine rsum_congr fun s _ => ?_
    --> s : ℕ;  x✝ : s < nPt
    --> ⊢ (ip (rf ao i s)) u = (ip (ra ao i s)) u + (ip (rf ao i s - ra ao i s)) (lc nS c ao) + (ip (rf aot i s - ra aot i s)) (Th * e)
    have a : ip (rf aot i s) (Th * e) = ip (rf ao i s) e := by simp only [rf, rv, s3, LinearMap.map_sum₂, LinearMap.map_smul₂, ip_aot']
    have b : ip (ra aot i s) (Th * e) = ip (ra ao i s) e := by simp only [ra, lc_left, ip_aot]
    simp only [LinearMap.map_sub₂, a, b, hu, map_add]; /-> ⊢ (ip (rf ao i s)) (lc nS c ao) + (ip (rf ao i s)) e = (ip (ra ao i s)) (lc nS c ao) + (ip (ra ao i s)) e + ((ip (rf ao i s)) (lc nS c ao) - (ip (ra ao i s)) (lc nS c ao)) + ((ip (rf ao i s)) e - (ip (ra ao i s)) e) -/ ring
  have e5 := pos_ip.amgm4 (lc nB (fun i => ip (lf ao i) u) rr) (Th * e) sh4_pos
  --> e5 : -(ip (lc nB (fun i => (ip (lf ao i)) u) rr)) (Th * e) ≤ (ip (lc nB (fun i => (ip (lf ao i)) u) rr)) (lc nB (fun i => (ip (lf ao i)) u) rr) / (4 * sh4) + sh4 * (ip (Th * e)) (Th * e)
  have e6 : ip (lc nB (fun i => ip (lf ao i) u) rr) (lc nB (fun i => ip (lf ao i) u) rr) / (4 * sh4) = PhiR (out u) := by
    rw [lc_quad, PhiR, one_div_mul_eq_div]; congr 1
    --> ⊢ (quad nB (fun i j => (ip (rr i)) (rr j)) fun i => (ip (lf ao i)) u) = ∑ i ∈ range nB, ∑ j ∈ range nB, (ip (rr i)) (rr j) * ((out u) (lf ao i)) (lf ao j)
    exact rsum_congr fun _ _ => rsum_congr fun _ _ => by rw [out_apply]; /-> x✝³ : ℕ;  x✝² : x✝³ < nB;  x✝¹ : ℕ;  x✝ : x✝¹ < nB  ⊢ (fun i => (ip (lf ao i)) u) x✝³ * (fun i j => (ip (rr i)) (rr j)) x✝³ x✝¹ * (fun i => (ip (lf ao i)) u) x✝¹ = (ip (rr x✝³)) (rr x✝¹) * ((ip (lf ao x✝³)) u * (ip (lf ao x✝¹)) u) -/ ring
  have e7 := rpa_crude N A P H (fun g => ip (mf g) u) e
  --> e7 : ∑ g ∈ range nG, (ip (Fg g * lf ao (gblk g))) e * (ip (mf g)) u ≤ (kmax / (4 * sh3) * quad nG (fun g h => matG g h * owLL (gblk g) (gblk h)) fun g => (ip (mf g)) u) + sh3 * (ip (Th * e)) (Th * e)
  have e8 (g) : ip (Fg g * lf ao (gblk g)) u = ip (Fg g * lf ao (gblk g)) (lc nS c ao) + ip (Fg g * lf ao (gblk g)) e := by rw [hu, map_add]
  rw [e6, lc_left, rsum_congr fun i _ => mul_comm _ _] at e5
  --> e5 : -∑ i ∈ range nB, (ip (rr i)) (Th * e) * (ip (lf ao i)) u ≤ PhiR (out u) + sh4 * (ip (Th * e)) (Th * e)
  rw [e1, e2]; simp only [PhiC, out_apply, sum_sub_distrib, e3, e4, e8, add_mul, sum_add_distrib]
  linarith
end PA
end
end

-- Module Baz
def Baz.Facts : Prop :=
  (((Numerics.«jex» Numerics.«nJ») ≤ (Numerics.«kba» / (2 : ℝ))) ∧ (∀ «j» : ℕ, «j» < Numerics.«nJ» → (((Numerics.«jtt» «j») ≤ (Numerics.«jtt» («j» + (1 : ℕ)))) ∧ ((((((Numerics.«jtt» «j») ^ (2 : ℕ)) + ((Numerics.«jtt» «j») * (Numerics.«jtt» («j» + (1 : ℕ))))) + … (the rest restates the numerics in Lean)
section
noncomputable section
namespace PA
open QM Finset Real Numerics

def wgem (r : ℝ) : ℝ := rad (nJ + 1) jco jex r
def minv (r : ℝ) : ℝ := rad nGm gmc (fun t => gme t - 1.5) r
theorem jensen_band {a b c : ℝ} (h : a ≤ b) (k : (a ^ 2 + a * b + b ^ 2) / 3 ≤ c) (r : ℝ) :
    2 / √π * (b - a) * exp (-c * r ^ 2) ≤ softCoulomb b r - softCoulomb a r := by
  have D (t) := (Kernel.hasDerivAt_soft t r).fun_sub (((((hasDerivAt_id' t).const_mul (1 + c * r ^ 2)).fun_sub
    ((hasDerivAt_pow 3 t).const_mul (r ^ 2 / 3)))).const_mul (2 / √π * exp (-c * r ^ 2)))
  --> D : ∀ (t : ℝ), HasDerivAt (fun i => softCoulomb i r - 2 / √π * rexp (-c * r ^ 2) * ((1 + c * r ^ 2) * i - r ^ 2 / 3 * i ^ 3)) (2 / √π * rexp (-t ^ 2 * r ^ 2) - 2 / √π * rexp (-c * r ^ 2) * ((1 + c * r ^ 2) * 1 - r ^ 2 / 3 * (↑3 * t ^ (3 - 1)))) t
  have p : 0 ≤ 2 / √π * exp (-c * r ^ 2) := by positivity
  have m := monotone_of_hasDerivAt_nonneg D (fun t => by
    --> t : ℝ
    --> ⊢ 0 t ≤ (fun x => 2 / √π * rexp (-x ^ 2 * r ^ 2) - 2 / √π * rexp (-c * r ^ 2) * ((1 + c * r ^ 2) * 1 - r ^ 2 / 3 * (↑3 * x ^ (3 - 1)))) t
    have := mul_le_mul_of_nonneg_left (add_one_le_exp ((c - t ^ 2) * r ^ 2)) p
    --> this : 2 / √π * rexp (-c * r ^ 2) * ((c - t ^ 2) * r ^ 2 + 1) ≤ 2 / √π * rexp (-c * r ^ 2) * rexp ((c - t ^ 2) * r ^ 2)
    rw [mul_assoc _ _ (exp _), ← exp_add, show -c * r ^ 2 + (c - t ^ 2) * r ^ 2 = -t ^ 2 * r ^ 2 by ring] at this
    --> this : 2 / √π * rexp (-c * r ^ 2) * ((c - t ^ 2) * r ^ 2 + 1) ≤ 2 / √π * rexp (-t ^ 2 * r ^ 2)
    simp only [Pi.zero_apply, Nat.cast_ofNat, Nat.reduceSub]; linarith) h
  --> m : (fun i => softCoulomb i r - 2 / √π * rexp (-c * r ^ 2) * ((1 + c * r ^ 2) * i - r ^ 2 / 3 * i ^ 3)) a ≤ (fun i => softCoulomb i r - 2 / √π * rexp (-c * r ^ 2) * ((1 + c * r ^ 2) * i - r ^ 2 / 3 * i ^ 3)) b
  have := mul_nonneg p (mul_nonneg (mul_nonneg (sub_nonneg.2 h) (sub_nonneg.2 k)) (sq_nonneg r))
  --> this : 0 ≤ 2 / √π * rexp (-c * r ^ 2) * ((b - a) * (c - (a ^ 2 + a * b + b ^ 2) / 3) * r ^ 2)
  simp only at m; /-> m : softCoulomb a r - 2 / √π * rexp (-c * r ^ 2) * ((1 + c * r ^ 2) * a - r ^ 2 / 3 * a ^ 3) ≤ softCoulomb b r - 2 / √π * rexp (-c * r ^ 2) * ((1 + c * r ^ 2) * b - r ^ 2 / 3 * b ^ 3) -/ linarith
variable (N : Nuc.Facts) (H : Baz.Facts)
include H in
theorem wgem_le {r : ℝ} (hr : 0 < r) : softCoulomb kmu r + kbc * exp (-(kba / 2) * r ^ 2) + wgem r ≤ 1 / r := by
  have a : ∑ j ∈ range nJ, jco j * exp (-jex j * r ^ 2) ≤ ∑ j ∈ range nJ, (softCoulomb (jtt (j + 1)) r - softCoulomb (jtt j) r) :=
    rsum_le fun j hj => by rw [jco, if_pos hj]; /-> j : ℕ;  hj : j < nJ  ⊢ 2 / √π * (jtt (j + 1) - jtt j) * rexp (-jex j * r ^ 2) ≤ softCoulomb (jtt (j + 1)) r - softCoulomb (jtt j) r -/ exact jensen_band (H.1.2 j hj).1 (H.1.2 j hj).2 r
  rw [sum_range_sub fun j => softCoulomb (jtt j) r, show jtt 0 = kmu from if_pos rfl] at a
  --> a : ∑ j ∈ range nJ, jco j * rexp (-jex j * r ^ 2) ≤ softCoulomb (jtt nJ) r - softCoulomb kmu r
  have b : kbc * exp (-(kba / 2) * r ^ 2) ≤ kbc * exp (-jex nJ * r ^ 2) := by have := kbc_pos; have := H.1.1; /-> this✝ : 0 < kbc;  this : jex nJ ≤ kba / 2 -/ gcongr
  rw [wgem, rad, sum_range_succ, show jco nJ = -kbc from if_neg (lt_irrefl _)]
  --> ⊢ … + (∑ x ∈ range nJ, jco x * rexp (-jex x * r ^ 2) + -kbc * rexp (-jex nJ * r ^ 2)) ≤ 1 / r
  linarith [softCoulomb_le (jtt nJ) hr]
include N H in
theorem minv_spec {r : ℝ} (hr : 0 ≤ r) : 0 ≤ minv r ∧ 1 ≤ wgem r * minv r := by
  obtain ⟨-, ⟨h1, h2⟩, h3, h4, -⟩ := H
  --> h1 : ∀ j < nJ + 1, 0 ≤ jex j ∧ ∀ t < nGm, 0 ≤ jex j + (gme t - 1.5) + bdel
  --> h2 : ∀ t < nGm, 0 ≤ gme t ∧ 0 ≤ gme t - gme 0
  --> h3 : ∀ i < nMsh, 0 ≤ gmP (msh i) (msh (i + 1)) 0 + ∑ k ∈ range 6, min 0 (gmP (msh i) (msh (i + 1)) (k + 1))
  --> h4 : ∀ i < nMsh, 0 ≤ gmQ (msh i) (msh (i + 1)) 0 + ∑ k ∈ range 6, min 0 (gmQ (msh i) (msh (i + 1)) (k + 1))
  constructor
  --> ⊢ 0 ≤ minv r
  · have := le_of_pos (by fun_prop) (fun x => mesh_le N (.sum fun t ht => minorant_gbel (gmc t) (h2 t ht).2) h3) hr
    --> this : 0 ≤ ∑ j ∈ range nGm, gmc j * rexp (-(gme j - gme 0) * r ^ 2)
    refine (mul_nonneg this (exp_pos ((1.5 - gme 0) * r ^ 2)).le).trans_eq ?_
    --> ⊢ (∑ j ∈ range nGm, gmc j * rexp (-(gme j - gme 0) * r ^ 2)) * rexp ((1.5 - gme 0) * r ^ 2) = minv r
    rw [sum_mul]; /-> ⊢ ∑ i ∈ range nGm, gmc i * rexp (-(gme i - gme 0) * r ^ 2) * rexp ((1.5 - gme 0) * r ^ 2) = minv r -/ exact rsum_congr fun j _ => by rw [mul_assoc, ← exp_add]; congr 2; /-> j : ℕ;  x✝ : j < nGm  ⊢ -(gme j - gme 0) * r ^ 2 + (1.5 - gme 0) * r ^ 2 = -(fun t => gme t - 1.5) j * r ^ 2 -/ ring
  --> ⊢ 1 ≤ wgem r * minv r
  · have := le_of_pos (by fun_prop) (fun x => mesh_le N ((minorant_gaussian (-1) (abs_nonneg (bpar 1))).add (.sum fun j hj => .sum fun t ht =>
      minorant_gbel (jco j * gmc t) ((h1 j hj).2 t ht))) h4) hr
    --> this : 0 ≤ -1 * rexp (-|bpar 1| * r ^ 2) + ∑ j ∈ range (nJ + 1), ∑ j_1 ∈ range nGm, jco j * gmc j_1 * rexp (-(jex j + (gme j_1 - 1.5) + bdel) * r ^ 2)
    have e : ∑ j ∈ range (nJ + 1), ∑ t ∈ range nGm, jco j * gmc t * exp (-(jex j + (gme t - 1.5) + bdel) * r ^ 2) = wgem r * minv r * exp (-|bpar 1| * r ^ 2) := by
      rw [wgem, minv, rad, rad, sum_mul_sum]; simp only [sum_mul]
      --> ⊢ … = ∑ x ∈ range (nJ + 1), ∑ i ∈ range nGm, jco x * rexp (-jex x * r ^ 2) * (gmc i * rexp (-(gme i - 1.5) * r ^ 2)) * rexp (-|bpar 1| * r ^ 2)
      exact rsum_congr fun i _ => rsum_congr fun j _ => by simp only [neg_add, add_mul, exp_add, bdel]; /-> i : ℕ;  x✝¹ : i < nJ + 1;  j : ℕ;  x✝ : j < nGm  ⊢ jco i * gmc j * (rexp (-jex i * r ^ 2) * rexp (-(gme j - 1.5) * r ^ 2) * rexp (-|bpar 1| * r ^ 2)) = jco i * rexp (-jex i * r ^ 2) * (gmc j * rexp (-(gme j - 1.5) * r ^ 2)) * rexp (-|bpar 1| * r ^ 2) -/ ring
    rw [e] at this
    --> this : 0 ≤ -1 * rexp (-|bpar 1| * r ^ 2) + wgem r * minv r * rexp (-|bpar 1| * r ^ 2)
    exact le_of_mul_le_mul_right (by linarith) (exp_pos (-|bpar 1| * r ^ 2))

def HasI {X : Type} [MeasureSpace X] (F : X → ℝ) (v : ℝ) : Prop := Integrable F ∧ ∫ x, F x = v
section
variable {X : Type} [MeasureSpace X] {F G : X → ℝ} {v w : ℝ}
theorem HasI.add (h : HasI F v) (k : HasI G w) : HasI (fun x => F x + G x) (v + w) := ⟨h.1.add k.1, by rw [integral_add h.1 k.1, h.2, k.2]⟩
theorem HasI.mul (h : HasI F v) (c : ℝ) : HasI (fun x => c * F x) (c * v) := ⟨h.1.const_mul c, by rw [integral_const_mul, h.2]⟩
theorem HasI.sum {n : ℕ} {F : ℕ → X → ℝ} {v : ℕ → ℝ} (h : ∀ i < n, HasI (F i) (v i)) : HasI (fun x => ∑ i ∈ range n, F i x) (∑ i ∈ range n, v i) := …  -- left out, as it's much like another proof
theorem HasI.congr (h : HasI F v) (e : ∀ x, F x = G x) (k : v = w) : HasI G w := funext e ▸ k ▸ h
theorem HasI.le (h : HasI F v) (k : HasI G w) (l : ∀ x, F x ≤ G x) : v ≤ w := h.2 ▸ k.2 ▸ integral_mono h.1 k.1 l
end
theorem HasI.config {F : Space × Space → ℝ} {v} (h : HasI F v) : HasI (fun y : Config 2 => F (y 0, y 1)) v :=
  ⟨((volume_preserving_finTwoArrow Space).integrable_comp_emb MeasurableEquiv.finTwoArrow.measurableEmbedding).2 h.1,
    ((volume_preserving_finTwoArrow Space).integral_comp' F).trans h.2⟩

/-- Four times the squared distance of the midpoint. -/
def mid4 (A : ℕ) (x y : Space) : ℝ := ‖(x - CP A) + (y - CP A)‖ ^ 2
include H in
theorem gem_four {A a b c d t} (hA : A < 6) (ha : a < nGa) (hb : b < nGa) (hc : c < nGa) (hd : d < nGa) (ht : t < nGm) {s : ℕ} (hs : s ≤ 1) :
    HasI (fun p : Space × Space => ao (gix A a) p.1 * ao (gix A c) p.1 * (ao (gix A b) p.2 * ao (gix A d) p.2) *
      exp (-(gme t - 1.5) * ‖p.1 - p.2‖ ^ 2 + 1.5 * s * mid4 A p.1 p.2))
      (gn3 A a * gn3 A c * (gn3 A b * gn3 A d) * (gT (gel A) (gpc (gel A) 0 a c) (gpc (gel A) 0 b d) t s *
        gT (gel A) (gpc (gel A) 1 a c) (gpc (gel A) 1 b d) t s * gT (gel A) (gpc (gel A) 2 a c) (gpc (gel A) 2 b d) t s)) := by
  have g0 := (H.2.1.2 t ht).1
  --> g0 : 0 ≤ gme t
  have s0 : (0 : ℝ) ≤ s := by positivity
  have s1 : (s : ℝ) ≤ 1 := by exact_mod_cast hs
  have pr {a c} (ha : a < nGa) (hc : c < nGa) {k} (hk : k < 3) : 3 < 0.2 + gps (gel A) (gpc (gel A) k a c) ∧ ∀ x, f1 (aix k (gix A a)) x * f1 (aix k (gix A c)) x =
      cnr (aix k (gix A a)) * cnr (aix k (gix A c)) * ln (0.2 + gps (gel A) (gpc (gel A) k a c)) (NX A k) (gpl (gel A) (gpc (gel A) k a c)) x := by
    obtain ⟨h1, h2, h3⟩ := (H.2.2.2.2.2.1 A hA a ha).2.2 k hk
    --> h1 : shA0 (csh (aix k (gix A a))) = NXi A k;  h2 : 1.5 < sha (csh (aix k (gix A a)))
    --> h3 : ∀ c < nGa, |sha0 (csh (aix k (gix A a)))| + |sha0 (csh (aix k (gix A c)))| = gps (gel A) (gpc (gel A) k a c) ∧ cll (aix k (gix A a)) + cll (aix k (gix A c)) = gpl (gel A) (gpc (gel A) k a c)
    obtain ⟨k1, k2, -⟩ := (H.2.2.2.2.2.1 A hA c hc).2.2 k hk
    --> k1 : shA0 (csh (aix k (gix A c))) = NXi A k;  k2 : 1.5 < sha (csh (aix k (gix A c)))
    have e : 0.2 + gps (gel A) (gpc (gel A) k a c) = sha (csh (aix k (gix A a))) + sha (csh (aix k (gix A c))) := by
      rw [← (h3 c hc).1, sha, sha]; /-> ⊢ 0.2 + (|sha0 (csh (aix k (gix A a)))| + |sha0 (csh (aix k (gix A c)))|) = 0.1 + |sha0 (csh (aix k (gix A a)))| + (0.1 + |sha0 (csh (aix k (gix A c)))|) -/ ring
    rw [e, ← (h3 c hc).2]
    --> ⊢ 3 < sha (csh (aix k (gix A a))) + sha (csh (aix k (gix A c))) ∧ ∀ (x : ℝ), … = … * ln (sha (csh (aix k (gix A a))) + sha (csh (aix k (gix A c)))) (NX A k) (cll (aix k (gix A a)) + cll (aix k (gix A c))) x
    exact ⟨by linarith, fun x => by simp only [f1_apply, ln, shA, h1, k1, NX, neg_add, add_mul, exp_add, pow_add]; /-> x : ℝ  ⊢ (long) -/ ring⟩
  have e3 (x : Space) (k : Fin 3) : (x - CP A) k = x k - NX A k := by rw [CP_nuc (by omega)]; /-> ⊢ (x - pt (NX A)).ofLp k = x.ofLp k - NX A ↑k -/ fin_cases k <;> simp [pt]
  have I {a c} (ha : a < nGa) (hc : c < nGa) : Integrable fun x => ao (gix A a) x * ao (gix A c) x * exp (3 * ‖x - CP A‖ ^ 2) := by
    refine (trial_ten fun k : Fin 3 => (trial_ln (sub_pos.2 (pr ha hc k.2).1) (NX A k) (gpl (gel A) (gpc (gel A) k a c))).const_mul
      (cnr (aix k (gix A a)) * cnr (aix k (gix A c)))).integrable.congr (.of_forall fun x => ?_)
    --> x : Space
    --> ⊢ (fun x => ∏ k, cnr (aix (↑k) (gix A a)) * cnr (aix (↑k) (gix A c)) * ln (0.2 + gps (gel A) (gpc (gel A) (↑k) a c) - 3) (NX A ↑k) (gpl (gel A) (gpc (gel A) (↑k) a c)) (x.ofLp k)) x = … x
    simp only [ao, ten_apply, EuclideanSpace.real_norm_sq_eq, mul_sum, exp_sum, ← prod_mul_distrib, e3]
    --> ⊢ ∏ x_1, cnr (aix (↑x_1) (gix A a)) * cnr (aix (↑x_1) (gix A c)) * ln (0.2 + gps (gel A) (gpc (gel A) (↑x_1) a c) - 3) (NX A ↑x_1) (gpl (gel A) (gpc (gel A) (↑x_1) a c)) (x.ofLp x_1) = ∏ x_1, (f1 (aix (↑x_1) (gix A a))).f (x.ofLp x_1) * (f1 (aix (↑x_1) (gix A c))).f (x.ofLp x_1) * rexp (3 * (x.ofLp x_1 - NX A ↑x_1) ^ 2)
    refine prod_congr rfl fun k _ => ?_
    --> k : Fin 3;  x✝ : k ∈ univ
    --> ⊢ cnr (aix (↑k) (gix A a)) * cnr (aix (↑k) (gix A c)) * ln (0.2 + gps (gel A) (gpc (gel A) (↑k) a c) - 3) (NX A ↑k) (gpl (gel A) (gpc (gel A) (↑k) a c)) (x.ofLp k) = (f1 (aix (↑k) (gix A a))).f (x.ofLp k) * (f1 (aix (↑k) (gix A c))).f (x.ofLp k) * rexp (3 * (x.ofLp k - NX A ↑k) ^ 2)
    rw [(pr ha hc k.2).2]; simp only [ln, mul_assoc, ← exp_add]; congr 4; /-> ⊢ -… * (x.ofLp k - NX A ↑k) ^ 2 = -(0.2 + gps (gel A) (gpc (gel A) (↑k) a c)) * (x.ofLp k - NX A ↑k) ^ 2 + 3 * (x.ofLp k - NX A ↑k) ^ 2 -/ ring
  have J : Integrable fun p : Space × Space => ao (gix A a) p.1 * ao (gix A c) p.1 * (ao (gix A b) p.2 * ao (gix A d) p.2) *
      exp (-(gme t - 1.5) * ‖p.1 - p.2‖ ^ 2 + 1.5 * s * mid4 A p.1 p.2) := by
    refine (integrable_pair (I ha hc) (I hb hd) (K := fun p => exp (-(gme t - 1.5) * ‖p.1 - p.2‖ ^ 2 + 1.5 * s * mid4 A p.1 p.2 -
      3 * ‖p.1 - CP A‖ ^ 2 - 3 * ‖p.2 - CP A‖ ^ 2)) (by unfold mid4; fun_prop) 1 fun p => ?_).congr (.of_forall fun p => ?_)
    --> p : Space × Space
    --> ⊢ |rexp (-(gme t - 1.5) * ‖p.1 - p.2‖ ^ 2 + 1.5 * ↑s * mid4 A p.1 p.2 - 3 * ‖p.1 - CP A‖ ^ 2 - 3 * ‖p.2 - CP A‖ ^ 2)| ≤ 1
    · have : mid4 A p.1 p.2 + ‖p.1 - p.2‖ ^ 2 = 2 * ‖p.1 - CP A‖ ^ 2 + 2 * ‖p.2 - CP A‖ ^ 2 := by
        simp only [mid4, norm_sq3, PiLp.sub_apply, PiLp.add_apply]; ring
      rw [abs_exp, exp_le_one_iff]
      --> ⊢ -(gme t - 1.5) * ‖p.1 - p.2‖ ^ 2 + 1.5 * ↑s * mid4 A p.1 p.2 - 3 * ‖p.1 - CP A‖ ^ 2 - 3 * ‖p.2 - CP A‖ ^ 2 ≤ 0
      linarith [mul_nonneg g0 (sq_nonneg ‖p.1 - p.2‖), mul_nonneg (sub_nonneg.2 s1) (show 0 ≤ mid4 A p.1 p.2 from sq_nonneg _)]
    --> p : Space × Space
    --> ⊢ (fun p => … * rexp (3 * ‖p.1 - CP A‖ ^ 2) * ((ao (gix A b)).f p.2 * (ao (gix A d)).f p.2 * rexp (3 * ‖p.2 - CP A‖ ^ 2)) * rexp (-(gme t - 1.5) * ‖p.1 - p.2‖ ^ 2 + 1.5 * ↑s * mid4 A p.1 p.2 - 3 * ‖p.1 - CP A‖ ^ 2 - 3 * ‖p.2 - CP A‖ ^ 2)) p = (fun p => (ao (gix A a)).f p.1 * (ao (gix A c)).f p.1 * … * …) p
    · simp only [exp_sub]; /-> ⊢ … * (… / rexp (3 * ‖p.1 - CP A‖ ^ 2) / rexp (3 * ‖p.2 - CP A‖ ^ 2)) = (ao (gix A a)).f p.1 * (ao (gix A c)).f p.1 * ((ao (gix A b)).f p.2 * (ao (gix A d)).f p.2) * rexp (-(gme t - 1.5) * ‖p.1 - p.2‖ ^ 2 + 1.5 * ↑s * mid4 A p.1 p.2) -/ field_simp
  refine ⟨J, ?_⟩
  --> ⊢ ∫ (x : Space × Space), … x = … * …
  let F (k : ℕ) (x y : ℝ) := f1 (aix k (gix A a)) x * f1 (aix k (gix A c)) x * (f1 (aix k (gix A b)) y * f1 (aix k (gix A d)) y) *
    exp (-(gme t - 1.5) * (x - y) ^ 2 + 1.5 * s * (x - NX A k + (y - NX A k)) ^ 2)
  rw [Measure.volume_eq_prod, integral_prod _ J, integral_ten _ (fun k x => ∫ y, F k x y) (fun k => cnr (aix k (gix A a)) * cnr (aix k (gix A c)) *
    (cnr (aix k (gix A b)) * cnr (aix k (gix A d))) * gT (gel A) (gpc (gel A) k a c) (gpc (gel A) k b d) t s)]
  · simp only [gn3]; ring
  --> ⊢ ∀ (x : Space), ∫ (y : Space), (ao (gix A a)).f (x, y).1 * (ao (gix A c)).f (x, y).1 * ((ao (gix A b)).f (x, y).2 * (ao (gix A d)).f (x, y).2) * rexp (-(gme t - 1.5) * ‖(x, y).1 - (x, y).2‖ ^ 2 + 1.5 * ↑s * mid4 A (x, y).1 (x, y).2) = ((∫ (y : ℝ), F 0 (x.ofLp 0) y) * ∫ (y : ℝ), F 1 (x.ofLp 1) y) * ∫ (y : ℝ), F 2 (x.ofLp 2) y
  · intro x
    --> x : Space
    refine integral_ten _ (fun k => F k (x (Fin.ofNat 3 k))) (fun k => ∫ y, F k (x (Fin.ofNat 3 k)) y) (fun y => ?_) fun _ _ => rfl
    --> y : Space
    --> ⊢ … = F 0 (x.ofLp (Fin.ofNat 3 0)) (y.ofLp 0) * F 1 (x.ofLp (Fin.ofNat 3 1)) (y.ofLp 1) * F 2 (x.ofLp (Fin.ofNat 3 2)) (y.ofLp 2)
    have o : Fin.ofNat 3 0 = 0 ∧ Fin.ofNat 3 1 = 1 ∧ Fin.ofNat 3 2 = 2 := by decide
    have e : -(gme t - 1.5) * ‖x - y‖ ^ 2 + 1.5 * s * mid4 A x y = ∑ k : Fin 3, (-(gme t - 1.5) * (x k - y k) ^ 2 + 1.5 * s * (x k - NX A k + (y k - NX A k)) ^ 2) := by
      simp only [mid4, EuclideanSpace.real_norm_sq_eq, PiLp.add_apply, e3, mul_sum, sum_add_distrib]; /-> ⊢ ∑ i, -(gme t - 1.5) * (x - y).ofLp i ^ 2 + ∑ i, 1.5 * ↑s * (x.ofLp i - NX A ↑i + (y.ofLp i - NX A ↑i)) ^ 2 = ∑ x_1, -(gme t - 1.5) * (x.ofLp x_1 - y.ofLp x_1) ^ 2 + ∑ x_1, 1.5 * ↑s * (x.ofLp x_1 - NX A ↑x_1 + (y.ofLp x_1 - NX A ↑x_1)) ^ 2 -/ rfl
    simp only [e, exp_sum, Fin.prod_univ_three, F, o, ao, ten_three, Fin.val_zero, Fin.val_one, Fin.val_two]; ring
  --> ⊢ ∀ k < 3, ∫ (t : ℝ) (y : ℝ), F k t y = cnr (aix k (gix A a)) * cnr (aix k (gix A c)) * (cnr (aix k (gix A b)) * cnr (aix k (gix A d))) * gT (gel A) (gpc (gel A) k a c) (gpc (gel A) k b d) t s
  · intro k hk
    --> k : ℕ;  hk : k < 3
    obtain ⟨p1, p2⟩ := pr ha hc hk; obtain ⟨q1, q2⟩ := pr hb hd hk
    --> p1 : 3 < 0.2 + gps (gel A) (gpc (gel A) k a c)
    --> p2 : ∀ (x : ℝ), (f1 (aix k (gix A a))).f x * (f1 (aix k (gix A c))).f x = cnr (aix k (gix A a)) * cnr (aix k (gix A c)) * ln (0.2 + gps (gel A) (gpc (gel A) k a c)) (NX A k) (gpl (gel A) (gpc (gel A) k a c)) x
    --> q1 : 3 < 0.2 + gps (gel A) (gpc (gel A) k b d)
    --> q2 : ∀ (x : ℝ), (f1 (aix k (gix A b))).f x * (f1 (aix k (gix A d))).f x = cnr (aix k (gix A b)) * cnr (aix k (gix A d)) * ln (0.2 + gps (gel A) (gpc (gel A) k b d)) (NX A k) (gpl (gel A) (gpc (gel A) k b d)) x
    simp only [F, p2, q2, gT, cmom]
    clear I J p2 q2 pr e3 F
    generalize 0.2 + gps (gel A) (gpc (gel A) k a c) = u at *; generalize 0.2 + gps (gel A) (gpc (gel A) k b d) = v at *
    --> u : ℝ;  p1 : 3 < u;  v : ℝ;  q1 : 3 < v  ⊢ (long)
    generalize gpl (gel A) (gpc (gel A) k a c) = i; generalize gpl (gel A) (gpc (gel A) k b d) = j
    --> i j : ℕ  ⊢ (long)
    have l1 : |gme t - 1.5 + 1.5 * s| < u + (gme t - 1.5) - 1.5 * s := abs_lt.2 ⟨by linarith, by linarith⟩
    have l2 : |gme t - 1.5 + 1.5 * s| < v + (gme t - 1.5) - 1.5 * s := abs_lt.2 ⟨by linarith, by linarith⟩
    obtain ⟨I, R, z, e⟩ := rec_two (c := gme t - 1.5 + 1.5 * s) ((abs_nonneg _).trans_lt l1) ((abs_nonneg _).trans_lt l2)
      (by rw [sub_pos, ← sq_abs, sq]; exact mul_lt_mul'' l1 l2 (abs_nonneg _) (abs_nonneg _)) (NX A k) (NX A k) (NX A k) (NX A k)
    --> I : ℕ → ℕ → ℝ
    --> z : I 0 0 = π / √((u + (gme t - 1.5) - 1.5 * ↑s) * (v + (gme t - 1.5) - 1.5 * ↑s) - (gme t - 1.5 + 1.5 * ↑s) ^ 2)
    --> e : ∀ (i j : ℕ), ∫ (x : ℝ) (y : ℝ), (x - NX A k) ^ i * (y - NX A k) ^ j * rexp (-((u + (gme t - 1.5) - 1.5 * ↑s) * (x - NX A k) ^ 2 + (v + (gme t - 1.5) - 1.5 * ↑s) * (y - NX A k) ^ 2 - 2 * (gme t - 1.5 + 1.5 * ↑s) * (x - NX A k) * (y - NX A k))) = I i j
    --> ⊢ (long)
    rw [sub_self] at R
    --> R : Rec I 0 0 ((v + (gme t - 1.5) - 1.5 * ↑s) / (2 * ((u + (gme t - 1.5) - 1.5 * ↑s) * (v + (gme t - 1.5) - 1.5 * ↑s) - (gme t - 1.5 + 1.5 * ↑s) ^ 2))) ((gme t - 1.5 + 1.5 * ↑s) / (2 * ((u + (gme t - 1.5) - 1.5 * ↑s) * (v + (gme t - 1.5) - 1.5 * ↑s) - (gme t - 1.5 + 1.5 * ↑s) ^ 2))) ((u + (gme t - 1.5) - 1.5 * ↑s) / (2 * ((u + (gme t - 1.5) - 1.5 * ↑s) * (v + (gme t - 1.5) - 1.5 * ↑s) - (gme t - 1.5 + 1.5 * ↑s) ^ 2)))
    --> ⊢ (long)
    rw [ite_eq_right_iff.2 fun h => by rw [mz_odd h, mul_zero], cpi, ← z, ← R.eqz, ← e, ← integral_const_mul]
    congr 1; ext x; rw [← integral_const_mul]; congr 1; ext y
    --> x y : ℝ  ⊢ (long)
    have : exp (-u * (x - NX A k) ^ 2) * exp (-v * (y - NX A k) ^ 2) * exp (-(gme t - 1.5) * (x - y) ^ 2 + 1.5 * s * (x - NX A k + (y - NX A k)) ^ 2) =
        exp (-((u + (gme t - 1.5) - 1.5 * s) * (x - NX A k) ^ 2 + (v + (gme t - 1.5) - 1.5 * s) * (y - NX A k) ^ 2 -
          2 * (gme t - 1.5 + 1.5 * s) * (x - NX A k) * (y - NX A k))) := by simp only [← exp_add]; congr 1; /-> ⊢ -u * (x - NX A k) ^ 2 + -v * (y - NX A k) ^ 2 + … = -… -/ ring
    rw [← this, ln, ln]; ring

theorem cont_pair (f g : Fn) : Continuous fun y : Config 2 => f (y 0) * g (y 1) :=
  (f.t.continuous.comp (continuous_apply 0)).mul (g.t.continuous.comp (continuous_apply 1))
def gfun (A m : ℕ) (y : Config 2) : ℝ := ∑ p ∈ range nGl, gxv (gel A) m p * (ao (gix A (gI (gel A) p)) (y 0) * ao (gix A (gJ (gel A) p)) (y 1))
def gwt (A : ℕ) (y : Config 2) : ℝ := minv ‖y 0 - y 1‖ * (1 + beta * exp (1.5 * mid4 A (y 0) (y 1)))
theorem gel_lt (A) : gel A < 2 := Nat.mod_lt _ two_pos
include H in
theorem gem_gram {A} (hA : A < 6) (m n) : HasI (fun y => gfun A m y * gfun A n y * gwt A y) (∑ p ∈ range nGl, gxn (gel A) m p * gNx (gel A) n p) := by
  have l := H.2.2.2.2.2.2.1 _ (gel_lt A)
  --> l : ∀ p < nGl, gI (gel A) p < nGa ∧ gJ (gel A) p < nGa
  have k {a b c d} (ha : a < nGa) (hb : b < nGa) (hc : c < nGa) (hd : d < nGa) :
      HasI (fun y : Config 2 => ao (gix A a) (y 0) * ao (gix A c) (y 0) * (ao (gix A b) (y 1) * ao (gix A d) (y 1)) * gwt A y)
        (gn3 A a * gn3 A c * (gn3 A b * gn3 A d) * gN (gel A) a b c d) := by
    refine (HasI.sum fun t ht => ((gem_four H hA ha hb hc hd ht zero_le_one).add ((gem_four H hA ha hb hc hd ht le_rfl).mul beta)).mul (gmc t)).config.congr
      (fun y => ?_) ?_
    --> y : Config 2  ⊢ (long)
    · simp only [gwt, minv, rad, sum_mul, mul_sum]
      exact rsum_congr fun t _ => by simp only [Nat.cast_zero, Nat.cast_one, mul_zero, zero_mul, add_zero, mul_one, exp_add]; /-> t : ℕ;  x✝ : t < nGm  ⊢ (long) -/ ring
    · rw [gN, gN3, ite_eq_right_iff.2 fun h => by rcases h with h | h | h <;> simp [gT, h], mul_sum]
      exact rsum_congr fun t _ => by ring
  refine (HasI.sum fun p hp => HasI.sum fun q hq => (k (l p hp).1 (l p hp).2 (l q hq).1 (l q hq).2).mul (gxv (gel A) m p * gxv (gel A) n q)).congr (fun y => ?_) ?_
  --> y : Config 2
  --> ⊢ ∑ i ∈ range nGl, ∑ i_1 ∈ range nGl, gxv (gel A) m i * gxv (gel A) n i_1 * ((ao (gix A (gI (gel A) i))).f (y 0) * (ao (gix A (gI (gel A) i_1))).f (y 0) * ((ao (gix A (gJ (gel A) i))).f (y 1) * (ao (gix A (gJ (gel A) i_1))).f (y 1)) * gwt A y) = gfun A m y * gfun A n y * gwt A y
  · rw [gfun, gfun, sum_mul_sum]; simp only [sum_mul]; /-> ⊢ … = ∑ x ∈ range nGl, ∑ i ∈ range nGl, gxv (gel A) m x * ((ao (gix A (gI (gel A) x))).f (y 0) * (ao (gix A (gJ (gel A) x))).f (y 1)) * (gxv (gel A) n i * ((ao (gix A (gI (gel A) i))).f (y 0) * (ao (gix A (gJ (gel A) i))).f (y 1))) * gwt A y -/ exact rsum_congr fun _ _ => rsum_congr fun _ _ => by ring
  --> ⊢ ∑ i ∈ range nGl, ∑ i_1 ∈ range nGl, gxv (gel A) m i * gxv (gel A) n i_1 * (gn3 A (gI (gel A) i) * gn3 A (gI (gel A) i_1) * (gn3 A (gJ (gel A) i) * gn3 A (gJ (gel A) i_1)) * gN (gel A) (gI (gel A) i) (gJ (gel A) i) (gI (gel A) i_1) (gJ (gel A) i_1)) = ∑ p ∈ range nGl, gxn (gel A) m p * gNx (gel A) n p
  · simp only [gNx, skip_mul, mul_sum]
    --> ⊢ … = ∑ x ∈ range nGl, ∑ i ∈ range nGl, gxn (gel A) m x * (gxn (gel A) n i * gN (gel A) (gI (gel A) x) (gJ (gel A) x) (gI (gel A) i) (gJ (gel A) i))
    have e {a} (ha : a < nGa) := (H.2.2.2.2.2.1 A hA a ha).2.1
    --> e : ∀ {a : ℕ}, a < nGa → gn3 A a = gn3 (grp (gel A)) a
    exact rsum_congr fun p hp => rsum_congr fun q hq => by rw [e (l p hp).1, e (l p hp).2, e (l q hq).1, e (l q hq).2, gxn, gxn]; /-> p : ℕ;  hp : p < nGl;  q : ℕ;  hq : q < nGl  ⊢ (long) -/ ring

include H in
theorem gem_split (x y : Space) (g : ℕ → ℝ) : (∑ A ∈ range 6, g A) ^ 2 ≤ ∑ A ∈ range 6, g A ^ 2 * (1 + beta * exp (1.5 * mid4 A x y)) := by
  have := sum_sq_le_sum_mul_sum_of_sq_le_mul (range 6) (r := g) (f := fun A => g A ^ 2 * exp (0.75 * mid4 A x y)) (g := fun A => exp (-(0.75 * mid4 A x y)))
    (fun _ _ => by positivity) (fun _ _ => by positivity) fun A _ => by simp [mul_assoc, ← exp_add]
  --> this : (∑ i ∈ range 6, g i) ^ 2 ≤ (∑ i ∈ range 6, g i ^ 2 * rexp (0.75 * mid4 i x y)) * ∑ i ∈ range 6, rexp (-(0.75 * mid4 i x y))
  rw [sum_mul] at this
  --> this : (∑ i ∈ range 6, g i) ^ 2 ≤ ∑ i ∈ range 6, g i ^ 2 * rexp (0.75 * mid4 i x y) * …
  refine this.trans (rsum_le fun A hA => ?_)
  --> A : ℕ;  hA : A < 6
  --> ⊢ g A ^ 2 * rexp (0.75 * mid4 A x y) * ∑ i ∈ range 6, rexp (-(0.75 * mid4 i x y)) ≤ …
  rw [mul_assoc]; refine mul_le_mul_of_nonneg_left ?_ (sq_nonneg _)
  --> ⊢ rexp (0.75 * mid4 A x y) * ∑ i ∈ range 6, rexp (-(0.75 * mid4 i x y)) ≤ 1 + beta * rexp (1.5 * mid4 A x y)
  refine le_trans ?_ (add_le_add (show ∑ B ∈ range 6, (if B = A then 1 else 0 : ℝ) ≤ 1 by simp [hA]) (mul_le_mul_of_nonneg_right (H.2.2.2.2.1 A hA) (exp_pos _).le))
  --> ⊢ … ≤ (∑ B ∈ range 6, if B = A then 1 else 0) + (∑ b ∈ range 6, if b = A then 0 else rexp (-1.5 * cd2 A b)) * rexp (1.5 * mid4 A x y)
  rw [mul_sum, sum_mul, ← sum_add_distrib]
  --> ⊢ ∑ i ∈ range 6, rexp (0.75 * mid4 A x y) * rexp (-(0.75 * mid4 i x y)) ≤ ∑ x_1 ∈ range 6, ((if x_1 = A then 1 else 0) + (if x_1 = A then 0 else rexp (-1.5 * cd2 A x_1)) * rexp (1.5 * mid4 A x y))
  refine rsum_le fun B _ => ?_
  --> B : ℕ;  x✝ : B < 6
  --> ⊢ rexp (0.75 * mid4 A x y) * rexp (-(0.75 * mid4 B x y)) ≤ (if B = A then 1 else 0) + (if B = A then 0 else rexp (-1.5 * cd2 A B)) * rexp (1.5 * mid4 A x y)
  split_ifs with e
  --> e : B = A  ⊢ rexp (0.75 * mid4 A x y) * rexp (-(0.75 * mid4 B x y)) ≤ 1 + 0 * rexp (1.5 * mid4 A x y)
  · simp [e, ← exp_add]
  --> e : ¬B = A
  --> ⊢ rexp (0.75 * mid4 A x y) * rexp (-(0.75 * mid4 B x y)) ≤ 0 + rexp (-1.5 * cd2 A B) * rexp (1.5 * mid4 A x y)
  rw [zero_add, ← exp_add, ← exp_add, exp_le_exp, ← cd2_eq]
  --> ⊢ 0.75 * mid4 A x y + -(0.75 * mid4 B x y) ≤ -1.5 * ‖CP A - CP B‖ ^ 2 + 1.5 * mid4 A x y
  have := sq_nonneg ‖(x - CP A) + (y - CP B)‖
  --> this : 0 ≤ ‖x - CP A + (y - CP B)‖ ^ 2
  simp only [mid4, norm_sq3, PiLp.sub_apply, PiLp.add_apply] at this ⊢; /-> this : 0 ≤ (x.ofLp 0 - (CP A).ofLp 0 + (y.ofLp 0 - (CP B).ofLp 0)) ^ 2 + (x.ofLp 1 - (CP A).ofLp 1 + (y.ofLp 1 - (CP B).ofLp 1)) ^ 2 + (x.ofLp 2 - (CP A).ofLp 2 + (y.ofLp 2 - (CP B).ofLp 2)) ^ 2  ⊢ (long) -/ linarith
include H in
theorem wgem_slow {n} (i j : Fin n) : Slow fun y : Config n => wgem ‖y i - y j‖ := by
  unfold wgem rad
  --> ⊢ Slow fun y => ∑ j_1 ∈ range (nJ + 1), jco j_1 * rexp (-jex j_1 * ‖y i - y j‖ ^ 2)
  refine Tempered.slow (Tempered.sum _ fun k hk => ?_)
  --> k : ℕ;  hk : k ∈ range (nJ + 1)  ⊢ Tempered fun y => jco k * rexp (-jex k * ‖y i - y j‖ ^ 2)
  exact (Tempered.const _).mul (Tempered.gaussian (by fun_prop) (H.2.1.1 k (mem_range.1 hk)).1)
include N H in
theorem bazley_gem {u : Config 2 → ℝ} (hu : Test u) :
    ∑ A ∈ range 6, ∑ m ∈ range nGk, (∫ y, gfun A m y * u y) ^ 2 ≤ ∫ y, wgem ‖y 0 - y 1‖ * u y ^ 2 := by
  obtain ⟨c, hc⟩ : ∃ c : ℕ → ℕ → ℝ, ∀ A m, ∫ y, gfun A m y * u y = c A m := ⟨_, fun _ _ => rfl⟩
  have a (A m) : HasI (fun y => gfun A m y * u y) (c A m) := ⟨hu.integrable_mul (by
    --> A m : ℕ  ⊢ Continuous (gfun A m)
    exact continuous_finsetSum _ fun p _ => continuous_const.mul (cont_pair _ _)), hc A m⟩
  have ws := wgem_slow H (0 : Fin 2) 1
  --> ws : Slow fun y => wgem ‖y 0 - y 1‖
  have w : HasI (fun y : Config 2 => wgem ‖y 0 - y 1‖ * u y ^ 2) _ := ⟨by
    --> ⊢ Integrable (fun y => wgem ‖y 0 - y 1‖ * u y ^ 2) volume
    have k (f : Config 2 → ℝ) (hf : Slow f) : Integrable fun y => f y * u y ^ 2 := by fun_prop
    exact k _ ws, rfl⟩
  --> w : HasI (fun y => wgem ‖y 0 - y 1‖ * u y ^ 2) (∫ (x : Config 2), (fun y => wgem ‖y 0 - y 1‖ * u y ^ 2) x)
  have := ((HasI.sum (n := 6) fun A _ => HasI.sum (n := nGk) fun m _ => (a A m).mul (c A m)).mul 2).le
    (w.add (HasI.sum (n := 6) fun A hA => HasI.sum (n := nGk) fun m _ => HasI.sum (n := nGk) fun n _ => (gem_gram H hA m n).mul (c A m * c A n))) fun y => by
    --> y : Config 2
    --> ⊢ 2 * ∑ i ∈ range 6, ∑ i_1 ∈ range nGk, c i i_1 * (gfun i i_1 y * u y) ≤ wgem ‖y 0 - y 1‖ * u y ^ 2 + ∑ i ∈ range 6, ∑ i_1 ∈ range nGk, ∑ i_2 ∈ range nGk, c i i_1 * c i i_2 * (gfun i i_1 y * gfun i i_2 y * gwt i y)
    obtain ⟨m0, m1⟩ := minv_spec N H (norm_nonneg (y 0 - y 1))
    --> m0 : 0 ≤ minv ‖y 0 - y 1‖;  m1 : 1 ≤ wgem ‖y 0 - y 1‖ * minv ‖y 0 - y 1‖
    have s := mul_le_mul_of_nonneg_left (gem_split H (y 0) (y 1) fun A => ∑ m ∈ range nGk, c A m * gfun A m y) m0
    --> s : minv ‖y 0 - y 1‖ * (∑ A ∈ range 6, ∑ m ∈ range nGk, c A m * gfun A m y) ^ 2 ≤ minv ‖y 0 - y 1‖ * ∑ A ∈ range 6, (∑ m ∈ range nGk, c A m * gfun A m y) ^ 2 * (1 + beta * rexp (1.5 * mid4 A (y 0) (y 1)))
    have e : minv ‖y 0 - y 1‖ * ∑ A ∈ range 6, (∑ m ∈ range nGk, c A m * gfun A m y) ^ 2 * (1 + beta * exp (1.5 * mid4 A (y 0) (y 1))) =
        ∑ A ∈ range 6, ∑ m ∈ range nGk, ∑ n ∈ range nGk, c A m * c A n * (gfun A m y * gfun A n y * gwt A y) := by
      rw [mul_sum]; refine rsum_congr fun A _ => ?_
      --> A : ℕ;  x✝ : A < 6  ⊢ minv ‖y 0 - y 1‖ * (… * …) = …
      rw [sq, sum_mul_sum]; simp only [sum_mul, mul_sum, gwt]; /-> ⊢ ∑ x ∈ range nGk, ∑ i ∈ range nGk, minv ‖y 0 - y 1‖ * (c A x * gfun A x y * (c A i * gfun A i y) * …) = ∑ m ∈ range nGk, ∑ n ∈ range nGk, c A m * c A n * (gfun A m y * gfun A n y * (minv ‖y 0 - y 1‖ * (1 + beta * rexp (1.5 * mid4 A (y 0) (y 1))))) -/ exact rsum_congr fun _ _ => rsum_congr fun _ _ => by ring
    rw [← e]; simp only [← mul_assoc (c _ _), ← sum_mul]
    --> ⊢ 2 * ((∑ i ∈ range 6, ∑ i_1 ∈ range nGk, c i i_1 * gfun i i_1 y) * u y) ≤ wgem ‖y 0 - y 1‖ * u y ^ 2 + minv ‖y 0 - y 1‖ * ∑ A ∈ range 6, (∑ m ∈ range nGk, c A m * gfun A m y) ^ 2 * (1 + beta * rexp (1.5 * mid4 A (y 0) (y 1)))
    refine le_trans ?_ (add_le_add le_rfl s)
    --> ⊢ … ≤ wgem ‖y 0 - y 1‖ * u y ^ 2 + minv ‖y 0 - y 1‖ * (∑ A ∈ range 6, ∑ m ∈ range nGk, c A m * gfun A m y) ^ 2
    generalize ∑ A ∈ range 6, ∑ m ∈ range nGk, c A m * gfun A m y = G
    --> G : ℝ  ⊢ 2 * (G * u y) ≤ wgem ‖y 0 - y 1‖ * u y ^ 2 + minv ‖y 0 - y 1‖ * G ^ 2
    clear s e
    generalize minv ‖y 0 - y 1‖ = M at *
    --> M : ℝ;  m0 : 0 ≤ M;  m1 : 1 ≤ wgem ‖y 0 - y 1‖ * M
    --> ⊢ 2 * (G * u y) ≤ wgem ‖y 0 - y 1‖ * u y ^ 2 + M * G ^ 2
    have p : 0 < M := m0.lt_of_ne' fun h => by rw [h] at m1; /-> m1 : 1 ≤ wgem ‖y 0 - y 1‖ * 0;  h : M = 0  ⊢ False -/ linarith
    apply le_of_mul_le_mul_left _ p
    --> ⊢ M * (2 * (G * u y)) ≤ M * (wgem ‖y 0 - y 1‖ * u y ^ 2 + M * G ^ 2)
    linarith [sq_nonneg (u y - M * G), mul_le_mul_of_nonneg_right m1 (sq_nonneg (u y))]
  --> this : 2 * ∑ i ∈ range 6, ∑ i_1 ∈ range nGk, c i i_1 * c i i_1 ≤ (∫ (x : Config 2), (fun y => wgem ‖y 0 - y 1‖ * u y ^ 2) x) + ∑ i ∈ range 6, ∑ i_1 ∈ range nGk, ∑ i_2 ∈ range nGk, c i i_1 * c i i_2 * ∑ p ∈ range nGl, gxn (gel i) i_1 p * gNx (gel i) i_2 p
  have k : ∑ A ∈ range 6, ∑ m ∈ range nGk, ∑ n ∈ range nGk, c A m * c A n * ∑ p ∈ range nGl, gxn (gel A) m p * gNx (gel A) n p ≤
      ∑ A ∈ range 6, ∑ m ∈ range nGk, c A m * c A m := rsum_le fun A _ => by
    --> A : ℕ;  x✝ : A < 6
    --> ⊢ ∑ m ∈ range nGk, ∑ n ∈ range nGk, c A m * c A n * ∑ p ∈ range nGl, gxn (gel A) m p * gNx (gel A) n p ≤ ∑ m ∈ range nGk, c A m * c A m
    have := quad_le (H.2.2.2.2.2.2.2.1 _ (gel_lt A)) (c A)
    --> this : quad nGk (fun i j => ∑ p ∈ range nGl, gxn (gel A) i p * gNx (gel A) j p) (c A) ≤ quad nGk (fun i j => if i = j then 1 else 0) (c A)
    simp only [quad_diagonal, one_mul, sq] at this
    --> this : … ≤ ∑ x ∈ range nGk, c A x * c A x
    exact le_of_eq_of_le (rsum_congr fun _ _ => rsum_congr fun _ _ => mul_right_comm _ _ _) this
  simp only [hc, sq (c _ _)]; /-> ⊢ ∑ x ∈ range 6, ∑ x_1 ∈ range nGk, c x x_1 * c x x_1 ≤ ∫ (y : Config 2), wgem ‖y 0 - y 1‖ * u y ^ 2 -/ linarith
end PA
end
end

-- Module Pair
section
noncomputable section
namespace PA
open QM Finset Real QM.Fock
local notation "⟪" x ", " y "⟫" => inner ℝ x y
variable (Ψ : Fock) (s t : ℕ)

def pr : Fn →ₗ[ℝ] Fn →ₗ[ℝ] Fock := (an t).flip ∘ₗ (an s).flip Ψ
theorem pr_apply (f g) : pr Ψ s t f g = an t g (an s f Ψ) := rfl
theorem pr_swap (f g) : pr Ψ s t f g = -pr Ψ t s g f := an_an ..
theorem q_id (h1 : ⟪Ψ, Ψ⟫ = 1) (a b c d : Fn) : ⟪cr s c (cr t d Ψ), cr s a (cr t b Ψ)⟫ = ⟪pr Ψ s t a b, pr Ψ s t c d⟫ -
    (ip a c * gs Ψ t b d + ip b d * gs Ψ s a c - ip a c * ip b d) +
    if s = t then ip a d * gs Ψ s b c + ip b c * gs Ψ s a d - ip a d * ip b c else 0 := by
  have k (u v : Fock) : ⟪cr s c u, cr s a v⟫ = ip a c * ⟪u, v⟫ - ⟪an s a u, an s c v⟫ := by
    rw [cr_adj, an_cr]; /-> ⊢ ⟪u, (if s = s then (ip c) a else 0) • v - ((cr s) a) (((an s) c) v)⟫ = … -/ simp only [inner_sub_right, real_inner_smul_right, cr_adj', if_true, ip_comm c a]
  have k' (u v : Fock) : ⟪cr t d u, cr t b v⟫ = ip b d * ⟪u, v⟫ - ⟪an t b u, an t d v⟫ := by
    rw [cr_adj, an_cr]; /-> ⊢ ⟪u, (if t = t then (ip d) b else 0) • v - ((cr t) b) (((an t) d) v)⟫ = … -/ simp only [inner_sub_right, real_inner_smul_right, cr_adj', if_true, ip_comm d b]
  rw [k, an_cr, an_cr]
  --> ⊢ (ip a) c * ⟪((cr t) d) Ψ, ((cr t) b) Ψ⟫ - ⟪(if s = t then (ip a) d else 0) • Ψ - ((cr t) d) (((an s) a) Ψ), (if s = t then (ip c) b else 0) • Ψ - ((cr t) b) (((an s) c) Ψ)⟫ = …
  simp only [inner_sub_left, inner_sub_right, real_inner_smul_left, real_inner_smul_right, k']
  --> ⊢ (ip a) c * ((ip b) d * ⟪Ψ, Ψ⟫ - ⟪((an t) b) Ψ, ((an t) d) Ψ⟫) - ((if s = t then (ip c) b else 0) * ((if s = t then (ip a) d else 0) * ⟪Ψ, Ψ⟫) - (if s = t then (ip c) b else 0) * ⟪((cr t) d) (((an s) a) Ψ), Ψ⟫ - ((if s = t then (ip a) d else 0) * ⟪Ψ, ((cr t) b) (((an s) c) Ψ)⟫ - ((ip b) d * ⟪((an s) a) Ψ, ((an s) c) Ψ⟫ - ⟪((an t) b) (((an s) a) Ψ), ((an t) d) (((an s) c) Ψ)⟫))) = …
  simp only [cr_adj, cr_adj', h1, ← pr_apply Ψ s t]
  --> ⊢ (ip a) c * ((ip b) d * 1 - ⟪((an t) b) Ψ, ((an t) d) Ψ⟫) - ((if s = t then (ip c) b else 0) * ((if s = t then (ip a) d else 0) * 1) - (if s = t then (ip c) b else 0) * ⟪((an s) a) Ψ, ((an t) d) Ψ⟫ - ((if s = t then (ip a) d else 0) * ⟪((an t) b) Ψ, ((an s) c) Ψ⟫ - (… - …))) = ⟪((pr Ψ s t) a) b, ((pr Ψ s t) c) d⟫ - … + …
  split_ifs with e
  --> e : s = t
  --> ⊢ … - ((ip c) b * ((ip a) d * 1) - (ip c) b * ⟪((an s) a) Ψ, ((an t) d) Ψ⟫ - ((ip a) d * ⟪((an t) b) Ψ, ((an s) c) Ψ⟫ - …)) = … + (… - (ip a) d * (ip b) c)
  · subst e; simp only [gs_eq, ip_comm c b]; ring
  --> e : ¬s = t
  --> ⊢ … - (0 * (0 * 1) - 0 * ⟪((an s) a) Ψ, ((an t) d) Ψ⟫ - (0 * ⟪((an t) b) Ψ, ((an s) c) Ψ⟫ - …)) = … + 0
  · simp only [gs_eq]; /-> ⊢ (ip a) c * ((ip b) d * 1 - ((gs Ψ t) b) d) - (… - (0 * ⟪((an t) b) Ψ, ((an s) c) Ψ⟫ - ((ip b) d * ((gs Ψ s) a) c - …))) = … -/ ring
def p0 (n : ℕ) (σ : ℝ) (φ g : ℕ → Fn) : Fock := ∑ k ∈ range n, (pr Ψ s t (φ k) (g k) + σ • pr Ψ s t (g k) (φ k))
def qtr (γ : BF Fn) (n : ℕ) (σ : ℝ) (φ g : ℕ → Fn) : ℝ := ∑ k ∈ range n, ∑ l ∈ range n,
  (ip (g k) (g l) * γ (φ k) (φ l) + ip (φ k) (φ l) * γ (g k) (g l) + 2 * σ * ip (g k) (φ l) * γ (φ k) (g l))
def s4 (f : ℕ → ℕ → ℝ) : ℝ := f 0 0 + f 0 1 + (f 1 0 + f 1 1)
theorem q_cond (h1 : ⟪Ψ, Ψ⟫ = 1) (n) {σ : ℝ} (hσ : σ = 1 ∨ σ = -1) (φ g) :
    (4 - 2 * σ) * (qtr (gam Ψ) n σ φ g - qtr ip n σ φ g) ≤ s4 fun s t => ⟪p0 Ψ s t n σ φ g, p0 Ψ s t n σ φ g⟫ := by
  let c (s t : ℕ) : Fock := ∑ k ∈ range n, (cr s (φ k) (cr t (g k) Ψ) + σ • cr s (g k) (cr t (φ k) Ψ))
  have p (s t) : 0 ≤ ⟪c s t, c s t⟫ := real_inner_self_nonneg
  rw [← sub_nonneg]
  --> ⊢ 0 ≤ (s4 …) - (4 - 2 * σ) * (qtr (gam Ψ) n σ φ g - qtr ip n σ φ g)
  refine (add_nonneg (add_nonneg (p 0 0) (p 0 1)) (add_nonneg (p 1 0) (p 1 1))).trans_eq ?_
  --> ⊢ ⟪c 0 0, c 0 0⟫ + ⟪c 0 1, c 0 1⟫ + (⟪c 1 0, c 1 0⟫ + ⟪c 1 1, c 1 1⟫) = …
  have ss (u : ℕ → Fock) : ⟪∑ k ∈ range n, u k, ∑ k ∈ range n, u k⟫ = ∑ k ∈ range n, ∑ l ∈ range n, ⟪u k, u l⟫ := by
    rw [sum_inner]; /-> ⊢ ∑ i ∈ range n, ⟪u i, ∑ k ∈ range n, u k⟫ = ∑ k ∈ range n, ∑ l ∈ range n, ⟪u k, u l⟫ -/ simp only [inner_sum]
  simp only [s4, c, p0, ss, qtr]
  simp only [← sum_add_distrib, ← sum_sub_distrib, mul_sum]
  refine sum_symm fun k _ l _ => ?_
  --> k : ℕ;  x✝¹ : k < n;  l : ℕ;  x✝ : l < n  ⊢ (long)
  have sy (s f g) := (pos_gs s Ψ).symm f g
  --> sy : ∀ (s : ℕ) (f g : Fn), ((gs Ψ s) f) g = ((gs Ψ s) g) f  ⊢ (long)
  simp only [inner_add_left, inner_add_right, real_inner_smul_left, real_inner_smul_right, q_id Ψ _ _ h1, if_true, zero_ne_one, one_ne_zero,
    if_false, gam_apply, sy _ (g _) (φ _), ip_comm (g _) (φ _)]
  simp only [sy _ (g l) (g k), sy _ (φ l) (φ k), ip_comm (g l) (g k), ip_comm (φ l) (φ k)]
  rcases hσ with rfl | rfl <;> ring

theorem list_bound {n : ℕ} {O O' : ℕ → ℕ → ℝ} (h : Numerics.psd (n + n) (blockM n O' (fun i j => if i = j then 1 else 0) O))
    (y X : ℕ → Fn) (v : Fock) : -(2 * ⟪v, ∑ b ∈ range n, pr Ψ s t (X b) (y b)⟫) ≤
      (∑ a ∈ range n, ∑ b ∈ range n, O' a b * ip (y a) (y b)) * ⟪v, v⟫ + ∑ a ∈ range n, ∑ b ∈ range n, O a b * gs Ψ s (X a) (X b) := by
  rw [← sub_nonneg]
  --> ⊢ 0 ≤ … - -(2 * ⟪v, ∑ b ∈ range n, ((pr Ψ s t) (X b)) (y b)⟫)
  refine (add_nonneg (block_trace h (fun a => cr t (y a) v) fun a => -an s (X a) Ψ) (block_trace h (fun a => an t (y a) v) fun _ => 0)).trans_eq ?_
  --> ⊢ ∑ i ∈ range n, ∑ j ∈ range n, (O' i j * ⟪((cr t) (y i)) v, ((cr t) (y j)) v⟫ - (2 * if i = j then 1 else 0) * ⟪((cr t) (y i)) v, -((an s) (X j)) Ψ⟫ + O i j * ⟪-((an s) (X i)) Ψ, -((an s) (X j)) Ψ⟫) + ∑ i ∈ range n, ∑ j ∈ range n, (O' i j * ⟪((an t) (y i)) v, ((an t) (y j)) v⟫ - (2 * if i = j then 1 else 0) * ⟪((an t) (y i)) v, 0⟫ + O i j * ⟪0, 0⟫) = …
  simp only [sub_neg_eq_add, inner_sum, mul_sum, sum_mul, ← sum_add_distrib]
  refine rsum_congr fun a ha => ?_
  --> a : ℕ;  ha : a < n  ⊢ (long)
  rw [show 2 * ⟪v, pr Ψ s t (X a) (y a)⟫ = ∑ b ∈ range n, if a = b then 2 * ⟪v, pr Ψ s t (X b) (y a)⟫ else 0 by simp [ha], ← sum_add_distrib]
  refine rsum_congr fun b _ => ?_
  --> b : ℕ;  x✝ : b < n
  --> ⊢ O' a b * ⟪((cr t) (y a)) v, ((cr t) (y b)) v⟫ - (2 * if a = b then 1 else 0) * ⟪((cr t) (y a)) v, -((an s) (X b)) Ψ⟫ + O a b * ⟪-((an s) (X a)) Ψ, -((an s) (X b)) Ψ⟫ + (O' a b * ⟪((an t) (y a)) v, ((an t) (y b)) v⟫ - (2 * if a = b then 1 else 0) * ⟪((an t) (y a)) v, 0⟫ + O a b * ⟪0, 0⟫) = O' a b * (ip (y a)) (y b) * ⟪v, v⟫ + O a b * ((gs Ψ s) (X a)) (X b) + if a = b then 2 * ⟪v, ((pr Ψ s t) (X b)) (y a)⟫ else 0
  simp only [cr_adj, an_cr, if_true, inner_sub_right, real_inner_smul_right, inner_neg_left, inner_neg_right, inner_zero_left, inner_zero_right, gs_eq, pr_apply]
  --> ⊢ O' a b * ((ip (y a)) (y b) * ⟪v, v⟫ - ⟪v, ((cr t) (y b)) (((an t) (y a)) v)⟫) - (2 * if a = b then 1 else 0) * -⟪v, ((an t) (y a)) (((an s) (X b)) Ψ)⟫ + O a b * - -((gs Ψ s) (X a)) (X b) + (O' a b * ((gs v t) (y a)) (y b) - (2 * if a = b then 1 else 0) * 0 + O a b * 0) = … + if a = b then 2 * ⟪v, ((an t) (y a)) (((an s) (X b)) Ψ)⟫ else 0
  simp only [cr_adj', map_neg, inner_neg_right, gs_eq, (pos_gs t v).symm (y b)]
  --> ⊢ O' a b * ((ip (y a)) (y b) * ⟪v, v⟫ - ((gs v t) (y a)) (y b)) - … + O a b * - -((gs Ψ s) (X a)) (X b) + … = …
  split_ifs <;> ring

def pG (n : ℕ) (G : ℕ → ℕ → ℝ) (χ : ℕ → Fn) : Fock := ∑ a ∈ range n, ∑ b ∈ range n, G a b • pr Ψ s t (χ a) (χ b)
theorem gem_bound (h1 : ⟪Ψ, Ψ⟫ = 1) {n o : ℕ} {σ τ : ℝ} (hσ : σ = 1 ∨ σ = -1) (hτ : 0 ≤ τ) {G R O O' : ℕ → ℕ → ℝ} (c : ℕ → ℕ → ℝ)
    (hG : ∀ a < n, ∀ b < n, G a b = R a b + σ * R b a) (h : Numerics.psd (n + n) (blockM n O' (fun i j => if i = j then 1 else 0) O))
    (χ φ y g : ℕ → Fn) (hy : ∀ a, y a = χ a - lc o (c a) φ)
    (hg : ∀ k, g k = lc n (fun b => ∑ a ∈ range n, c a k * G a b) fun b => (1 / 2 : ℝ) • (χ b + y b))
    {α : ℝ} (hα : α = (2 * τ - τ ^ 2 - 2 * τ * ∑ a ∈ range n, ∑ b ∈ range n, O' a b * ip (y a) (y b)) * (2 - σ)) (a0 : 0 ≤ α) :
    α * (qtr (gam Ψ) o σ φ g - qtr ip o σ φ g) -
      τ * (3 - σ) / 2 * ∑ a ∈ range n, ∑ b ∈ range n, O a b * gam Ψ (lc n (R · a) y) (lc n (R · b) y) ≤
      s4 (fun s t => ⟪pG Ψ s t n G χ, pG Ψ s t n G χ⟫) / 2 := by
  obtain ⟨r, hr⟩ : ∃ r : ℕ → ℕ → Fock, ∀ s t, r s t = ∑ b ∈ range n, pr Ψ s t (lc n (R · b) y) (y b) := ⟨_, fun _ _ => rfl⟩
  have e1 (s t) : pG Ψ s t n G y = r s t - σ • r t s := by
    simp only [hr, lc, LinearMap.map_sum₂, LinearMap.map_smul₂, pG]
    --> ⊢ ∑ a ∈ range n, ∑ b ∈ range n, G a b • ((pr Ψ s t) (y a)) (y b) = ∑ x ∈ range n, ∑ x_1 ∈ range n, R x_1 x • ((pr Ψ s t) (y x_1)) (y x) - σ • ∑ x ∈ range n, ∑ x_1 ∈ range n, R x_1 x • ((pr Ψ t s) (y x_1)) (y x)
    rw [sum_comm (f := fun b a => R a b • pr Ψ s t (y a) (y b))]
    --> ⊢ … = ∑ y_1 ∈ range n, ∑ x ∈ range n, R y_1 x • ((pr Ψ s t) (y y_1)) (y x) - …
    simp only [smul_sum, ← sum_sub_distrib]
    --> ⊢ … = ∑ x ∈ range n, ∑ x_1 ∈ range n, (R x x_1 • ((pr Ψ s t) (y x)) (y x_1) - σ • …)
    exact rsum_congr fun a ha => rsum_congr fun b hb => by rw [hG a ha b hb, pr_swap Ψ t s]; /-> a : ℕ;  ha : a < n;  b : ℕ;  hb : b < n  ⊢ (R a b + σ * R b a) • ((pr Ψ s t) (y a)) (y b) = R a b • ((pr Ψ s t) (y a)) (y b) - σ • R b a • -((pr Ψ s t) (y a)) (y b) -/ module
  have e2 (s t) : pG Ψ s t n G χ = p0 Ψ s t o σ φ g + (r s t - σ • r t s) := by
    have k (B : Fn →ₗ[ℝ] Fn →ₗ[ℝ] Fock) : ∑ k ∈ range o, B (φ k) (g k) = ∑ a ∈ range n, ∑ b ∈ range n, G a b • B (χ a - y a) ((1 / 2 : ℝ) • (χ b + y b)) := by
      have this (a) : χ a - y a = lc o (c a) φ := by rw [hy]; /-> ⊢ χ a - (χ a - lc o (c a) φ) = lc o (c a) φ -/ abel
      obtain ⟨w, hw⟩ : ∃ w : ℕ → Fn, ∀ b, (1 / 2 : ℝ) • (χ b + y b) = w b := ⟨_, fun _ => rfl⟩
      simp only [this, hg, hw, lc, LinearMap.map_sum₂, LinearMap.map_smul₂, (B (φ _)).map_smul, map_sum (B (φ _)), sum_smul, smul_sum, smul_smul]
      --> ⊢ ∑ x ∈ range o, ∑ x_1 ∈ range n, ∑ x_2 ∈ range n, (c x_2 x * G x_2 x_1) • (B (φ x)) (w x_1) = ∑ x ∈ range n, ∑ x_1 ∈ range n, ∑ x_2 ∈ range o, (G x x_1 * c x x_2) • (B (φ x_2)) (w x_1)
      rw [sum_comm, sum_comm (s := range n) (t := range n)]; refine rsum_congr fun a _ => ?_
      --> a : ℕ;  x✝ : a < n
      --> ⊢ ∑ x ∈ range o, ∑ x_1 ∈ range n, (c x_1 x * G x_1 a) • (B (φ x)) (w a) = ∑ x ∈ range n, ∑ x_1 ∈ range o, (G x a * c x x_1) • (B (φ x_1)) (w a)
      rw [sum_comm]; /-> ⊢ ∑ y ∈ range n, ∑ x ∈ range o, (c y x * G y a) • (B (φ x)) (w a) = … -/ simp only [mul_comm]
    rw [← e1, p0, sum_add_distrib, ← smul_sum, k, show ∑ k ∈ range o, pr Ψ s t (g k) (φ k) = _ from (k (pr Ψ s t).flip).trans sum_comm]
    --> ⊢ pG Ψ s t n G χ = ∑ a ∈ range n, ∑ b ∈ range n, G a b • ((pr Ψ s t) (χ a - y a)) ((1 / 2) • (χ b + y b)) + σ • ∑ y_1 ∈ range n, ∑ x ∈ range n, G x y_1 • ((pr Ψ s t).flip (χ x - y x)) ((1 / 2) • (χ y_1 + y y_1)) + pG Ψ s t n G y
    simp only [pG, smul_sum, ← sum_add_distrib]
    --> ⊢ ∑ a ∈ range n, ∑ b ∈ range n, G a b • ((pr Ψ s t) (χ a)) (χ b) = ∑ x ∈ range n, ∑ x_1 ∈ range n, (G x x_1 • ((pr Ψ s t) (χ x - y x)) ((1 / 2) • (χ x_1 + y x_1)) + σ • G x_1 x • ((pr Ψ s t).flip (χ x_1 - y x_1)) ((1 / 2) • (χ x + y x)) + G x x_1 • ((pr Ψ s t) (y x)) (y x_1))
    refine rsum_congr fun a ha => rsum_congr fun b hb => ?_
    --> a : ℕ;  ha : a < n;  b : ℕ;  hb : b < n
    --> ⊢ G a b • ((pr Ψ s t) (χ a)) (χ b) = G a b • ((pr Ψ s t) (χ a - y a)) ((1 / 2) • (χ b + y b)) + σ • G b a • ((pr Ψ s t).flip (χ b - y b)) ((1 / 2) • (χ a + y a)) + G a b • ((pr Ψ s t) (y a)) (y b)
    simp only [LinearMap.flip_apply, map_add, map_sub, map_smul, LinearMap.add_apply, LinearMap.sub_apply, LinearMap.smul_apply, hG a ha b hb, hG b hb a ha]
    --> ⊢ (R a b + σ * R b a) • ((pr Ψ s t) (χ a)) (χ b) = (R a b + σ * R b a) • (1 / 2) • (((pr Ψ s t) (χ a)) (χ b) - ((pr Ψ s t) (y a)) (χ b) + (((pr Ψ s t) (χ a)) (y b) - ((pr Ψ s t) (y a)) (y b))) + σ • (R b a + σ * R a b) • (1 / 2) • (((pr Ψ s t) (χ a)) (χ b) - ((pr Ψ s t) (χ a)) (y b) + (((pr Ψ s t) (y a)) (χ b) - ((pr Ψ s t) (y a)) (y b))) + (R a b + σ * R b a) • ((pr Ψ s t) (y a)) (y b)
    rcases hσ with rfl | rfl <;> module
  have sw (s t) : p0 Ψ t s o σ φ g = -σ • p0 Ψ s t o σ φ g := by
    simp only [p0, smul_sum]; refine rsum_congr fun k _ => ?_
    --> k : ℕ;  x✝ : k < o
    --> ⊢ ((pr Ψ t s) (φ k)) (g k) + σ • ((pr Ψ t s) (g k)) (φ k) = -σ • (((pr Ψ s t) (φ k)) (g k) + σ • ((pr Ψ s t) (g k)) (φ k))
    rw [pr_swap Ψ t s (φ k), pr_swap Ψ t s (g k)]; /-> ⊢ -((pr Ψ s t) (g k)) (φ k) + σ • -((pr Ψ s t) (φ k)) (g k) = … -/ rcases hσ with rfl | rfl <;> module
  have q := mul_le_mul_of_nonneg_left (q_cond Ψ h1 o hσ φ g) a0
  --> q : α * ((4 - 2 * σ) * (qtr (gam Ψ) o σ φ g - qtr ip o σ φ g)) ≤ α * s4 fun s t => ⟪p0 Ψ s t o σ φ g, p0 Ψ s t o σ φ g⟫
  have l (s t) := mul_le_mul_of_nonneg_left (list_bound Ψ s t h y (fun b => lc n (R · b) y) (p0 Ψ s t o σ φ g)) hτ
  --> l : ∀ (s t : ℕ), τ * -(2 * ⟪p0 Ψ s t o σ φ g, ∑ b ∈ range n, ((pr Ψ s t) (lc n (fun x => R x b) y)) (y b)⟫) ≤ τ * ((∑ a ∈ range n, ∑ b ∈ range n, O' a b * (ip (y a)) (y b)) * ⟪p0 Ψ s t o σ φ g, p0 Ψ s t o σ φ g⟫ + ∑ a ∈ range n, ∑ b ∈ range n, O a b * ((gs Ψ s) (lc n (fun x => R x a) y)) (lc n (fun x => R x b) y))
  have b (s t) : 2 * τ * ⟪p0 Ψ s t o σ φ g, p0 Ψ s t o σ φ g + (r s t - σ • r t s)⟫ - τ ^ 2 * ⟪p0 Ψ s t o σ φ g, p0 Ψ s t o σ φ g⟫ ≤
      ⟪pG Ψ s t n G χ, pG Ψ s t n G χ⟫ := by
    have := real_inner_self_nonneg (x := pG Ψ s t n G χ - τ • p0 Ψ s t o σ φ g)
    --> this : 0 ≤ ⟪pG Ψ s t n G χ - τ • p0 Ψ s t o σ φ g, pG Ψ s t n G χ - τ • p0 Ψ s t o σ φ g⟫
    simp only [inner_sub_left, inner_sub_right, real_inner_smul_left, real_inner_smul_right] at this
    --> this : 0 ≤ ⟪pG Ψ s t n G χ, pG Ψ s t n G χ⟫ - τ * ⟪p0 Ψ s t o σ φ g, pG Ψ s t n G χ⟫ - (τ * ⟪pG Ψ s t n G χ, p0 Ψ s t o σ φ g⟫ - τ * (τ * ⟪p0 Ψ s t o σ φ g, p0 Ψ s t o σ φ g⟫))
    rw [real_inner_comm (p0 Ψ s t o σ φ g) (pG Ψ s t n G χ)] at this
    --> this : 0 ≤ … - (τ * ⟪p0 Ψ s t o σ φ g, pG Ψ s t n G χ⟫ - …)
    rw [← e2]; /-> ⊢ 2 * τ * ⟪p0 Ψ s t o σ φ g, pG Ψ s t n G χ⟫ - … ≤ ⟪pG Ψ s t n G χ, pG Ψ s t n G χ⟫ -/ linarith
  simp only [← hr] at l
  --> l : ∀ (s t : ℕ), τ * -(2 * ⟪p0 Ψ s t o σ φ g, r s t⟫) ≤ …
  simp only [gam_apply, mul_add, sum_add_distrib, s4] at q ⊢
  --> q : … ≤ α * ⟪p0 Ψ 0 0 o σ φ g, p0 Ψ 0 0 o σ φ g⟫ + α * ⟪p0 Ψ 0 1 o σ φ g, p0 Ψ 0 1 o σ φ g⟫ + (α * ⟪p0 Ψ 1 0 o σ φ g, p0 Ψ 1 0 o σ φ g⟫ + α * ⟪p0 Ψ 1 1 o σ φ g, p0 Ψ 1 1 o σ φ g⟫)
  --> ⊢ … - (τ * (3 - σ) / 2 * ∑ x ∈ range n, ∑ x_1 ∈ range n, O x x_1 * ((gs Ψ 0) (lc n (fun x_2 => R x_2 x) y)) (lc n (fun x => R x x_1) y) + τ * (3 - σ) / 2 * ∑ x ∈ range n, ∑ x_1 ∈ range n, O x x_1 * ((gs Ψ 1) (lc n (fun x_2 => R x_2 x) y)) (lc n (fun x => R x x_1) y)) ≤ (⟪pG Ψ 0 0 n G χ, pG Ψ 0 0 n G χ⟫ + ⟪pG Ψ 0 1 n G χ, pG Ψ 0 1 n G χ⟫ + (⟪pG Ψ 1 0 n G χ, pG Ψ 1 0 n G χ⟫ + ⟪pG Ψ 1 1 n G χ, pG Ψ 1 1 n G χ⟫)) / 2
  have b0 := b 0 0; have b1 := b 0 1; have b2 := b 1 0; have b3 := b 1 1
  --> b0 : 2 * τ * ⟪p0 Ψ 0 0 o σ φ g, p0 Ψ 0 0 o σ φ g + (r 0 0 - σ • r 0 0)⟫ - τ ^ 2 * ⟪p0 Ψ 0 0 o σ φ g, p0 Ψ 0 0 o σ φ g⟫ ≤ ⟪pG Ψ 0 0 n G χ, pG Ψ 0 0 n G χ⟫
  --> b1 : 2 * τ * ⟪p0 Ψ 0 1 o σ φ g, p0 Ψ 0 1 o σ φ g + (r 0 1 - σ • r 1 0)⟫ - τ ^ 2 * ⟪p0 Ψ 0 1 o σ φ g, p0 Ψ 0 1 o σ φ g⟫ ≤ ⟪pG Ψ 0 1 n G χ, pG Ψ 0 1 n G χ⟫
  --> b2 : 2 * τ * ⟪p0 Ψ 1 0 o σ φ g, p0 Ψ 1 0 o σ φ g + (r 1 0 - σ • r 0 1)⟫ - τ ^ 2 * ⟪p0 Ψ 1 0 o σ φ g, p0 Ψ 1 0 o σ φ g⟫ ≤ ⟪pG Ψ 1 0 n G χ, pG Ψ 1 0 n G χ⟫
  --> b3 : 2 * τ * ⟪p0 Ψ 1 1 o σ φ g, p0 Ψ 1 1 o σ φ g + (r 1 1 - σ • r 1 1)⟫ - τ ^ 2 * ⟪p0 Ψ 1 1 o σ φ g, p0 Ψ 1 1 o σ φ g⟫ ≤ ⟪pG Ψ 1 1 n G χ, pG Ψ 1 1 n G χ⟫
  have l0 := l 0 0; have l1 := l 0 1; have l2 := l 1 0; have l3 := l 1 1
  --> l0 : τ * -(2 * ⟪p0 Ψ 0 0 o σ φ g, r 0 0⟫) ≤ τ * ((∑ a ∈ range n, ∑ b ∈ range n, O' a b * (ip (y a)) (y b)) * ⟪p0 Ψ 0 0 o σ φ g, p0 Ψ 0 0 o σ φ g⟫ + ∑ a ∈ range n, ∑ b ∈ range n, O a b * ((gs Ψ 0) (lc n (fun x => R x a) y)) (lc n (fun x => R x b) y))
  --> l1 : τ * -(2 * ⟪p0 Ψ 0 1 o σ φ g, r 0 1⟫) ≤ τ * ((∑ a ∈ range n, ∑ b ∈ range n, O' a b * (ip (y a)) (y b)) * ⟪p0 Ψ 0 1 o σ φ g, p0 Ψ 0 1 o σ φ g⟫ + ∑ a ∈ range n, ∑ b ∈ range n, O a b * ((gs Ψ 0) (lc n (fun x => R x a) y)) (lc n (fun x => R x b) y))
  --> l2 : τ * -(2 * ⟪p0 Ψ 1 0 o σ φ g, r 1 0⟫) ≤ τ * ((∑ a ∈ range n, ∑ b ∈ range n, O' a b * (ip (y a)) (y b)) * ⟪p0 Ψ 1 0 o σ φ g, p0 Ψ 1 0 o σ φ g⟫ + ∑ a ∈ range n, ∑ b ∈ range n, O a b * ((gs Ψ 1) (lc n (fun x => R x a) y)) (lc n (fun x => R x b) y))
  --> l3 : τ * -(2 * ⟪p0 Ψ 1 1 o σ φ g, r 1 1⟫) ≤ τ * ((∑ a ∈ range n, ∑ b ∈ range n, O' a b * (ip (y a)) (y b)) * ⟪p0 Ψ 1 1 o σ φ g, p0 Ψ 1 1 o σ φ g⟫ + ∑ a ∈ range n, ∑ b ∈ range n, O a b * ((gs Ψ 1) (lc n (fun x => R x a) y)) (lc n (fun x => R x b) y))
  rw [sw 0 1] at b2 l2 q
  --> q : … ≤ … + (α * ⟪-σ • p0 Ψ 0 1 o σ φ g, -σ • p0 Ψ 0 1 o σ φ g⟫ + …)
  --> b2 : 2 * τ * ⟪-σ • p0 Ψ 0 1 o σ φ g, -σ • p0 Ψ 0 1 o σ φ g + (r 1 0 - σ • r 0 1)⟫ - τ ^ 2 * ⟪-σ • p0 Ψ 0 1 o σ φ g, -σ • p0 Ψ 0 1 o σ φ g⟫ ≤ ⟪pG Ψ 1 0 n G χ, pG Ψ 1 0 n G χ⟫
  --> l2 : τ * -(2 * ⟪-σ • p0 Ψ 0 1 o σ φ g, r 1 0⟫) ≤ τ * (… * ⟪-σ • p0 Ψ 0 1 o σ φ g, -σ • p0 Ψ 0 1 o σ φ g⟫ + …)
  simp only [inner_add_right, inner_sub_right, real_inner_smul_left, real_inner_smul_right] at b0 b1 b2 b3 l2 q
  --> b0 : 2 * τ * (… + (⟪p0 Ψ 0 0 o σ φ g, r 0 0⟫ - σ * ⟪p0 Ψ 0 0 o σ φ g, r 0 0⟫)) - τ ^ 2 * ⟪p0 Ψ 0 0 o σ φ g, p0 Ψ 0 0 o σ φ g⟫ ≤ ⟪pG Ψ 0 0 n G χ, pG Ψ 0 0 n G χ⟫
  --> b1 : 2 * τ * (… + (⟪p0 Ψ 0 1 o σ φ g, r 0 1⟫ - σ * ⟪p0 Ψ 0 1 o σ φ g, r 1 0⟫)) - τ ^ 2 * ⟪p0 Ψ 0 1 o σ φ g, p0 Ψ 0 1 o σ φ g⟫ ≤ ⟪pG Ψ 0 1 n G χ, pG Ψ 0 1 n G χ⟫
  --> b2 : 2 * τ * (-σ * (-σ * ⟪p0 Ψ 0 1 o σ φ g, p0 Ψ 0 1 o σ φ g⟫) + (-σ * ⟪p0 Ψ 0 1 o σ φ g, r 1 0⟫ - σ * (-σ * ⟪p0 Ψ 0 1 o σ φ g, r 0 1⟫))) - τ ^ 2 * (-σ * (-σ * ⟪p0 Ψ 0 1 o σ φ g, p0 Ψ 0 1 o σ φ g⟫)) ≤ ⟪pG Ψ 1 0 n G χ, pG Ψ 1 0 n G χ⟫
  --> b3 : 2 * τ * (… + (⟪p0 Ψ 1 1 o σ φ g, r 1 1⟫ - σ * ⟪p0 Ψ 1 1 o σ φ g, r 1 1⟫)) - τ ^ 2 * ⟪p0 Ψ 1 1 o σ φ g, p0 Ψ 1 1 o σ φ g⟫ ≤ ⟪pG Ψ 1 1 n G χ, pG Ψ 1 1 n G χ⟫
  --> l2 : τ * -(2 * (-σ * ⟪p0 Ψ 0 1 o σ φ g, r 1 0⟫)) ≤ τ * (… * (-σ * (-σ * ⟪p0 Ψ 0 1 o σ φ g, p0 Ψ 0 1 o σ φ g⟫)) + …)
  --> q : … ≤ … + (α * (-σ * (-σ * ⟪p0 Ψ 0 1 o σ φ g, p0 Ψ 0 1 o σ φ g⟫)) + …)
  clear b l e1 e2 hr hg hy h hG
  subst hα
  --> a0 : 0 ≤ (2 * τ - τ ^ 2 - 2 * τ * ∑ a ∈ range n, ∑ b ∈ range n, O' a b * (ip (y a)) (y b)) * (2 - σ)
  --> ⊢ (2 * τ - τ ^ 2 - 2 * τ * ∑ a ∈ range n, ∑ b ∈ range n, O' a b * (ip (y a)) (y b)) * (2 - σ) * … - … ≤ …
  rcases hσ with rfl | rfl
  --> sw : ∀ (s t : ℕ), p0 Ψ t s o 1 φ g = -1 • p0 Ψ s t o 1 φ g
  --> l0 : τ * -(2 * ⟪p0 Ψ 0 0 o 1 φ g, r 0 0⟫) ≤ τ * (… * ⟪p0 Ψ 0 0 o 1 φ g, p0 Ψ 0 0 o 1 φ g⟫ + …)
  --> l1 : τ * -(2 * ⟪p0 Ψ 0 1 o 1 φ g, r 0 1⟫) ≤ τ * (… * ⟪p0 Ψ 0 1 o 1 φ g, p0 Ψ 0 1 o 1 φ g⟫ + …)
  --> l3 : τ * -(2 * ⟪p0 Ψ 1 1 o 1 φ g, r 1 1⟫) ≤ τ * (… * ⟪p0 Ψ 1 1 o 1 φ g, p0 Ψ 1 1 o 1 φ g⟫ + …)
  --> b0 : 2 * τ * (⟪p0 Ψ 0 0 o 1 φ g, p0 Ψ 0 0 o 1 φ g⟫ + (⟪p0 Ψ 0 0 o 1 φ g, r 0 0⟫ - 1 * ⟪p0 Ψ 0 0 o 1 φ g, r 0 0⟫)) - τ ^ 2 * ⟪p0 Ψ 0 0 o 1 φ g, p0 Ψ 0 0 o 1 φ g⟫ ≤ ⟪pG Ψ 0 0 n G χ, pG Ψ 0 0 n G χ⟫
  --> b1 : 2 * τ * (⟪p0 Ψ 0 1 o 1 φ g, p0 Ψ 0 1 o 1 φ g⟫ + (⟪p0 Ψ 0 1 o 1 φ g, r 0 1⟫ - 1 * ⟪p0 Ψ 0 1 o 1 φ g, r 1 0⟫)) - τ ^ 2 * ⟪p0 Ψ 0 1 o 1 φ g, p0 Ψ 0 1 o 1 φ g⟫ ≤ ⟪pG Ψ 0 1 n G χ, pG Ψ 0 1 n G χ⟫
  --> b2 : 2 * τ * (-1 * (-1 * ⟪p0 Ψ 0 1 o 1 φ g, p0 Ψ 0 1 o 1 φ g⟫) + (-1 * ⟪p0 Ψ 0 1 o 1 φ g, r 1 0⟫ - 1 * (-1 * ⟪p0 Ψ 0 1 o 1 φ g, r 0 1⟫))) - τ ^ 2 * (-1 * (-1 * ⟪p0 Ψ 0 1 o 1 φ g, p0 Ψ 0 1 o 1 φ g⟫)) ≤ ⟪pG Ψ 1 0 n G χ, pG Ψ 1 0 n G χ⟫
  --> b3 : 2 * τ * (⟪p0 Ψ 1 1 o 1 φ g, p0 Ψ 1 1 o 1 φ g⟫ + (⟪p0 Ψ 1 1 o 1 φ g, r 1 1⟫ - 1 * ⟪p0 Ψ 1 1 o 1 φ g, r 1 1⟫)) - τ ^ 2 * ⟪p0 Ψ 1 1 o 1 φ g, p0 Ψ 1 1 o 1 φ g⟫ ≤ ⟪pG Ψ 1 1 n G χ, pG Ψ 1 1 n G χ⟫
  --> l2 : τ * -(2 * (-1 * ⟪p0 Ψ 0 1 o 1 φ g, r 1 0⟫)) ≤ τ * (… * (-1 * (-1 * ⟪p0 Ψ 0 1 o 1 φ g, p0 Ψ 0 1 o 1 φ g⟫)) + …)
  --> a0 : 0 ≤ (2 * τ - τ ^ 2 - 2 * τ * ∑ a ∈ range n, ∑ b ∈ range n, O' a b * (ip (y a)) (y b)) * (2 - 1)
  --> ⊢ … * (2 - 1) * (qtr (gam Ψ) o 1 φ g - qtr ip o 1 φ g) - (τ * (3 - 1) / 2 * … + τ * (3 - 1) / 2 * …) ≤ …
  · have z (s) : p0 Ψ s s o 1 φ g = 0 := by
      have h : (2 : ℝ) • p0 Ψ s s o 1 φ g = 0 := by rw [two_smul]; nth_rw 1 [sw s s]; /-> ⊢ -1 • p0 Ψ s s o 1 φ g + p0 Ψ s s o 1 φ g = 0 -/ simp
      simpa using h
    simp only [z, inner_zero_left] at b0 b3 q
    --> b0 : 2 * τ * (0 + (0 - 1 * 0)) - τ ^ 2 * 0 ≤ ⟪pG Ψ 0 0 n G χ, pG Ψ 0 0 n G χ⟫
    --> b3 : 2 * τ * (0 + (0 - 1 * 0)) - τ ^ 2 * 0 ≤ ⟪pG Ψ 1 1 n G χ, pG Ψ 1 1 n G χ⟫
    linarith
  --> sw : ∀ (s t : ℕ), p0 Ψ t s o (-1) φ g = - -1 • p0 Ψ s t o (-1) φ g
  --> l0 : τ * -(2 * ⟪p0 Ψ 0 0 o (-1) φ g, r 0 0⟫) ≤ τ * (… * ⟪p0 Ψ 0 0 o (-1) φ g, p0 Ψ 0 0 o (-1) φ g⟫ + …)
  --> l1 : τ * -(2 * ⟪p0 Ψ 0 1 o (-1) φ g, r 0 1⟫) ≤ τ * (… * ⟪p0 Ψ 0 1 o (-1) φ g, p0 Ψ 0 1 o (-1) φ g⟫ + …)
  --> l3 : τ * -(2 * ⟪p0 Ψ 1 1 o (-1) φ g, r 1 1⟫) ≤ τ * (… * ⟪p0 Ψ 1 1 o (-1) φ g, p0 Ψ 1 1 o (-1) φ g⟫ + …)
  --> b0 : 2 * τ * (⟪p0 Ψ 0 0 o (-1) φ g, p0 Ψ 0 0 o (-1) φ g⟫ + (⟪p0 Ψ 0 0 o (-1) φ g, r 0 0⟫ - -1 * ⟪p0 Ψ 0 0 o (-1) φ g, r 0 0⟫)) - τ ^ 2 * ⟪p0 Ψ 0 0 o (-1) φ g, p0 Ψ 0 0 o (-1) φ g⟫ ≤ ⟪pG Ψ 0 0 n G χ, pG Ψ 0 0 n G χ⟫
  --> b1 : 2 * τ * (⟪p0 Ψ 0 1 o (-1) φ g, p0 Ψ 0 1 o (-1) φ g⟫ + (⟪p0 Ψ 0 1 o (-1) φ g, r 0 1⟫ - -1 * ⟪p0 Ψ 0 1 o (-1) φ g, r 1 0⟫)) - τ ^ 2 * ⟪p0 Ψ 0 1 o (-1) φ g, p0 Ψ 0 1 o (-1) φ g⟫ ≤ ⟪pG Ψ 0 1 n G χ, pG Ψ 0 1 n G χ⟫
  --> b2 : 2 * τ * (- -1 * (- -1 * ⟪p0 Ψ 0 1 o (-1) φ g, p0 Ψ 0 1 o (-1) φ g⟫) + (- -1 * ⟪p0 Ψ 0 1 o (-1) φ g, r 1 0⟫ - -1 * (- -1 * ⟪p0 Ψ 0 1 o (-1) φ g, r 0 1⟫))) - τ ^ 2 * (- -1 * (- -1 * ⟪p0 Ψ 0 1 o (-1) φ g, p0 Ψ 0 1 o (-1) φ g⟫)) ≤ ⟪pG Ψ 1 0 n G χ, pG Ψ 1 0 n G χ⟫
  --> b3 : 2 * τ * (⟪p0 Ψ 1 1 o (-1) φ g, p0 Ψ 1 1 o (-1) φ g⟫ + (⟪p0 Ψ 1 1 o (-1) φ g, r 1 1⟫ - -1 * ⟪p0 Ψ 1 1 o (-1) φ g, r 1 1⟫)) - τ ^ 2 * ⟪p0 Ψ 1 1 o (-1) φ g, p0 Ψ 1 1 o (-1) φ g⟫ ≤ ⟪pG Ψ 1 1 n G χ, pG Ψ 1 1 n G χ⟫
  --> l2 : τ * -(2 * (- -1 * ⟪p0 Ψ 0 1 o (-1) φ g, r 1 0⟫)) ≤ τ * (… * (- -1 * (- -1 * ⟪p0 Ψ 0 1 o (-1) φ g, p0 Ψ 0 1 o (-1) φ g⟫)) + …)
  --> a0 : 0 ≤ (2 * τ - τ ^ 2 - 2 * τ * ∑ a ∈ range n, ∑ b ∈ range n, O' a b * (ip (y a)) (y b)) * (2 - -1)
  --> ⊢ … * (2 - -1) * (qtr (gam Ψ) o (-1) φ g - qtr ip o (-1) φ g) - (τ * (3 - -1) / 2 * … + τ * (3 - -1) / 2 * …) ≤ …
  · linarith

/-- A finite rank below a pair potential. -/
theorem St.pairs {ψ} (h : St ψ) {w : ℝ → ℝ} (hw : Weight fun y : Config 2 => w ‖y 0 - y 1‖) (a m n : ℕ) (G : ℕ → ℕ → ℕ → ℕ → ℝ) (χ : ℕ → ℕ → Fn)
    (le : ∀ u : Config 2 → ℝ, Test u → ∑ A ∈ range a, ∑ k ∈ range m,
      (∑ i ∈ range n, ∑ j ∈ range n, G A k i j * ∫ y, χ A i (y 0) * χ A j (y 1) * u y) ^ 2 ≤ ∫ y, w ‖y 0 - y 1‖ * u y ^ 2) :
    ∑ A ∈ range a, ∑ k ∈ range m, s4 (fun s t => ⟪pG (embed 23 ψ) s t n (G A k) (χ A), pG (embed 23 ψ) s t n (G A k) (χ A)⟫) / 2 ≤
      ∑ i, ∑ j ∈ Iio i, ∫ x, w ‖x i - x j‖ * ψ x ^ 2 := by
  have red (F : (ℕ × ℕ) × ℕ × ℕ → (ℕ × ℕ) × ℕ × ℕ → ℝ) (J I : Finset (ℕ × ℕ)) (c : (ℕ × ℕ) × ℕ × ℕ → ℝ) :
      ∑ p ∈ J ×ˢ I, ∑ q ∈ J ×ˢ I, (if p.1 = q.1 then c p * c q else 0) * F p q = ∑ j ∈ J, ∑ p ∈ I, ∑ q ∈ I, c (j, p) * c (j, q) * F (j, p) (j, q) := by
    rw [sum_product]; refine sum_congr rfl fun j hj => sum_congr rfl fun p _ => ?_
    --> j : ℕ × ℕ;  hj : j ∈ J;  p : ℕ × ℕ;  x✝ : p ∈ I
    --> ⊢ ∑ q ∈ J ×ˢ I, (if (j, p).1 = q.1 then c (j, p) * c q else 0) * F (j, p) q = …
    rw [sum_product_right]; /-> ⊢ ∑ y ∈ I, ∑ x ∈ J, (if (j, p).1 = (x, y).1 then c (j, p) * c (x, y) else 0) * F (j, p) (x, y) = … -/ simp [hj]
  have k (s t) : ∑ A ∈ range a, ∑ k ∈ range m, ⟪pG (embed 23 ψ) s t n (G A k) (χ A), pG (embed 23 ψ) s t n (G A k) (χ A)⟫ ≤
      ∑ i with spin 23 i = s, ∑ j with spin 23 j = t ∧ j ≠ i, ∫ x, w ‖x i - x j‖ * ψ x ^ 2 := by
    refine le_of_eq_of_le ?_ (lift_pairs (I := (range a ×ˢ range m) ×ˢ (range n ×ˢ range n))
      (M := fun p q => if p.1 = q.1 then G p.1.1 p.1.2 p.2.1 p.2.2 * G q.1.1 q.1.2 q.2.1 q.2.2 else 0)
      (f := fun p => (χ p.1.1 p.2.1).f) (g := fun p => (χ p.1.1 p.2.2).f) s t h.pauli h.test hw (fun _ _ => ⟨(TF.t _).rapid, (TF.t _).rapid⟩)
      fun u hu _ => le_of_eq_of_le ?_ (le u hu))
    --> ⊢ … = ∑ a_1 ∈ (range a ×ˢ range m) ×ˢ range n ×ˢ range n, ∑ b ∈ (range a ×ˢ range m) ×ˢ range n ×ˢ range n, (if a_1.1 = b.1 then G a_1.1.1 a_1.1.2 a_1.2.1 a_1.2.2 * G b.1.1 b.1.2 b.2.1 b.2.2 else 0) * spinRdm₂ 23 ψ s t (χ a_1.1.1 a_1.2.1).f (χ a_1.1.1 a_1.2.2).f (χ b.1.1 b.2.1).f (χ b.1.1 b.2.2).f
    · rw [red _ _ _ fun p => G p.1.1 p.1.2 p.2.1 p.2.2, sum_product]
      --> ⊢ … = ∑ x ∈ range a, ∑ y ∈ range m, ∑ p ∈ range n ×ˢ range n, ∑ q ∈ range n ×ˢ range n, G ((x, y), p).1.1 ((x, y), p).1.2 ((x, y), p).2.1 ((x, y), p).2.2 * G ((x, y), q).1.1 ((x, y), q).1.2 ((x, y), q).2.1 ((x, y), q).2.2 * spinRdm₂ 23 ψ s t (χ ((x, y), p).1.1 ((x, y), p).2.1).f (χ ((x, y), p).1.1 ((x, y), p).2.2).f (χ ((x, y), q).1.1 ((x, y), q).2.1).f (χ ((x, y), q).1.1 ((x, y), q).2.2).f
      refine rsum_congr fun A _ => rsum_congr fun k _ => ?_
      --> A : ℕ;  x✝¹ : A < a;  k : ℕ;  x✝ : k < m
      --> ⊢ … = ∑ p ∈ range n ×ˢ range n, ∑ q ∈ range n ×ˢ range n, G ((A, k), p).1.1 ((A, k), p).1.2 ((A, k), p).2.1 ((A, k), p).2.2 * G ((A, k), q).1.1 ((A, k), q).1.2 ((A, k), q).2.1 ((A, k), q).2.2 * spinRdm₂ 23 ψ s t (χ ((A, k), p).1.1 ((A, k), p).2.1).f (χ ((A, k), p).1.1 ((A, k), p).2.2).f (χ ((A, k), q).1.1 ((A, k), q).2.1).f (χ ((A, k), q).1.1 ((A, k), q).2.2).f
      rw [pG, ← sum_product', sum_inner]; refine sum_congr rfl fun p _ => ?_
      --> p : ℕ × ℕ;  x✝ : p ∈ range n ×ˢ range n
      --> ⊢ ⟪G A k p.1 p.2 • ((pr (embed 23 ψ) s t) (χ A p.1)) (χ A p.2), ∑ x ∈ range n ×ˢ range n, G A k x.1 x.2 • ((pr (embed 23 ψ) s t) (χ A x.1)) (χ A x.2)⟫ = …
      rw [inner_sum]; refine sum_congr rfl fun q _ => ?_
      --> q : ℕ × ℕ;  x✝ : q ∈ range n ×ˢ range n
      --> ⊢ ⟪…, G A k q.1 q.2 • ((pr (embed 23 ψ) s t) (χ A q.1)) (χ A q.2)⟫ = …
      rw [real_inner_smul_left, real_inner_smul_right, ← mul_assoc]; congr 1
      --> ⊢ ⟪((pr (embed 23 ψ) s t) (χ A p.1)) (χ A p.2), ((pr (embed 23 ψ) s t) (χ A q.1)) (χ A q.2)⟫ = spinRdm₂ 23 ψ s t (χ ((A, k), p).1.1 ((A, k), p).2.1).f (χ ((A, k), p).1.1 ((A, k), p).2.2).f (χ ((A, k), q).1.1 ((A, k), q).2.1).f (χ ((A, k), q).1.1 ((A, k), q).2.2).f
      exact inner_destroy₂ s t h.pauli h.test.rapid (TF.t _).rapid (TF.t _).rapid (TF.t _).rapid (TF.t _).rapid
    --> u : (Fin 2 → Space) → ℝ;  hu : Test u;  x✝ : s = t → Pauli 2 u  ⊢ (long)
    · rw [red _ _ _ fun p => G p.1.1 p.1.2 p.2.1 p.2.2, sum_product]
      refine rsum_congr fun A _ => rsum_congr fun k _ => ?_
      --> A : ℕ;  x✝¹ : A < a;  k : ℕ;  x✝ : k < m  ⊢ (long)
      rw [← sum_product' (range n) (range n), sq, sum_mul_sum]
      exact sum_congr rfl fun p _ => sum_congr rfl fun q _ => by ring
  have e := sum_pairs_by_spin 23 fun i j : Fin 46 => ∫ x, w ‖x i - x j‖ * ψ x ^ 2
  --> e : ∑ i, ∑ j < i, ((∫ (x : Config 46), w ‖x i - x j‖ * ψ x ^ 2) + ∫ (x : Config 46), w ‖x j - x i‖ * ψ x ^ 2) = ∑ s ∈ range 2, ∑ t ∈ range 2, ∑ i with spin 23 i = s, ∑ j with spin 23 j = t ∧ j ≠ i, ∫ (x : Config 46), w ‖x i - x j‖ * ψ x ^ 2
  have e2 (i j : Fin 46) : (∫ x, w ‖x i - x j‖ * ψ x ^ 2) + (∫ x, w ‖x j - x i‖ * ψ x ^ 2) = 2 * ∫ x, w ‖x i - x j‖ * ψ x ^ 2 := by
    rw [two_mul]; congr 2; ext x; /-> x : Config 46  ⊢ w ‖x j - x i‖ * ψ x ^ 2 = w ‖x i - x j‖ * ψ x ^ 2 -/ rw [norm_sub_rev]
  simp only [e2, ← mul_sum, sum_range_succ, sum_range_zero] at e
  simp only [← sum_div, s4, sum_add_distrib]
  linarith [k 0 0, k 0 1, k 1 0, k 1 1]
end PA
end
end

-- Module Gem
def Gem.Facts : Prop :=
  (∀ «e» : ℕ, «e» < (2 : ℕ) → (∀ «m» : ℕ, «m» < Numerics.«nGk» → ((((Numerics.«gsg» «m») = (1 : ℝ)) ∨ ((Numerics.«gsg» «m») = (-(1 : ℝ)))) ∧ (((0 : ℝ) ≤ (Numerics.«gta» «e» «m»)) ∧ ((∀ «a» : ℕ, «a» < Numerics.«nGa» → (∀ «b» : ℕ, «b» < Numerics.«nGa» → ((Numerics.«gG» «e» «m» «a» «b») = ((Numerics.«gR» «e» «m» «a» «b») + ((Numerics.«gsg» «m») * (Numerics.«gR» «e» «m» «b» «a»)))))) ∧ (Numerics.psd (Numerics.«nGa» + Numerics.«nGa») fun «i» «j» : ℕ => (if («i» < Numerics.«nGa») then (if («j» < Numerics.«nGa») then (Numerics.«gOi» «e» «m» «i» «j») else (-((2 : ℝ) * (if («i» = («j» - Numerics.«nGa»)) then ((1 : ℝ)) else (0 : ℝ))))) else (if («j» < Numerics.«nGa») then (0 : ℝ) else (Numerics.«gO» «e» «m» («i» - Numerics.«nGa») («j» - Numerics.«nGa»)))))))))) ∧
  (∀ «A» : ℕ, «A» < (6 : ℕ) → (∀ «m» : ℕ, «m» < Numerics.«nGk» → ((0 : ℝ) ≤ (Numerics.«gal» «A» «m»)))) ∧
  True
section
noncomputable section
namespace PA
open QM Finset Real Numerics

def xi (A x : ℕ) : Fn := lc nF (gE A x) ao
def xf (A : ℕ) (v : ℕ → ℝ) : Fn := lc nGe v (xi A)
def xtr (γ : BF Fn) (A : ℕ) (M : ℕ → ℕ → ℝ) : ℝ := ∑ x ∈ range nGe, ∑ y ∈ range nGe, M x y * γ (xi A x) (xi A y)
section
variable {γ : BF Fn} {A n : ℕ} {M K : ℕ → ℕ → ℝ} {u v : ℕ → ℝ} {c : ℝ}
theorem xtr_add : xtr γ A (fun x y => M x y + K x y) = xtr γ A M + xtr γ A K := by simp only [xtr, add_mul, sum_add_distrib]
theorem xtr_sub : xtr γ A (fun x y => M x y - K x y) = xtr γ A M - xtr γ A K := by simp only [xtr, sub_mul, sum_sub_distrib]
theorem xtr_mul : xtr γ A (fun x y => c * M x y) = c * xtr γ A M := by simp only [xtr, mul_sum, mul_assoc]
theorem xtr_sum {M : ℕ → ℕ → ℕ → ℝ} : xtr γ A (fun x y => ∑ i ∈ range n, M i x y) = ∑ i ∈ range n, xtr γ A (M i) := by
  simp only [xtr, sum_mul, sum_comm (t := range n)]
theorem xtr_out : xtr γ A (fun x y => u x * v y) = γ (xf A u) (xf A v) := by rw [xf, xf, lc_lc]; /-> ⊢ (xtr γ A fun x y => u x * v y) = ∑ i ∈ range nGe, u i * ∑ j ∈ range nGe, v j * (γ (xi A i)) (xi A j) -/ simp only [xtr, mul_sum, mul_assoc]
theorem xf_add : xf A (fun x => u x + v x) = xf A u + xf A v := by simp only [xf, lc, add_smul, sum_add_distrib]
theorem xf_sub : xf A (fun x => u x - v x) = xf A u - xf A v := by simp only [xf, lc, sub_smul, sum_sub_distrib]
theorem xf_mul : xf A (fun x => c * v x) = c • xf A v := by simp only [xf, lc, smul_sum, mul_smul]
theorem xf_sum : xf A (fun x => ∑ i ∈ range n, u i * M i x) = lc n u fun i => xf A (M i) := by
  simp only [xf, lc, smul_sum, sum_smul, mul_smul]; /-> ⊢ ∑ x ∈ range nGe, ∑ x_1 ∈ range n, u x_1 • M x_1 x • xi A x = ∑ i ∈ range n, ∑ x ∈ range nGe, u i • M i x • xi A x -/ exact sum_comm
end
def PhiG (γ : BF Fn) : ℝ := ∑ A ∈ range 6, xtr γ A (gM A)
theorem PhiG_out (u : Fn) : quad nF gemM (fun m => ip (ao m) u) = PhiG (out u) := by
  have e (m n) : gemM m n = ∑ A ∈ range 6, ∑ x ∈ range nGe, gE A x m * gME n A x :=
    rsum_congr fun A _ => rsum_congr fun x _ => by by_cases h : gE A x m = 0 <;> simp [gEz, h]
  have d (A x) : dot nF (fun m => ip (ao m) u) (fun m => gE A x m) = ip (xi A x) u := by rw [xi, lc_dot, dot_comm]
  simp only [quad_dot, e, gME, dot_sum, dot_mul, dot_mul', d]
  --> ⊢ ∑ x ∈ range 6, ∑ x_1 ∈ range nGe, (ip (xi x x_1)) u * ∑ x_2 ∈ range nGe, gM x x_1 x_2 * (ip (xi x x_2)) u = PhiG (out u)
  simp only [mul_sum]
  --> ⊢ ∑ x ∈ range 6, ∑ x_1 ∈ range nGe, ∑ i ∈ range nGe, (ip (xi x x_1)) u * (gM x x_1 i * (ip (xi x i)) u) = PhiG (out u)
  exact rsum_congr fun A _ => rsum_congr fun x _ => rsum_congr fun y _ => by rw [out_apply]; /-> A : ℕ;  x✝² : A < 6;  x : ℕ;  x✝¹ : x < nGe;  y : ℕ;  x✝ : y < nGe  ⊢ (ip (xi A x)) u * (gM A x y * (ip (xi A y)) u) = gM A x y * ((ip (xi A x)) u * (ip (xi A y)) u) -/ ring

theorem gem_many (N : Nuc.Facts) (O : AO.Facts) (B : Baz.Facts) (H : Gem.Facts) {ψ} (h : St ψ) :
    PhiG (gam (Fock.embed 23 ψ)) - Egem ≤ ∑ i, ∑ j ∈ Iio i, ∫ x, wgem ‖x i - x j‖ * ψ x ^ 2 := by
  have S (A x y) : gS A x y = ip (xi A x) (xi A y) := by
    rw [xi, xi, lc_lc]; simp only [gS, gES, skip_mul]
    --> ⊢ ∑ x_1 ∈ range nF, gE A x x_1 * ∑ x ∈ range nF, gE A y x * matS x_1 x = ∑ i ∈ range nF, gE A x i * ∑ j ∈ range nF, gE A y j * (ip (ao i)) (ao j)
    exact dot_congr fun m hm => dot_congr fun n hn => matS_eq O hm hn
  have S2 (A) (u v : ℕ → ℝ) : ∑ x ∈ range nGe, u x * ∑ y ∈ range nGe, v y * gS A x y = ip (xf A u) (xf A v) := by
    rw [xf, xf, lc_lc]; /-> ⊢ … = ∑ i ∈ range nGe, u i * ∑ j ∈ range nGe, v j * (ip (xi A i)) (xi A j) -/ simp only [S]
  have ws := wgem_slow B (0 : Fin 2) 1
  --> ws : Slow fun y => wgem ‖y 0 - y 1‖
  refine le_trans ?_ (h.pairs (w := wgem) ((fun f (hf : Slow f) => (by fun_prop : Weight f)) _ ws) 6 nGk nGa (fun A => gG (gel A)) (fun A a => xf A (gdl a)) fun u hu => ?_)
  --> ⊢ PhiG (gam (Fock.embed 23 ψ)) - Egem ≤ ∑ A ∈ range 6, ∑ k ∈ range nGk, (s4 fun s t => inner ℝ (pG (Fock.embed 23 ψ) s t nGa (gG (gel A) k) fun a => xf A (gdl a)) (pG (Fock.embed 23 ψ) s t nGa (gG (gel A) k) fun a => xf A (gdl a))) / 2
  · rw [PhiG, Egem, ← sum_sub_distrib]
    --> ⊢ ∑ x ∈ range 6, (xtr (gam (Fock.embed 23 ψ)) x (gM x) - ∑ x_1 ∈ range nGe, ∑ y ∈ range nGe, gQ x x_1 y * gS x x_1 y) ≤ …
    refine rsum_le fun A hA => le_of_eq_of_le ?_ (rsum_le fun m hm => gem_bound _ h.one (o := nGo) (H.1 _ (gel_lt A) m hm).1 (H.1 _ (gel_lt A) m hm).2.1
      (O := gO (gel A) m) (O' := gOi (gel A) m) (gcf A) (H.1 _ (gel_lt A) m hm).2.2.1 (H.1 _ (gel_lt A) m hm).2.2.2 (fun a => xf A (gdl a)) (fun k => xf A (gdl (nGa + k)))
      (fun a => xf A (gvy A a)) (fun k => xf A (gvg A m k)) (fun a => by unfold gvy; /-> A : ℕ;  hA : A < 6;  m : ℕ;  hm : m < nGk;  a : ℕ  ⊢ (xf A fun x => gdl a x - ∑ k ∈ range nGo, gcf A a k * gdl (nGa + k) x) = xf A (gdl a) - lc nGo (gcf A a) fun k => xf A (gdl (nGa + k)) -/ rw [xf_sub, xf_sum])
      (fun k => by unfold gvg; rw [xf_sum]; simp only [xf_mul, xf_add]; rfl) (α := gal A m) (by simp only [gal, gyy, gSy, S2]) (H.2.1 A hA m hm))
    --> A : ℕ;  hA : A < 6  ⊢ (long)
    have Q (γ) : xtr γ A (gQ A) = ∑ m ∈ range nGk, gal A m * qtr γ nGo (gsg m) (fun k => xf A (gdl (nGa + k))) fun k => xf A (gvg A m k) := by
      unfold gQ; simp only [xtr_sum, xtr_mul, xtr_add, xtr_out]; /-> ⊢ ∑ x ∈ range nGk, gal A x * ∑ x_1 ∈ range nGo, ∑ x_2 ∈ range nGo, (ggg A x x_1 x_2 * (γ (xf A (gdl (nGa + x_1)))) (xf A (gdl (nGa + x_2))) + goo A x_1 x_2 * (γ (xf A (gvg A x x_1))) (xf A (gvg A x x_2)) + 2 * gsg x * ggo A x x_1 x_2 * (γ (xf A (gdl (nGa + x_1)))) (xf A (gvg A x x_2))) = … -/ simp only [ggg, ggo, goo, S2, qtr]
    have X (m a) : xf A (fun x => gvX A m x a) = lc nGa (gR (gel A) m · a) fun a => xf A (gvy A a) := xf_sum
    have Y (m a) : xf A (fun x => gOX A m x a) = lc nGa (gO (gel A) m a) fun b => xf A (fun x => gvX A m x b) := xf_sum
    simp only [S]; rw [← xtr, Q]; unfold gM
    rw [xtr_sub, Q]; simp only [xtr_sum, xtr_mul, xtr_out, Y, lc_right (gam _ _) nGa (gO _ _ _), X, ← sum_sub_distrib]
    exact rsum_congr fun m _ => by ring
  --> u : Config 2 → ℝ;  hu : Test u
  --> ⊢ ∑ A ∈ range 6, ∑ k ∈ range nGk, (∑ i ∈ range nGa, ∑ j ∈ range nGa, gG (gel A) k i j * ∫ (y : Config 2), (xf A (gdl i)).f (y 0) * (xf A (gdl j)).f (y 1) * u y) ^ 2 ≤ ∫ (y : Config 2), wgem ‖y 0 - y 1‖ * u y ^ 2
  · refine le_of_eq_of_le (rsum_congr fun A hA => rsum_congr fun m _ => ?_) (bazley_gem N B hu)
    --> A : ℕ;  hA : A < 6;  m : ℕ;  x✝ : m < nGk
    --> ⊢ (∑ i ∈ range nGa, ∑ j ∈ range nGa, gG (gel A) m i j * …) ^ 2 = (∫ (y : Config 2), gfun A m y * u y) ^ 2
    have x {a} (ha : a < nGa) : xf A (gdl a) = ao (gix A a) := by
      have : a < nGe := Nat.lt_add_right _ ha
      trans xi A a
      --> ⊢ xf A (gdl a) = xi A a
      · simp [xf, lc, gdl, this]
      --> ⊢ xi A a = ao (gix A a)
      simp [lc, xi, gE, ha, (B.2.2.2.2.2.1 A hA a ha).1]
    congr 1; unfold gfun
    --> ⊢ ∑ i ∈ range nGa, … = ∫ (y : Config 2), (∑ p ∈ range nGl, gxv (gel A) m p * ((ao (gix A (gI (gel A) p))).f (y 0) * (ao (gix A (gJ (gel A) p))).f (y 1))) * u y
    rw [Calculus.integral_sum_mul _ _ fun p _ => hu.integrable_mul (cont_pair _ _)]
    --> ⊢ … = ∑ i ∈ range nGl, gxv (gel A) m i * ∫ (x : Config 2), (ao (gix A (gI (gel A) i))).f (x 0) * (ao (gix A (gJ (gel A) i))).f (x 1) * u x
    simp only [gG, sum_mul, sum_comm (t := range nGl)]
    --> ⊢ ∑ y ∈ range nGl, ∑ x ∈ range nGa, ∑ x_1 ∈ range nGa, (if gI (gel A) y = x then if gJ (gel A) y = x_1 then gxv (gel A) m y else 0 else 0) * ∫ (y : Config 2), (xf A (gdl x)).f (y 0) * (xf A (gdl x_1)).f (y 1) * u y = …
    refine rsum_congr fun p hp => ?_
    --> p : ℕ;  hp : p < nGl
    --> ⊢ ∑ x ∈ range nGa, ∑ x_1 ∈ range nGa, (if gI (gel A) p = x then if gJ (gel A) p = x_1 then gxv (gel A) m p else 0 else 0) * … = gxv (gel A) m p * ∫ (x : Config 2), (ao (gix A (gI (gel A) p))).f (x 0) * (ao (gix A (gJ (gel A) p))).f (x 1) * u x
    have l := B.2.2.2.2.2.2.1 _ (gel_lt A) p hp
    --> l : gI (gel A) p < nGa ∧ gJ (gel A) p < nGa
    simp [l, x l.1, x l.2]
end PA
end
end

-- Module Lower
def Lower.Facts : Prop :=
  (Numerics.psd (Numerics.«nS» + Numerics.«nF») fun «i» «j» : ℕ => (if («i» < Numerics.«nS») then (if («j» < Numerics.«nS») then ((Numerics.«matH» «i» «j») + (∑ «m» ∈ Finset.range Numerics.«nF», ((Numerics.«matB» «i» «m») * (Numerics.«matS» «j» «m»)))) else (((Numerics.«matR» «i» («j» - Numerics.«nS»)) + (Numerics.«matB» «i» («j» - Numerics.«nS»))) + (Numerics.«matMS» «i» («j» - Numerics.«nS»)))) else (if («j» < Numerics.«nS») then (0 : ℝ) else (Numerics.«lowD» («i» - Numerics.«nS») («j» - Numerics.«nS»))))) ∧
  ((Numerics.«sh3» + Numerics.«sh4») ≤ ((Numerics.«com» - (Numerics.«sh1» (0 : ℕ))) - (Numerics.«sh1» (1 : ℕ)))) ∧
  True
section
noncomputable section
namespace PA
open QM Finset Real Numerics

def PhiF (γ : BF Fn) : ℝ := ∑ k ∈ range nO, γ (lc nF (fill k) ao) (lc nF (fill k) ao)
def Phi (γ : BF Fn) : ℝ := PhiC γ + PhiQ γ + PhiR γ + PhiG γ + PhiF γ
theorem lin_Phi : Lin Phi :=
  ((((Lin.sum fun _ => (Lin.ev _ _).sub (.ev _ _)).add
    (Lin.sum fun _ => Lin.sum fun _ => (((Lin.ev _ _).mul _).sub ((Lin.ev _ _).mul _)).add ((Lin.ev _ _).mul _))).add
    ((Lin.sum fun _ => Lin.sum fun _ => (Lin.ev _ _).mul _).mul _)).add
    (Lin.sum fun _ => Lin.sum fun _ => Lin.sum fun _ => (Lin.ev _ _).mul _)).add (Lin.sum fun _ => .ev _ _)
variable (N : Nuc.Facts) (A : AO.Facts) (P : Pool.Facts) (C : Cell.Facts) (O : One.Facts) (R : Rpa.Facts) (B : Baz.Facts) (G : Gem.Facts)
  (H : Lower.Facts)

include N A P C O R H in
theorem one_body (u : Fn) (w : ∀ y, u y ≠ 0 → y ∈ region) : 0 ≤ Qf u + wleak * ip u u + Phi (out u) := by
  have pT : Pos Tr := ⟨fun u v => by rw [Tr_apply, Tr_apply, pos_Tk.symm, ip_comm],
    fun u => add_nonneg (pos_Tk.nonneg u) (mul_nonneg C.2.2.2.2.2.2.2.2.2.1.1 (ip_nonneg u))⟩
  obtain ⟨c, o⟩ := pT.project ao nS u
  --> c : ℕ → ℝ;  o : ∀ p < nS, (Tr (ao p)) (u - lc nS c ao) = 0
  have hu : u = lc nS c ao + (u - lc nS c ao) := by abel
  generalize u - lc nS c ao = e at o hu
  --> e : Fn;  o : ∀ p < nS, (Tr (ao p)) e = 0;  hu : u = lc nS c ao + e
  have h1 := Qf_ge N A P C O c e o
  --> h1 : (quad nS matH c + dot nS c fun p => dot nF (fun m => (ip (ao m)) e) (matR p)) + cthe * (Tk e) e + (com - sh1 0 - sh1 1) * (ip (Th * e)) (Th * e) ≤ Qf (lc nS c ao + e)
  have h2 := mul_le_mul_of_nonneg_left (Tk_ge A O e o) O.2.2.1
  --> h2 : (cthe * quad nF matY fun m => (ip (ao m)) e) ≤ cthe * (Tk e) e
  have h3 := rpa_one N A P R c u e hu
  --> h3 : ((quad nF rpaM fun m => (ip (ao m)) u) + dot nS c fun p => dot nF (fun m => (ip (ao m)) u) (rpaA p)) ≤ PhiC (out u) + PhiQ (out u) + PhiR (out u) + (sh3 + sh4) * (ip (Th * e)) (Th * e)
  have h4 := wall_le A u w
  --> h4 : ∑ m ∈ range nF, |wpen m| * (ip (ao m)) u ^ 2 ≤ wleak * (ip u) u
  have h5 := PhiG_out u
  --> h5 : (quad nF gemM fun m => (ip (ao m)) u) = PhiG (out u)
  have h6 := mul_le_mul_of_nonneg_right H.2.1 (ip_nonneg (Th * e))
  --> h6 : (sh3 + sh4) * (ip (Th * e)) (Th * e) ≤ (com - sh1 0 - sh1 1) * (ip (Th * e)) (Th * e)
  rw [← hu] at h1
  --> h1 : (quad nS matH c + dot nS c fun p => dot nF (fun m => (ip (ao m)) e) (matR p)) + cthe * (Tk e) e + (com - sh1 0 - sh1 1) * (ip (Th * e)) (Th * e) ≤ Qf u
  have U (f : ℕ → ℝ) : dot nF (fun m => ip (ao m) u) f = dot nS c (fun p => dot nF (matS p) f) + dot nF (fun m => ip (ao m) e) f := by
    simp only [dot_comm (y := f)]; rw [dot_swap, ← dot_add]
    --> ⊢ (dot nF f fun m => (ip (ao m)) u) = dot nF f fun i => (dot nS c fun x => matS x i) + (ip (ao i)) e
    exact dot_eq fun m hm => by rw [hu, map_add, ip_comm, lc_dot, dot_eq fun p hp => matS_eq A (ltF hp) hm]
  have h7 : quad nF symM (fun m => ip (ao m) u) = quad nF rpaM (fun m => ip (ao m) u) + quad nF gemM (fun m => ip (ao m) u) + PhiF (out u) +
      ∑ m ∈ range nF, |wpen m| * ip (ao m) u ^ 2 := by
    unfold symM; rw [quad_sym]; unfold allM
    --> ⊢ (quad nF (fun m n => rpaM m n + gemM m n + ∑ k ∈ range nO, fill k m * fill k n + if m = n then |wpen m| else 0) fun m => (ip (ao m)) u) = …
    simp only [quad_add, quad_sum, quad_outer, quad_diagonal, PhiF, out_apply]; /-> ⊢ … + ∑ x ∈ range nO, (∑ i ∈ range nF, fill x i * (ip (ao i)) u) * ∑ i ∈ range nF, fill x i * (ip (ao i)) u + ∑ i ∈ range nF, |wpen i| * (ip (ao i)) u ^ 2 = ((quad nF rpaM fun m => (ip (ao m)) u) + quad nF gemM fun m => (ip (ao m)) u) + ∑ k ∈ range nO, (ip (lc nF (fill k) ao)) u * (ip (lc nF (fill k) ao)) u + ∑ i ∈ range nF, |wpen i| * (ip (ao i)) u ^ 2 -/ simp only [lc_left]
  generalize hd : (fun m => ip (ao m) e) = d at *
  --> d : ℕ → ℝ;  hd : (fun m => (ip (ao m)) e) = d
  --> h1 : (quad nS matH c + dot nS c fun p => dot nF d (matR p)) + cthe * (Tk e) e + … ≤ Qf u
  --> h2 : cthe * quad nF matY d ≤ cthe * (Tk e) e
  --> U : ∀ (f : ℕ → ℝ), dot nF (fun m => (ip (ao m)) u) f = (dot nS c fun p => dot nF (matS p) f) + dot nF d f
  have sy (m n) : symM m n = symM n m := by simp only [symM, add_comm]
  have h8 : quad nF symM (fun m => ip (ao m) u) = dot nS c (fun p => dot nS c (fun q => dot nF (matS q) (matMS p)) + dot nF d (matMS p)) +
      dot nS c (fun p => dot nF d (matMS p)) + quad nF symM d := by
    have a (v : ℕ → ℝ) : dot nF v (fun m => dot nF (fun m => ip (ao m) u) fun n => symM m n) =
        dot nS c (fun p => dot nF v (matMS p)) + dot nF v fun m => dot nF d fun n => symM m n := by
      simp only [U, dot_add]; congr 1; /-> ⊢ (dot nF v fun i => dot nS c fun p => dot nF (matS p) fun n => symM i n) = dot nS c fun p => dot nF v (matMS p) -/ exact dot_swap
    rw [quad_dot, a, dot_swap (n := nF) (m := nF), add_assoc, quad_dot, ← a]; congr 1
    --> ⊢ (dot nS c fun p => dot nF (fun m => (ip (ao m)) u) (matMS p)) = dot nS c …
    · simp only [U]
    --> ⊢ (dot nF d fun j => dot nF (fun m => (ip (ao m)) u) fun x => symM x j) = dot nF d fun m => dot nF (fun m => (ip (ao m)) u) fun n => symM m n
    · exact dot_eq fun m _ => dot_eq fun n _ => sy _ _
  have p := H.1 fun i => if i < nS then c i else d (i - nS)
  --> p : 0 ≤ ∑ i ∈ range (nS + nF), ∑ j ∈ range (nS + nF), (if i < nS then c i else d (i - nS)) * (fun i j => if i < nS then if j < nS then matH i j + ∑ m ∈ range nF, matB i m * matS j m else matR i (j - nS) + matB i (j - nS) + matMS i (j - nS) else if j < nS then 0 else lowD (i - nS) (j - nS)) i j * if j < nS then c j else d (j - nS)
  have p' : 0 ≤ quad nS matH c + dot nS c (fun p => dot nS c fun q => dot nF (matS q) (matB p)) +
      dot nS c (fun p => dot nF d fun m => matR p m + matB p m + matMS p m) + quad nF lowD d := by
    refine p.trans_eq ?_
    --> ⊢ (∑ i ∈ range (nS + nF), ∑ j ∈ range (nS + nF), (if i < nS then c i else d (i - nS)) * (fun i j => if i < nS then if j < nS then matH i j + ∑ m ∈ range nF, matB i m * matS j m else matR i (j - nS) + matB i (j - nS) + matMS i (j - nS) else if j < nS then 0 else lowD (i - nS) (j - nS)) i j * if j < nS then c j else d (j - nS)) = …
    rw [sum_range_add _ nS nF]; congr 1
    --> ⊢ (∑ x ∈ range nS, ∑ j ∈ range (nS + nF), (if x < nS then c x else d (x - nS)) * … x j * if j < nS then c j else d (j - nS)) = … + …
    · rw [quad_dot, ← dot_add, ← dot_add]; refine rsum_congr fun i hi => ?_
      --> i : ℕ;  hi : i < nS
      --> ⊢ (∑ j ∈ range (nS + nF), (if i < nS then c i else d (i - nS)) * … i j * if j < nS then c j else d (j - nS)) = c i * (fun i => ((dot nS c fun j => matH i j) + dot nS c fun q => dot nF (matS q) (matB i)) + dot nF d fun m => matR i m + matB i m + matMS i m) i
      beta_reduce; rw [sum_range_add _ nS nF, ← dot_add, mul_add, dot, dot, mul_sum, mul_sum]; congr 1
      --> ⊢ (∑ x ∈ range nS, (… * if i < nS then if x < nS then matH i x + ∑ m ∈ range nF, matB i m * matS x m else matR i (x - nS) + matB i (x - nS) + matMS i (x - nS) else if x < nS then 0 else lowD (i - nS) (x - nS)) * if x < nS then c x else d (x - nS)) = ∑ i_1 ∈ range nS, c i * (c i_1 * (matH i i_1 + dot nF (matS i_1) (matB i)))
      · exact rsum_congr fun j hj => by simp only [hi, hj, if_true, dot, mul_comm (matS j _)]; /-> j : ℕ;  hj : j < nS  ⊢ c i * (matH i j + ∑ m ∈ range nF, matB i m * matS j m) * c j = c i * (c j * (matH i j + ∑ x ∈ range nF, matB i x * matS j x)) -/ ring
      --> ⊢ (∑ x ∈ range nF, (… * if i < nS then if nS + x < nS then matH i (nS + x) + ∑ m ∈ range nF, matB i m * matS (nS + x) m else matR i (nS + x - nS) + matB i (nS + x - nS) + matMS i (nS + x - nS) else if nS + x < nS then 0 else lowD (i - nS) (nS + x - nS)) * if nS + x < nS then c (nS + x) else d (nS + x - nS)) = ∑ i_1 ∈ range nF, c i * (d i_1 * (matR i i_1 + matB i i_1 + matMS i i_1))
      · exact rsum_congr fun j hj => by simp [hi]; /-> j : ℕ;  hj : j < nF  ⊢ c i * (matR i j + matB i j + matMS i j) * d j = c i * (d j * (matR i j + matB i j + matMS i j)) -/ ring
    --> ⊢ (∑ x ∈ range nF, ∑ j ∈ range (nS + nF), (if nS + x < nS then c (nS + x) else d (nS + x - nS)) * … (nS + x) j * if j < nS then c j else d (j - nS)) = quad nF lowD d
    · refine rsum_congr fun i _ => ?_
      --> i : ℕ;  x✝ : i < nF
      --> ⊢ (∑ j ∈ range (nS + nF), (if nS + i < nS then c (nS + i) else d (nS + i - nS)) * … (nS + i) j * if j < nS then c j else d (j - nS)) = ∑ j ∈ range nF, d i * lowD i j * d j
      rw [sum_range_add _ nS nF, sum_eq_zero fun j hj => by simp [mem_range.1 hj]]; /-> ⊢ (0 + ∑ x ∈ range nF, … * … (nS + i) (nS + x) * if nS + x < nS then c (nS + x) else d (nS + x - nS)) = … -/ simp
  unfold lowD at p'
  --> p' : 0 ≤ … + quad nF (fun m n => if m < n then 0 else if m = n then matD m n else 2 * matD m n) d
  rw [quad_lower (A := matD) fun m _ n _ => by simp only [matD, sy m n, matY_eq, mul_comm]] at p'
  --> p' : 0 ≤ … + quad nF matD d
  unfold matD matB at p'
  --> p' : 0 ≤ ((quad nS matH c + dot nS c fun p => dot nS c fun q => dot nF (matS q) fun m => matMS p m + rpaA p m) + dot nS c fun p => dot nF d fun m => matR p m + (matMS p m + rpaA p m) + matMS p m) + quad nF (fun m n => symM m n + cthe * matY m n) d
  simp only [quad_add, quad_mul, dot_add, U] at p' h3 h8
  --> p' : 0 ≤ quad nS matH c + ((dot nS c fun i => dot nS c fun i_1 => dot nF (matS i_1) (matMS i)) + dot nS c fun i => dot nS c fun i_1 => dot nF (matS i_1) (rpaA i)) + ((dot nS c fun i => dot nF d (matR i)) + ((dot nS c fun i => dot nF d (matMS i)) + dot nS c fun i => dot nF d (rpaA i)) + dot nS c fun i => dot nF d (matMS i)) + (quad nF symM d + cthe * quad nF matY d)
  --> h3 : … + ((dot nS c fun i => dot nS c fun p => dot nF (matS p) (rpaA i)) + dot nS c fun i => dot nF d (rpaA i)) ≤ …
  --> h8 : … = (((dot nS c fun i => dot nS c fun q => dot nF (matS q) (matMS i)) + dot nS c fun i => dot nF d (matMS i)) + dot nS c fun i => dot nF d (matMS i)) + quad nF symM d
  unfold Phi; /-> ⊢ 0 ≤ Qf u + wleak * (ip u) u + (PhiC (out u) + PhiQ (out u) + PhiR (out u) + PhiG (out u) + PhiF (out u)) -/ linarith

include N A P C O R B G H in
theorem lower_state {ψ} (h : St ψ) (wall : ∀ x, ψ x ≠ 0 → ∀ i, x i ∈ region) : Elow ≤ (molecule 46 23 nuclei).energy ψ := by
  have hψ := h.test
  --> hψ : Test ψ
  obtain ⟨v, hv⟩ : ∃ v : Space → ℝ, v = fun x => Vp x - ∑ a ∈ range 10, NZ a * nce a * (1 / ‖x - CP a‖ ^ 2) := ⟨_, rfl⟩
  have wv : Weight v := by rw [hv]; generalize Vp = V; /-> V : Fn  ⊢ Weight fun x => V.f x - ∑ a ∈ range 10, NZ a * nce a * (1 / ‖x - CP a‖ ^ 2) -/ fun_prop
  have l := h.lift wall wv lin_Phi (e := cmu - wleak) fun u hu w => by
    --> u : Fn;  hu : Test u.f;  w : ∀ (y : Space), u.f y ≠ 0 → y ∈ region
    --> ⊢ (cmu - wleak) * (ip u) u ≤ ((kin u) u + ∫ (y : Space), v y * u.f y ^ 2) + Phi (out u)
    have a := one_body N A P C O R H u w
    --> a : 0 ≤ Qf u + wleak * (ip u) u + Phi (out u)
    have b : ∑ a ∈ range 10, NZ a * nce a * ∫ x, 1 / ‖x - CP a‖ ^ 2 * u x ^ 2 ≤ ∑ a ∈ range 10, NZ a * nce a * (8 * kin u u) :=
      rsum_le fun a ha => mul_le_mul_of_nonneg_left (by rw [kin_self]; linarith [hardy hu (CP a)]) (mul_nonneg (NZ_nonneg a) (P.1 a ha).1.le)
    have e : ∫ y, v y * u y ^ 2 = ip (Vp * u) u - ∑ a ∈ range 10, NZ a * nce a * ∫ x, 1 / ‖x - CP a‖ ^ 2 * u x ^ 2 := by
      simp only [hv, sub_mul]; generalize Vp = V
      --> V : Fn
      --> ⊢ ∫ (y : Space), V.f y * u.f y ^ 2 - (∑ a ∈ range 10, NZ a * nce a * (1 / ‖y - CP a‖ ^ 2)) * u.f y ^ 2 = (ip (V * u)) u - …
      rw [integral_sub (by fun_prop) (by fun_prop), Calculus.integral_sum_mul _ _ fun _ _ => by fun_prop]
      --> ⊢ (∫ (a : Space), V.f a * u.f a ^ 2) - ∑ i ∈ range 10, NZ i * nce i * ∫ (x : Space), 1 / ‖x - CP i‖ ^ 2 * u.f x ^ 2 = …
      simp only [ip_apply, TF.mul_apply, sq (u _), mul_assoc]
    rw [← sum_mul] at b; rw [Qf, keta] at a; /-> a : 0 ≤ (1 - 8 * ∑ a ∈ range 10, NZ a * nce a) * (kin u) u + (ip (Vp * u)) u - cmu * (ip u) u + wleak * (ip u) u + Phi (out u);  b : … ≤ (∑ i ∈ range 10, NZ i * nce i) * (8 * (kin u) u) -/ linarith
  --> l : 46 * (cmu - wleak) ≤ ∑ i, ((∫ (x : Config 46), gradSqOf i ψ x) / 2 + ∫ (x : Config 46), v (x i) * ψ x ^ 2) + Phi (gam (Fock.embed 23 ψ))
  have g := gem_many N A B G h
  --> g : PhiG (gam (Fock.embed 23 ψ)) - Egem ≤ ∑ i, ∑ j < i, ∫ (x : Config 46), wgem ‖x i - x j‖ * ψ x ^ 2
  obtain ⟨w, hw⟩ : ∃ w : Fin 46 → Fin 46 → Config 46 → ℝ, ∀ i j x, wgem ‖x i - x j‖ = w i j x := ⟨_, fun _ _ _ => rfl⟩
  have ws (i j) : Slow (w i j) := by simpa only [hw] using wgem_slow B i j
  simp only [hw] at g
  --> g : PhiG (gam (Fock.embed 23 ψ)) - Egem ≤ ∑ x, ∑ x_1 < x, ∫ (x_2 : Config 46), w x x_1 x_2 * ψ x_2 ^ 2
  have wp : Weight (molecule 46 23 nuclei).potential := (regular_molecule 46 23 nuclei).weight
  rw [energy_eq wp hψ.trial]
  --> ⊢ Elow ≤ ∑ i, (∫ (x : Config 46), gradSqOf i ψ x) / (2 * (molecule 46 23 nuclei).mass i) + ∫ (x : Fin 46 → Space), (molecule 46 23 nuclei).potential x * ψ x ^ 2
  have ep (x) : (molecule 46 23 nuclei).potential x = coulomb nuclei x + Enuc := by rw [← Enuc_eq]; /-> ⊢ (molecule 46 23 nuclei).potential x = coulomb nuclei x + nuclearRepulsion nuclei -/ rfl
  generalize (molecule 46 23 nuclei).potential = V at *
  --> V : (Fin 46 → Space) → ℝ;  wp : Weight V;  ep : ∀ (x : Fin 46 → Space), V x = coulomb nuclei x + Enuc
  --> ⊢ Elow ≤ … + ∫ (x : Fin 46 → Space), V x * ψ x ^ 2
  have r := rpa_many N P R h (D := fun x => 2 * (V x - ∑ i, v (x i) - ∑ i, ∑ j ∈ Iio i, w i j x + (46 * kcon + Eref / 2 - Enuc))) (by fun_prop) (by
    --> ⊢ ∀ᵐ (x : Config 46), (KB (∑ i, dl (Ft.el (x i)) - rvec)) (∑ i, dl (Ft.el (x i)) - rvec) ≤ 2 * (V x - ∑ i, v (x i) - ∑ i, ∑ j < i, w i j x + (46 * kcon + Eref / 2 - Enuc))
    filter_upwards [ae_distinct, ae_all_iff.2 fun i : Fin 46 => ae_particle (ae_all_iff.2 fun a => volume.ae_ne (CP a)) i] with x h1 h2
    --> x : Config 46;  h1 : ∀ (i j : Fin 46), i ≠ j → x i ≠ x j;  h2 : ∀ (i : Fin 46) (i_1 : ℕ), x i ≠ CP i_1
    have a := sum_le_sum (s := univ) fun i _ => Vp_le N P (x i) (h2 i)
    --> a : ∑ i, (Vp.f (x i) - ∑ a ∈ range 10, NZ a * nce a * (1 / ‖x i - CP a‖ ^ 2) - kcon) ≤ ∑ i, ((KB (dl (Ft.el (x i)))) rvec - KK (Ft.el (x i)) (Ft.el (x i)) / 2 - (List.map (fun n => n.1 / ‖x i - n.2‖) nuclei).sum)
    have b : ∑ i, ∑ j ∈ Iio i, (KK (.el (x i)) (.el (x j)) + w i j x) ≤ ∑ i, ∑ j ∈ Iio i, 1 / ‖x i - x j‖ :=
      sum_le_sum fun i _ => sum_le_sum fun j hj => by
        --> i : Fin 46;  x✝ : i ∈ univ;  j : Fin 46;  hj : j ∈ Iio i
        --> ⊢ KK (Ft.el (x i)) (Ft.el (x j)) + w i j x ≤ 1 / ‖x i - x j‖
        rw [← hw]; /-> ⊢ KK (Ft.el (x i)) (Ft.el (x j)) + wgem ‖x i - x j‖ ≤ 1 / ‖x i - x j‖ -/ linarith [KK_le P (x i) (x j), wgem_le B (norm_pos_iff.2 (sub_ne_zero.2 (h1 i j (mem_Iio.1 hj).ne')))]
    have c := Kernel.sum_pairs (fun i j : Fin 46 => KK (.el (x i)) (.el (x j))) fun _ _ => (pos_KK N P).symm _ _
    --> c : ∑ i, ∑ j, KK (Ft.el (x i)) (Ft.el (x j)) = 2 * ∑ i, ∑ j < i, KK (Ft.el (x i)) (Ft.el (x j)) + ∑ i, KK (Ft.el (x i)) (Ft.el (x i))
    have sq (u v) : KB (u - v) (u - v) = KB u u - 2 * KB u v + KB v v := by
      simp only [map_sub, LinearMap.sub_apply, (pos_KB N P).symm v u]; /-> ⊢ (KB u) u - (KB u) v - ((KB u) v - (KB v) v) = (KB u) u - 2 * (KB u) v + (KB v) v -/ ring
    rw [sq, KB_rr N P, LinearMap.map_sum₂, LinearMap.map_sum₂, ep, coulomb]
    --> ⊢ ∑ i, (KB (dl (Ft.el (x i)))) (∑ i, dl (Ft.el (x i))) - 2 * ∑ i, (KB (dl (Ft.el (x i)))) rvec + Eref ≤ 2 * (∑ i, (∑ j < i, 1 / ‖x i - x j‖ - (List.map (fun n => n.1 / ‖x i - n.2‖) nuclei).sum) + Enuc - ∑ i, v (x i) - ∑ i, ∑ j < i, w i j x + (46 * kcon + Eref / 2 - Enuc))
    simp only [map_sum, KB_dl, hv, sum_sub_distrib, sum_add_distrib, ← sum_div, sum_const, card_univ, Fintype.card_fin, nsmul_eq_mul, Nat.cast_ofNat] at a b ⊢
    --> a : ∑ x_1, Vp.f (x x_1) - ∑ x_1, ∑ a ∈ range 10, NZ a * nce a * (1 / ‖x x_1 - CP a‖ ^ 2) - 46 * kcon ≤ ∑ x_1, (KB (dl (Ft.el (x x_1)))) rvec - (∑ i, KK (Ft.el (x i)) (Ft.el (x i))) / 2 - ∑ x_1, (List.map (fun n => n.1 / ‖x x_1 - n.2‖) nuclei).sum
    --> b : ∑ x_1, ∑ x_2 < x_1, KK (Ft.el (x x_1)) (Ft.el (x x_2)) + ∑ x_1, ∑ x_2 < x_1, w x_1 x_2 x ≤ ∑ i, ∑ j < i, 1 / ‖x i - x j‖
    --> ⊢ ∑ x_1, ∑ x_2, KK (Ft.el (x x_1)) (Ft.el (x x_2)) - … + Eref ≤ 2 * (∑ x_1, ∑ j < x_1, 1 / ‖x x_1 - x j‖ - ∑ x_1, (List.map (fun n => n.1 / ‖x x_1 - n.2‖) nuclei).sum + Enuc - (∑ x_1, Vp.f (x x_1) - ∑ x_1, ∑ a ∈ range 10, NZ a * nce a * (1 / ‖x x_1 - CP a‖ ^ 2)) - ∑ i, ∑ j < i, w i j x + (46 * kcon + Eref / 2 - Enuc))
    linarith)
  --> r : PhiC (gam (Fock.embed 23 ψ)) + PhiQ (gam (Fock.embed 23 ψ)) ≤ (∫ (x : Config 46), 2 * (V x - ∑ i, v (x i) - ∑ i, ∑ j < i, w i j x + (46 * kcon + Eref / 2 - Enuc)) * ψ x ^ 2) / 2
  have e : ∫ x, 2 * (V x - ∑ i, v (x i) - ∑ i, ∑ j ∈ Iio i, w i j x + (46 * kcon + Eref / 2 - Enuc)) * ψ x ^ 2 =
      2 * ((∫ x, V x * ψ x ^ 2) - ∑ i, (∫ x, v (x i) * ψ x ^ 2) - ∑ i, ∑ j ∈ Iio i, (∫ x, w i j x * ψ x ^ 2) + (46 * kcon + Eref / 2 - Enuc)) := by
    generalize 46 * kcon + Eref / 2 - Enuc = c
    --> c : ℝ  ⊢ ∫ (x : Fin 46 → Space), 2 * (… + c) * ψ x ^ 2 = 2 * (… + c)
    clear hv l g r ep hw
    simp only [mul_assoc, add_mul, sub_mul, sum_mul]
    --> ⊢ ∫ (x : Fin 46 → Space), 2 * (V x * ψ x ^ 2 - ∑ i, v (x i) * ψ x ^ 2 - ∑ x_1, ∑ i < x_1, w x_1 i x * ψ x ^ 2 + c * ψ x ^ 2) = …
    simp (disch := fun_prop) only [integral_const_mul, integral_add, integral_sub, integral_finsetSum, h.norm, mul_one]
  have ho := pos_hole _ h.one
  --> ho : Pos (2 • ip - gam (Fock.embed 23 ψ))
  have q := PhiR_le A R ho
  --> q : PhiR (gam (Fock.embed 23 ψ)) ≤ Eres
  have f : PhiF (gam (Fock.embed 23 ψ)) ≤ Efill := by
    rw [Efill, mul_sum]; refine rsum_le fun k _ => ?_
    --> k : ℕ;  x✝ : k < nO
    --> ⊢ ((gam (Fock.embed 23 ψ)) (lc nF (fill k) ao)) (lc nF (fill k) ao) ≤ 2 * ∑ m ∈ range nF, fill k m * ∑ n ∈ range nF, fill k n * matS m n
    rw [dot_congr fun m hm => dot_congr fun n hn => matS_eq A hm hn, ← lc_lc]
    --> ⊢ … ≤ 2 * (ip (lc nF (fill k) ao)) (lc nF (fill k) ao)
    exact sub_nonneg.1 (ho.nonneg _)
  have m (i) : (molecule 46 23 nuclei).mass i = 1 := rfl
  rw [e] at r; rw [sum_add_distrib, Phi] at l
  --> l : 46 * (cmu - wleak) ≤ (∑ x, (∫ (x_1 : Config 46), gradSqOf x ψ x_1) / 2 + ∑ x, ∫ (x_1 : Config 46), v (x_1 x) * ψ x_1 ^ 2) + (PhiC (gam (Fock.embed 23 ψ)) + PhiQ (gam (Fock.embed 23 ψ)) + PhiR (gam (Fock.embed 23 ψ)) + PhiG (gam (Fock.embed 23 ψ)) + PhiF (gam (Fock.embed 23 ψ)))
  --> r : … ≤ 2 * ((((∫ (x : Fin 46 → Space), V x * ψ x ^ 2) - ∑ i, ∫ (x : Config 46), v (x i) * ψ x ^ 2) - ∑ i, ∑ j < i, ∫ (x : Config 46), w i j x * ψ x ^ 2) + (46 * kcon + Eref / 2 - Enuc)) / 2
  simp only [m, mul_one, Elow]; /-> ⊢ Enuc - Eref / 2 + 46 * (cmu - wleak - kcon) - Efill - Egem - Eres ≤ ∑ x, (∫ (x_1 : Config 46), gradSqOf x ψ x_1) / 2 + … -/ linarith
end PA
end
end

-- Module Main
def Main.Facts : Prop :=
  (((-(355.95 : ℝ)) ≤ Numerics.«Elow») ∧ (Numerics.«Eup» < (-(340.645971 : ℝ)))) ∧
  True
theorem Facts.Nuc (h : _root_.Facts) : Nuc.Facts :=
  ⟨h.1, trivial⟩
theorem Facts.UB (h : _root_.Facts) : UB.Facts :=
  ⟨h.2.1, h.2.2.1, h.2.2.2.1, trivial⟩
theorem Facts.UK (h : _root_.Facts) : UK.Facts :=
  ⟨h.2.2.2.2.1, h.2.2.2.2.2.1, trivial⟩
theorem Facts.Upper (h : _root_.Facts) : Upper.Facts :=
  ⟨h.2.2.2.2.2.2.1, h.2.2.2.2.2.2.2.1, h.2.2.2.2.2.2.2.2.1, h.2.2.2.2.2.2.2.2.2.1, trivial⟩
theorem Facts.AO (h : _root_.Facts) : AO.Facts :=
  ⟨h.2.2.2.2.2.2.2.2.2.2.1, h.2.2.2.2.2.2.2.2.2.2.2.1, h.2.2.2.2.2.2.2.2.2.2.2.2.1, trivial⟩
theorem Facts.Pool (h : _root_.Facts) : Pool.Facts := …  -- left out, as it's much like another proof
theorem Facts.Cell (h : _root_.Facts) : Cell.Facts := …  -- left out, as it's much like another proof
theorem Facts.One (h : _root_.Facts) : One.Facts := …  -- left out, as it's much like another proof
theorem Facts.Rpa (h : _root_.Facts) : Rpa.Facts := …  -- left out, as it's much like another proof
theorem Facts.Baz (h : _root_.Facts) : Baz.Facts := …  -- left out, as it's much like another proof
theorem Facts.Gem (h : _root_.Facts) : Gem.Facts :=
  ⟨h.2.2.2.2.2.2.2.2.2.2.2.2.2.2.2.2.2.2.2.2.2.2.2.2.2.2.2.2.2.2.2.2.2.2.2.2.2.2.2.2.2.2.2.2.2.2.1, h.2.2.2.2.2.2.2.2.2.2.2.2.2.2.2.2.2.2.2.2.2.2.2.2.2.2.2.2.2.2.2.2.2.2.2.2.2.2.2.2.2.2.2.2.2.2.2.1, trivial⟩
theorem Facts.Lower (h : _root_.Facts) : Lower.Facts :=
  ⟨h.2.2.2.2.2.2.2.2.2.2.2.2.2.2.2.2.2.2.2.2.2.2.2.2.2.2.2.2.2.2.2.2.2.2.2.2.2.2.2.2.2.2.2.2.2.2.2.2.1, h.2.2.2.2.2.2.2.2.2.2.2.2.2.2.2.2.2.2.2.2.2.2.2.2.2.2.2.2.2.2.2.2.2.2.2.2.2.2.2.2.2.2.2.2.2.2.2.2.2.1, trivial⟩
theorem Facts.Main (h : _root_.Facts) : Main.Facts := …  -- left out, as it's much like another proof
section
open QM in
theorem bounds (h : Facts) : Numerics.Elow ≤ quantity ∧ quantity ≤ Numerics.Eup := by
  obtain ⟨ψ, t, p, w, pos, e⟩ := PA.upper_state h.Nuc h.UB h.UK h.Upper
  --> ψ : Config 46 → ℝ;  t : Trial ψ;  p : Pauli 23 ψ
  --> w : ∀ (x : Config 46), ψ x ≠ 0 → ∀ (i : Fin 46), x i ∈ region;  pos : 0 < ∫ (x : Config 46), ψ x ^ 2
  --> e : (molecule 46 23 nuclei).energy ψ ≤ Numerics.Eup * ∫ (x : Config 46), ψ x ^ 2
  have a := admits_confined t p w
  --> a : Admits (fun φ => Pauli 23 φ ∧ ∀ (x : Config 46), φ x ≠ 0 → ∀ (i : Fin 46), x i ∈ region) ψ
  have r : Regular ((molecule 46 23 nuclei).confine region) := (regular_molecule 46 23 nuclei).restrict a pos fun t f g _ _ hf hg x hx => by
    --> t : ℝ;  f g : Config 46 → ℝ;  x✝¹ : Test f;  x✝ : Test g
    --> hf : ∀ (x : Fin 46 → Space), f x ≠ 0 → ∀ (i : Fin 46), x i ∈ region
    --> hg : ∀ (x : Fin 46 → Space), g x ≠ 0 → ∀ (i : Fin 46), x i ∈ region;  x : Fin 46 → Space
    --> hx : (fun x => t * f x + g x) x ≠ 0  ⊢ ∀ (i : Fin 46), x i ∈ region
    by_cases z : f x = 0
    --> z : f x = 0
    · exact hg x (by simpa [z] using hx)
    --> z : ¬f x = 0
    · exact hf x z
  exact ⟨r.le_groundEnergy_iff_states.2 fun φ s =>
    PA.lower_state h.Nuc h.AO h.Pool h.Cell h.One h.Rpa h.Baz h.Gem h.Lower ⟨⟨s.1, s.2.1⟩, s.2.2.1.1, s.2.2.2⟩ s.2.2.1.2, r.groundEnergy_le a pos e⟩

theorem main : Facts → Claim (-355.95) ∧ ¬Claim (-340.645971) :=
  fun h => ⟨h.Main.1.1.trans (bounds h).1, not_le.2 ((bounds h).2.trans_lt h.Main.1.2)⟩
end
```
